# Energy of H₇²⁺ as a ring of 7 nuclei with neighbours about 1.8 bohr apart: bounds proved in Lean

## Problem

I want rigorous lower and upper bounds on the ground-state energy of H₇²⁺ as a ring of 7 nuclei with neighbours about 1.8 bohr apart, in hartree. It has 5 electrons, whose total spin is free. The Hamiltonian is the nonrelativistic Coulomb one, with fixed point nuclei, and the energy includes their repulsion. The Lean file below gives their positions in bohr.

## Result

The exact value is between -2.7946590 and -2.7905844. The bounds differ by 0.15% of the size of the lower one.

## The claim in Lean 4

```lean
import Mathlib

open MeasureTheory

abbrev Space := EuclideanSpace ℝ (Fin 3)

/-- `N` quantum particles: their masses, their potential energy, and a condition on their wave function. -/
structure Particles (N : ℕ) where
  mass : Fin N → ℝ
  potential : (Fin N → Space) → ℝ
  Allowed : ((Fin N → Space) → ℝ) → Prop

def Particles.IsState {N : ℕ} (S : Particles N) (ψ : (Fin N → Space) → ℝ) : Prop :=
  ContDiff ℝ (⊤ : ℕ∞) ψ ∧ HasCompactSupport ψ ∧ S.Allowed ψ ∧ ∫ x, ψ x ^ 2 = 1

noncomputable def kinetic {N : ℕ} (mass : Fin N → ℝ) (ψ : (Fin N → Space) → ℝ)
    (x : Fin N → Space) : ℝ :=
  ∑ i, ∑ k, fderiv ℝ ψ x (Pi.single i (EuclideanSpace.single k 1)) ^ 2 / (2 * mass i)

noncomputable def Particles.energy {N : ℕ} (S : Particles N) (ψ : (Fin N → Space) → ℝ) : ℝ :=
  ∫ x, (kinetic S.mass ψ x + S.potential x * ψ x ^ 2)

noncomputable def Particles.groundEnergy {N : ℕ} (S : Particles N) : ℝ :=
  sInf (S.energy '' {ψ | S.IsState ψ})

/-- The Pauli principle for electrons, of which the first `up` have spin up and the rest spin down. -/
def Pauli {N : ℕ} (up : ℕ) (ψ : (Fin N → Space) → ℝ) : Prop :=
  ∀ i j : Fin N, i ≠ j → (i.val < up ↔ j.val < up) → ∀ x, ψ (x ∘ Equiv.swap i j) = -ψ x

/-- The Coulomb energy of electrons at `x`, among nuclei given as (charge, position). -/
noncomputable def coulomb {N : ℕ} (nuclei : List (ℝ × Space)) (x : Fin N → Space) : ℝ :=
  ∑ i, ((∑ j ∈ Finset.Iio i, 1 / ‖x i - x j‖) - (nuclei.map fun n => n.1 / ‖x i - n.2‖).sum)

/-- The Coulomb repulsion of the nuclei, with each pair counted once. -/
noncomputable def nuclearRepulsion : List (ℝ × Space) → ℝ
  | [] => 0
  | n :: rest => (rest.map fun m => n.1 * m.1 / ‖n.2 - m.2‖).sum + nuclearRepulsion rest

/-- `N` electrons, `up` of them with spin up, among fixed nuclei. -/
noncomputable def molecule (N up : ℕ) (nuclei : List (ℝ × Space)) : Particles N where
  mass _ := 1
  potential x := coulomb nuclei x + nuclearRepulsion nuclei
  Allowed := Pauli up

/-- The same particles, with a further condition on their wave function. -/
def Particles.restrict {N : ℕ} (S : Particles N) (P : ((Fin N → Space) → ℝ) → Prop) : Particles N :=
  { S with Allowed := fun ψ => S.Allowed ψ ∧ P ψ }

/-- The same particles, with `V` added to their potential energy. -/
def Particles.perturb {N : ℕ} (S : Particles N) (V : (Fin N → Space) → ℝ) : Particles N :=
  { S with potential := fun x => S.potential x + V x }

/-- The energy levels, by the min-max principle. They are counted from 0, with multiplicity. -/
noncomputable def Particles.level {N : ℕ} (S : Particles N) (k : ℕ) : ℝ :=
  sInf {E | ∃ ψ : Fin (k + 1) → (Fin N → Space) → ℝ, ∀ c : Fin (k + 1) → ℝ, ∑ a, c a ^ 2 = 1 →
    S.IsState (∑ a, c a • ψ a) ∧ S.energy (∑ a, c a • ψ a) ≤ E}

noncomputable def mean {N : ℕ} (f ψ : (Fin N → Space) → ℝ) : ℝ :=
  ∫ x, f x * ψ x ^ 2

/-- The value of `A` in the ground state, or its least value if there are several: the lower limit of
`A ψ` as the energy of `ψ` tends to the lowest. -/
noncomputable def Particles.groundValue {N : ℕ} (S : Particles N) (A : ((Fin N → Space) → ℝ) → ℝ) : ℝ :=
  sSup {a | ∃ ε > 0, ∀ ψ, S.IsState ψ → S.energy ψ ≤ S.groundEnergy + ε → a ≤ A ψ}

noncomputable def nuclei : List (ℝ × Space) :=
  [(1, !₂[1.293, 1.622, 0]), (1, !₂[-0.462, 2.022, 0]), (1, !₂[-1.869, 0.9, 0]),
   (1, !₂[-1.869, -0.9, 0]), (1, !₂[-0.462, -2.022, 0]), (1, !₂[1.293, -1.622, 0]),
   (1, !₂[2.074, 0, 0])]

noncomputable def quantity : ℝ :=
  (molecule 5 3 nuclei).groundEnergy

def Claim (bound : ℝ) : Prop :=
  bound ≤ quantity
```

## Numerical facts

These assertions were checked in ball arithmetic. The proof assumes them, as the proposition `Facts` about exact real numbers, with their definitions in the namespace `Numerics`. A body of `...` stands for an array in the certificate.

```python
bits = 110
def nQd() -> Nat: ...
def nGd() -> Nat: ...
def nRd() -> Nat: ...
def nBd() -> Nat: ...
def nHd() -> Nat: ...
def nZd() -> Nat: ...
def n0d() -> Nat: ...
def n1d() -> Nat: ...
def nAd() -> Nat: ...
def nLd() -> Nat: ...
def sUd() -> Nat: ...
def nXd() -> Nat: ...
def nPd() -> Nat: ...
def nMd() -> Nat: ...
def nCd() -> Nat: ...
def nTd() -> Nat: ...
def nKd() -> Nat: ...
def gl(i0: Nat) -> Nat: ...
def nsh(i0: Nat, i1: Nat) -> Nat: ...
def cn(i0: Nat, i1: Nat) -> Nat: ...
def MM(i0: Nat) -> Nat: ...
def mom(i0: Nat, i1: Nat) -> Nat: ...
def loc(i0: Nat, i1: Nat) -> Nat: ...
def orb(i0: Nat, i1: Nat, i2: Nat) -> Nat: ...
def npr(i0: Nat, i1: Nat) -> Nat: ...
def pp(i0: Nat, i1: Nat, i2: Nat) -> Nat: ...
def pq(i0: Nat, i1: Nat, i2: Nat) -> Nat: ...
def idx(i0: Nat, i1: Nat, i2: Nat) -> Nat: ...
def nD(i0: Nat) -> Nat: ...
def det(i0: Nat, i1: Nat, i2: Nat) -> Nat: ...
def code(i0: Nat, i1: Nat) -> Nat: ...
def slot(i0: Nat, i1: Nat) -> Nat: ...
def gmi(i0: Nat) -> Nat: ...
def zmi(i0: Nat) -> Nat: ...
def tc0(i0: Nat) -> Nat: ...
def ga(i0: Nat, i1: Nat) -> Nat: ...
def zty(i0: Nat) -> Nat: ...
def kk(i0: Nat) -> Nat: ...
def kty(i0: Nat, i1: Nat) -> Nat: ...
def fa(i0: Nat) -> Nat: ...
def fj(i0: Nat) -> Nat: ...
def fi(i0: Nat, i1: Nat) -> Nat: ...
def dn(i0: Nat) -> Nat: ...
def xd(i0: Nat) -> Nat: ...
def xo(i0: Nat, i1: Nat) -> Nat: ...
def xi(i0: Nat, i1: Nat, i2: Nat) -> Nat: ...
def cc(i0: Nat, i1: Nat) -> Nat: ...
def cl5(i0: Nat, i1: Nat, i2: Nat, i3: Nat) -> Nat: ...
def crk(i0: Nat, i1: Nat, i2: Nat, i3: Nat, i4: Nat, i5: Nat) -> Nat: ...
def ge(i0: Nat) -> Real: ...
def gx(i0: Nat) -> Real: ...
def gy(i0: Nat) -> Real: ...
def gz(i0: Nat) -> Real: ...
def cd(i0: Nat, i1: Nat, i2: Nat, i3: Nat) -> Real: ...
def par(i0: Nat) -> Real: ...
def fbd(i0: Nat) -> Real: ...
def vr(i0: Nat, i1: Nat) -> Real: ...
def vi(i0: Nat, i1: Nat) -> Real: ...
def Ld(i0: Nat, i1: Nat, i2: Nat) -> Real: ...
def tr(i0: Nat, i1: Nat, i2: Nat) -> Real: ...
def ti(i0: Nat, i1: Nat, i2: Nat) -> Real: ...
def td0(i0: Nat, i1: Nat) -> Real: ...
def fd0(i0: Nat, i1: Nat, i2: Nat) -> Real: ...
def fnm(i0: Nat) -> Real: ...
def pd(i0: Nat, i1: Nat) -> Real: ...
def hmd(i0: Nat, i1: Nat) -> Real: ...
def yr(i0: Nat, i1: Nat, i2: Nat) -> Real: ...
def yi(i0: Nat, i1: Nat, i2: Nat) -> Real: ...
def x2(i0: Nat, i1: Nat, i2: Nat) -> Real: ...
def zt(i0: Nat, i1: Nat, i2: Nat) -> Real: ...
def hd(i0: Nat) -> Real: ...
def kap(i0: Nat, i1: Nat) -> Real: ...
def KAd(i0: Nat, i1: Nat, i2: Nat, i3: Nat) -> Real: ...
def cv(i0: Nat) -> Real: ...
nG = nGd()
nR = nRd()
nB = nBd()
nH = nHd()
nZ = nZd()
nZ2 = nZ // 2
nU = n0d()
nV = n1d()
nA = nAd()
nL = nLd()
nX = nXd()
nO = nsh(1, 1)
nP = nPd()
nM = nMd()
nC = nCd()
nT = nTd()
nK = nKd()
lam = par(0)
eta = par(1)
eps = par(2)
aloc = par(3)
alow = par(4)
rad = par(5)
alp = 1 - aloc - eps - alow
eLo = par(6)
eUp = par(7)
assert 0 < eta and 0 < eps and 0 < alow and 0 < alp and 1 + eta + 1.02 * lam <= 0.02 and 0.1 <= aloc and eta <= 1
assert all(0 < ge(a) and (gl(a) == 14 or (gl(a) == 7 and gz(a) == 0)) for a in range(nG))
@table(400)
def cs(n: Nat) -> Real:
    return cos(2 * pi * n / 14)
@table(400)
def sn(n: Nat) -> Real:
    return sin(2 * pi * n / 14)
@table(400)
def ca(n: Nat) -> Real:
    return cs(n) + sn(n)
def ze_r(n: Nat) -> Real:
    return real(cs(n))
def ze_i(n: Nat) -> Real:
    return real(sn(n))
def ng(m: Nat) -> Nat:
    return (14 - m % 14) % 14
def am(m: Nat) -> Nat:
    return min(m, ng(m))
@table(nG, 14)
def px(a: Nat, j: Nat) -> Real:
    return cs(2 * j) * gx(a) - sn(2 * j) * gy(a)
@table(nG, 14)
def py(a: Nat, j: Nat) -> Real:
    return sn(2 * j) * gx(a) + cs(2 * j) * gy(a)
@table(nG, 14)
def pz(a: Nat, j: Nat) -> Real:
    return (-1) ** j * gz(a)
def sq3(x: Real, y: Real, z: Real) -> Real:
    return x * x + y * y + z * z
def sq1(x: Real) -> Real:
    return x * x
def nux(a: Nat) -> Real:
    return 1.293 if a == 0 or a == 5 else -0.462 if a == 1 or a == 4 else 2.074 if a == 6 else -1.869
def nuy(a: Nat) -> Real:
    return 1.622 if a == 0 else 2.022 if a == 1 else 0.9 if a == 2 else -0.9 if a == 3 else -2.022 if a == 4 else -1.622 if a == 5 else 0
enuc = sum(1 / sqrt(sq3(nux(b) - nux(a), nuy(b) - nuy(a), 0)) for a in range(7) for b in range(a))
assert -2.7946590 <= eLo + enuc and eUp + enuc <= -2.7905844
rpi = sqrt(pi)
hpi = rpi / 2
def bo(x: Real) -> Real:
    s = sqrt(x)
    return hpi * erf(s) / s if 0.000000000001 < x else boys(0, x)
def kvf(p: Real, d: Real) -> Real:
    return sqrt(p) * bo(p * d) / hpi
def krf(p: Real, d: Real) -> Real:
    x = p * d
    return ((1 + 2 * x) * bo(x) + exp(-x)) / (rpi * sqrt(p))
def kf(k: Nat, p: Real, d: Real) -> Real:
    return kvf(p, d) if k == 0 else krf(p, d)
def gmf(p: Real) -> Real:
    return (rpi / sqrt(p)) ** 3
def ovf(a: Real, b: Real, d: Real) -> Real:
    return exp(-(a * b / (a + b)) * d) * gmf(a + b)
def dsq(a: Nat, i: Nat, b: Nat, j: Nat) -> Real:
    return sq3(px(a, i) - px(b, j), py(a, i) - py(b, j), pz(a, i) - pz(b, j))
def tif(a: Real, b: Real, d: Real) -> Real:
    return gmf(a) * gmf(b) * kvf(a * b / (a + b), d) / (2 * pi)
def pdat(a: Nat, i: Nat, b: Nat, j: Nat, t: Nat) -> Real:
    return ovf(ge(a), ge(b), dsq(a, i, b, j)) if t == 0 else ge(a) + ge(b) if t == 4 else (ge(a) * px(a, i) + ge(b) * px(b, j) if t == 1 else ge(a) * py(a, i) + ge(b) * py(b, j) if t == 2 else ge(a) * pz(a, i) + ge(b) * pz(b, j)) / (ge(a) + ge(b))
def eri(k: Nat, a0: Real, a1: Real, a2: Real, a3: Real, a4: Real, b0: Real, b1: Real, b2: Real, b3: Real, b4: Real) -> Real:
    return a0 * b0 * kf(k, a4 * b4 / (a4 + b4), sq3(a1 - b1, a2 - b2, a3 - b3))

# Orbitals. k = 0 is the set for the upper bound, and k = 1 the set for the lower bound.
def sh(k: Nat, a: Nat) -> Nat:
    return a
def ns(k: Nat, m: Nat) -> Nat:
    return nsh(k, m % 2)
def cnt(k: Nat, m: Nat) -> Nat:
    return cn(k, am(m))
def pm(k: Nat, p: Nat, q: Nat) -> Nat:
    return (mom(k, p) + mom(k, q)) % 14
assert all(sh(k, a) < nG and gy(sh(k, a)) == 0 and (m == 0 or gl(sh(k, a)) == 14) for k in range(2) for m in range(2) for a in range(nsh(k, m)))
assert all(mom(k, p) < 14 and loc(k, p) < cnt(k, mom(k, p)) and orb(k, mom(k, p), loc(k, p)) == p for k in range(2) for p in range(MM(k)))
assert all(orb(k, m, i) < MM(k) and mom(k, orb(k, m, i)) == m and loc(k, orb(k, m, i)) == i for k in range(2) for m in range(14) for i in range(cnt(k, m)))
assert all(idx(k, p, q) < npr(k, pm(k, p, q)) and pp(k, pm(k, p, q), idx(k, p, q)) == p and pq(k, pm(k, p, q), idx(k, p, q)) == q for k in range(2) for p in range(MM(k)) for q in range(MM(k)))
assert all(pp(k, m, e) < MM(k) and pq(k, m, e) < MM(k) and pm(k, pp(k, m, e), pq(k, m, e)) == m and idx(k, pp(k, m, e), pq(k, m, e)) == e for k in range(2) for m in range(14) for e in range(npr(k, m)))
@table(2, 8, nX, nX)
def SA(k: Nat, m: Nat, a: Nat, b: Nat) -> Real:
    return gl(sh(k, a)) * sum(cs(m * j) * pdat(sh(k, a), 0, sh(k, b), j, 0) for j in range(gl(sh(k, b))))
@table(2, 8, nC, nC)
def Gr(k: Nat, m: Nat, i: Nat, j: Nat) -> Real:
    return sum(cd(k, m, j, b) * sum(cd(k, m, i, a) * SA(k, m, a, b) for a in range(ns(k, m))) for b in range(ns(k, m)))
@table(2, 8, nC, nC)
def GU(k: Nat, m: Nat, i: Nat, j: Nat) -> Real:
    return ((real(1) if i == j else 0) - sum(sum(GU(k, m, l, t) * Gr(k, m, t, i) for t in range(cn(k, m))) * GU(k, m, l, j) for l in range(i))) / sqrt(Gr(k, m, i, i) - sum(sq1(sum(GU(k, m, l, t) * Gr(k, m, t, i) for t in range(cn(k, m)))) for l in range(i)))
assert all(0 < Gr(k, m, i, i) - sum(sq1(sum(GU(k, m, l, t) * Gr(k, m, t, i) for t in range(cn(k, m)))) for l in range(i)) for k in range(2) for m in range(8) for i in range(cn(k, m)))
@table(2, 14, nC, nX)
def CC(k: Nat, m: Nat, i: Nat, a: Nat) -> Real:
    return sum(GU(k, am(m), i, j) * cd(k, am(m), j, a) for j in range(cn(k, am(m))))

# The two sparse configuration-interaction vectors, and their lists by spectator triple.
@table(2, max(nD(0), nD(1)) + 1)
def dkey(k: Nat, i: Nat) -> Nat:
    return ((det(k, 0, i) * nM + det(k, 1, i)) * nM + det(k, 2, i)) * 65536 + det(k, 3, i) * 256 + det(k, 4, i)
def bs(n: Nat, k: Nat, x: Nat, a: Nat, b: Nat) -> Nat:
    return a if n == 0 else a if b <= a else bs(n - 1, k, x, (a + b) // 2 + 1, b) if dkey(k, (a + b) // 2) < x else bs(n - 1, k, x, a, (a + b) // 2)
@table(2, nM * nM * nM + 1)
def rs(k: Nat, u: Nat) -> Nat:
    return bs(40, k, u * 65536, 0, nD(k))
def pos0(k: Nat, a: Nat, b: Nat, c: Nat, d: Nat, e: Nat) -> Nat:
    u = (a * nM + b) * nM + c
    x = u * 65536 + d * 256 + e
    v = rs(k, u)
    w = rs(k, u + 1)
    i = v if v == w else bs(40, k, x, v, w)
    return code(k, i) if i < w and i < nD(k) and det(k, 4, i) == e and det(k, 3, i) == d and det(k, 2, i) == c and det(k, 1, i) == b and det(k, 0, i) == a else 0
def pos(k: Nat, a: Nat, b: Nat, c: Nat, d: Nat, e: Nat) -> Nat:
    return pos0(k, max(a, max(b, c)), max(min(a, b), min(max(a, b), c)), min(a, min(b, c)), max(d, e), min(d, e))
def bv(k: Nat, s: Nat, a: Nat, b: Nat, c: Nat, d: Nat, e: Nat) -> Nat:
    return (pos(k, a, b, c, d, e) // 2 if pos(k, a, b, c, d, e) % 2 == s else 0) if b < a and c < b and e < d and a < MM(k) and d < MM(k) and (mom(k, a) + mom(k, b) + mom(k, c) + mom(k, d) + mom(k, e)) % 14 == 2 else 0
def ps(k: Nat, s: Nat, a: Nat, b: Nat, c: Nat, d: Nat, e: Nat) -> Nat:
    return bv(k, s, a, b, c, d, e) + bv(k, s, c, a, b, d, e) + bv(k, s, b, c, a, d, e) + bv(k, s, b, a, c, e, d) + bv(k, s, a, c, b, e, d) + bv(k, s, c, b, a, e, d) + bv(k, 1 - s, a, b, c, e, d) + bv(k, 1 - s, c, a, b, e, d) + bv(k, 1 - s, b, c, a, e, d) + bv(k, 1 - s, b, a, c, d, e) + bv(k, 1 - s, a, c, b, d, e) + bv(k, 1 - s, c, b, a, d, e)
def psi(k: Nat, a: Nat, b: Nat, c: Nat, d: Nat, e: Nat) -> Real:
    return real(ps(k, 0, a, b, c, d, e)) - ps(k, 1, a, b, c, d, e)
def tm(k: Nat, a: Nat, b: Nat, c: Nat) -> Nat:
    return (44 - (mom(k, a) + mom(k, b) + mom(k, c))) % 14
def tps(k: Nat, s: Nat, t: Nat, a: Nat, b: Nat, c: Nat, p: Nat, q: Nat) -> Nat:
    return ps(k, s, p, q, a, b, c) if t == 0 else ps(k, s, p, a, b, q, c) if t == 1 else ps(k, s, a, b, c, p, q)
nE = 14 * (nD(0) + nD(1))
def lu(k: Nat, t: Nat, a: Nat, b: Nat, c: Nat) -> Nat:
    return (((3 * k + t) * nM + a) * nM + b) * nM + c
@table(nE)
def srt0(x: Nat) -> Nat:
    k = 0 if x < 14 * nD(0) else 1
    i = x // 14 - k * nD(0)
    return lu(k, slot(x % 14, 5), det(k, slot(x % 14, 0), i), det(k, slot(x % 14, 1), i), det(k, slot(x % 14, 2), i)) * 4096 + idx(k, det(k, slot(x % 14, 3), i), det(k, slot(x % 14, 4), i))
def cut0(n: Nat, y: Nat, a: Nat, b: Nat) -> Nat:
    return a if n == 0 else a if b <= a else cut0(n - 1, y, (a + b) // 2 + 1, b) if srt0((a + b) // 2) < srt0(y - (a + b) // 2 - 1) else cut0(n - 1, y, a, (a + b) // 2)
@table(nE)
def srt1(x: Nat) -> Nat:
    a = x // 2 * 2
    b = min(a + 1, nE)
    c = min(b + 1, nE)
    i = cut0(40, x + b, max(a, x + b - c), min(x, b))
    return srt0(x) if i == b else srt0(i) if x + b - i == c else min(srt0(i), srt0(x + b - i))
# Left out here: 198 repetitive lines, which define cut1, srt2, cut2, srt3, cut3, srt4, cut4, srt5, cut5, srt6, cut6, srt7 and more.

def bs2(n: Nat, x: Nat, a: Nat, b: Nat) -> Nat:
    return a if n == 0 else a if b <= a else bs2(n - 1, x, (a + b) // 2 + 1, b) if srt23((a + b) // 2) < x else bs2(n - 1, x, a, (a + b) // 2)
@table(6 * nM * nM + 2)
def lst0(u: Nat) -> Nat:
    return bs2(40, u * nM * 4096, 0, nE)
nM3 = nM * nM * nM
@table(6 * nM3 + 1)
def lst(u: Nat) -> Nat:
    return bs2(40, u * 4096, lst0(u // nM), lst0(u // nM + 1))
@table(nE)
def lw(x: Nat) -> Nat:
    u = srt23(x) // 4096
    e = srt23(x) % 4096
    k = u // nM3 // 3
    m = tm(k, u // nM // nM % nM, u // nM % nM, u % nM)
    v = tps(k, 0, u // nM3 % 3, u // nM // nM % nM, u // nM % nM, u % nM, pp(k, m, e), pq(k, m, e))
    return v * 8192 + e if 0 < v else tps(k, 1, u // nM3 % 3, u // nM // nM % nM, u // nM % nM, u % nM, pp(k, m, e), pq(k, m, e)) * 8192 + 4096 + e
def li(x: Nat) -> Nat:
    return lw(x) % 4096
def lv(x: Nat, s: Nat) -> Nat:
    return lw(x) // 8192 if lw(x) // 4096 % 2 == s else 0
def ls(k: Nat, t: Nat, a: Nat, b: Nat, c: Nat) -> Nat:
    return lst(lu(k, t, a, b, c))
def lc(k: Nat, t: Nat, a: Nat, b: Nat, c: Nat) -> Nat:
    return lst(lu(k, t, a, b, c) + 1) - ls(k, t, a, b, c)
def le(k: Nat, t: Nat, a: Nat, b: Nat, c: Nat, i: Nat) -> Nat:
    return li(ls(k, t, a, b, c) + i)
def lfind(k: Nat, t: Nat, a: Nat, b: Nat, c: Nat, e: Nat) -> Nat:
    i = bs2(40, lu(k, t, a, b, c) * 4096 + e, ls(k, t, a, b, c), lst(lu(k, t, a, b, c) + 1)) - ls(k, t, a, b, c)
    return 1 if i < lc(k, t, a, b, c) and le(k, t, a, b, c, i) == e else 0
def miss0(k: Nat, t: Nat, a: Nat, b: Nat, c: Nat, p: Nat, q: Nat) -> Nat:
    return 1 if (t == 0 or b < a) and (t == 1 or c < b) and lfind(k, t, a, b, c, idx(k, p, q)) == 0 else 0
def miss1(k: Nat, a: Nat, b: Nat, c: Nat, d: Nat, e: Nat) -> Nat:
    return miss0(k, 0, c, d, e, a, b) + miss0(k, 1, b, c, e, a, d) + miss0(k, 2, a, b, c, d, e)
def miss(k: Nat, a: Nat, b: Nat, c: Nat, d: Nat, e: Nat) -> Nat:
    return miss1(k, a, b, c, d, e) + miss1(k, b, a, c, d, e) + miss1(k, a, c, b, d, e) + miss1(k, c, a, b, d, e) + miss1(k, b, c, a, d, e) + miss1(k, c, b, a, d, e) + miss1(k, a, b, c, e, d) + miss1(k, b, a, c, e, d) + miss1(k, a, c, b, e, d) + miss1(k, c, a, b, e, d) + miss1(k, b, c, a, e, d) + miss1(k, c, b, a, e, d)
assert all(miss(k, det(k, 0, i), det(k, 1, i), det(k, 2, i), det(k, 3, i), det(k, 4, i)) == 0 for k in range(2) for i in range(nD(k)))
assert all(le(k, t, a, b, c, i) < npr(k, tm(k, a, b, c)) and (i == 0 or le(k, t, a, b, c, i - 1) < le(k, t, a, b, c, i)) and all(lv(ls(k, t, a, b, c) + i, s) == tps(k, s, t, a, b, c, pp(k, tm(k, a, b, c), le(k, t, a, b, c, i)), pq(k, tm(k, a, b, c), le(k, t, a, b, c, i))) for s in range(2)) for k in range(2) for t in range(3) for a in range(MM(k)) for b in range(MM(k)) for c in range(MM(k)) for i in range(lc(k, t, a, b, c)))
def lastm(k: Nat, a: Nat, b: Nat, c: Nat, d: Nat) -> Nat:
    return (58 - (mom(k, a) + mom(k, b) + mom(k, c) + mom(k, d))) % 14

# Two-electron integrals of 1/r (k = 0) and r (k = 1), and the energy of the trial state.
@table(nX, 14, nX, 14, 5)
def PT(a: Nat, i: Nat, b: Nat, j: Nat, t: Nat) -> Real:
    return pdat(a, i, b, j, t)
@table(nX, nX, nX, nX)
def mu4(a: Nat, b: Nat, c: Nat, d: Nat) -> Real:
    return (ge(a) + ge(b)) * (ge(c) + ge(d)) / ((ge(a) + ge(b)) + (ge(c) + ge(d)))
@table(2, nX, nX, nX, nX)
def pf4(k: Nat, a: Nat, b: Nat, c: Nat, d: Nat) -> Real:
    return sqrt(mu4(a, b, c, d)) / hpi if k == 0 else 1 / (rpi * sqrt(mu4(a, b, c, d)))
def arg4(a: Nat, b: Nat, c: Nat, d: Nat, u: Nat, v: Nat, w: Nat) -> Real:
    return mu4(a, b, c, d) * sq3(PT(a, 0, b, u, 1) - PT(c, v, d, w, 1), PT(a, 0, b, u, 2) - PT(c, v, d, w, 2), PT(a, 0, b, u, 3) - PT(c, v, d, w, 3))
def paN() -> Nat: ...
def paS(i0: Nat, i1: Nat, i2: Nat, i3: Nat, i4: Nat, i5: Nat, i6: Nat) -> Nat: ...
def paD(i0: Nat, i1: Nat) -> Nat: ...
def BO_raw(a: Nat, b: Nat, c: Nat, d: Nat, u: Nat, v: Nat, w: Nat) -> Real:
    return bo(arg4(a, b, c, d, u, v, w))
@table(paN(), 7, 7, 4)
def BO_tab(s9: Nat, u: Nat, v: Nat, w: Nat) -> Real:
    return BO_raw(paD(0, s9), paD(1, s9), paD(2, s9), paD(3, s9), paD(4, s9) * 7 + u, paD(5, s9) * 7 + v, paD(6, s9) * 4 + w)
def BO(a: Nat, b: Nat, c: Nat, d: Nat, u: Nat, v: Nat, w: Nat) -> Real:
    s9 = paS(a, b, c, d, u // 7, v // 7, w // 4)
    return BO_tab(s9, u % 7, v % 7, w % 4) if paD(0, s9) == a and paD(1, s9) == b and paD(2, s9) == c and paD(3, s9) == d and paD(4, s9) * 7 + u % 7 == u and paD(5, s9) * 7 + v % 7 == v and paD(6, s9) * 4 + w % 4 == w else BO_raw(a, b, c, d, u, v, w)
def rker(x: Real, f: Real) -> Real:
    return (1 + 2 * x) * f + exp(-x)
def one(t: Nat, a: Nat, i: Nat, b: Nat, j: Nat) -> Real:
    d = dsq(a, i, b, j)
    m = ge(a) * ge(b) / (ge(a) + ge(b))
    return ovf(ge(a), ge(b), d) if t == 0 else tif(ge(a), ge(b), d) if t == 1 else ovf(ge(a), ge(b), d) * (m * (3 - 2 * m * d))
def nuk(k: Nat, n: Nat, a: Nat, i: Nat, b: Nat, j: Nat) -> Real:
    return pdat(a, i, b, j, 0) * kf(k, pdat(a, i, b, j, 4), sq3(pdat(a, i, b, j, 1) - nux(n), pdat(a, i, b, j, 2) - nuy(n), pdat(a, i, b, j, 3)))
@table(nX, 14, nX, 14)
def hA(a: Nat, i: Nat, b: Nat, j: Nat) -> Real:
    return one(2, sh(0, a), i, sh(0, b), j) - sum(nuk(0, n, sh(0, a), i, sh(0, b), j) for n in range(7))
@table(MM(0), nX, 14)
def hB_r(p: Nat, b: Nat, j: Nat) -> Real:
    return sum((real(CC(0, mom(0, p), loc(0, p), a)) * sum((ze_r(mom(0, p) * i) * real(hA(a, i, b, j))) for i in range(gl(sh(0, a))))) for a in range(ns(0, mom(0, p))))
@table(MM(0), nX, 14)
def hB_i(p: Nat, b: Nat, j: Nat) -> Real:
    return sum((real(CC(0, mom(0, p), loc(0, p), a)) * sum(((-ze_i(mom(0, p) * i)) * real(hA(a, i, b, j))) for i in range(gl(sh(0, a))))) for a in range(ns(0, mom(0, p))))
@table(MM(0), MM(0))
def hC_r(p: Nat, q: Nat) -> Real:
    return sum((real(CC(0, mom(0, q), loc(0, q), a)) * sum((ze_r(mom(0, q) * i) * hB_r(p, a, i) - ze_i(mom(0, q) * i) * hB_i(p, a, i)) for i in range(gl(sh(0, a))))) for a in range(ns(0, mom(0, q))))
@table(MM(0), MM(0))
def hC_i(p: Nat, q: Nat) -> Real:
    return sum((real(CC(0, mom(0, q), loc(0, q), a)) * sum((ze_r(mom(0, q) * i) * hB_i(p, a, i) + ze_i(mom(0, q) * i) * hB_r(p, a, i)) for i in range(gl(sh(0, a))))) for a in range(ns(0, mom(0, q))))
@table(lst(3 * nM3))
def lr(x: Nat) -> Real:
    return real(lv(x, 0)) - lv(x, 1)
def qaS(i0: Nat, i1: Nat, i2: Nat, i3: Nat, i4: Nat, i5: Nat) -> Nat: ...
def qaLN() -> Nat: ...
def qaLE(i0: Nat, i1: Nat) -> Nat: ...
@table(7 * qaLN())
def qaLD(i: Nat) -> Nat:
    return qaLE(i % 7, i // 7)
def qaMN() -> Nat: ...
def qaME(i0: Nat, i1: Nat) -> Nat: ...
@table(7 * qaMN())
def qaMD(i: Nat) -> Nat:
    return qaME(i % 7, i // 7)
def qbS(i0: Nat, i1: Nat, i2: Nat, i3: Nat, i4: Nat, i5: Nat) -> Nat: ...
def qbLN() -> Nat: ...
def qbLE(i0: Nat, i1: Nat) -> Nat: ...
@table(7 * qbLN())
def qbLD(i: Nat) -> Nat:
    return qbLE(i % 7, i // 7)
def qbMN() -> Nat: ...
def qbME(i0: Nat, i1: Nat) -> Nat: ...
@table(7 * qbMN())
def qbMD(i: Nat) -> Nat:
    return qbME(i % 7, i // 7)
def qcS(i0: Nat, i1: Nat, i2: Nat, i3: Nat, i4: Nat, i5: Nat) -> Nat: ...
def qcLN() -> Nat: ...
def qcLE(i0: Nat, i1: Nat) -> Nat: ...
@table(7 * qcLN())
def qcLD(i: Nat) -> Nat:
    return qcLE(i % 7, i // 7)
def qcMN() -> Nat: ...
def qcME(i0: Nat, i1: Nat) -> Nat: ...
@table(7 * qcMN())
def qcMD(i: Nat) -> Nat:
    return qcME(i % 7, i // 7)
def pb0S(i0: Nat, i1: Nat, i2: Nat, i3: Nat, i4: Nat, i5: Nat) -> Nat: ...
def pb0LN() -> Nat: ...
def pb0LE(i0: Nat, i1: Nat) -> Nat: ...
@table(7 * pb0LN())
def pb0LD(i: Nat) -> Nat:
    return pb0LE(i % 7, i // 7)
def pb0MN() -> Nat: ...
def pb0ME(i0: Nat, i1: Nat) -> Nat: ...
@table(7 * pb0MN())
def pb0MD(i: Nat) -> Nat:
    return pb0ME(i % 7, i // 7)
def pc0S(i0: Nat, i1: Nat, i2: Nat, i3: Nat, i4: Nat, i5: Nat) -> Nat: ...
def pc0LN() -> Nat: ...
def pc0LE(i0: Nat, i1: Nat) -> Nat: ...
@table(7 * pc0LN())
def pc0LD(i: Nat) -> Nat:
    return pc0LE(i % 7, i // 7)
def pc0MN() -> Nat: ...
def pc0ME(i0: Nat, i1: Nat) -> Nat: ...
@table(7 * pc0MN())
def pc0MD(i: Nat) -> Nat:
    return pc0ME(i % 7, i // 7)
def pe0S(i0: Nat, i1: Nat, i2: Nat, i3: Nat, i4: Nat, i5: Nat) -> Nat: ...
def pe0LN() -> Nat: ...
def pe0LE(i0: Nat, i1: Nat) -> Nat: ...
@table(7 * pe0LN())
def pe0LD(i: Nat) -> Nat:
    return pe0LE(i % 7, i // 7)
def pe0MN() -> Nat: ...
def pe0ME(i0: Nat, i1: Nat) -> Nat: ...
@table(7 * pe0MN())
def pe0MD(i: Nat) -> Nat:
    return pe0ME(i % 7, i // 7)
def px0S(i0: Nat, i1: Nat, i2: Nat, i3: Nat, i4: Nat, i5: Nat) -> Nat: ...
def px0LN() -> Nat: ...
def px0LE(i0: Nat, i1: Nat) -> Nat: ...
@table(7 * px0LN())
def px0LD(i: Nat) -> Nat:
    return px0LE(i % 7, i // 7)
def px0MN() -> Nat: ...
def px0ME(i0: Nat, i1: Nat) -> Nat: ...
@table(7 * px0MN())
def px0MD(i: Nat) -> Nat:
    return px0ME(i % 7, i // 7)
def pf0N() -> Nat: ...
def pf0S(i0: Nat, i1: Nat, i2: Nat, i3: Nat, i4: Nat, i5: Nat, i6: Nat) -> Nat: ...
def pf0D(i0: Nat, i1: Nat) -> Nat: ...
def upperval(n9: Nat) -> Real:
    def IAn_raw(a: Nat, b: Nat, c: Nat, d: Nat, u: Nat, v: Nat, w: Nat) -> Real:
        return PT(a, 0, b, u, 0) * PT(c, v, d, w, 0) * pf4(0, a, b, c, d) * (BO(a, b, c, d, u, v, w) if 0 == 0 else rker(arg4(a, b, c, d, u, v, w), BO(a, b, c, d, u, v, w)))
    @table(qaLN(), 7, 4, 14)
    def IAn_L(s9: Nat, v: Nat, w: Nat, u: Nat) -> Real:
        return IAn_raw(qaLD(s9 * 7 + 0), qaLD(s9 * 7 + 1), qaLD(s9 * 7 + 2), qaLD(s9 * 7 + 3), u, qaLD(s9 * 7 + 5) * 7 + v, qaLD(s9 * 7 + 6) * 4 + w)
    @table(qaMN(), 7, 4, 7)
    def IAn_M(s9: Nat, v: Nat, w: Nat, u: Nat) -> Real:
        return IAn_raw(qaMD(s9 * 7 + 0), qaMD(s9 * 7 + 1), qaMD(s9 * 7 + 2), qaMD(s9 * 7 + 3), u, qaMD(s9 * 7 + 5) * 7 + v, qaMD(s9 * 7 + 6) * 4 + w)
    def IAn(a: Nat, b: Nat, c: Nat, d: Nat, u: Nat, v: Nat, w: Nat) -> Real:
        return IAn_raw(a, b, c, d, u, v, w)
    def IBn_raw(a: Nat, b: Nat, c: Nat, d: Nat, u: Nat, v: Nat, w: Nat) -> Real:
        s0 = qaS(a, b, c, d, (v) // 7, (w) // 4)
        return (sum(ca(u * j) * IAn_L(s0, (v) % 7, (w) % 4, j) for j in range(gl(sh(0, b))))) if s0 < qaLN() and qaLD(s0 * 7 + 0) == a and qaLD(s0 * 7 + 1) == b and qaLD(s0 * 7 + 2) == c and qaLD(s0 * 7 + 3) == d and qaLD(s0 * 7 + 5) * 7 + (v) % 7 == v and qaLD(s0 * 7 + 6) * 4 + (w) % 4 == w else (sum(ca(u * j) * IAn_M((s0 - qaLN()), (v) % 7, (w) % 4, j) for j in range(gl(sh(0, b))))) if (s0 - qaLN()) < qaMN() and qaMD((s0 - qaLN()) * 7 + 0) == a and qaMD((s0 - qaLN()) * 7 + 1) == b and qaMD((s0 - qaLN()) * 7 + 2) == c and qaMD((s0 - qaLN()) * 7 + 3) == d and qaMD((s0 - qaLN()) * 7 + 5) * 7 + (v) % 7 == v and qaMD((s0 - qaLN()) * 7 + 6) * 4 + (w) % 4 == w else (sum(ca(u * j) * IAn(a, b, c, d, j, v, w) for j in range(gl(sh(0, b)))))
    @table(qbLN(), 7, 4, 14)
    def IBn_L(s9: Nat, u: Nat, w: Nat, v: Nat) -> Real:
        return IBn_raw(qbLD(s9 * 7 + 0), qbLD(s9 * 7 + 1), qbLD(s9 * 7 + 2), qbLD(s9 * 7 + 3), qbLD(s9 * 7 + 4) + 2 * (u), v, qbLD(s9 * 7 + 6) * 4 + w)
    @table(qbMN(), 7, 4, 7)
    def IBn_M(s9: Nat, u: Nat, w: Nat, v: Nat) -> Real:
        return IBn_raw(qbMD(s9 * 7 + 0), qbMD(s9 * 7 + 1), qbMD(s9 * 7 + 2), qbMD(s9 * 7 + 3), qbMD(s9 * 7 + 4) + 2 * (u), v, qbMD(s9 * 7 + 6) * 4 + w)
    def IBn(a: Nat, b: Nat, c: Nat, d: Nat, u: Nat, v: Nat, w: Nat) -> Real:
        return IBn_raw(a, b, c, d, u, v, w)
    def ICn_raw(a: Nat, b: Nat, c: Nat, d: Nat, u: Nat, v: Nat, w: Nat) -> Real:
        s0 = qbS(a, b, c, d, (u) % 2, (w) // 4)
        s1 = qbS(a, b, c, d, (ng(u)) % 2, (w) // 4)
        return (sum(cs(v * j) * IBn_L(s0, (u) // 2, (w) % 4, j) + sn(v * j) * IBn_L(s1, (ng(u)) // 2, (w) % 4, j) for j in range(gl(sh(0, c))))) if s0 < qbLN() and qbLD(s0 * 7 + 0) == a and qbLD(s0 * 7 + 1) == b and qbLD(s0 * 7 + 2) == c and qbLD(s0 * 7 + 3) == d and qbLD(s0 * 7 + 4) + 2 * ((u) // 2) == u and qbLD(s0 * 7 + 6) * 4 + (w) % 4 == w and s1 < qbLN() and qbLD(s1 * 7 + 0) == a and qbLD(s1 * 7 + 1) == b and qbLD(s1 * 7 + 2) == c and qbLD(s1 * 7 + 3) == d and qbLD(s1 * 7 + 4) + 2 * ((ng(u)) // 2) == ng(u) and qbLD(s1 * 7 + 6) * 4 + (w) % 4 == w else (sum(cs(v * j) * IBn_M((s0 - qbLN()), (u) // 2, (w) % 4, j) + sn(v * j) * IBn_M((s1 - qbLN()), (ng(u)) // 2, (w) % 4, j) for j in range(gl(sh(0, c))))) if (s0 - qbLN()) < qbMN() and qbMD((s0 - qbLN()) * 7 + 0) == a and qbMD((s0 - qbLN()) * 7 + 1) == b and qbMD((s0 - qbLN()) * 7 + 2) == c and qbMD((s0 - qbLN()) * 7 + 3) == d and qbMD((s0 - qbLN()) * 7 + 4) + 2 * ((u) // 2) == u and qbMD((s0 - qbLN()) * 7 + 6) * 4 + (w) % 4 == w and (s1 - qbLN()) < qbMN() and qbMD((s1 - qbLN()) * 7 + 0) == a and qbMD((s1 - qbLN()) * 7 + 1) == b and qbMD((s1 - qbLN()) * 7 + 2) == c and qbMD((s1 - qbLN()) * 7 + 3) == d and qbMD((s1 - qbLN()) * 7 + 4) + 2 * ((ng(u)) // 2) == ng(u) and qbMD((s1 - qbLN()) * 7 + 6) * 4 + (w) % 4 == w else (sum(cs(v * j) * IBn(a, b, c, d, u, j, w) + sn(v * j) * IBn(a, b, c, d, ng(u), j, w) for j in range(gl(sh(0, c)))))
    @table(qcLN(), 7, 7, 8)
    def ICn_L(s9: Nat, u: Nat, v: Nat, w: Nat) -> Real:
        return ICn_raw(qcLD(s9 * 7 + 0), qcLD(s9 * 7 + 1), qcLD(s9 * 7 + 2), qcLD(s9 * 7 + 3), qcLD(s9 * 7 + 4) + 2 * (u), qcLD(s9 * 7 + 5) + 2 * (v), w)
    @table(qcMN(), 7, 7, 4)
    def ICn_M(s9: Nat, u: Nat, v: Nat, w: Nat) -> Real:
        return ICn_raw(qcMD(s9 * 7 + 0), qcMD(s9 * 7 + 1), qcMD(s9 * 7 + 2), qcMD(s9 * 7 + 3), qcMD(s9 * 7 + 4) + 2 * (u), qcMD(s9 * 7 + 5) + 2 * (v), w)
    def ICn(a: Nat, b: Nat, c: Nat, d: Nat, u: Nat, v: Nat, w: Nat) -> Real:
        return ICn_raw(a, b, c, d, u, v, w)
    def IDn(a: Nat, b: Nat, c: Nat, d: Nat, u: Nat, v: Nat, w: Nat) -> Real:
        s0 = qcS(a, b, c, d, (u) % 2, (v) % 2)
        s1 = qcS(a, b, c, d, (ng(u)) % 2, (ng(v)) % 2)
        return (gl(sh(0, a)) * sum(ca(ng(w) * j) * (ICn_L(s0, (u) // 2, (v) // 2, j) if 2 * j <= gl(sh(0, d)) else ICn_L(s1, (ng(u)) // 2, (ng(v)) // 2, gl(sh(0, d)) - j)) for j in range(gl(sh(0, d))))) if s0 < qcLN() and qcLD(s0 * 7 + 0) == a and qcLD(s0 * 7 + 1) == b and qcLD(s0 * 7 + 2) == c and qcLD(s0 * 7 + 3) == d and qcLD(s0 * 7 + 4) + 2 * ((u) // 2) == u and qcLD(s0 * 7 + 5) + 2 * ((v) // 2) == v and s1 < qcLN() and qcLD(s1 * 7 + 0) == a and qcLD(s1 * 7 + 1) == b and qcLD(s1 * 7 + 2) == c and qcLD(s1 * 7 + 3) == d and qcLD(s1 * 7 + 4) + 2 * ((ng(u)) // 2) == ng(u) and qcLD(s1 * 7 + 5) + 2 * ((ng(v)) // 2) == ng(v) else (gl(sh(0, a)) * sum(ca(ng(w) * j) * (ICn_M((s0 - qcLN()), (u) // 2, (v) // 2, j) if 2 * j <= gl(sh(0, d)) else ICn_M((s1 - qcLN()), (ng(u)) // 2, (ng(v)) // 2, gl(sh(0, d)) - j)) for j in range(gl(sh(0, d))))) if (s0 - qcLN()) < qcMN() and qcMD((s0 - qcLN()) * 7 + 0) == a and qcMD((s0 - qcLN()) * 7 + 1) == b and qcMD((s0 - qcLN()) * 7 + 2) == c and qcMD((s0 - qcLN()) * 7 + 3) == d and qcMD((s0 - qcLN()) * 7 + 4) + 2 * ((u) // 2) == u and qcMD((s0 - qcLN()) * 7 + 5) + 2 * ((v) // 2) == v and (s1 - qcLN()) < qcMN() and qcMD((s1 - qcLN()) * 7 + 0) == a and qcMD((s1 - qcLN()) * 7 + 1) == b and qcMD((s1 - qcLN()) * 7 + 2) == c and qcMD((s1 - qcLN()) * 7 + 3) == d and qcMD((s1 - qcLN()) * 7 + 4) + 2 * ((ng(u)) // 2) == ng(u) and qcMD((s1 - qcLN()) * 7 + 5) + 2 * ((ng(v)) // 2) == ng(v) else (gl(sh(0, a)) * sum(ca(ng(w) * j) * (ICn(a, b, c, d, u, v, j) if 2 * j <= gl(sh(0, d)) else ICn(a, b, c, d, ng(u), ng(v), gl(sh(0, d)) - j)) for j in range(gl(sh(0, d)))))
    def IEn(a: Nat, b: Nat, c: Nat, d: Nat, t: Nat, u: Nat, v: Nat, w: Nat) -> Real:
        return IDn(a, b, c, d, u, v, w) if w < 8 else IDn(a, b, c, d, ng(u), ng(v), ng(w))
    def IFn(a: Nat, b: Nat, c: Nat, d: Nat, t: Nat, u: Nat, v: Nat, w: Nat) -> Real:
        return IEn(a, b, c, d, t, u, v, w) if a < c or (a == c and b <= d) else IEn(c, d, a, b, v, w, t, u)
    def IGn(a: Nat, b: Nat, c: Nat, d: Nat, t: Nat, u: Nat, v: Nat, w: Nat) -> Real:
        return IFn(a, b, c, d, t, u, v, w) if c <= d else IFn(a, b, d, c, t, u, w, v)
    def IHn(a: Nat, b: Nat, c: Nat, d: Nat, t: Nat, u: Nat, v: Nat, w: Nat) -> Real:
        return IGn(a, b, c, d, t, u, v, w) if a <= b else IGn(b, a, c, d, u, t, v, w)
    def TOn_raw(a: Nat, b: Nat, c: Nat, d: Nat, u: Nat, v: Nat, w: Nat) -> Real:
        return IHn(a, b, c, d, ng(u + v + w), u, v, w) if a < ns(0, ng(u + v + w)) and b < ns(0, u) and c < ns(0, v) else 0
    @table(pb0LN(), 3, 3, 3, nX)
    def TOn_L(s9: Nat, a: Nat, b: Nat, c: Nat, d: Nat) -> Real:
        return TOn_raw(pb0LD(s9 * 7 + 0) * 3 + a, pb0LD(s9 * 7 + 1) * 3 + b, pb0LD(s9 * 7 + 2) * 3 + c, d, pb0LD(s9 * 7 + 4), pb0LD(s9 * 7 + 5), pb0LD(s9 * 7 + 6))
    @table(pb0MN(), 3, 3, 3, nO)
    def TOn_M(s9: Nat, a: Nat, b: Nat, c: Nat, d: Nat) -> Real:
        return TOn_raw(pb0MD(s9 * 7 + 0) * 3 + a, pb0MD(s9 * 7 + 1) * 3 + b, pb0MD(s9 * 7 + 2) * 3 + c, d, pb0MD(s9 * 7 + 4), pb0MD(s9 * 7 + 5), pb0MD(s9 * 7 + 6))
    def TOn(a: Nat, b: Nat, c: Nat, d: Nat, u: Nat, v: Nat, w: Nat) -> Real:
        return TOn_raw(a, b, c, d, u, v, w)
    def TAn_raw(a: Nat, b: Nat, c: Nat, d: Nat, u: Nat, v: Nat, w: Nat) -> Real:
        s0 = pb0S((a) // 3, (b) // 3, (c) // 3, u, v, w)
        return (sum(CC(0, w, d, j) * TOn_L(s0, (a) % 3, (b) % 3, (c) % 3, j) for j in range(ns(0, w))) if d < cnt(0, w) else 0) if s0 < pb0LN() and pb0LD(s0 * 7 + 0) * 3 + (a) % 3 == a and pb0LD(s0 * 7 + 1) * 3 + (b) % 3 == b and pb0LD(s0 * 7 + 2) * 3 + (c) % 3 == c and pb0LD(s0 * 7 + 4) == u and pb0LD(s0 * 7 + 5) == v and pb0LD(s0 * 7 + 6) == w else (sum(CC(0, w, d, j) * TOn_M((s0 - pb0LN()), (a) % 3, (b) % 3, (c) % 3, j) for j in range(ns(0, w))) if d < cnt(0, w) else 0) if (s0 - pb0LN()) < pb0MN() and pb0MD((s0 - pb0LN()) * 7 + 0) * 3 + (a) % 3 == a and pb0MD((s0 - pb0LN()) * 7 + 1) * 3 + (b) % 3 == b and pb0MD((s0 - pb0LN()) * 7 + 2) * 3 + (c) % 3 == c and pb0MD((s0 - pb0LN()) * 7 + 4) == u and pb0MD((s0 - pb0LN()) * 7 + 5) == v and pb0MD((s0 - pb0LN()) * 7 + 6) == w else (sum(CC(0, w, d, j) * TOn(a, b, c, j, u, v, w) for j in range(ns(0, w))) if d < cnt(0, w) else 0)
    @table(pc0LN(), 3, 3, nX)
    def TAn_L(s9: Nat, a: Nat, b: Nat, c: Nat) -> Real:
        return TAn_raw(pc0LD(s9 * 7 + 0) * 3 + a, pc0LD(s9 * 7 + 1) * 3 + b, c, pc0LD(s9 * 7 + 3), pc0LD(s9 * 7 + 4), pc0LD(s9 * 7 + 5), pc0LD(s9 * 7 + 6))
    @table(pc0MN(), 3, 3, nO)
    def TAn_M(s9: Nat, a: Nat, b: Nat, c: Nat) -> Real:
        return TAn_raw(pc0MD(s9 * 7 + 0) * 3 + a, pc0MD(s9 * 7 + 1) * 3 + b, c, pc0MD(s9 * 7 + 3), pc0MD(s9 * 7 + 4), pc0MD(s9 * 7 + 5), pc0MD(s9 * 7 + 6))
    def TAn(a: Nat, b: Nat, c: Nat, d: Nat, u: Nat, v: Nat, w: Nat) -> Real:
        return TAn_raw(a, b, c, d, u, v, w)
    def TBn_raw(a: Nat, b: Nat, c: Nat, d: Nat, u: Nat, v: Nat, w: Nat) -> Real:
        s0 = pc0S((a) // 3, (b) // 3, d, u, v, w)
        return (sum(CC(0, v, c, j) * TAn_L(s0, (a) % 3, (b) % 3, j) for j in range(ns(0, v))) if c < cnt(0, v) and d < cnt(0, w) else 0) if s0 < pc0LN() and pc0LD(s0 * 7 + 0) * 3 + (a) % 3 == a and pc0LD(s0 * 7 + 1) * 3 + (b) % 3 == b and pc0LD(s0 * 7 + 3) == d and pc0LD(s0 * 7 + 4) == u and pc0LD(s0 * 7 + 5) == v and pc0LD(s0 * 7 + 6) == w else (sum(CC(0, v, c, j) * TAn_M((s0 - pc0LN()), (a) % 3, (b) % 3, j) for j in range(ns(0, v))) if c < cnt(0, v) and d < cnt(0, w) else 0) if (s0 - pc0LN()) < pc0MN() and pc0MD((s0 - pc0LN()) * 7 + 0) * 3 + (a) % 3 == a and pc0MD((s0 - pc0LN()) * 7 + 1) * 3 + (b) % 3 == b and pc0MD((s0 - pc0LN()) * 7 + 3) == d and pc0MD((s0 - pc0LN()) * 7 + 4) == u and pc0MD((s0 - pc0LN()) * 7 + 5) == v and pc0MD((s0 - pc0LN()) * 7 + 6) == w else (sum(CC(0, v, c, j) * TAn(a, b, j, d, u, v, w) for j in range(ns(0, v))) if c < cnt(0, v) and d < cnt(0, w) else 0)
    @table(pe0LN(), 3, 3, 3, nX)
    def TBn_L(s9: Nat, a: Nat, c: Nat, d: Nat, b: Nat) -> Real:
        return TBn_raw(pe0LD(s9 * 7 + 0) * 3 + a, b, pe0LD(s9 * 7 + 2) * 3 + c, pe0LD(s9 * 7 + 3) * 3 + d, pe0LD(s9 * 7 + 4), pe0LD(s9 * 7 + 5), pe0LD(s9 * 7 + 6))
    @table(pe0MN(), 3, 3, 3, nO)
    def TBn_M(s9: Nat, a: Nat, c: Nat, d: Nat, b: Nat) -> Real:
        return TBn_raw(pe0MD(s9 * 7 + 0) * 3 + a, b, pe0MD(s9 * 7 + 2) * 3 + c, pe0MD(s9 * 7 + 3) * 3 + d, pe0MD(s9 * 7 + 4), pe0MD(s9 * 7 + 5), pe0MD(s9 * 7 + 6))
    def TBn(a: Nat, b: Nat, c: Nat, d: Nat, u: Nat, v: Nat, w: Nat) -> Real:
        return TBn_raw(a, b, c, d, u, v, w)
    def TCn_raw(a: Nat, b: Nat, c: Nat, d: Nat, u: Nat, v: Nat, w: Nat) -> Real:
        s0 = pe0S((a) // 3, (c) // 3, (d) // 3, u, v, w)
        return (sum(CC(0, u, b, j) * TBn_L(s0, (a) % 3, (c) % 3, (d) % 3, j) for j in range(ns(0, u))) if b < cnt(0, u) and c < cnt(0, v) and d < cnt(0, w) else 0) if s0 < pe0LN() and pe0LD(s0 * 7 + 0) * 3 + (a) % 3 == a and pe0LD(s0 * 7 + 2) * 3 + (c) % 3 == c and pe0LD(s0 * 7 + 3) * 3 + (d) % 3 == d and pe0LD(s0 * 7 + 4) == u and pe0LD(s0 * 7 + 5) == v and pe0LD(s0 * 7 + 6) == w else (sum(CC(0, u, b, j) * TBn_M((s0 - pe0LN()), (a) % 3, (c) % 3, (d) % 3, j) for j in range(ns(0, u))) if b < cnt(0, u) and c < cnt(0, v) and d < cnt(0, w) else 0) if (s0 - pe0LN()) < pe0MN() and pe0MD((s0 - pe0LN()) * 7 + 0) * 3 + (a) % 3 == a and pe0MD((s0 - pe0LN()) * 7 + 2) * 3 + (c) % 3 == c and pe0MD((s0 - pe0LN()) * 7 + 3) * 3 + (d) % 3 == d and pe0MD((s0 - pe0LN()) * 7 + 4) == u and pe0MD((s0 - pe0LN()) * 7 + 5) == v and pe0MD((s0 - pe0LN()) * 7 + 6) == w else (sum(CC(0, u, b, j) * TBn(a, j, c, d, u, v, w) for j in range(ns(0, u))) if b < cnt(0, u) and c < cnt(0, v) and d < cnt(0, w) else 0)
    @table(px0LN(), 3, 3, 3, nX)
    def TCn_L(s9: Nat, b: Nat, c: Nat, d: Nat, a: Nat) -> Real:
        return TCn_raw(a, px0LD(s9 * 7 + 1) * 3 + b, px0LD(s9 * 7 + 2) * 3 + c, px0LD(s9 * 7 + 3) * 3 + d, px0LD(s9 * 7 + 4), px0LD(s9 * 7 + 5), px0LD(s9 * 7 + 6))
    @table(px0MN(), 3, 3, 3, nO)
    def TCn_M(s9: Nat, b: Nat, c: Nat, d: Nat, a: Nat) -> Real:
        return TCn_raw(a, px0MD(s9 * 7 + 1) * 3 + b, px0MD(s9 * 7 + 2) * 3 + c, px0MD(s9 * 7 + 3) * 3 + d, px0MD(s9 * 7 + 4), px0MD(s9 * 7 + 5), px0MD(s9 * 7 + 6))
    def TCn(a: Nat, b: Nat, c: Nat, d: Nat, u: Nat, v: Nat, w: Nat) -> Real:
        return TCn_raw(a, b, c, d, u, v, w)
    def TDn_raw(a: Nat, b: Nat, c: Nat, d: Nat, u: Nat, v: Nat, w: Nat) -> Real:
        s0 = px0S((b) // 3, (c) // 3, (d) // 3, u, v, w)
        return (sum(CC(0, ng(u + v + w), a, j) * TCn_L(s0, (b) % 3, (c) % 3, (d) % 3, j) for j in range(ns(0, ng(u + v + w)))) if a < cnt(0, ng(u + v + w)) else 0) if s0 < px0LN() and px0LD(s0 * 7 + 1) * 3 + (b) % 3 == b and px0LD(s0 * 7 + 2) * 3 + (c) % 3 == c and px0LD(s0 * 7 + 3) * 3 + (d) % 3 == d and px0LD(s0 * 7 + 4) == u and px0LD(s0 * 7 + 5) == v and px0LD(s0 * 7 + 6) == w else (sum(CC(0, ng(u + v + w), a, j) * TCn_M((s0 - px0LN()), (b) % 3, (c) % 3, (d) % 3, j) for j in range(ns(0, ng(u + v + w)))) if a < cnt(0, ng(u + v + w)) else 0) if (s0 - px0LN()) < px0MN() and px0MD((s0 - px0LN()) * 7 + 1) * 3 + (b) % 3 == b and px0MD((s0 - px0LN()) * 7 + 2) * 3 + (c) % 3 == c and px0MD((s0 - px0LN()) * 7 + 3) * 3 + (d) % 3 == d and px0MD((s0 - px0LN()) * 7 + 4) == u and px0MD((s0 - px0LN()) * 7 + 5) == v and px0MD((s0 - px0LN()) * 7 + 6) == w else (sum(CC(0, ng(u + v + w), a, j) * TCn(j, b, c, d, u, v, w) for j in range(ns(0, ng(u + v + w)))) if a < cnt(0, ng(u + v + w)) else 0)
    @table(pf0N(), 3, 3, 3, 3)
    def TDn_tab(s9: Nat, a: Nat, b: Nat, c: Nat, d: Nat) -> Real:
        return TDn_raw(pf0D(0, s9) * 3 + a, pf0D(1, s9) * 3 + b, pf0D(2, s9) * 3 + c, pf0D(3, s9) * 3 + d, pf0D(4, s9), pf0D(5, s9), pf0D(6, s9))
    def TDn(a: Nat, b: Nat, c: Nat, d: Nat, u: Nat, v: Nat, w: Nat) -> Real:
        s9 = pf0S(a // 3, b // 3, c // 3, d // 3, u, v, w)
        return TDn_tab(s9, a % 3, b % 3, c % 3, d % 3) if pf0D(0, s9) * 3 + a % 3 == a and pf0D(1, s9) * 3 + b % 3 == b and pf0D(2, s9) * 3 + c % 3 == c and pf0D(3, s9) * 3 + d % 3 == d and pf0D(4, s9) == u and pf0D(5, s9) == v and pf0D(6, s9) == w else TDn_raw(a, b, c, d, u, v, w)
    def TFn(a: Nat, b: Nat, c: Nat, d: Nat, t: Nat, u: Nat, v: Nat, w: Nat) -> Real:
        return TDn(a, b, c, d, u, v, w) if 14 * t + u <= 14 * v + w else TDn(c, d, a, b, w, t, u)
    def TGn(a: Nat, b: Nat, c: Nat, d: Nat, t: Nat, u: Nat, v: Nat, w: Nat) -> Real:
        return TFn(a, b, c, d, t, u, v, w) if v <= w else TFn(a, b, d, c, t, u, w, v)
    def THn(a: Nat, b: Nat, c: Nat, d: Nat, t: Nat, u: Nat, v: Nat, w: Nat) -> Real:
        return TGn(a, b, c, d, t, u, v, w) if t <= u else TGn(b, a, c, d, u, t, v, w)
    def TIn(a: Nat, b: Nat, c: Nat, d: Nat, t: Nat, u: Nat, v: Nat, w: Nat) -> Real:
        return THn(a, b, c, d, t, u, v, w) if xi(u, v, w) == 0 else THn(a, b, c, d, ng(t), ng(u), ng(v), ng(w))
    def TEn(p: Nat, q: Nat, r: Nat, s: Nat) -> Real:
        return TIn(loc(0, p), loc(0, r), loc(0, q), loc(0, s), ng(mom(0, p)), mom(0, r), ng(mom(0, q)), mom(0, s))
    def KUpn(p: Nat, q: Nat, r: Nat, s: Nat) -> Real:
        return TEn(p, q, r, s) + ((hC_r(p, r) if q == s else 0) + (hC_r(q, s) if p == r else 0)) / 4
    @table(14, nQd(), nQd())
    def KUn(m: Nat, e: Nat, f: Nat) -> Real:
        return KUpn(pp(0, m, e), pq(0, m, e), pp(0, m, f), pq(0, m, f))
    def YUn(t: Nat, a: Nat, b: Nat, c: Nat, p: Nat, q: Nat) -> Real:
        m = tm(0, a, b, c)
        e = idx(0, p, q)
        x = ls(0, t, a, b, c)
        return sum(KUn(m, e, li(x + i)) * lr(x + i) for i in range(lc(0, t, a, b, c)))
    def EUn(a: Nat, b: Nat, c: Nat, d: Nat, e: Nat) -> Real:
        return psi(0, a, b, c, d, e) * (YUn(0, c, d, e, a, b) - YUn(0, b, d, e, a, c) + YUn(0, a, d, e, b, c) + (YUn(1, b, c, e, a, d) - YUn(1, a, c, e, b, d) + YUn(1, a, b, e, c, d)) - (YUn(1, b, c, d, a, e) - YUn(1, a, c, d, b, e) + YUn(1, a, b, d, c, e)) + YUn(2, a, b, c, d, e) - eUp * psi(0, a, b, c, d, e)) if e < d and pos(0, a, b, c, d, e) != 0 else 0
    def ESn(n: Nat) -> Real:
        return sum(0 if lc(0, 2, a, b, c) == 0 else sum(EUn(a, b, c, d, orb(0, lastm(0, a, b, c, d), i)) for d in range(n) for i in range(cnt(0, lastm(0, a, b, c, d)))) for a in range(n) for b in range(a) for c in range(b))
    return ESn(n9)
assert show(upperval(MM(0))) < 0
def IA1_raw(a: Nat, b: Nat, c: Nat, d: Nat, u: Nat, v: Nat, w: Nat) -> Real:
    return PT(a, 0, b, u, 0) * PT(c, v, d, w, 0) * pf4(1, a, b, c, d) * (BO(a, b, c, d, u, v, w) if 1 == 0 else rker(arg4(a, b, c, d, u, v, w), BO(a, b, c, d, u, v, w)))
@table(qaLN(), 7, 4, 14)
def IA1_L(s9: Nat, v: Nat, w: Nat, u: Nat) -> Real:
    return IA1_raw(qaLD(s9 * 7 + 0), qaLD(s9 * 7 + 1), qaLD(s9 * 7 + 2), qaLD(s9 * 7 + 3), u, qaLD(s9 * 7 + 5) * 7 + v, qaLD(s9 * 7 + 6) * 4 + w)
@table(qaMN(), 7, 4, 7)
def IA1_M(s9: Nat, v: Nat, w: Nat, u: Nat) -> Real:
    return IA1_raw(qaMD(s9 * 7 + 0), qaMD(s9 * 7 + 1), qaMD(s9 * 7 + 2), qaMD(s9 * 7 + 3), u, qaMD(s9 * 7 + 5) * 7 + v, qaMD(s9 * 7 + 6) * 4 + w)
def IA1(a: Nat, b: Nat, c: Nat, d: Nat, u: Nat, v: Nat, w: Nat) -> Real:
    return IA1_raw(a, b, c, d, u, v, w)
def IB1_raw(a: Nat, b: Nat, c: Nat, d: Nat, u: Nat, v: Nat, w: Nat) -> Real:
    s0 = qaS(a, b, c, d, (v) // 7, (w) // 4)
    return (sum(ca(u * j) * IA1_L(s0, (v) % 7, (w) % 4, j) for j in range(gl(sh(1, b))))) if s0 < qaLN() and qaLD(s0 * 7 + 0) == a and qaLD(s0 * 7 + 1) == b and qaLD(s0 * 7 + 2) == c and qaLD(s0 * 7 + 3) == d and qaLD(s0 * 7 + 5) * 7 + (v) % 7 == v and qaLD(s0 * 7 + 6) * 4 + (w) % 4 == w else (sum(ca(u * j) * IA1_M((s0 - qaLN()), (v) % 7, (w) % 4, j) for j in range(gl(sh(1, b))))) if (s0 - qaLN()) < qaMN() and qaMD((s0 - qaLN()) * 7 + 0) == a and qaMD((s0 - qaLN()) * 7 + 1) == b and qaMD((s0 - qaLN()) * 7 + 2) == c and qaMD((s0 - qaLN()) * 7 + 3) == d and qaMD((s0 - qaLN()) * 7 + 5) * 7 + (v) % 7 == v and qaMD((s0 - qaLN()) * 7 + 6) * 4 + (w) % 4 == w else (sum(ca(u * j) * IA1(a, b, c, d, j, v, w) for j in range(gl(sh(1, b)))))
@table(qbLN(), 7, 4, 14)
def IB1_L(s9: Nat, u: Nat, w: Nat, v: Nat) -> Real:
    return IB1_raw(qbLD(s9 * 7 + 0), qbLD(s9 * 7 + 1), qbLD(s9 * 7 + 2), qbLD(s9 * 7 + 3), qbLD(s9 * 7 + 4) + 2 * (u), v, qbLD(s9 * 7 + 6) * 4 + w)
@table(qbMN(), 7, 4, 7)
def IB1_M(s9: Nat, u: Nat, w: Nat, v: Nat) -> Real:
    return IB1_raw(qbMD(s9 * 7 + 0), qbMD(s9 * 7 + 1), qbMD(s9 * 7 + 2), qbMD(s9 * 7 + 3), qbMD(s9 * 7 + 4) + 2 * (u), v, qbMD(s9 * 7 + 6) * 4 + w)
def IB1(a: Nat, b: Nat, c: Nat, d: Nat, u: Nat, v: Nat, w: Nat) -> Real:
    return IB1_raw(a, b, c, d, u, v, w)
# Left out here: 7 repetitive lines, which define IC1_raw, IC1_L.

@table(qcMN(), 7, 7, 4)
def IC1_M(s9: Nat, u: Nat, v: Nat, w: Nat) -> Real:
    return IC1_raw(qcMD(s9 * 7 + 0), qcMD(s9 * 7 + 1), qcMD(s9 * 7 + 2), qcMD(s9 * 7 + 3), qcMD(s9 * 7 + 4) + 2 * (u), qcMD(s9 * 7 + 5) + 2 * (v), w)
def IC1(a: Nat, b: Nat, c: Nat, d: Nat, u: Nat, v: Nat, w: Nat) -> Real:
    return IC1_raw(a, b, c, d, u, v, w)
# Left out here: 4 repetitive lines, which define ID1.

def IE1(a: Nat, b: Nat, c: Nat, d: Nat, t: Nat, u: Nat, v: Nat, w: Nat) -> Real:
    return ID1(a, b, c, d, u, v, w) if w < 8 else ID1(a, b, c, d, ng(u), ng(v), ng(w))
def IF1(a: Nat, b: Nat, c: Nat, d: Nat, t: Nat, u: Nat, v: Nat, w: Nat) -> Real:
    return IE1(a, b, c, d, t, u, v, w) if a < c or (a == c and b <= d) else IE1(c, d, a, b, v, w, t, u)
def IG1(a: Nat, b: Nat, c: Nat, d: Nat, t: Nat, u: Nat, v: Nat, w: Nat) -> Real:
    return IF1(a, b, c, d, t, u, v, w) if c <= d else IF1(a, b, d, c, t, u, w, v)
def IH1(a: Nat, b: Nat, c: Nat, d: Nat, t: Nat, u: Nat, v: Nat, w: Nat) -> Real:
    return IG1(a, b, c, d, t, u, v, w) if a <= b else IG1(b, a, c, d, u, t, v, w)
def pb1S(i0: Nat, i1: Nat, i2: Nat, i3: Nat, i4: Nat, i5: Nat) -> Nat: ...
def pb1LN() -> Nat: ...
def pb1LE(i0: Nat, i1: Nat) -> Nat: ...
@table(7 * pb1LN())
def pb1LD(i: Nat) -> Nat:
    return pb1LE(i % 7, i // 7)
def pb1MN() -> Nat: ...
def pb1ME(i0: Nat, i1: Nat) -> Nat: ...
@table(7 * pb1MN())
def pb1MD(i: Nat) -> Nat:
    return pb1ME(i % 7, i // 7)
def TO1_raw(a: Nat, b: Nat, c: Nat, d: Nat, u: Nat, v: Nat, w: Nat) -> Real:
    return IH1(a, b, c, d, ng(u + v + w), u, v, w) if a < ns(1, ng(u + v + w)) and b < ns(1, u) and c < ns(1, v) else 0
@table(pb1LN(), 3, 3, 3, nX)
def TO1_L(s9: Nat, a: Nat, b: Nat, c: Nat, d: Nat) -> Real:
    return TO1_raw(pb1LD(s9 * 7 + 0) * 3 + a, pb1LD(s9 * 7 + 1) * 3 + b, pb1LD(s9 * 7 + 2) * 3 + c, d, pb1LD(s9 * 7 + 4), pb1LD(s9 * 7 + 5), pb1LD(s9 * 7 + 6))
@table(pb1MN(), 3, 3, 3, nO)
def TO1_M(s9: Nat, a: Nat, b: Nat, c: Nat, d: Nat) -> Real:
    return TO1_raw(pb1MD(s9 * 7 + 0) * 3 + a, pb1MD(s9 * 7 + 1) * 3 + b, pb1MD(s9 * 7 + 2) * 3 + c, d, pb1MD(s9 * 7 + 4), pb1MD(s9 * 7 + 5), pb1MD(s9 * 7 + 6))
def TO1(a: Nat, b: Nat, c: Nat, d: Nat, u: Nat, v: Nat, w: Nat) -> Real:
    return TO1_raw(a, b, c, d, u, v, w)
def pc1S(i0: Nat, i1: Nat, i2: Nat, i3: Nat, i4: Nat, i5: Nat) -> Nat: ...
def pc1LN() -> Nat: ...
def pc1LE(i0: Nat, i1: Nat) -> Nat: ...
@table(7 * pc1LN())
def pc1LD(i: Nat) -> Nat:
    return pc1LE(i % 7, i // 7)
def pc1MN() -> Nat: ...
def pc1ME(i0: Nat, i1: Nat) -> Nat: ...
@table(7 * pc1MN())
def pc1MD(i: Nat) -> Nat:
    return pc1ME(i % 7, i // 7)
def TA1_raw(a: Nat, b: Nat, c: Nat, d: Nat, u: Nat, v: Nat, w: Nat) -> Real:
    s0 = pb1S((a) // 3, (b) // 3, (c) // 3, u, v, w)
    return (sum(CC(1, w, d, j) * TO1_L(s0, (a) % 3, (b) % 3, (c) % 3, j) for j in range(ns(1, w))) if d < cnt(1, w) else 0) if s0 < pb1LN() and pb1LD(s0 * 7 + 0) * 3 + (a) % 3 == a and pb1LD(s0 * 7 + 1) * 3 + (b) % 3 == b and pb1LD(s0 * 7 + 2) * 3 + (c) % 3 == c and pb1LD(s0 * 7 + 4) == u and pb1LD(s0 * 7 + 5) == v and pb1LD(s0 * 7 + 6) == w else (sum(CC(1, w, d, j) * TO1_M((s0 - pb1LN()), (a) % 3, (b) % 3, (c) % 3, j) for j in range(ns(1, w))) if d < cnt(1, w) else 0) if (s0 - pb1LN()) < pb1MN() and pb1MD((s0 - pb1LN()) * 7 + 0) * 3 + (a) % 3 == a and pb1MD((s0 - pb1LN()) * 7 + 1) * 3 + (b) % 3 == b and pb1MD((s0 - pb1LN()) * 7 + 2) * 3 + (c) % 3 == c and pb1MD((s0 - pb1LN()) * 7 + 4) == u and pb1MD((s0 - pb1LN()) * 7 + 5) == v and pb1MD((s0 - pb1LN()) * 7 + 6) == w else (sum(CC(1, w, d, j) * TO1(a, b, c, j, u, v, w) for j in range(ns(1, w))) if d < cnt(1, w) else 0)
@table(pc1LN(), 3, 3, nX)
def TA1_L(s9: Nat, a: Nat, b: Nat, c: Nat) -> Real:
    return TA1_raw(pc1LD(s9 * 7 + 0) * 3 + a, pc1LD(s9 * 7 + 1) * 3 + b, c, pc1LD(s9 * 7 + 3), pc1LD(s9 * 7 + 4), pc1LD(s9 * 7 + 5), pc1LD(s9 * 7 + 6))
@table(pc1MN(), 3, 3, nO)
def TA1_M(s9: Nat, a: Nat, b: Nat, c: Nat) -> Real:
    return TA1_raw(pc1MD(s9 * 7 + 0) * 3 + a, pc1MD(s9 * 7 + 1) * 3 + b, c, pc1MD(s9 * 7 + 3), pc1MD(s9 * 7 + 4), pc1MD(s9 * 7 + 5), pc1MD(s9 * 7 + 6))
def TA1(a: Nat, b: Nat, c: Nat, d: Nat, u: Nat, v: Nat, w: Nat) -> Real:
    return TA1_raw(a, b, c, d, u, v, w)
def pe1S(i0: Nat, i1: Nat, i2: Nat, i3: Nat, i4: Nat, i5: Nat) -> Nat: ...
def pe1LN() -> Nat: ...
def pe1LE(i0: Nat, i1: Nat) -> Nat: ...
@table(7 * pe1LN())
def pe1LD(i: Nat) -> Nat:
    return pe1LE(i % 7, i // 7)
def pe1MN() -> Nat: ...
def pe1ME(i0: Nat, i1: Nat) -> Nat: ...
@table(7 * pe1MN())
def pe1MD(i: Nat) -> Nat:
    return pe1ME(i % 7, i // 7)
def TB1_raw(a: Nat, b: Nat, c: Nat, d: Nat, u: Nat, v: Nat, w: Nat) -> Real:
    s0 = pc1S((a) // 3, (b) // 3, d, u, v, w)
    return (sum(CC(1, v, c, j) * TA1_L(s0, (a) % 3, (b) % 3, j) for j in range(ns(1, v))) if c < cnt(1, v) and d < cnt(1, w) else 0) if s0 < pc1LN() and pc1LD(s0 * 7 + 0) * 3 + (a) % 3 == a and pc1LD(s0 * 7 + 1) * 3 + (b) % 3 == b and pc1LD(s0 * 7 + 3) == d and pc1LD(s0 * 7 + 4) == u and pc1LD(s0 * 7 + 5) == v and pc1LD(s0 * 7 + 6) == w else (sum(CC(1, v, c, j) * TA1_M((s0 - pc1LN()), (a) % 3, (b) % 3, j) for j in range(ns(1, v))) if c < cnt(1, v) and d < cnt(1, w) else 0) if (s0 - pc1LN()) < pc1MN() and pc1MD((s0 - pc1LN()) * 7 + 0) * 3 + (a) % 3 == a and pc1MD((s0 - pc1LN()) * 7 + 1) * 3 + (b) % 3 == b and pc1MD((s0 - pc1LN()) * 7 + 3) == d and pc1MD((s0 - pc1LN()) * 7 + 4) == u and pc1MD((s0 - pc1LN()) * 7 + 5) == v and pc1MD((s0 - pc1LN()) * 7 + 6) == w else (sum(CC(1, v, c, j) * TA1(a, b, j, d, u, v, w) for j in range(ns(1, v))) if c < cnt(1, v) and d < cnt(1, w) else 0)
@table(pe1LN(), 3, 3, 3, nX)
def TB1_L(s9: Nat, a: Nat, c: Nat, d: Nat, b: Nat) -> Real:
    return TB1_raw(pe1LD(s9 * 7 + 0) * 3 + a, b, pe1LD(s9 * 7 + 2) * 3 + c, pe1LD(s9 * 7 + 3) * 3 + d, pe1LD(s9 * 7 + 4), pe1LD(s9 * 7 + 5), pe1LD(s9 * 7 + 6))
@table(pe1MN(), 3, 3, 3, nO)
def TB1_M(s9: Nat, a: Nat, c: Nat, d: Nat, b: Nat) -> Real:
    return TB1_raw(pe1MD(s9 * 7 + 0) * 3 + a, b, pe1MD(s9 * 7 + 2) * 3 + c, pe1MD(s9 * 7 + 3) * 3 + d, pe1MD(s9 * 7 + 4), pe1MD(s9 * 7 + 5), pe1MD(s9 * 7 + 6))
def TB1(a: Nat, b: Nat, c: Nat, d: Nat, u: Nat, v: Nat, w: Nat) -> Real:
    return TB1_raw(a, b, c, d, u, v, w)
def px1S(i0: Nat, i1: Nat, i2: Nat, i3: Nat, i4: Nat, i5: Nat) -> Nat: ...
def px1LN() -> Nat: ...
def px1LE(i0: Nat, i1: Nat) -> Nat: ...
@table(7 * px1LN())
def px1LD(i: Nat) -> Nat:
    return px1LE(i % 7, i // 7)
def px1MN() -> Nat: ...
def px1ME(i0: Nat, i1: Nat) -> Nat: ...
@table(7 * px1MN())
def px1MD(i: Nat) -> Nat:
    return px1ME(i % 7, i // 7)
def TC1_raw(a: Nat, b: Nat, c: Nat, d: Nat, u: Nat, v: Nat, w: Nat) -> Real:
    s0 = pe1S((a) // 3, (c) // 3, (d) // 3, u, v, w)
    return (sum(CC(1, u, b, j) * TB1_L(s0, (a) % 3, (c) % 3, (d) % 3, j) for j in range(ns(1, u))) if b < cnt(1, u) and c < cnt(1, v) and d < cnt(1, w) else 0) if s0 < pe1LN() and pe1LD(s0 * 7 + 0) * 3 + (a) % 3 == a and pe1LD(s0 * 7 + 2) * 3 + (c) % 3 == c and pe1LD(s0 * 7 + 3) * 3 + (d) % 3 == d and pe1LD(s0 * 7 + 4) == u and pe1LD(s0 * 7 + 5) == v and pe1LD(s0 * 7 + 6) == w else (sum(CC(1, u, b, j) * TB1_M((s0 - pe1LN()), (a) % 3, (c) % 3, (d) % 3, j) for j in range(ns(1, u))) if b < cnt(1, u) and c < cnt(1, v) and d < cnt(1, w) else 0) if (s0 - pe1LN()) < pe1MN() and pe1MD((s0 - pe1LN()) * 7 + 0) * 3 + (a) % 3 == a and pe1MD((s0 - pe1LN()) * 7 + 2) * 3 + (c) % 3 == c and pe1MD((s0 - pe1LN()) * 7 + 3) * 3 + (d) % 3 == d and pe1MD((s0 - pe1LN()) * 7 + 4) == u and pe1MD((s0 - pe1LN()) * 7 + 5) == v and pe1MD((s0 - pe1LN()) * 7 + 6) == w else (sum(CC(1, u, b, j) * TB1(a, j, c, d, u, v, w) for j in range(ns(1, u))) if b < cnt(1, u) and c < cnt(1, v) and d < cnt(1, w) else 0)
@table(px1LN(), 3, 3, 3, nX)
def TC1_L(s9: Nat, b: Nat, c: Nat, d: Nat, a: Nat) -> Real:
    return TC1_raw(a, px1LD(s9 * 7 + 1) * 3 + b, px1LD(s9 * 7 + 2) * 3 + c, px1LD(s9 * 7 + 3) * 3 + d, px1LD(s9 * 7 + 4), px1LD(s9 * 7 + 5), px1LD(s9 * 7 + 6))
@table(px1MN(), 3, 3, 3, nO)
def TC1_M(s9: Nat, b: Nat, c: Nat, d: Nat, a: Nat) -> Real:
    return TC1_raw(a, px1MD(s9 * 7 + 1) * 3 + b, px1MD(s9 * 7 + 2) * 3 + c, px1MD(s9 * 7 + 3) * 3 + d, px1MD(s9 * 7 + 4), px1MD(s9 * 7 + 5), px1MD(s9 * 7 + 6))
def TC1(a: Nat, b: Nat, c: Nat, d: Nat, u: Nat, v: Nat, w: Nat) -> Real:
    return TC1_raw(a, b, c, d, u, v, w)
def pf1N() -> Nat: ...
def pf1S(i0: Nat, i1: Nat, i2: Nat, i3: Nat, i4: Nat, i5: Nat, i6: Nat) -> Nat: ...
def pf1D(i0: Nat, i1: Nat) -> Nat: ...
def TD1_raw(a: Nat, b: Nat, c: Nat, d: Nat, u: Nat, v: Nat, w: Nat) -> Real:
    s0 = px1S((b) // 3, (c) // 3, (d) // 3, u, v, w)
    return (sum(CC(1, ng(u + v + w), a, j) * TC1_L(s0, (b) % 3, (c) % 3, (d) % 3, j) for j in range(ns(1, ng(u + v + w)))) if a < cnt(1, ng(u + v + w)) else 0) if s0 < px1LN() and px1LD(s0 * 7 + 1) * 3 + (b) % 3 == b and px1LD(s0 * 7 + 2) * 3 + (c) % 3 == c and px1LD(s0 * 7 + 3) * 3 + (d) % 3 == d and px1LD(s0 * 7 + 4) == u and px1LD(s0 * 7 + 5) == v and px1LD(s0 * 7 + 6) == w else (sum(CC(1, ng(u + v + w), a, j) * TC1_M((s0 - px1LN()), (b) % 3, (c) % 3, (d) % 3, j) for j in range(ns(1, ng(u + v + w)))) if a < cnt(1, ng(u + v + w)) else 0) if (s0 - px1LN()) < px1MN() and px1MD((s0 - px1LN()) * 7 + 1) * 3 + (b) % 3 == b and px1MD((s0 - px1LN()) * 7 + 2) * 3 + (c) % 3 == c and px1MD((s0 - px1LN()) * 7 + 3) * 3 + (d) % 3 == d and px1MD((s0 - px1LN()) * 7 + 4) == u and px1MD((s0 - px1LN()) * 7 + 5) == v and px1MD((s0 - px1LN()) * 7 + 6) == w else (sum(CC(1, ng(u + v + w), a, j) * TC1(j, b, c, d, u, v, w) for j in range(ns(1, ng(u + v + w)))) if a < cnt(1, ng(u + v + w)) else 0)
@table(pf1N(), 3, 3, 3, 3)
def TD1_tab(s9: Nat, a: Nat, b: Nat, c: Nat, d: Nat) -> Real:
    return TD1_raw(pf1D(0, s9) * 3 + a, pf1D(1, s9) * 3 + b, pf1D(2, s9) * 3 + c, pf1D(3, s9) * 3 + d, pf1D(4, s9), pf1D(5, s9), pf1D(6, s9))
def TD1(a: Nat, b: Nat, c: Nat, d: Nat, u: Nat, v: Nat, w: Nat) -> Real:
    s9 = pf1S(a // 3, b // 3, c // 3, d // 3, u, v, w)
    return TD1_tab(s9, a % 3, b % 3, c % 3, d % 3) if pf1D(0, s9) * 3 + a % 3 == a and pf1D(1, s9) * 3 + b % 3 == b and pf1D(2, s9) * 3 + c % 3 == c and pf1D(3, s9) * 3 + d % 3 == d and pf1D(4, s9) == u and pf1D(5, s9) == v and pf1D(6, s9) == w else TD1_raw(a, b, c, d, u, v, w)
def TF1(a: Nat, b: Nat, c: Nat, d: Nat, t: Nat, u: Nat, v: Nat, w: Nat) -> Real:
    return TD1(a, b, c, d, u, v, w) if 14 * t + u <= 14 * v + w else TD1(c, d, a, b, w, t, u)
def TG1(a: Nat, b: Nat, c: Nat, d: Nat, t: Nat, u: Nat, v: Nat, w: Nat) -> Real:
    return TF1(a, b, c, d, t, u, v, w) if v <= w else TF1(a, b, d, c, t, u, w, v)
def TH1(a: Nat, b: Nat, c: Nat, d: Nat, t: Nat, u: Nat, v: Nat, w: Nat) -> Real:
    return TG1(a, b, c, d, t, u, v, w) if t <= u else TG1(b, a, c, d, u, t, v, w)
def TI1(a: Nat, b: Nat, c: Nat, d: Nat, t: Nat, u: Nat, v: Nat, w: Nat) -> Real:
    return TH1(a, b, c, d, t, u, v, w) if xi(u, v, w) == 0 else TH1(a, b, c, d, ng(t), ng(u), ng(v), ng(w))
def TE1(p: Nat, q: Nat, r: Nat, s: Nat) -> Real:
    return TI1(loc(1, p), loc(1, r), loc(1, q), loc(1, s), ng(mom(1, p)), mom(1, r), ng(mom(1, q)), mom(1, s))

# The local inequality: a pointwise cover of the nuclear attraction by Gaussians.
assert 0 <= rad and rad <= 2.1 and all(sq3(nux(a) - cs(2 * (a + 1)) * rad, nuy(a) - sn(2 * (a + 1)) * rad, 0) <= 0.00000036 for a in range(7))
assert nR + 2 * nH <= nG and nR <= nB and nB <= nG and nH <= 1000 and nsh(1, 0) <= nR and nsh(1, 1) <= nR
assert all(0 < fbd(a) and ge(nR + (2 * a + 1)) == ge(nR + 2 * a) and gx(nR + (2 * a + 1)) == gx(nR + 2 * a) and gy(nR + (2 * a + 1)) == -gy(nR + 2 * a) and gz(nR + (2 * a + 1)) == gz(nR + 2 * a) for a in range(nH))
@table(28 * nH)
def fe(z: Nat) -> Real:
    return ge(nR + z // 14)
@table(28 * nH)
def fb(z: Nat) -> Real:
    return fbd(z // 14 // 2)
@table(28 * nH)
def fx(z: Nat) -> Real:
    return px(nR + z // 14, z % 14)
@table(28 * nH)
def fy(z: Nat) -> Real:
    return py(nR + z // 14, z % 14)
@table(28 * nH)
def fz(z: Nat) -> Real:
    return pz(nR + z // 14, z % 14)
@table(28 * nH)
def frad(z: Nat) -> Real:
    return sqrt(max(log(fb(z) / fe(z) * 1000001), 1) / fe(z))
assert all(fb(z) / fe(z) * exp(-fe(z) * sq1(frad(z))) <= 0.000001 and sqrt(sq3(fx(z), fy(z), fz(z))) + frad(z) <= 16 for z in range(2 * nH * 14))
@table(32)
def ctr(i: Nat) -> Real:
    return i / 2 + 1 / 4
def near(a: Nat, b: Nat, c: Nat, z: Nat) -> Nat:
    return 1 if sq3(ctr(a) - fx(z), ctr(b) - fy(z), ctr(c) - fz(z)) < sq1(frad(z) + 0.434) else 0
def hb(l: Real, h: Real) -> Real:
    return ((1 - exp(-25 * sq1(h))) / l if 0.1 < l else 25 * h) + exp(-25 * sq1(l)) * (25 * h + 11 / 2)
def nud(n: Nat, x: Real, y: Real, z: Real) -> Real:
    return sqrt(sq3(x - cs(2 * n) * rad, y - sn(2 * n) * rad, z))
@table(32, 16, 32)
def ncn(a: Nat, b: Nat, c: Nat) -> Nat:
    return sum(1 if near(a, b, c, z) != 0 else 0 for z in range(2 * nH * 14)) if 2 * b <= a + 1 else 0
@table(32, 16, 32, nH)
def nblk(a: Nat, b: Nat, c: Nat, n: Nat) -> Nat:
    return sum(near(a, b, c, 28 * n + j) * 2 ** j for j in range(28)) if 0 < ncn(a, b, c) and abs(ctr(c) - abs(fz(28 * n))) < frad(28 * n) + 0.435 else 0
def nfind(f: Nat, a: Nat, b: Nat, c: Nat, n: Nat, j: Nat, w: Nat, i: Nat) -> Nat:
    return 0 if f == 0 else nfind(f - 1, a, b, c, n + 1, 0, nblk(a, b, c, n + 1), i) if w == 0 else 28 * n + j if i < w % 2 else nfind(f - 1, a, b, c, n, j + 1, w // 2, i - w % 2)
@table(32, 16, 32, 800)
def nli(a: Nat, b: Nat, c: Nat, i: Nat) -> Nat:
    return nfind(99999, a, b, c, 0, 0, nblk(a, b, c, 0), i) if i < ncn(a, b, c) else 0
assert all(nli(a, b, c, i) < 2 * nH * 14 and near(a, b, c, nli(a, b, c, i)) != 0 and (i == 0 or nli(a, b, c, i - 1) < nli(a, b, c, i)) for a in range(32) for b in range(16) for c in range(32) for i in range(ncn(a, b, c)))
def ex1(t: Real) -> Real:
    return exp(t) - t
def box(a: Nat, b: Nat, c: Nat, x: Real, y: Real, z: Real, h: Real) -> Nat:
    n = ncn(a, b, c)
    @table(n)
    def e(i: Nat) -> Real:
        return fe(nli(a, b, c, i))
    @table(n)
    def u(i: Nat) -> Real:
        return x - fx(nli(a, b, c, i))
    @table(n)
    def v(i: Nat) -> Real:
        return y - fy(nli(a, b, c, i))
    @table(n)
    def w(i: Nat) -> Real:
        return z - fz(nli(a, b, c, i))
    @table(n)
    def g(i: Nat) -> Real:
        return fb(nli(a, b, c, i)) * exp(-e(i) * sq3(u(i), v(i), w(i)))
    @table(n)
    def q(i: Nat) -> Real:
        return g(i) * e(i)
    return 1 if lam + (1 + eta) * sum(hb(max(nud(i, x, y, z) - (1.733 * h + 0.0006), 0), nud(i, x, y, z) + (1.733 * h + 0.0006)) for i in range(7)) <= sum(g(i) for i in range(n)) - 3 * h * h * sum(q(i) for i in range(n)) - 2 * h * (abs(sum(q(i) * u(i) for i in range(n))) + abs(sum(q(i) * v(i) for i in range(n))) + abs(sum(q(i) * w(i) for i in range(n)))) and (1 + eta) / 11 * sum(exp(-25 * sq1(max(nud(i, x, y, z) - (1.733 * h + 0.0006), 0))) for i in range(7)) + (sum(g(i) / e(i) * ex1(2 * h * e(i) * (abs(u(i)) + abs(v(i)) + abs(w(i)))) for i in range(n)) + 2 * h * (abs(sum(g(i) * u(i) for i in range(n))) + abs(sum(g(i) * v(i) for i in range(n))) + abs(sum(g(i) * w(i) for i in range(n))))) + real(2 * nH * 14) * 0.000001 <= aloc else 0
def tree(f: Nat, a: Nat, b: Nat, c: Nat, x: Real, y: Real, z: Real, h: Real) -> Nat:
    return 0 if f == 0 else 1 if 0.4821 * (x + h) < y - h else 1 if box(a, b, c, x, y, z, h) != 0 else prod(tree(f - 1, a, b, c, x + (i - 1 / 2) * h, y + (j - 1 / 2) * h, z + (l - 1 / 2) * h, h / 2) for i in range(2) for j in range(2) for l in range(2))
assert 0 < sn(2) and 1 - cs(2) <= 0.4821 * sn(2) and cs(2) < 1
assert all(a + 1 < 2 * b or tree(9, a, b, c, ctr(a), ctr(b), ctr(c), 1 / 4) != 0 for a in range(32) for b in range(16) for c in range(32))

# One-electron overlaps between orbits, the corrected orbitals, and the inverse kinetic forms.
assert all(gmi(a) == a or (gmi(a) < nG and ge(gmi(a)) == ge(a) and gx(gmi(a)) == gx(a) and gy(gmi(a)) == -gy(a) and gz(gmi(a)) == gz(a)) for a in range(nG))
def pgN() -> Nat: ...
def pgS(i0: Nat, i1: Nat, i2: Nat, i3: Nat) -> Nat: ...
def pgD(i0: Nat, i1: Nat) -> Nat: ...
def PN_raw(t: Nat, a: Nat, c: Nat, j: Nat) -> Real:
    return one(t, a, 0, c, j)
@table(pgN(), 16, 14)
def PN_tab(s9: Nat, c: Nat, j: Nat) -> Real:
    return PN_raw(pgD(0, s9), pgD(1, s9), pgD(2, s9) * 16 + c, pgD(3, s9) * 14 + j)
def PN(t: Nat, a: Nat, c: Nat, j: Nat) -> Real:
    s9 = pgS(t, a, c // 16, j // 14)
    return PN_tab(s9, c % 16, j % 14) if pgD(0, s9) == t and pgD(1, s9) == a and pgD(2, s9) * 16 + c % 16 == c and pgD(3, s9) * 14 + j % 14 == j else PN_raw(t, a, c, j)
def pwN() -> Nat: ...
def pwS(i0: Nat, i1: Nat, i2: Nat, i3: Nat) -> Nat: ...
def pwD(i0: Nat, i1: Nat) -> Nat: ...
def PM_raw(t: Nat, a: Nat, c: Nat, j: Nat) -> Real:
    return PN(t, gmi(a), gmi(c), ng(j)) if gmi(a) < a and gmi(c) != c else PN(t, a, c, j)
@table(pwN(), 16, 16, 14)
def PM_tab(s9: Nat, a: Nat, c: Nat, j: Nat) -> Real:
    return PM_raw(pwD(0, s9), pwD(1, s9) * 16 + a, pwD(2, s9) * 16 + c, pwD(3, s9) * 14 + j)
def PM(t: Nat, a: Nat, c: Nat, j: Nat) -> Real:
    s9 = pwS(t, a // 16, c // 16, j // 14)
    return PM_tab(s9, a % 16, c % 16, j % 14) if pwD(0, s9) == t and pwD(1, s9) * 16 + a % 16 == a and pwD(2, s9) * 16 + c % 16 == c and pwD(3, s9) * 14 + j % 14 == j else PM_raw(t, a, c, j)
def phN() -> Nat: ...
def phS(i0: Nat, i1: Nat, i2: Nat, i3: Nat) -> Nat: ...
def phD(i0: Nat, i1: Nat) -> Nat: ...
def MA_r_raw(t: Nat, a: Nat, c: Nat, m: Nat) -> Real:
    return sum((ze_r(m * j) * real(PM(t, a, c, j))) for j in range(gl(c)))
@table(phN(), 16, 16, 2)
def MA_r_tab(s9: Nat, a: Nat, c: Nat, m: Nat) -> Real:
    return MA_r_raw(phD(0, s9), phD(1, s9) * 16 + a, phD(2, s9) * 16 + c, phD(3, s9) * 2 + m)
def MA_r(t: Nat, a: Nat, c: Nat, m: Nat) -> Real:
    s9 = phS(t, a // 16, c // 16, m // 2)
    return MA_r_tab(s9, a % 16, c % 16, m % 2) if phD(0, s9) == t and phD(1, s9) * 16 + a % 16 == a and phD(2, s9) * 16 + c % 16 == c and phD(3, s9) * 2 + m % 2 == m else MA_r_raw(t, a, c, m)
def MA_i_raw(t: Nat, a: Nat, c: Nat, m: Nat) -> Real:
    return sum(((-ze_i(m * j)) * real(PM(t, a, c, j))) for j in range(gl(c)))
@table(phN(), 16, 16, 2)
def MA_i_tab(s9: Nat, a: Nat, c: Nat, m: Nat) -> Real:
    return MA_i_raw(phD(0, s9), phD(1, s9) * 16 + a, phD(2, s9) * 16 + c, phD(3, s9) * 2 + m)
def MA_i(t: Nat, a: Nat, c: Nat, m: Nat) -> Real:
    s9 = phS(t, a // 16, c // 16, m // 2)
    return MA_i_tab(s9, a % 16, c % 16, m % 2) if phD(0, s9) == t and phD(1, s9) * 16 + a % 16 == a and phD(2, s9) * 16 + c % 16 == c and phD(3, s9) * 2 + m % 2 == m else MA_i_raw(t, a, c, m)
nY = sUd() + 16
@table(14, nC, nY)
def oP_r(m: Nat, i: Nat, c: Nat) -> Real:
    return sum((real(CC(1, m, i, a)) * MA_r(0, c, a, m)) for a in range(ns(1, m)))
@table(14, nC, nY)
def oP_i(m: Nat, i: Nat, c: Nat) -> Real:
    return sum((real(CC(1, m, i, a)) * MA_i(0, c, a, m)) for a in range(ns(1, m)))
def yv_r(m: Nat, i: Nat, a: Nat) -> Real:
    return (real(vr(orb(1, am(m), i), a)) if (m % 2 == 0 or gl(a) == 14) else real(0))
def yv_i(m: Nat, i: Nat, a: Nat) -> Real:
    return (real(vi(orb(1, am(m), i), a) if m < 8 else -vi(orb(1, am(m), i), a)) if (m % 2 == 0 or gl(a) == 14) else real(0))
@table(14, nC, nC)
def pv_r(m: Nat, l: Nat, i: Nat) -> Real:
    return sum((yv_r(m, i, c) * (real(real(gl(c))) * oP_r(m, l, c)) - yv_i(m, i, c) * (real(real(gl(c))) * oP_i(m, l, c))) for c in range(nR))
@table(14, nC, nC)
def pv_i(m: Nat, l: Nat, i: Nat) -> Real:
    return sum((yv_r(m, i, c) * (real(real(gl(c))) * oP_i(m, l, c)) + yv_i(m, i, c) * (real(real(gl(c))) * oP_r(m, l, c))) for c in range(nR))
@table(14, nC, nR)
def yu_r(m: Nat, i: Nat, a: Nat) -> Real:
    return (yv_r(m, i, a) + ((real(CC(1, m, i, a)) - sum((pv_r(m, l, i) * real(CC(1, m, l, a))) for l in range(cnt(1, m)))) if (a < ns(1, m)) else real(0)))
@table(14, nC, nR)
def yu_i(m: Nat, i: Nat, a: Nat) -> Real:
    return (yv_i(m, i, a) + ((real(0) - sum((pv_i(m, l, i) * real(CC(1, m, l, a))) for l in range(cnt(1, m)))) if (a < ns(1, m)) else real(0)))
@table(14, nC, nY)
def oU_r(m: Nat, i: Nat, c: Nat) -> Real:
    return sum((yu_r(m, i, a) * MA_r(0, c, a, m) - (-yu_i(m, i, a)) * MA_i(0, c, a, m)) for a in range(nR))
@table(14, nC, nY)
def oU_i(m: Nat, i: Nat, c: Nat) -> Real:
    return sum((yu_r(m, i, a) * MA_i(0, c, a, m) + (-yu_i(m, i, a)) * MA_r(0, c, a, m)) for a in range(nR))
def tc(m: Nat) -> Nat:
    return tc0(am(m))
def td(m: Nat, i: Nat) -> Real:
    return td0(am(m), i)
@table(14, nT, nB)
def yt_r(m: Nat, i: Nat, a: Nat) -> Real:
    return (real(sum(Ld(am(m), i, l) * CC(1, m, l, a) for l in range(cnt(1, m))) if a < ns(1, m) else 0) if (i < cnt(1, m)) else (real(tr(am(m), i, a)) if (m % 2 == 0 or gl(a) == 14) else real(0)))
@table(14, nT, nB)
def yt_i(m: Nat, i: Nat, a: Nat) -> Real:
    return (real(0) if (i < cnt(1, m)) else (real(ti(am(m), i, a) if m < 8 else -ti(am(m), i, a)) if (m % 2 == 0 or gl(a) == 14) else real(0)))
@table(8, nY, nT)
def oS_r(m: Nat, c: Nat, i: Nat) -> Real:
    return (sum((yt_r(m, i, a) * MA_r(1, c, a, m) - (-yt_i(m, i, a)) * MA_i(1, c, a, m)) for a in range(ns(1, m) if i < cnt(1, m) else nB)) if (i < tc(m)) else real(0))
@table(8, nY, nT)
def oS_i(m: Nat, c: Nat, i: Nat) -> Real:
    return (sum((yt_r(m, i, a) * MA_i(1, c, a, m) + (-yt_i(m, i, a)) * MA_r(1, c, a, m)) for a in range(ns(1, m) if i < cnt(1, m) else nB)) if (i < tc(m)) else real(0))
def oT_r(m: Nat, i: Nat, c: Nat) -> Real:
    return (oS_r(ng(m), c, i) if (7 < m and m < 14) else oS_r(m, c, i))
def oT_i(m: Nat, i: Nat, c: Nat) -> Real:
    return ((-oS_i(ng(m), c, i)) if (7 < m and m < 14) else oS_i(m, c, i))
@table(14, nT, nT)
def GT_r(m: Nat, i: Nat, l: Nat) -> Real:
    return (real(real(1) if i == l else 0) - sum((yt_r(m, l, c) * (real(real(gl(c))) * oT_r(m, i, c)) - yt_i(m, l, c) * (real(real(gl(c))) * oT_i(m, i, c))) for c in range(nB)))
@table(14, nT, nT)
def GT_i(m: Nat, i: Nat, l: Nat) -> Real:
    return (real(0) - sum((yt_r(m, l, c) * (real(real(gl(c))) * oT_i(m, i, c)) + yt_i(m, l, c) * (real(real(gl(c))) * oT_r(m, i, c))) for c in range(nB)))
def emb(i: Nat, j: Nat, x: Real, y: Real) -> Real:
    return x if i % 2 == j % 2 else y if j % 2 == 0 else -y
assert all(psd(tc(m) * 2, lambda i, j: emb(i, j, GT_r(m, i // 2, j // 2), GT_i(m, i // 2, j // 2))) for m in range(14))
assert all(0 <= td(m, i) and td(m, i) < alp for m in range(14) for i in range(tc(m)))
def fal(w: Nat) -> Real:
    return 4 if w == 2 else alp if w == 0 else alow
def fdk(w: Nat, m: Nat, i: Nat) -> Real:
    return td(m, i) if w == 0 else -td(m, i)
def fnn(w: Nat, m: Nat) -> Nat:
    return cnt(1, m) * 2 if w == 2 else tc(m)
def fw(w: Nat, m: Nat, i: Nat) -> Real:
    return (-1 / 4 if i % 2 == 0 else real(4) if orb(1, m, i // 2) < nL else 1) if w == 2 else -1 / fal(w) if i < cnt(1, m) else fdk(w, m, i) / (fal(w) * (fal(w) - fdk(w, m, i)))
@table(3, nY, 8, nT)
def fo_r(w: Nat, c: Nat, m: Nat, i: Nat) -> Real:
    return (((oP_r(m, i // 2, c) if (i % 2 == 0) else (real(1 / 2) * (oP_r(m, i // 2, c) + oU_r(m, i // 2, c)))) if (w == 2) else oT_r(m, i, c)) if (i < fnn(w, m)) else real(0))
@table(3, nY, 8, nT)
def fo_i(w: Nat, c: Nat, m: Nat, i: Nat) -> Real:
    return (((oP_i(m, i // 2, c) if (i % 2 == 0) else (real(1 / 2) * (oP_i(m, i // 2, c) + oU_i(m, i // 2, c)))) if (w == 2) else oT_i(m, i, c)) if (i < fnn(w, m)) else real(0))
@table(3, nY, 8, nT)
def fow_r(w: Nat, c: Nat, m: Nat, i: Nat) -> Real:
    return (real(fw(w, m, i)) * fo_r(w, c, m, i))
@table(3, nY, 8, nT)
def fow_i(w: Nat, c: Nat, m: Nat, i: Nat) -> Real:
    return (real(fw(w, m, i)) * (-fo_i(w, c, m, i)))
assert all(fw(2, ng(m), i) == fw(2, m, i) for m in range(14) for i in range(fnn(2, m)))
def pjN() -> Nat: ...
def pjS(i0: Nat, i1: Nat, i2: Nat, i3: Nat) -> Nat: ...
def pjD(i0: Nat, i1: Nat) -> Nat: ...
def LR_r_raw(w: Nat, a: Nat, c: Nat, m: Nat) -> Real:
    return sum((fow_r(w, a, m, i) * fo_r(w, c, m, i) - fow_i(w, a, m, i) * fo_i(w, c, m, i)) for i in range(fnn(w, m)))
@table(pjN(), 16, 16, 8)
def LR_r_tab(s9: Nat, a: Nat, c: Nat, m: Nat) -> Real:
    return LR_r_raw(pjD(0, s9), pjD(1, s9) * 16 + a, pjD(2, s9) * 16 + c, pjD(3, s9) * 8 + m)
def LR_r(w: Nat, a: Nat, c: Nat, m: Nat) -> Real:
    s9 = pjS(w, a // 16, c // 16, m // 8)
    return LR_r_tab(s9, a % 16, c % 16, m % 8) if pjD(0, s9) == w and pjD(1, s9) * 16 + a % 16 == a and pjD(2, s9) * 16 + c % 16 == c and pjD(3, s9) * 8 + m % 8 == m else LR_r_raw(w, a, c, m)
def LR_i_raw(w: Nat, a: Nat, c: Nat, m: Nat) -> Real:
    return sum((fow_r(w, a, m, i) * fo_i(w, c, m, i) + fow_i(w, a, m, i) * fo_r(w, c, m, i)) for i in range(fnn(w, m)))
@table(pjN(), 16, 16, 8)
def LR_i_tab(s9: Nat, a: Nat, c: Nat, m: Nat) -> Real:
    return LR_i_raw(pjD(0, s9), pjD(1, s9) * 16 + a, pjD(2, s9) * 16 + c, pjD(3, s9) * 8 + m)
def LR_i(w: Nat, a: Nat, c: Nat, m: Nat) -> Real:
    s9 = pjS(w, a // 16, c // 16, m // 8)
    return LR_i_tab(s9, a % 16, c % 16, m % 8) if pjD(0, s9) == w and pjD(1, s9) * 16 + a % 16 == a and pjD(2, s9) * 16 + c % 16 == c and pjD(3, s9) * 8 + m % 8 == m else LR_i_raw(w, a, c, m)
def GJ_r_raw(w: Nat, a: Nat, c: Nat, j: Nat) -> Real:
    return (real(PM(0 if w == 2 else 1, a, c, j) / fal(w)) + ((LR_r(w, a, c, 0) + (ze_r(7 * j) * LR_r(w, a, c, 7) - (-ze_i(7 * j)) * LR_i(w, a, c, 7))) + real(2 * sum(cs((m + 1) * j) * LR_r(w, a, c, m + 1) + sn((m + 1) * j) * LR_i(w, a, c, m + 1) for m in range(6)))))
@table(pjN(), 16, 16, 14)
def GJ_r_tab(s9: Nat, a: Nat, c: Nat, j: Nat) -> Real:
    return GJ_r_raw(pjD(0, s9), pjD(1, s9) * 16 + a, pjD(2, s9) * 16 + c, pjD(3, s9) * 14 + j)
def GJ_r(w: Nat, a: Nat, c: Nat, j: Nat) -> Real:
    s9 = pjS(w, a // 16, c // 16, j // 14)
    return GJ_r_tab(s9, a % 16, c % 16, j % 14) if pjD(0, s9) == w and pjD(1, s9) * 16 + a % 16 == a and pjD(2, s9) * 16 + c % 16 == c and pjD(3, s9) * 14 + j % 14 == j else GJ_r_raw(w, a, c, j)
def GJ_i_raw(w: Nat, a: Nat, c: Nat, j: Nat) -> Real:
    return (real(0) + ((LR_i(w, a, c, 0) + (ze_r(7 * j) * LR_i(w, a, c, 7) + (-ze_i(7 * j)) * LR_r(w, a, c, 7))) + real(0)))
@table(pjN(), 16, 16, 14)
def GJ_i_tab(s9: Nat, a: Nat, c: Nat, j: Nat) -> Real:
    return GJ_i_raw(pjD(0, s9), pjD(1, s9) * 16 + a, pjD(2, s9) * 16 + c, pjD(3, s9) * 14 + j)
def GJ_i(w: Nat, a: Nat, c: Nat, j: Nat) -> Real:
    s9 = pjS(w, a // 16, c // 16, j // 14)
    return GJ_i_tab(s9, a % 16, c % 16, j % 14) if pjD(0, s9) == w and pjD(1, s9) * 16 + a % 16 == a and pjD(2, s9) * 16 + c % 16 == c and pjD(3, s9) * 14 + j % 14 == j else GJ_i_raw(w, a, c, j)
@table(14, 2 * nH, 2 * nH)
def FH_r(m: Nat, a: Nat, c: Nat) -> Real:
    return (real(gmf(ge(nR + a)) / fbd(a // 2) if a == c else 0) - sum((ze_r(m * j) * GJ_r(1, nR + a, nR + c, j) - ze_i(m * j) * GJ_i(1, nR + a, nR + c, j)) for j in range(14)))
@table(14, 2 * nH, 2 * nH)
def FH_i(m: Nat, a: Nat, c: Nat) -> Real:
    return (real(0) - sum((ze_r(m * j) * GJ_i(1, nR + a, nR + c, j) + ze_i(m * j) * GJ_r(1, nR + a, nR + c, j)) for j in range(14)))
assert all(psd(2 * nH * 2, lambda i, j: emb(i, j, FH_r(m, i // 2, j // 2), FH_i(m, i // 2, j // 2))) for m in range(14))

# The lower bound on the one-electron operator.
assert nU <= nV and all(fa(n) < nG for n in range(nV))
assert all(fa(n) < nR and fj(n) < gl(fa(n)) and fi(fa(n), fj(n)) == n for n in range(nU))
assert all(fi(a, j) < nU and fa(fi(a, j)) == a and fj(fi(a, j)) == j for a in range(nR) for j in range(gl(a)))
def fl(p: Nat) -> Nat:
    return orb(1, ng(mom(1, p)), loc(1, p))
def pkN() -> Nat: ...
def pkS(i0: Nat, i1: Nat, i2: Nat) -> Nat: ...
def pkD(i0: Nat, i1: Nat) -> Nat: ...
def ML_raw(t: Nat, n: Nat, l: Nat) -> Real:
    return one(t, fa(n), fj(n), fa(l), fj(l)) if t < 3 else sum(nuk(0, a, fa(n), fj(n), fa(l), fj(l)) for a in range(7)) if t == 3 else nuk(1, t - 4, fa(n), fj(n), fa(l), fj(l))
@table(pkN(), 16, 16)
def ML_tab(s9: Nat, n: Nat, l: Nat) -> Real:
    return ML_raw(pkD(0, s9), pkD(1, s9) * 16 + n, pkD(2, s9) * 16 + l)
def ML(t: Nat, n: Nat, l: Nat) -> Real:
    s9 = pkS(t, n // 16, l // 16)
    return ML_tab(s9, n % 16, l % 16) if pkD(0, s9) == t and pkD(1, s9) * 16 + n % 16 == n and pkD(2, s9) * 16 + l % 16 == l else ML_raw(t, n, l)
@table(11, nV, nV)
def MS(t: Nat, n: Nat, l: Nat) -> Real:
    return ML(t, n, l) if l <= n else ML(t, l, n)
@table(MM(1), nV)
def cu_r(p: Nat, n: Nat) -> Real:
    return ((yu_r(mom(1, p), loc(1, p), fa(n)) * ze_r(mom(1, p) * fj(n)) - yu_i(mom(1, p), loc(1, p), fa(n)) * ze_i(mom(1, p) * fj(n))) if (n < nU) else real(0))
@table(MM(1), nV)
def cu_i(p: Nat, n: Nat) -> Real:
    return ((yu_r(mom(1, p), loc(1, p), fa(n)) * ze_i(mom(1, p) * fj(n)) + yu_i(mom(1, p), loc(1, p), fa(n)) * ze_r(mom(1, p) * fj(n))) if (n < nU) else real(0))
@table(7, MM(1), nV)
def fd(a: Nat, p: Nat, n: Nat) -> Real:
    return fd0(a, p, n) * fnm(n)
def hy_r(s: Nat) -> Real:
    return real(1 / 2)
def hy_i(s: Nat) -> Real:
    return real(1 / 2 - s)
def hp(s: Nat, p: Nat) -> Nat:
    return p if s == 0 else fl(p)
@table(MM(1), nV)
def cf_r(p: Nat, n: Nat) -> Real:
    return sum((hy_r(s) * real(fd(a, hp(s, p), n))) for a in range(7) for s in range(2))
@table(MM(1), nV)
def cf_i(p: Nat, n: Nat) -> Real:
    return sum((hy_i(s) * real(fd(a, hp(s, p), n))) for a in range(7) for s in range(2))
@table(MM(1), nV)
def cg_r(p: Nat, n: Nat) -> Real:
    return ((cf_r(p, n) + (real(lam) * cu_r(p, n))) + ((real(sum(pd(p, l) * CC(1, mom(1, p), l, fa(n)) for l in range(cnt(1, mom(1, p)))) if fa(n) < ns(1, mom(1, p)) else 0) * ze_r(mom(1, p) * fj(n))) if (n < nU) else real(0)))
@table(MM(1), nV)
def cg_i(p: Nat, n: Nat) -> Real:
    return ((cf_i(p, n) + (real(lam) * cu_i(p, n))) + ((real(sum(pd(p, l) * CC(1, mom(1, p), l, fa(n)) for l in range(cnt(1, mom(1, p)))) if fa(n) < ns(1, mom(1, p)) else 0) * ze_i(mom(1, p) * fj(n))) if (n < nU) else real(0)))
@table(3, nV, MM(1))
def MU_r(t: Nat, n: Nat, p: Nat) -> Real:
    return sum((cu_r(p, l) * real(MS(0 if t == 0 else t + 1, n, l))) for l in range(nU))
@table(3, nV, MM(1))
def MU_i(t: Nat, n: Nat, p: Nat) -> Real:
    return sum((cu_i(p, l) * real(MS(0 if t == 0 else t + 1, n, l))) for l in range(nU))
@table(nV, MM(1))
def MG_r(n: Nat, p: Nat) -> Real:
    return sum((cg_r(p, l) * real(MS(1, n, l))) for l in range(nV))
@table(nV, MM(1))
def MG_i(n: Nat, p: Nat) -> Real:
    return sum((cg_i(p, l) * real(MS(1, n, l))) for l in range(nV))
@table(7, nV, MM(1))
def MF(a: Nat, n: Nat, p: Nat) -> Real:
    return sum(fd(a, p, l) * MS(a + 4, n, l) for l in range(nV))
@table(MM(1), MM(1))
def RF(p: Nat, q: Nat) -> Real:
    return sum(fd(a, p, n) * MF(a, n, q) for a in range(7) for n in range(nV))
def hm(p: Nat, q: Nat) -> Real:
    return hmd(p, q) if mom(1, p) == mom(1, q) else 0
def cls(p: Nat) -> Nat:
    return p if p < nA else nA if p < MM(1) else nA + 1
tau = par(8)
def dw(p: Nat, q: Nat) -> Real:
    return dn(cls(p)) / 10000 if p == q else 0
def dm(p: Nat, q: Nat) -> Real:
    return 0 if mom(1, p) == mom(1, q) or (mom(1, p) + 4) % 14 == mom(1, q) or (mom(1, q) + 4) % 14 == mom(1, p) else hmd(p, q)
def ht(p: Nat, q: Nat) -> Real:
    return hm(p, q) + dm(p, q) + tau * tau * dw(p, q)
assert 0 < tau and tau <= 1 and psd(MM(1), lambda p, q: tau * dw(p, q) + (1 + tau) * dm(p, q)) and psd(MM(1), lambda p, q: tau * dw(p, q) - (1 + tau) * dm(p, q)) and all(dn(cls(fl(p))) == dn(cls(p)) for p in range(MM(1)))
@table(MM(1), nV)
def MH_r(q: Nat, n: Nat) -> Real:
    return (((real(1 - 1 / eps) * MU_r(1, n, q)) - (real(1 + 1 / eta) * MU_r(2, n, q))) - (real(lam) * MU_r(0, n, q)))
@table(MM(1), nV)
def MH_i(q: Nat, n: Nat) -> Real:
    return (((real(1 - 1 / eps) * MU_i(1, n, q)) - (real(1 + 1 / eta) * MU_i(2, n, q))) - (real(lam) * MU_i(0, n, q)))
@table(MM(1), nV)
def ch_r(p: Nat, n: Nat) -> Real:
    return ((real(2 / eps) * cg_r(p, n)) + (real(2 / eta) * cf_r(p, n)))
@table(MM(1), nV)
def ch_i(p: Nat, n: Nat) -> Real:
    return ((real(2 / eps) * cg_i(p, n)) + (real(2 / eta) * cf_i(p, n)))
@table(MM(1), MM(1))
def HM_r(p: Nat, q: Nat) -> Real:
    return ((((sum((cu_r(p, n) * MH_r(q, n) - (-cu_i(p, n)) * MH_i(q, n)) for n in range(nV)) + sum((ch_r(p, n) * MU_r(0, n, q) - (-ch_i(p, n)) * MU_i(0, n, q)) for n in range(nV))) - (real(1 / eps) * sum((cg_r(p, n) * MG_r(n, q) - (-cg_i(p, n)) * MG_i(n, q)) for n in range(nV)))) - (real(1 / eta) * sum((hy_r(t) * (hy_r(s) * real(RF(hp(s, p), hp(t, q)))) - hy_i(t) * ((-hy_i(s)) * real(RF(hp(s, p), hp(t, q))))) for t in range(2) for s in range(2)))) - real(ht(p, q) - (lam if p == q else 0)))
@table(MM(1), MM(1))
def HM_i(p: Nat, q: Nat) -> Real:
    return ((((sum((cu_r(p, n) * MH_i(q, n) + (-cu_i(p, n)) * MH_r(q, n)) for n in range(nV)) + sum((ch_r(p, n) * MU_i(0, n, q) + (-ch_i(p, n)) * MU_r(0, n, q)) for n in range(nV))) - (real(1 / eps) * sum((cg_r(p, n) * MG_i(n, q) + (-cg_i(p, n)) * MG_r(n, q)) for n in range(nV)))) - (real(1 / eta) * sum((hy_r(t) * ((-hy_i(s)) * real(RF(hp(s, p), hp(t, q)))) + hy_i(t) * (hy_r(s) * real(RF(hp(s, p), hp(t, q))))) for t in range(2) for s in range(2)))) - real(0))
assert psd(MM(1) * 2, lambda i, j: emb(i, j, HM_r(i // 2, j // 2), HM_i(i // 2, j // 2)))

# Short-range test geminals.
assert all(ga(z, s) < nG for z in range(nZ) for s in range(2))
def sg(t: Nat) -> Real:
    return real(1) if t == 0 else -1
def q4(a: Nat, b: Nat, c: Nat, d: Nat, j: Nat) -> Real:
    return eri(1, pdat(a, 0, c, j, 0), pdat(a, 0, c, j, 1), pdat(a, 0, c, j, 2), pdat(a, 0, c, j, 3), pdat(a, 0, c, j, 4), pdat(b, 0, d, j, 0), pdat(b, 0, d, j, 1), pdat(b, 0, d, j, 2), pdat(b, 0, d, j, 3), pdat(b, 0, d, j, 4))
@table(nY, nY)
def kr0(a: Nat, c: Nat) -> Real:
    return krf((ge(a) + ge(c)) * (ge(a) + ge(c)) / ((ge(a) + ge(c)) + (ge(a) + ge(c))), 0)
def G0_r(a: Nat, b: Nat, c: Nat, d: Nat, j: Nat) -> Real:
    return (real(sq1(PM(0, a, c, j)) * kr0(a, c) if a == b and c == d else q4(a, b, c, d, j)) + ((GJ_r(0, a, c, j) * GJ_r(2, b, d, j) - GJ_i(0, a, c, j) * GJ_i(2, b, d, j)) + (GJ_r(2, a, c, j) * GJ_r(0, b, d, j) - GJ_i(2, a, c, j) * GJ_i(0, b, d, j))))
def G0_i(a: Nat, b: Nat, c: Nat, d: Nat, j: Nat) -> Real:
    return (real(0) + ((GJ_r(0, a, c, j) * GJ_i(2, b, d, j) + GJ_i(0, a, c, j) * GJ_r(2, b, d, j)) + (GJ_r(2, a, c, j) * GJ_i(0, b, d, j) + GJ_i(2, a, c, j) * GJ_r(0, b, d, j))))
def G1_r(a: Nat, b: Nat, y: Nat, j: Nat) -> Real:
    return ((real(1 + sg(zty(y))) * G0_r(a, b, ga(y, 0), ga(y, 0), j)) if (ga(y, 1) == ga(y, 0)) else (G0_r(a, b, ga(y, 0), ga(y, 1), j) + (real(sg(zty(y))) * G0_r(a, b, ga(y, 1), ga(y, 0), j))))
def G1_i(a: Nat, b: Nat, y: Nat, j: Nat) -> Real:
    return ((real(1 + sg(zty(y))) * G0_i(a, b, ga(y, 0), ga(y, 0), j)) if (ga(y, 1) == ga(y, 0)) else (G0_i(a, b, ga(y, 0), ga(y, 1), j) + (real(sg(zty(y))) * G0_i(a, b, ga(y, 1), ga(y, 0), j))))
def plN() -> Nat: ...
def plS(i0: Nat, i1: Nat, i2: Nat) -> Nat: ...
def plD(i0: Nat, i1: Nat) -> Nat: ...
def G2_r_raw(z: Nat, y: Nat, j: Nat) -> Real:
    return ((real(1 + sg(zty(z))) * G1_r(ga(z, 0), ga(z, 0), y, j)) if (ga(z, 1) == ga(z, 0)) else (G1_r(ga(z, 0), ga(z, 1), y, j) + (real(sg(zty(z))) * G1_r(ga(z, 1), ga(z, 0), y, j))))
@table(plN(), 16, 16, 14)
def G2_r_tab(s9: Nat, z: Nat, y: Nat, j: Nat) -> Real:
    return G2_r_raw(plD(0, s9) * 16 + z, plD(1, s9) * 16 + y, plD(2, s9) * 14 + j)
def G2_r(z: Nat, y: Nat, j: Nat) -> Real:
    s9 = plS(z // 16, y // 16, j // 14)
    return G2_r_tab(s9, z % 16, y % 16, j % 14) if plD(0, s9) * 16 + z % 16 == z and plD(1, s9) * 16 + y % 16 == y and plD(2, s9) * 14 + j % 14 == j else G2_r_raw(z, y, j)
def G2_i_raw(z: Nat, y: Nat, j: Nat) -> Real:
    return ((real(1 + sg(zty(z))) * G1_i(ga(z, 0), ga(z, 0), y, j)) if (ga(z, 1) == ga(z, 0)) else (G1_i(ga(z, 0), ga(z, 1), y, j) + (real(sg(zty(z))) * G1_i(ga(z, 1), ga(z, 0), y, j))))
@table(plN(), 16, 16, 14)
def G2_i_tab(s9: Nat, z: Nat, y: Nat, j: Nat) -> Real:
    return G2_i_raw(plD(0, s9) * 16 + z, plD(1, s9) * 16 + y, plD(2, s9) * 14 + j)
def G2_i(z: Nat, y: Nat, j: Nat) -> Real:
    s9 = plS(z // 16, y // 16, j // 14)
    return G2_i_tab(s9, z % 16, y % 16, j % 14) if plD(0, s9) * 16 + z % 16 == z and plD(1, s9) * 16 + y % 16 == y and plD(2, s9) * 14 + j % 14 == j else G2_i_raw(z, y, j)
def pnN() -> Nat: ...
def pnS(i0: Nat, i1: Nat, i2: Nat) -> Nat: ...
def pnD(i0: Nat, i1: Nat) -> Nat: ...
def G3_r_raw(z: Nat, y: Nat, m: Nat) -> Real:
    return (real(14) * sum((ze_r(m * j) * G2_r(z, y, j) - ze_i(m * j) * G2_i(z, y, j)) for j in range(14)))
@table(pnN(), 16, 16)
def G3_r_tab(s9: Nat, z: Nat, y: Nat) -> Real:
    return G3_r_raw(pnD(0, s9) * 16 + z, pnD(1, s9) * 16 + y, pnD(2, s9))
def G3_r(z: Nat, y: Nat, m: Nat) -> Real:
    s9 = pnS(z // 16, y // 16, m)
    return G3_r_tab(s9, z % 16, y % 16) if pnD(0, s9) * 16 + z % 16 == z and pnD(1, s9) * 16 + y % 16 == y and pnD(2, s9) == m else G3_r_raw(z, y, m)
def G3_i_raw(z: Nat, y: Nat, m: Nat) -> Real:
    return (real(14) * sum((ze_r(m * j) * G2_i(z, y, j) + ze_i(m * j) * G2_r(z, y, j)) for j in range(14)))
@table(pnN(), 16, 16)
def G3_i_tab(s9: Nat, z: Nat, y: Nat) -> Real:
    return G3_i_raw(pnD(0, s9) * 16 + z, pnD(1, s9) * 16 + y, pnD(2, s9))
def G3_i(z: Nat, y: Nat, m: Nat) -> Real:
    s9 = pnS(z // 16, y // 16, m)
    return G3_i_tab(s9, z % 16, y % 16) if pnD(0, s9) * 16 + z % 16 == z and pnD(1, s9) * 16 + y % 16 == y and pnD(2, s9) == m else G3_i_raw(z, y, m)
@table(14, nK, nZ)
def yy_r(m: Nat, k: Nat, z: Nat) -> Real:
    return (real(yr(am(m), k, z)) if (zty(z) == kty(m, k)) else real(0))
@table(14, nK, nZ)
def yy_i(m: Nat, k: Nat, z: Nat) -> Real:
    return (real(yi(am(m), k, z) if m < 8 else -yi(am(m), k, z)) if (zty(z) == kty(m, k)) else real(0))
@table(nZ, 14, nK)
def G4_r(z: Nat, m: Nat, k: Nat) -> Real:
    return ((sum((yy_r(m, k, y) * G3_r(z, y, m) - yy_i(m, k, y) * G3_i(z, y, m)) for y in range(z)) + (real(1 / 2) * (yy_r(m, k, z) * G3_r(z, z, m) - yy_i(m, k, z) * G3_i(z, z, m)))) if (k < kk(m)) else real(0))
@table(nZ, 14, nK)
def G4_i(z: Nat, m: Nat, k: Nat) -> Real:
    return ((sum((yy_r(m, k, y) * G3_i(z, y, m) + yy_i(m, k, y) * G3_r(z, y, m)) for y in range(z)) + (real(1 / 2) * (yy_r(m, k, z) * G3_i(z, z, m) + yy_i(m, k, z) * G3_r(z, z, m)))) if (k < kk(m)) else real(0))
@table(14, nK, nK)
def G5_r(m: Nat, k: Nat, l: Nat) -> Real:
    return sum((yy_r(m, k, z) * G4_r(z, m, l) - (-yy_i(m, k, z)) * G4_i(z, m, l)) for z in range(nZ))
@table(14, nK, nK)
def G5_i(m: Nat, k: Nat, l: Nat) -> Real:
    return sum((yy_r(m, k, z) * G4_i(z, m, l) + (-yy_i(m, k, z)) * G4_r(z, m, l)) for z in range(nZ))
@table(nX, 14, nZ, 2, 5)
def PZ(a: Nat, i: Nat, z: Nat, s: Nat, t: Nat) -> Real:
    return pdat(a, i, ga(z, s), 0, t)
def B0(a: Nat, i: Nat, b: Nat, j: Nat, z: Nat, s: Nat, t: Nat) -> Real:
    return eri(1, PZ(a, i, z, s, 0), PZ(a, i, z, s, 1), PZ(a, i, z, s, 2), PZ(a, i, z, s, 3), PZ(a, i, z, s, 4), PZ(b, j, z, t, 0), PZ(b, j, z, t, 1), PZ(b, j, z, t, 2), PZ(b, j, z, t, 3), PZ(b, j, z, t, 4))
def poN() -> Nat: ...
def poS(i0: Nat, i1: Nat, i2: Nat, i3: Nat, i4: Nat) -> Nat: ...
def poD(i0: Nat, i1: Nat) -> Nat: ...
def B1_raw(a: Nat, i: Nat, b: Nat, j: Nat, z: Nat) -> Real:
    return (1 + sg(zty(z))) * B0(a, i, b, j, z, 0, 0) if ga(z, 1) == ga(z, 0) else B0(a, i, b, j, z, 0, 1) + sg(zty(z)) * B0(a, i, b, j, z, 1, 0)
@table(poN(), 7, 7, nZ2)
def B1_tab(s9: Nat, i: Nat, j: Nat, z: Nat) -> Real:
    return B1_raw(poD(0, s9), poD(1, s9) * 7 + i, poD(2, s9), poD(3, s9) * 7 + j, poD(4, s9) + 2 * (z))
def B1(a: Nat, i: Nat, b: Nat, j: Nat, z: Nat) -> Real:
    s9 = poS(a, i // 7, b, j // 7, z % 2)
    return B1_tab(s9, i % 7, j % 7, z // 2) if poD(0, s9) == a and poD(1, s9) * 7 + i % 7 == i and poD(2, s9) == b and poD(3, s9) * 7 + j % 7 == j and poD(4, s9) + 2 * (z // 2) == z else B1_raw(a, i, b, j, z)
assert all(z <= zmi(z) or (zty(zmi(z)) == zty(z) and all(gmi(ga(z, s)) != ga(z, s) and ga(zmi(z), s) == gmi(ga(z, s)) for s in range(2))) for z in range(nZ))
def B1f(a: Nat, i: Nat, b: Nat, j: Nat, z: Nat) -> Real:
    return B1(a, i, b, j, z) if z <= zmi(z) else B1(a, 0 if i == 0 else gl(a) - i, b, 0 if j == 0 else gl(b) - j, zmi(z))
def puN() -> Nat: ...
def puS(i0: Nat, i1: Nat, i2: Nat, i3: Nat, i4: Nat, i5: Nat) -> Nat: ...
def puD(i0: Nat, i1: Nat) -> Nat: ...
def B2_r_raw(m: Nat, k: Nat, a: Nat, i: Nat, b: Nat, j: Nat) -> Real:
    return sum(((yy_r(m, k, z) * real(B1f(a, i, b, j, z))) if (zty(z) == kty(m, k)) else real(0)) for z in range(nZ))
@table(puN(), 7, 7)
def B2_r_tab(s9: Nat, i: Nat, j: Nat) -> Real:
    return B2_r_raw(puD(0, s9), puD(1, s9), puD(2, s9), puD(3, s9) * 7 + i, puD(4, s9), puD(5, s9) * 7 + j)
def B2_r(m: Nat, k: Nat, a: Nat, i: Nat, b: Nat, j: Nat) -> Real:
    s9 = puS(m, k, a, i // 7, b, j // 7)
    return B2_r_tab(s9, i % 7, j % 7) if puD(0, s9) == m and puD(1, s9) == k and puD(2, s9) == a and puD(3, s9) * 7 + i % 7 == i and puD(4, s9) == b and puD(5, s9) * 7 + j % 7 == j else B2_r_raw(m, k, a, i, b, j)
def B2_i_raw(m: Nat, k: Nat, a: Nat, i: Nat, b: Nat, j: Nat) -> Real:
    return sum(((yy_i(m, k, z) * real(B1f(a, i, b, j, z))) if (zty(z) == kty(m, k)) else real(0)) for z in range(nZ))
@table(puN(), 7, 7)
def B2_i_tab(s9: Nat, i: Nat, j: Nat) -> Real:
    return B2_i_raw(puD(0, s9), puD(1, s9), puD(2, s9), puD(3, s9) * 7 + i, puD(4, s9), puD(5, s9) * 7 + j)
def B2_i(m: Nat, k: Nat, a: Nat, i: Nat, b: Nat, j: Nat) -> Real:
    s9 = puS(m, k, a, i // 7, b, j // 7)
    return B2_i_tab(s9, i % 7, j % 7) if puD(0, s9) == m and puD(1, s9) == k and puD(2, s9) == a and puD(3, s9) * 7 + i % 7 == i and puD(4, s9) == b and puD(5, s9) * 7 + j % 7 == j else B2_i_raw(m, k, a, i, b, j)
def B2f_r(m: Nat, k: Nat, a: Nat, i: Nat, b: Nat, j: Nat) -> Real:
    return (B2_r(14 - m, k, a, i, b, j) if (7 < m and kty(14 - m, k) == kty(m, k)) else B2_r(m, k, a, i, b, j))
def B2f_i(m: Nat, k: Nat, a: Nat, i: Nat, b: Nat, j: Nat) -> Real:
    return ((-B2_i(14 - m, k, a, i, b, j)) if (7 < m and kty(14 - m, k) == kty(m, k)) else B2_i(m, k, a, i, b, j))
def B3_r(m: Nat, k: Nat, a: Nat, u: Nat, b: Nat, v: Nat) -> Real:
    return sum((ze_r(u * i + v * j) * B2f_r(m, k, a, i, b, j) - (-ze_i(u * i + v * j)) * B2f_i(m, k, a, i, b, j)) for i in range(gl(a)) for j in range(gl(b)))
def B3_i(m: Nat, k: Nat, a: Nat, u: Nat, b: Nat, v: Nat) -> Real:
    return sum((ze_r(u * i + v * j) * B2f_i(m, k, a, i, b, j) + (-ze_i(u * i + v * j)) * B2f_r(m, k, a, i, b, j)) for i in range(gl(a)) for j in range(gl(b)))
@table(14, nK, 14, nX, nX)
def B5_r(m: Nat, k: Nat, u: Nat, a: Nat, b: Nat) -> Real:
    return ((B3_r(m, k, a, u, b, (m + 14 - u) % 14) if (b <= a) else (real(sg(kty(m, k))) * B3_r(m, k, b, (m + 14 - u) % 14, a, u))) if (k < kk(m) and a < ns(1, u) and b < ns(1, (m + 14 - u) % 14)) else real(0))
@table(14, nK, 14, nX, nX)
def B5_i(m: Nat, k: Nat, u: Nat, a: Nat, b: Nat) -> Real:
    return ((B3_i(m, k, a, u, b, (m + 14 - u) % 14) if (b <= a) else (real(sg(kty(m, k))) * B3_i(m, k, b, (m + 14 - u) % 14, a, u))) if (k < kk(m) and a < ns(1, u) and b < ns(1, (m + 14 - u) % 14)) else real(0))
def B6_r(m: Nat, k: Nat, p: Nat, q: Nat) -> Real:
    return (real(14) * sum((real(CC(1, mom(1, p), loc(1, p), a)) * sum((real(CC(1, mom(1, q), loc(1, q), b)) * B5_r(m, k, mom(1, p), a, b)) for b in range(ns(1, mom(1, q))))) for a in range(ns(1, mom(1, p)))))
def B6_i(m: Nat, k: Nat, p: Nat, q: Nat) -> Real:
    return (real(14) * sum((real(CC(1, mom(1, p), loc(1, p), a)) * sum((real(CC(1, mom(1, q), loc(1, q), b)) * B5_i(m, k, mom(1, p), a, b)) for b in range(ns(1, mom(1, q))))) for a in range(ns(1, mom(1, p)))))
@table(14, nK, nP)
def BB_r(m: Nat, k: Nat, e: Nat) -> Real:
    return (B6_r(m, k, pp(1, m, e), pq(1, m, e)) if (k < kk(m)) else real(0))
@table(14, nK, nP)
def BB_i(m: Nat, k: Nat, e: Nat) -> Real:
    return (B6_i(m, k, pp(1, m, e), pq(1, m, e)) if (k < kk(m)) else real(0))
@table(MM(1), nZ, 2)
def oZ_r(p: Nat, z: Nat, s: Nat) -> Real:
    return oU_r(mom(1, p), loc(1, p), ga(z, s))
@table(MM(1), nZ, 2)
def oZ_i(p: Nat, z: Nat, s: Nat) -> Real:
    return oU_i(mom(1, p), loc(1, p), ga(z, s))
@table(nP, 14, nK)
def OO_r(e: Nat, m: Nat, k: Nat) -> Real:
    return ((real(14) * sum(((yy_r(m, k, z) * (oZ_r(pp(1, m, e), z, 0) * oZ_r(pq(1, m, e), z, 1) - oZ_i(pp(1, m, e), z, 0) * oZ_i(pq(1, m, e), z, 1)) - yy_i(m, k, z) * (oZ_r(pp(1, m, e), z, 0) * oZ_i(pq(1, m, e), z, 1) + oZ_i(pp(1, m, e), z, 0) * oZ_r(pq(1, m, e), z, 1))) if (zty(z) == kty(m, k)) else real(0)) for z in range(nZ))) if (k < kk(m)) else real(0))
@table(nP, 14, nK)
def OO_i(e: Nat, m: Nat, k: Nat) -> Real:
    return ((real(14) * sum(((yy_r(m, k, z) * (oZ_r(pp(1, m, e), z, 0) * oZ_i(pq(1, m, e), z, 1) + oZ_i(pp(1, m, e), z, 0) * oZ_r(pq(1, m, e), z, 1)) + yy_i(m, k, z) * (oZ_r(pp(1, m, e), z, 0) * oZ_r(pq(1, m, e), z, 1) - oZ_i(pp(1, m, e), z, 0) * oZ_i(pq(1, m, e), z, 1))) if (zty(z) == kty(m, k)) else real(0)) for z in range(nZ))) if (k < kk(m)) else real(0))

# The pair Hamiltonian that lies below the true one, rounded to whole numbers.
def rnd(n: Nat, x: Real, a: Nat, w: Nat) -> Nat:
    return a if n == 0 else rnd(n - 1, x, a + w if a + w < x else a, w // 2)
def rint(x: Real, z: Nat) -> Nat:
    return rnd(23, x + z + 0.49999, z - 4194304, 4194304) if abs(x) < 4000000.1 else rnd(42, x + z + 0.49999, 0, 2199023255552)
def RR(m: Nat, e: Nat, f: Nat) -> Real:
    return TE1(pp(1, m, e), pq(1, m, e), pp(1, m, f), pq(1, m, f))
@table(14, nP)
def fle(m: Nat, e: Nat) -> Nat:
    return idx(1, fl(pp(1, m, e)), fl(pq(1, m, e)))
@table(14, nP)
def swe(m: Nat, e: Nat) -> Nat:
    return idx(1, pq(1, m, e), pp(1, m, e))
def ame(m: Nat, e: Nat) -> Nat:
    return e if m < 8 else fle(m, e)
def dg(e: Nat, f: Nat, x: Real) -> Real:
    return x if e == f else 0
@table(8, nP, nP)
def Rh(m: Nat, e: Nat, f: Nat) -> Nat:
    return rint((RR(m, e, f) + dg(e, f, 0.000003)) * 268435456, 2147483648) if f <= e and e < npr(1, m) else 0
def row(m: Nat, e: Nat) -> Nat:
    return (m * nP + e) * nP
def Rg(m: Nat, e: Nat, f: Nat) -> Nat:
    return Rh(am(m), max(ame(m, e), ame(m, f)), min(ame(m, e), ame(m, f)))
@table(14 * nP * nP)
def Rf(x: Nat) -> Nat:
    return Rg(x // nP // nP, x // nP % nP, x % nP)
def Rn(m: Nat, e: Nat, f: Nat) -> Nat:
    return Rf(row(m, e) + f)
def Rt(m: Nat, e: Nat, f: Nat) -> Real:
    return (real(Rn(m, e, f)) - 2147483648) / 268435456
assert all(sum(sq1(Rt(m, e, f) - RR(m, e, f) - dg(e, f, 0.000003)) for e in range(npr(1, m)) for f in range(npr(1, m))) <= sq1(0.000003) for m in range(14))
@table(8, nP)
def xr(m: Nat, e: Nat) -> Nat:
    return sum(1 if f <= swe(m, f) else 0 for f in range(min(e, swe(m, e))))
def Xh(m: Nat, e: Nat, f: Nat) -> Nat:
    a = max(xr(m, e), xr(m, f))
    x = xd(xo(m, ((1 if e <= swe(m, e) else 0) + (1 if f <= swe(m, f) else 0)) % 2) + a * (a + 1) // 2 + min(xr(m, e), xr(m, f)))
    return 131072 + x // 2 if x % 2 == 0 else 131072 - x // 2
@table(14 * nP * nP)
def Xf(x: Nat) -> Nat:
    m = x // nP // nP
    return Xh(am(m), ame(m, x // nP % nP), ame(m, x % nP))
def Xn(m: Nat, e: Nat, f: Nat) -> Nat:
    return Xf(row(m, e) + f)
assert all(npr(1, m) <= nP for m in range(14)) and all(swe(m, e) < npr(1, m) and fle(m, e) < npr(1, ng(m)) and swe(m, swe(m, e)) == e and fle(ng(m), fle(m, e)) == e for m in range(14) for e in range(npr(1, m)))
assert all(Rn(m, f, e) == Rn(m, e, f) and Rn(m, swe(m, e), swe(m, f)) == Rn(m, e, f) and Rn(ng(m), fle(m, e), fle(m, f)) == Rn(m, e, f) and Xn(m, swe(m, e), swe(m, f)) == Xn(m, e, f) and Xn(ng(m), fle(m, e), fle(m, f)) == Xn(m, e, f) for m in range(14) for e in range(npr(1, m)) for f in range(npr(1, m)))
def Xt(m: Nat, e: Nat, f: Nat) -> Real:
    return (real(Xn(m, e, f)) - 131072) / 65536
def dotR(x: Nat, y: Nat, n: Nat) -> Nat:
    return sum(Rf(x + h) * Xf(y + h) for h in range(n))
def RXg(m: Nat, f: Nat, g: Nat) -> Nat:
    return dotR(row(m, g), row(m, f), npr(1, m)) if f <= swe(m, f) and g < npr(1, m) and f < npr(1, m) else 0
@table(8 * nP * nP)
def RXf(x: Nat) -> Nat:
    return RXg(x // nP // nP, x // nP % nP, x % nP)
def RX(m: Nat, f: Nat, g: Nat) -> Nat:
    return RXf(row(m, f) + g)
def dotX(x: Nat, y: Nat, n: Nat) -> Real:
    return real(sum(Xf(x + g) * (RXf(y + g) // 1073741824) for g in range(n))) * 1073741824 + sum(Xf(x + g) * (RXf(y + g) % 1073741824) for g in range(n))
@table(14, nP)
def sR(m: Nat, g: Nat) -> Real:
    return real(sum(Rn(m, g, h) for h in range(npr(1, m))))
@table(14, nP)
def sX(m: Nat, e: Nat) -> Real:
    return sum(real(Xn(m, e, g)) - 131072 for g in range(npr(1, m)))
@table(14, nP)
def sXR(m: Nat, e: Nat) -> Real:
    return sum((real(Xn(m, e, g)) - 131072) * sR(m, g) for g in range(npr(1, m)))
@table(8, nP)
def sRX(m: Nat, f: Nat) -> Real:
    return sum(real(RX(m, f, g)) for g in range(npr(1, m)))
def XR0(m: Nat, f: Nat, e: Nat) -> Real:
    return (dotX(row(m, e), row(m, f), npr(1, m)) - 131072 * (sXR(m, e) + sRX(m, f)) - 2147483648 * sX(m, e) * sX(m, f)) / 1152921504606846976
@table(8, nP, nP)
def XR1(m: Nat, f: Nat, e: Nat) -> Real:
    return XR0(m, f, e) if f <= swe(m, f) and min(e, swe(m, e)) <= f and e < npr(1, m) and f < npr(1, m) else 0
def XR2(m: Nat, e: Nat, f: Nat) -> Real:
    return XR1(m, f, e) if f <= swe(m, f) else XR1(m, swe(m, f), swe(m, e))
def XR3(m: Nat, e: Nat, f: Nat) -> Real:
    return XR2(m, e, f) if min(e, swe(m, e)) <= min(f, swe(m, f)) else XR2(m, f, e)
def XRX(m: Nat, e: Nat, f: Nat) -> Real:
    return XR3(m, e, f) if m < 8 else XR3(ng(m), fle(m, e), fle(m, f))
def h2(p: Nat, q: Nat, r: Nat, s: Nat) -> Real:
    return ((hm(p, r) if q == s else 0) + (hm(q, s) if p == r else 0)) / 4
def Kr(m: Nat, e: Nat, f: Nat) -> Real:
    return Xt(m, e, f) + Xt(m, f, e) - XRX(m, e, f) + h2(pp(1, m, e), pq(1, m, e), pp(1, m, f), pq(1, m, f))
@table(14, nK, nP)
def Rx_r(m: Nat, k: Nat, e: Nat) -> Real:
    return ((real(sum(x2(m, k, f) * RR(m, e, f) for f in range(npr(1, m)))) + BB_r(m, k, e)) if (k < kk(m)) else real(0))
@table(14, nK, nP)
def Rx_i(m: Nat, k: Nat, e: Nat) -> Real:
    return ((real(0) + BB_i(m, k, e)) if (k < kk(m)) else real(0))
@table(14, nK, nK)
def NN_r(m: Nat, k: Nat, l: Nat) -> Real:
    return (sum(((real(x2(m, k, e)) * Rx_r(m, l, e)) + (real(x2(m, l, e)) * BB_r(m, k, e))) for e in range(npr(1, m))) + (G5_r(m, k, l) + G5_r(m, l, k)))
@table(14, nK, nK)
def NN_i(m: Nat, k: Nat, l: Nat) -> Real:
    return (sum(((real(x2(m, k, e)) * Rx_i(m, l, e)) + (real(x2(m, l, e)) * (-BB_i(m, k, e)))) for e in range(npr(1, m))) + (G5_i(m, k, l) + (-G5_i(m, l, k))))
@table(14, nK, nP)
def ZZ_r(m: Nat, k: Nat, e: Nat) -> Real:
    return ((((real(2) * ((real(x2(m, k, e)) + (OO_r(e, m, k) + (real(sg(kty(m, k))) * OO_r(swe(m, e), m, k)))) - sum((real(Xt(m, e, f)) * Rx_r(m, k, f)) for f in range(npr(1, m))))) - sum((real(zt(m, l, e)) * NN_r(m, l, k)) for l in range(kk(m)))) - real(zt(m, k, e))) if (k < kk(m)) else real(0))
@table(14, nK, nP)
def ZZ_i(m: Nat, k: Nat, e: Nat) -> Real:
    return ((((real(2) * ((real(0) + (OO_i(e, m, k) + (real(sg(kty(m, k))) * OO_i(swe(m, e), m, k)))) - sum((real(Xt(m, e, f)) * Rx_i(m, k, f)) for f in range(npr(1, m))))) - sum((real(zt(m, l, e)) * NN_i(m, l, k)) for l in range(kk(m)))) - real(0)) if (k < kk(m)) else real(0))
assert all(show(sum(sq1(ZZ_r(m, k, e)) + sq1(ZZ_i(m, k, e)) for k in range(kk(m)) for e in range(npr(1, m))) * sum(sq1(zt(m, k, e)) for k in range(kk(m)) for e in range(npr(1, m)))) <= sq1(0.000001) for m in range(14))
def zz(m: Nat, e: Nat, f: Nat) -> Real:
    return sum(zt(m, k, e) * zt(m, k, f) for k in range(kk(m)))
@table(2, 8, nP, nP)
def Kh(s: Nat, m: Nat, e: Nat, f: Nat) -> Nat:
    return rint((Kr(m, e, f) + (dg(e, f, -0.0000019) if s == 0 else zz(m, e, f) - dg(e, f, 0.0000013))) * 2147483648, 8589934592) if f <= e and e < npr(1, m) else 0
def Kg(s: Nat, m: Nat, e: Nat, f: Nat) -> Nat:
    return Kh(s, am(m), max(ame(m, e), ame(m, f)), min(ame(m, e), ame(m, f)))
@table(28 * nP * nP)
def Kf(x: Nat) -> Nat:
    return Kg(x // nP // nP // 14, x // nP // nP % 14, x // nP % nP, x % nP)
def Kn(s: Nat, m: Nat, e: Nat, f: Nat) -> Nat:
    return Kf(row(14 * s + m, e) + f)
def Kt(s: Nat, m: Nat, e: Nat, f: Nat) -> Real:
    return (real(Kn(s, m, e, f)) - 8589934592) / 2147483648
assert all(sum(sq1(Kr(m, e, f) + zz(m, e, f) - dg(e, f, 0.000001) - Kt(1, m, e, f) - dg(e, f, 0.0000003)) for e in range(npr(1, m)) for f in range(npr(1, m))) <= sq1(0.0000003) for m in range(14))
assert all(sum(sq1(Kt(1, m, e, f) - (Kt(0, m, e, f) + zz(m, e, f)) - dg(e, f, 0.0000006)) for e in range(npr(1, m)) for f in range(npr(1, m))) <= sq1(0.0000006) for m in range(14))
assert all(Kn(s, m, f, e) == Kn(s, m, e, f) and Kn(s, m, swe(m, e), swe(m, f)) == Kn(s, m, e, f) and Kn(s, ng(m), fle(m, e), fle(m, f)) == Kn(s, m, e, f) for s in range(2) for m in range(14) for e in range(npr(1, m)) for f in range(npr(1, m)))
assert nL <= MM(1) and nA <= MM(1) and all(fl(p) < nL for p in range(nL)) and all(kap(cls(fl(p)), nA + 1) == kap(cls(p), nA + 1) for p in range(MM(1)))

# The spectral gap.
assert psd(MM(1), lambda p, q: hm(p, q) - dg(p, q, hd(cls(p))))
assert hd(nA + 1) + tau * tau * (dn(nA + 1) / 10000) <= lam and all(0 < dn(c) and kap(c, nA + 1) <= (hd(c) + hd(nA + 1)) / 4 and kap(nA + 1, c) <= (hd(nA + 1) + hd(c)) / 4 for c in range(nA + 2))
def KA(p: Nat, q: Nat, r: Nat, s: Nat) -> Real:
    return KAd(p, q, r, s) if p < nA and q < nA and r < nA and s < nA and pm(1, p, q) == pm(1, r, s) else 0
def Kc(p: Nat, q: Nat, r: Nat, s: Nat) -> Real:
    return KA(p, q, r, s) + (kap(cls(p), cls(q)) if p == r and q == s else 0)
assert all(psd(npr(1, m), lambda e, f: Kt(0, m, e, f) - Kc(pp(1, m, e), pq(1, m, e), pp(1, m, f), pq(1, m, f))) for m in range(14))
def cld(k: Nat, p: Nat) -> Nat:
    return p if p < nA else nA if p < nA + k else nA + 1
def amo(p: Nat) -> Nat:
    return mom(1, p) if p < nA else 0
def am5(a: Nat, b: Nat, c: Nat, d: Nat, e: Nat) -> Nat:
    return (amo(a) + amo(b) + amo(c) + amo(d) + amo(e)) % 14
def dn5(a: Nat, b: Nat, c: Nat, d: Nat, e: Nat) -> Nat:
    return dn(a) + dn(b) + dn(c) + dn(d) + dn(e)
def dia(a: Nat, b: Nat, c: Nat, d: Nat, e: Nat) -> Real:
    return kap(a, b) + kap(a, c) + kap(b, c) + kap(a, d) + kap(b, d) + kap(c, d) + kap(a, e) + kap(b, e) + kap(c, e) + kap(d, e) - eLo - dn5(a, b, c, d, e) / 10000
assert all(KAd(q, p, s, r) == KAd(p, q, r, s) for p in range(nA) for q in range(nA) for r in range(nA) for s in range(nA)) and all(kap(a, b) == kap(b, a) for a in range(nA + 2) for b in range(nA + 2))
def hk0(a: Nat, b: Nat, c: Nat, p: Nat, q: Nat, u: Nat, v: Nat, w: Nat, r: Nat, s: Nat) -> Real:
    return KA(p, q, r, s) if a == u and b == v and c == w else 0
def hk(a: Nat, b: Nat, c: Nat, d: Nat, e: Nat, p: Nat, q: Nat, r: Nat, s: Nat, t: Nat) -> Real:
    return hk0(c, d, e, a, b, r, s, t, p, q) - hk0(b, d, e, a, c, r, s, t, p, q) + hk0(a, d, e, b, c, r, s, t, p, q) + (hk0(b, c, e, a, d, q, r, t, p, s) - hk0(a, c, e, b, d, q, r, t, p, s) + hk0(a, b, e, c, d, q, r, t, p, s)) - (hk0(b, c, d, a, e, q, r, t, p, s) - hk0(a, c, d, b, e, q, r, t, p, s) + hk0(a, b, d, c, e, q, r, t, p, s)) + hk0(a, b, c, d, e, p, q, r, s, t)
def hka(a: Nat, b: Nat, c: Nat, d: Nat, e: Nat, p: Nat, q: Nat, r: Nat, s: Nat, t: Nat) -> Real:
    return (hk(a, b, c, d, e, p, q, r, s, t) + hk(a, b, c, d, e, r, p, q, s, t) + hk(a, b, c, d, e, q, r, p, s, t) + hk(a, b, c, d, e, q, p, r, t, s) + hk(a, b, c, d, e, p, r, q, t, s) + hk(a, b, c, d, e, r, q, p, t, s)) - (hk(a, b, c, d, e, p, q, r, t, s) + hk(a, b, c, d, e, r, p, q, t, s) + hk(a, b, c, d, e, q, r, p, t, s) + hk(a, b, c, d, e, q, p, r, s, t) + hk(a, b, c, d, e, p, r, q, s, t) + hk(a, b, c, d, e, r, q, p, s, t))
def has(n: Nat, a: Nat, b: Nat, c: Nat, d: Nat, e: Nat) -> Nat:
    return prod(1 if a == nA + i or b == nA + i or c == nA + i or d == nA + i or e == nA + i else 0 for i in range(n))
def isdet(n: Nat, m: Nat, i: Nat, a: Nat, b: Nat, c: Nat, d: Nat, e: Nat) -> Nat:
    return 1 if a < nA + n and b < a and c < b and d < nA + n and e < d and i < cc(n, m) and crk(n, a, b, c, d, e) == i and cl5(n, m, i, 0) == a and cl5(n, m, i, 1) == b and cl5(n, m, i, 2) == c and cl5(n, m, i, 3) == d and cl5(n, m, i, 4) == e else 0
assert all(has(n, a, b, c, d, e) == 0 or isdet(n, am5(a, b, c, d, e), crk(n, a, b, c, d, e), a, b, c, d, e) != 0 for n in range(6) for a in range(nA + n) for b in range(a) for c in range(b) for d in range(nA + n) for e in range(d))
assert all(isdet(n, m, i, cl5(n, m, i, 0), cl5(n, m, i, 1), cl5(n, m, i, 2), cl5(n, m, i, 3), cl5(n, m, i, 4)) != 0 for n in range(6) for m in range(14) for i in range(cc(n, m)))
def cas(n: Nat, k: Nat, m: Nat, i: Nat, j: Nat) -> Real:
    return hka(cl5(n, m, i, 0), cl5(n, m, i, 1), cl5(n, m, i, 2), cl5(n, m, i, 3), cl5(n, m, i, 4), cl5(n, m, j, 0), cl5(n, m, j, 1), cl5(n, m, j, 2), cl5(n, m, j, 3), cl5(n, m, j, 4)) + (dia(cld(k, cl5(n, m, i, 0)), cld(k, cl5(n, m, i, 1)), cld(k, cl5(n, m, i, 2)), cld(k, cl5(n, m, i, 3)), cld(k, cl5(n, m, i, 4))) if i == j else 0) + (cv(i) * cv(j) if n == 0 and m == 2 else 0)
assert all((n == 0 and 7 < m) or psd(cc(n, m), lambda i, j: cas(n, k, m, i, j)) for m in range(14) for n in range(6) for k in range(n + 1))

# The residual of the trial state for the lower bound.
assert 0 < abs(sum(cv(i) * psi(1, cl5(0, 2, i, 0), cl5(0, 2, i, 1), cl5(0, 2, i, 2), cl5(0, 2, i, 3), cl5(0, 2, i, 4)) for i in range(cc(0, 2))))
def st(a: Nat, b: Nat, c: Nat) -> Nat:
    return 1 if a < nL and b < nL and c < nL else 0
def YL(s: Nat, r: Nat, w: Nat) -> Nat:
    return (Kf(r + w % 4096) if w // 4096 % 2 == s else 8589934592) * (w // 8192)
def YM(s: Nat, r: Nat, x: Nat, n: Nat) -> Nat:
    return sum(YL(s, r, lw(x + i)) for i in range(n))
def YN(s: Nat, t: Nat, a: Nat, b: Nat, c: Nat, p: Nat, q: Nat) -> Nat:
    u = lu(1, t, a, b, c)
    x = lst(u)
    n = lst(u + 1) - x
    return 0 if n == 0 else YM(s, row(14 * st(a, b, c) + tm(1, a, b, c), idx(1, p, q)), x, n)
def HN(s: Nat, a: Nat, b: Nat, c: Nat, d: Nat, e: Nat) -> Nat:
    return YN(s, 0, c, d, e, a, b) + YN(1 - s, 0, b, d, e, a, c) + YN(s, 0, a, d, e, b, c) + YN(s, 1, b, c, e, a, d) + YN(1 - s, 1, a, c, e, b, d) + YN(s, 1, a, b, e, c, d) + YN(1 - s, 1, b, c, d, a, e) + YN(s, 1, a, c, d, b, e) + YN(1 - s, 1, a, b, d, c, e) + YN(s, 2, a, b, c, d, e)
def resid(a: Nat, b: Nat, c: Nat, d: Nat, e: Nat) -> Real:
    r = real(HN(0, a, b, c, d, e)) - HN(1, a, b, c, d, e)
    w = dn5(cls(a), cls(b), cls(c), cls(d), cls(e))
    return sq1(r) / w if pos(1, a, b, c, d, e) == 0 else (r - 2147483648 * eLo * psi(1, a, b, c, d, e)) * ((r - 2147483648 * eLo * psi(1, a, b, c, d, e)) / w - 214748.3648 * psi(1, a, b, c, d, e))
@table(MM(1), MM(1))
def rsum(a: Nat, b: Nat) -> Real:
    return sum(resid(a, b, c, d, orb(1, lastm(1, a, b, c, d), i)) if orb(1, lastm(1, a, b, c, d), i) < d else 0 for c in range(b) for d in range(MM(1)) for i in range(cnt(1, lastm(1, a, b, c, d)))) if b < a else 0
assert show(sum(rsum(a, b) for a in range(MM(1)) for b in range(a))) <= 0
```

The certificate's arrays, by value or by size: ge: 1151; gx: 1151; gy: 1151; gz: 1151; gl: 1151; nGd = 1151; nRd = 73; nBd = 393; nHd = 160; sUd = 1081; nXd = 24; nCd = 16; nAd = 11; nLd = 11; fbd: 160; nMd = 156; MM = [156, 127]; nsh = [[24, 11], [24, 11]]; cn = [[14, 7, 16, 8, 14, 7, 15, 8], [15, 6, 12, 5, 11, 7, 11, 8]]; cd: 2 × 8 × 16 × 24; mom: 2 × 156; loc: 2 × 156; idx: 2 × 156 × 156; orb: 2 × 14 × 40; npr: 2 × 14; nQd = 1938; nPd = 1281; pp: 2 × 14 × 1938; pq: 2 × 14 × 1938; det: 2 × 5 × 399961; code: 2 × 399961; nD = [169999, 399960]; fa: 864; fj: 864; fi: 73 × 14; n0d = 784; n1d = 854; vr: 127 × 73; vi: 127 × 73; fd0: 7 × 127 × 854; fnm: 854; pd: 127 × 15; hmd: 127 × 127; nTd = 42; tr: 8 × 42 × 393; ti: 8 × 42 × 393; Ld: 14 × 15 × 15; zmi: 608; gmi: 1151; slot: 14 × 6; ga: 624 × 2; zty: 624; nZd = 608; kk = [4, 0, 4, 0, 2, 0, 3, 0, 3, 0, 2, 0, 4, 0]; nKd = 4; kty: 14 × 4; yr: 8 × 4 × 608; yi: 8 × 4 × 608; x2: 14 × 4 × 1281; zt: 14 × 4 × 1281; xo: 8 × 2; xd: 2741536; hd: 13; kap: 13 × 13; KAd: 11 × 11 × 11 × 11; dn = [135, 135, 135, 135, 135, 135, 135, 135, 135, 135, 135, 900, 1]; crk: 6 × 16 × 16 × 16 × 16 × 16; cc: 6 × 14; cl5: 6 × 14 × 838 × 5; cv: 837; xi: 14 × 14 × 14; paN = 105243; paS: 24 × 24 × 24 × 24 × 2 × 2 × 2; paD: 7 × 105243; qaLN = 28006; qaLE: 7 × 28006; qaMN = 49231; qaME: 7 × 49231; qaS: 24 × 24 × 24 × 24 × 2 × 2; qbLN = 38016; ….

The calls to `show` printed:

```text
[-1608563.842197017730869462 +/- 2.28e-7]
0
0
0
[2.602963287612580833172638e-15 +/- 4.30e-22]
0
[1.126497829548899091742266e-14 +/- 1.17e-21]
0
[1.690569641842356994546305e-13 +/- 3.33e-20]
0
[1.327460871663814078433289e-14 +/- 2.07e-21]
0
[1.126497829542866832761287e-14 +/- 1.17e-21]
[2.602963287229681043573078e-15 +/- 4.30e-22]
[1.327460871563817734099208e-14 +/- 2.03e-21]
[-2586249942999863170883.746 +/- 2.20e-4]
```

## Proof

Comments that start with `-->` or `/->` are Lean's own output: what is new in the first goal and its hypotheses before the next tactic, apart from very long entries. In them, … is a subterm that hasn't changed since that goal or hypothesis was last shown.

```lean
/-! ## Restating the numerical program -/
noncomputable section
open MeasureTheory Finset ComplexConjugate
lemma ite_ite_last {p q : Prop} [Decidable p] [Decidable q] {a b c : ℝ} (h : p → a = c) (g : q → b = c) : (if p then a else if q then b else c) = c := by
  split_ifs <;> simp [*]
def IsC (z : ℂ) (x y : ℝ) : Prop := z.re = x ∧ z.im = y
section
variable {z w : ℂ} {x y u v : ℝ}
lemma IsC.mk (x y) : IsC ⟨x, y⟩ x y := ⟨rfl, rfl⟩
lemma IsC.zero : IsC 0 0 0 := ⟨rfl, rfl⟩
lemma IsC.real (x : ℝ) : IsC x x 0 := ⟨rfl, rfl⟩
lemma IsC.rmul (r : ℝ) (h : IsC z x y) : IsC (r * z) (r * x) (r * y) := by simp_all [IsC]
lemma IsC.mulr (r : ℝ) (h : IsC z x y) : IsC (z * r) (x * r) (y * r) := by simp_all [IsC]
lemma IsC.mul (h : IsC z x y) (g : IsC w u v) : IsC (z * w) (x * u - y * v) (x * v + y * u) := by simp_all [IsC]
lemma IsC.add (h : IsC z x y) (g : IsC w u v) : IsC (z + w) (x + u) (y + v) := by simp_all [IsC]
lemma IsC.sub (h : IsC z x y) (g : IsC w u v) : IsC (z - w) (x - u) (y - v) := by simp_all [IsC]
lemma IsC.cj (h : IsC z x y) : IsC (conj z) x (-y) := by simp_all [IsC]
lemma IsC.ite {p : Prop} [Decidable p] (h : IsC z x y) (g : IsC w u v) : IsC (if p then z else w) (if p then x else u) (if p then y else v) := by split_ifs <;> assumption
lemma IsC.sum {s : Finset ℕ} {z : ℕ → ℂ} {x y : ℕ → ℝ} (h : ∀ i, IsC (z i) (x i) (y i)) : IsC (∑ i ∈ s, z i) (∑ i ∈ s, x i) (∑ i ∈ s, y i) := by simp_all [IsC]
lemma IsC.eq (h : IsC z x y) (g : IsC w u v) (a : x = u) (b : y = v) : z = w := by apply Complex.ext <;> simp_all [IsC]
end
def ze (n : ℕ) : ℂ := ⟨Numerics.ze_r n, Numerics.ze_i n⟩
lemma ze_is (n : ℕ) : IsC (ze n) (Numerics.ze_r n) (Numerics.ze_i n) := IsC.mk _ _
lemma ze_eq (n : ℕ) : ze n = (Complex.mk (Numerics.«cs» «n») (Numerics.«sn» «n»)) := IsC.eq (ze_is n) (IsC.mk _ _) (by rfl) (by rfl)
lemma BO_pg (a b c d u v w : ℕ) : Numerics.BO a b c d u v w = Numerics.BO_raw a b c d u v w := by
  unfold Numerics.BO; refine ite_eq_right_iff.2 fun h => ?_
  --> ⊢ Numerics.BO_tab (Numerics.paS a b c d (u / 7) (v / 7) (w / 4)) (u % 7) (v % 7) (w % 4) = Numerics.BO_raw a b c d u v w
  obtain ⟨h0, h1, h2, h3, h4, h5, h6⟩ := h
  --> h0 : Numerics.paD 0 (Numerics.paS a b c d (u / 7) (v / 7) (w / 4)) = a
  --> h1 : Numerics.paD 1 (Numerics.paS a b c d (u / 7) (v / 7) (w / 4)) = b
  --> h2 : Numerics.paD 2 (Numerics.paS a b c d (u / 7) (v / 7) (w / 4)) = c
  --> h3 : Numerics.paD 3 (Numerics.paS a b c d (u / 7) (v / 7) (w / 4)) = d
  --> h4 : Numerics.paD 4 (Numerics.paS a b c d (u / 7) (v / 7) (w / 4)) * 7 + u % 7 = u
  --> h5 : Numerics.paD 5 (Numerics.paS a b c d (u / 7) (v / 7) (w / 4)) * 7 + v % 7 = v
  --> h6 : Numerics.paD 6 (Numerics.paS a b c d (u / 7) (v / 7) (w / 4)) * 4 + w % 4 = w
  unfold Numerics.BO_tab; exact (congr (congr (congr (congr (congr (congr (congr (rfl : Numerics.BO_raw = _) h0) h1) h2) h3) h4) h5) h6)

-- Left out here: 18 repetitive declarations (IA, IB, IC, …, TE).
def hB (p b j : ℕ) : ℂ := ⟨Numerics.hB_r p b j, Numerics.hB_i p b j⟩
lemma hB_is (p b j : ℕ) : IsC (hB p b j) (Numerics.hB_r p b j) (Numerics.hB_i p b j) := IsC.mk _ _
lemma hB_eq (p b j : ℕ) : hB p b j = (∑ a ∈ range (Numerics.«ns» (0 : ℕ) (Numerics.«mom» (0 : ℕ) «p»)), ((Complex.ofReal ((Numerics.«CC» (0 : ℕ) (Numerics.«mom» (0 : ℕ) «p») (Numerics.«loc» (0 : ℕ) «p») «a») : ℝ)) * (∑ i ∈ range (Numerics.«gl» (Numerics.«sh» (0 : ℕ) «a»)), ((conj (ze ((Numerics.«mom» (0 : ℕ) «p») * «i»))) * (Complex.ofReal ((Numerics.«hA» «a» «i» «b» «j») : ℝ)))))) := …  -- left out, as it's much like another proof
def hC (p q : ℕ) : ℂ := ⟨Numerics.hC_r p q, Numerics.hC_i p q⟩
lemma hC_is (p q : ℕ) : IsC (hC p q) (Numerics.hC_r p q) (Numerics.hC_i p q) := IsC.mk _ _

-- Left out here: 10 repetitive declarations (hC_eq, KUp, KU, …, IA0).
lemma IA0_eq : Numerics.IA0 = Numerics.IA 0 := by
  funext a b c d u v w; unfold Numerics.IA0 Numerics.IA0_raw; /-> a b c d u v w : ℕ  ⊢ (Numerics.PT a 0 b u 0 * Numerics.PT c v d w 0 * Numerics.pf4 0 a b c d * if 0 = 0 then Numerics.BO a b c d u v w else Numerics.rker (Numerics.arg4 a b c d u v w) (Numerics.BO a b c d u v w)) = Numerics.IA 0 a b c d u v w -/ rfl
noncomputable def Numerics.«IB0_raw» («a» : ℕ) («b» : ℕ) («c» : ℕ) («d» : ℕ) («u» : ℕ) («v» : ℕ) («w» : ℕ) : ℝ := (let «s0» : ℕ := (Numerics.«qaS» «a» «b» «c» «d» («v» / (7 : ℕ)) («w» / (4 : ℕ))); (if ((«s0» < (Numerics.«qaLN»)) ∧ (((Numerics.«qaLD» ((«s0» * (7 : ℕ)) + (0 : ℕ))) = «a») ∧ … (the rest restates the numerics in Lean)
noncomputable def Numerics.«IB0_L» («s9» : ℕ) («u» : ℕ) («w» : ℕ) («v» : ℕ) : ℝ := ((Numerics.«IB0_raw» (Numerics.«qbLD» ((«s9» * (7 : ℕ)) + (0 : ℕ))) (Numerics.«qbLD» ((«s9» * (7 : ℕ)) + (1 : ℕ))) (Numerics.«qbLD» ((«s9» * (7 : ℕ)) + (2 : ℕ))) (Numerics.«qbLD» ((«s9» * (7 : ℕ)) + (3 : ℕ))) ((Numerics.«qbLD» ((«s9» * (7 : ℕ)) + (4 : ℕ))) + ((2 : ℕ) * «u»)) «v» (((Numerics.«qbLD» ((«s9» * (7 : ℕ)) + (6 : ℕ))) * (4 : ℕ)) + «w»)))
noncomputable def Numerics.«IB0_M» («s9» : ℕ) («u» : ℕ) («w» : ℕ) («v» : ℕ) : ℝ := ((Numerics.«IB0_raw» (Numerics.«qbMD» ((«s9» * (7 : ℕ)) + (0 : ℕ))) (Numerics.«qbMD» ((«s9» * (7 : ℕ)) + (1 : ℕ))) (Numerics.«qbMD» ((«s9» * (7 : ℕ)) + (2 : ℕ))) (Numerics.«qbMD» ((«s9» * (7 : ℕ)) + (3 : ℕ))) ((Numerics.«qbMD» ((«s9» * (7 : ℕ)) + (4 : ℕ))) + ((2 : ℕ) * «u»)) «v» (((Numerics.«qbMD» ((«s9» * (7 : ℕ)) + (6 : ℕ))) * (4 : ℕ)) + «w»)))
noncomputable def Numerics.«IB0» («a» : ℕ) («b» : ℕ) («c» : ℕ) («d» : ℕ) («u» : ℕ) («v» : ℕ) («w» : ℕ) : ℝ := ((Numerics.«IB0_raw» «a» «b» «c» «d» «u» «v» «w»))
lemma IB0_eq : Numerics.IB0 = Numerics.IB 0 := by
  funext a b c d u v w; unfold Numerics.IB0 Numerics.IB0_raw
  --> a b c d u v w : ℕ  ⊢ (long)
  refine (ite_ite_last ?_ ?_).trans ?_
  · intro h; /-> ⊢ ∑ j ∈ range (Numerics.gl (Numerics.sh 0 b)), Numerics.ca (u * j) * Numerics.IA0_L (Numerics.qaS a b c d (v / 7) (w / 4)) (v % 7) (w % 4) j = ∑ j ∈ range (Numerics.gl (Numerics.sh 0 b)), Numerics.ca (u * j) * Numerics.IA0 a b c d j v w -/ simp only [Numerics.IA0_L, Numerics.IA0, h]
  · intro h; /-> ⊢ ∑ j ∈ range (Numerics.gl (Numerics.sh 0 b)), Numerics.ca (u * j) * Numerics.IA0_M (Numerics.qaS a b c d (v / 7) (w / 4) - Numerics.qaLN) (v % 7) (w % 4) j = ∑ j ∈ range (Numerics.gl (Numerics.sh 0 b)), Numerics.ca (u * j) * Numerics.IA0 a b c d j v w -/ simp only [Numerics.IA0_M, Numerics.IA0, h]
  --> ⊢ ∑ j ∈ range (Numerics.gl (Numerics.sh 0 b)), Numerics.ca (u * j) * Numerics.IA0 a b c d j v w = Numerics.IB 0 a b c d u v w
  skip; rewrite [IA0_eq]; /-> ⊢ ∑ j ∈ …, Numerics.ca (u * j) * Numerics.IA 0 a b c d j v w = Numerics.IB 0 a b c d u v w -/ rfl
noncomputable def Numerics.«IC0_raw» («a» : ℕ) («b» : ℕ) («c» : ℕ) («d» : ℕ) («u» : ℕ) («v» : ℕ) («w» : ℕ) : ℝ := (let «s0» : ℕ := (Numerics.«qbS» «a» «b» «c» «d» («u» % (2 : ℕ)) («w» / (4 : ℕ))); let «s1» : ℕ := (Numerics.«qbS» «a» «b» «c» «d» ((Numerics.«ng» «u») % (2 : ℕ)) («w» / (4 : ℕ))); (if … (the rest restates the numerics in Lean)
noncomputable def Numerics.«IC0_L» («s9» : ℕ) («u» : ℕ) («v» : ℕ) («w» : ℕ) : ℝ := ((Numerics.«IC0_raw» (Numerics.«qcLD» ((«s9» * (7 : ℕ)) + (0 : ℕ))) (Numerics.«qcLD» ((«s9» * (7 : ℕ)) + (1 : ℕ))) (Numerics.«qcLD» ((«s9» * (7 : ℕ)) + (2 : ℕ))) (Numerics.«qcLD» ((«s9» * (7 : ℕ)) + (3 : ℕ))) ((Numerics.«qcLD» ((«s9» * (7 : ℕ)) + (4 : ℕ))) + ((2 : ℕ) * «u»)) ((Numerics.«qcLD» ((«s9» * (7 : ℕ)) + (5 : ℕ))) + ((2 : ℕ) * «v»)) «w»))
noncomputable def Numerics.«IC0_M» («s9» : ℕ) («u» : ℕ) («v» : ℕ) («w» : ℕ) : ℝ := ((Numerics.«IC0_raw» (Numerics.«qcMD» ((«s9» * (7 : ℕ)) + (0 : ℕ))) (Numerics.«qcMD» ((«s9» * (7 : ℕ)) + (1 : ℕ))) (Numerics.«qcMD» ((«s9» * (7 : ℕ)) + (2 : ℕ))) (Numerics.«qcMD» ((«s9» * (7 : ℕ)) + (3 : ℕ))) ((Numerics.«qcMD» ((«s9» * (7 : ℕ)) + (4 : ℕ))) + ((2 : ℕ) * «u»)) ((Numerics.«qcMD» ((«s9» * (7 : ℕ)) + (5 : ℕ))) + ((2 : ℕ) * «v»)) «w»))
noncomputable def Numerics.«IC0» («a» : ℕ) («b» : ℕ) («c» : ℕ) («d» : ℕ) («u» : ℕ) («v» : ℕ) («w» : ℕ) : ℝ := ((Numerics.«IC0_raw» «a» «b» «c» «d» «u» «v» «w»))
lemma IC0_eq : Numerics.IC0 = Numerics.IC 0 := by
  funext a b c d u v w; unfold Numerics.IC0 Numerics.IC0_raw
  --> a b c d u v w : ℕ  ⊢ (long)
  refine (ite_ite_last ?_ ?_).trans ?_
  · intro h; simp only [Numerics.IB0_L, Numerics.IB0, h]
  · intro h; simp only [Numerics.IB0_M, Numerics.IB0, h]
  --> ⊢ ∑ j ∈ range (Numerics.gl (Numerics.sh 0 c)), (Numerics.cs (v * j) * Numerics.IB0 a b c d u j w + Numerics.sn (v * j) * Numerics.IB0 a b c d (Numerics.ng u) j w) = Numerics.IC 0 a b c d u v w
  skip; rewrite [IB0_eq]; /-> ⊢ ∑ j ∈ …, (Numerics.cs (v * j) * Numerics.IB 0 a b c d u j w + Numerics.sn (v * j) * Numerics.IB 0 a b c d (Numerics.ng u) j w) = Numerics.IC 0 a b c d u v w -/ rfl
noncomputable def Numerics.«ID0» («a» : ℕ) («b» : ℕ) («c» : ℕ) («d» : ℕ) («u» : ℕ) («v» : ℕ) («w» : ℕ) : ℝ := (let «s0» : ℕ := (Numerics.«qcS» «a» «b» «c» «d» («u» % (2 : ℕ)) («v» % (2 : ℕ))); let «s1» : ℕ := (Numerics.«qcS» «a» «b» «c» «d» ((Numerics.«ng» «u») % (2 : ℕ)) ((Numerics.«ng» «v») % (2 … (the rest restates the numerics in Lean)
lemma ID0_eq : Numerics.ID0 = Numerics.ID 0 := by
  funext a b c d u v w; unfold Numerics.ID0
  --> a b c d u v w : ℕ  ⊢ (long)
  refine (ite_ite_last ?_ ?_).trans ?_
  · intro h; simp only [Numerics.IC0_L, Numerics.IC0, h]
  · intro h; simp only [Numerics.IC0_M, Numerics.IC0, h]
  --> ⊢ (↑(Numerics.gl (Numerics.sh 0 a)) * ∑ j ∈ range (Numerics.gl (Numerics.sh 0 d)), Numerics.ca (Numerics.ng w * j) * if 2 * j ≤ Numerics.gl (Numerics.sh 0 d) then Numerics.IC0 a b c d u v j else Numerics.IC0 a b c d (Numerics.ng u) (Numerics.ng v) (Numerics.gl (Numerics.sh 0 d) - j)) = Numerics.ID 0 a b c d u v w
  skip; rewrite [IC0_eq]; /-> ⊢ (↑(Numerics.gl (Numerics.sh 0 a)) * ∑ j ∈ …, Numerics.ca (Numerics.ng w * j) * if … then Numerics.IC 0 a b c d u v j else Numerics.IC 0 a b c d (Numerics.ng u) (Numerics.ng v) (Numerics.gl (Numerics.sh 0 d) - j)) = Numerics.ID 0 a b c d u v w -/ rfl
noncomputable def Numerics.«IE0» («a» : ℕ) («b» : ℕ) («c» : ℕ) («d» : ℕ) («t» : ℕ) («u» : ℕ) («v» : ℕ) («w» : ℕ) : ℝ := ((if («w» < (8 : ℕ)) then (Numerics.«ID0» «a» «b» «c» «d» «u» «v» «w») else (Numerics.«ID0» «a» «b» «c» «d» (Numerics.«ng» «u») (Numerics.«ng» «v») (Numerics.«ng» «w»))))
lemma IE0_eq : Numerics.IE0 = Numerics.IE 0 := by
  funext a b c d t u v w; unfold Numerics.IE0; rewrite [ID0_eq]; /-> a b c d t u v w : ℕ  ⊢ (if w < 8 then Numerics.ID 0 a b c d u v w else Numerics.ID 0 a b c d (Numerics.ng u) (Numerics.ng v) (Numerics.ng w)) = Numerics.IE 0 a b c d t u v w -/ rfl
noncomputable def Numerics.«IF0» («a» : ℕ) («b» : ℕ) («c» : ℕ) («d» : ℕ) («t» : ℕ) («u» : ℕ) («v» : ℕ) («w» : ℕ) : ℝ := ((if ((«a» < «c») ∨ ((«a» = «c») ∧ («b» ≤ «d»))) then (Numerics.«IE0» «a» «b» «c» «d» «t» «u» «v» «w») else (Numerics.«IE0» «c» «d» «a» «b» «v» «w» «t» «u»)))
lemma IF0_eq : Numerics.IF0 = Numerics.IF 0 := by
  funext a b c d t u v w; unfold Numerics.IF0; rewrite [IE0_eq]; /-> a b c d t u v w : ℕ  ⊢ (if a < c ∨ a = c ∧ b ≤ d then Numerics.IE 0 a b c d t u v w else Numerics.IE 0 c d a b v w t u) = Numerics.IF 0 a b c d t u v w -/ rfl
noncomputable def Numerics.«IG0» («a» : ℕ) («b» : ℕ) («c» : ℕ) («d» : ℕ) («t» : ℕ) («u» : ℕ) («v» : ℕ) («w» : ℕ) : ℝ := ((if («c» ≤ «d») then (Numerics.«IF0» «a» «b» «c» «d» «t» «u» «v» «w») else (Numerics.«IF0» «a» «b» «d» «c» «t» «u» «w» «v»)))
lemma IG0_eq : Numerics.IG0 = Numerics.IG 0 := by
  funext a b c d t u v w; unfold Numerics.IG0; rewrite [IF0_eq]; /-> a b c d t u v w : ℕ  ⊢ (if c ≤ d then Numerics.IF 0 a b c d t u v w else Numerics.IF 0 a b d c t u w v) = Numerics.IG 0 a b c d t u v w -/ rfl
noncomputable def Numerics.«IH0» («a» : ℕ) («b» : ℕ) («c» : ℕ) («d» : ℕ) («t» : ℕ) («u» : ℕ) («v» : ℕ) («w» : ℕ) : ℝ := ((if («a» ≤ «b») then (Numerics.«IG0» «a» «b» «c» «d» «t» «u» «v» «w») else (Numerics.«IG0» «b» «a» «c» «d» «u» «t» «v» «w»)))
lemma IH0_eq : Numerics.IH0 = Numerics.IH 0 := by
  funext a b c d t u v w; unfold Numerics.IH0; rewrite [IG0_eq]; /-> a b c d t u v w : ℕ  ⊢ (if a ≤ b then Numerics.IG 0 a b c d t u v w else Numerics.IG 0 b a c d u t v w) = Numerics.IH 0 a b c d t u v w -/ rfl
noncomputable def Numerics.«TO0_raw» («a» : ℕ) («b» : ℕ) («c» : ℕ) («d» : ℕ) («u» : ℕ) («v» : ℕ) («w» : ℕ) : ℝ := ((if ((«a» < (Numerics.«ns» (0 : ℕ) (Numerics.«ng» ((«u» + «v») + «w»)))) ∧ ((«b» < (Numerics.«ns» (0 : ℕ) «u»)) ∧ («c» < (Numerics.«ns» (0 : ℕ) «v»)))) then (Numerics.«IH0» «a» «b» «c» «d» (Numerics.«ng» ((«u» + «v») + «w»)) «u» «v» «w») else (0 : ℝ)))
noncomputable def Numerics.«TO0_L» («s9» : ℕ) («a» : ℕ) («b» : ℕ) («c» : ℕ) («d» : ℕ) : ℝ := ((Numerics.«TO0_raw» (((Numerics.«pb0LD» ((«s9» * (7 : ℕ)) + (0 : ℕ))) * (3 : ℕ)) + «a») (((Numerics.«pb0LD» ((«s9» * (7 : ℕ)) + (1 : ℕ))) * (3 : ℕ)) + «b») (((Numerics.«pb0LD» ((«s9» * (7 : ℕ)) + (2 : ℕ))) * (3 : ℕ)) + «c») «d» (Numerics.«pb0LD» ((«s9» * (7 : ℕ)) + (4 : ℕ))) (Numerics.«pb0LD» ((«s9» * (7 : ℕ)) + (5 : ℕ))) (Numerics.«pb0LD» ((«s9» * (7 : ℕ)) + (6 : ℕ)))))
noncomputable def Numerics.«TO0_M» («s9» : ℕ) («a» : ℕ) («b» : ℕ) («c» : ℕ) («d» : ℕ) : ℝ := ((Numerics.«TO0_raw» (((Numerics.«pb0MD» ((«s9» * (7 : ℕ)) + (0 : ℕ))) * (3 : ℕ)) + «a») (((Numerics.«pb0MD» ((«s9» * (7 : ℕ)) + (1 : ℕ))) * (3 : ℕ)) + «b») (((Numerics.«pb0MD» ((«s9» * (7 : ℕ)) + (2 : ℕ))) * (3 : ℕ)) + «c») «d» (Numerics.«pb0MD» ((«s9» * (7 : ℕ)) + (4 : ℕ))) (Numerics.«pb0MD» ((«s9» * (7 : ℕ)) + (5 : ℕ))) (Numerics.«pb0MD» ((«s9» * (7 : ℕ)) + (6 : ℕ)))))
noncomputable def Numerics.«TO0» («a» : ℕ) («b» : ℕ) («c» : ℕ) («d» : ℕ) («u» : ℕ) («v» : ℕ) («w» : ℕ) : ℝ := ((Numerics.«TO0_raw» «a» «b» «c» «d» «u» «v» «w»))
lemma TO0_eq : Numerics.TO0 = Numerics.TO 0 := by
  funext a b c d u v w; unfold Numerics.TO0 Numerics.TO0_raw; rewrite [IH0_eq]; /-> a b c d u v w : ℕ  ⊢ (if a < Numerics.ns 0 (Numerics.ng (u + v + w)) ∧ b < Numerics.ns 0 u ∧ c < Numerics.ns 0 v then Numerics.IH 0 a b c d (Numerics.ng (u + v + w)) u v w else 0) = Numerics.TO 0 a b c d u v w -/ rfl
noncomputable def Numerics.«TA0_raw» («a» : ℕ) («b» : ℕ) («c» : ℕ) («d» : ℕ) («u» : ℕ) («v» : ℕ) («w» : ℕ) : ℝ := (let «s0» : ℕ := (Numerics.«pb0S» («a» / (3 : ℕ)) («b» / (3 : ℕ)) («c» / (3 : ℕ)) «u» «v» «w»); (if ((«s0» < (Numerics.«pb0LN»)) ∧ (((((Numerics.«pb0LD» ((«s0» * (7 : ℕ)) + (0 : ℕ))) * … (the rest restates the numerics in Lean)
noncomputable def Numerics.«TA0_L» («s9» : ℕ) («a» : ℕ) («b» : ℕ) («c» : ℕ) : ℝ := ((Numerics.«TA0_raw» (((Numerics.«pc0LD» ((«s9» * (7 : ℕ)) + (0 : ℕ))) * (3 : ℕ)) + «a») (((Numerics.«pc0LD» ((«s9» * (7 : ℕ)) + (1 : ℕ))) * (3 : ℕ)) + «b») «c» (Numerics.«pc0LD» ((«s9» * (7 : ℕ)) + (3 : ℕ))) (Numerics.«pc0LD» ((«s9» * (7 : ℕ)) + (4 : ℕ))) (Numerics.«pc0LD» ((«s9» * (7 : ℕ)) + (5 : ℕ))) (Numerics.«pc0LD» ((«s9» * (7 : ℕ)) + (6 : ℕ)))))
noncomputable def Numerics.«TA0_M» («s9» : ℕ) («a» : ℕ) («b» : ℕ) («c» : ℕ) : ℝ := ((Numerics.«TA0_raw» (((Numerics.«pc0MD» ((«s9» * (7 : ℕ)) + (0 : ℕ))) * (3 : ℕ)) + «a») (((Numerics.«pc0MD» ((«s9» * (7 : ℕ)) + (1 : ℕ))) * (3 : ℕ)) + «b») «c» (Numerics.«pc0MD» ((«s9» * (7 : ℕ)) + (3 : ℕ))) (Numerics.«pc0MD» ((«s9» * (7 : ℕ)) + (4 : ℕ))) (Numerics.«pc0MD» ((«s9» * (7 : ℕ)) + (5 : ℕ))) (Numerics.«pc0MD» ((«s9» * (7 : ℕ)) + (6 : ℕ)))))
noncomputable def Numerics.«TA0» («a» : ℕ) («b» : ℕ) («c» : ℕ) («d» : ℕ) («u» : ℕ) («v» : ℕ) («w» : ℕ) : ℝ := ((Numerics.«TA0_raw» «a» «b» «c» «d» «u» «v» «w»))
lemma TA0_eq : Numerics.TA0 = Numerics.TA 0 := by
  funext a b c d u v w; unfold Numerics.TA0 Numerics.TA0_raw
  --> a b c d u v w : ℕ  ⊢ (long)
  refine (ite_ite_last ?_ ?_).trans ?_
  · intro h; /-> ⊢ (if d < Numerics.cnt 0 w then ∑ j ∈ range (Numerics.ns 0 w), Numerics.CC 0 w d j * Numerics.TO0_L (Numerics.pb0S (a / 3) (b / 3) (c / 3) u v w) (a % 3) (b % 3) (c % 3) j else 0) = if d < Numerics.cnt 0 w then ∑ j ∈ range (Numerics.ns 0 w), Numerics.CC 0 w d j * Numerics.TO0 a b c j u v w else 0 -/ simp only [Numerics.TO0_L, Numerics.TO0, h]
  · intro h; /-> ⊢ (if d < Numerics.cnt 0 w then ∑ j ∈ range (Numerics.ns 0 w), Numerics.CC 0 w d j * Numerics.TO0_M (Numerics.pb0S (a / 3) (b / 3) (c / 3) u v w - Numerics.pb0LN) (a % 3) (b % 3) (c % 3) j else 0) = if d < Numerics.cnt 0 w then ∑ j ∈ range (Numerics.ns 0 w), Numerics.CC 0 w d j * Numerics.TO0 a b c j u v w else 0 -/ simp only [Numerics.TO0_M, Numerics.TO0, h]
  --> ⊢ (if d < Numerics.cnt 0 w then ∑ j ∈ range (Numerics.ns 0 w), Numerics.CC 0 w d j * Numerics.TO0 a b c j u v w else 0) = Numerics.TA 0 a b c d u v w
  skip; rewrite [TO0_eq]; /-> ⊢ (if d < Numerics.cnt 0 w then ∑ j ∈ range (Numerics.ns 0 w), Numerics.CC 0 w d j * Numerics.TO 0 a b c j u v w else 0) = Numerics.TA 0 a b c d u v w -/ rfl
noncomputable def Numerics.«TB0_raw» («a» : ℕ) («b» : ℕ) («c» : ℕ) («d» : ℕ) («u» : ℕ) («v» : ℕ) («w» : ℕ) : ℝ := (let «s0» : ℕ := (Numerics.«pc0S» («a» / (3 : ℕ)) («b» / (3 : ℕ)) «d» «u» «v» «w»); (if ((«s0» < (Numerics.«pc0LN»)) ∧ (((((Numerics.«pc0LD» ((«s0» * (7 : ℕ)) + (0 : ℕ))) * (3 : ℕ)) + … (the rest restates the numerics in Lean)
noncomputable def Numerics.«TB0_L» («s9» : ℕ) («a» : ℕ) («c» : ℕ) («d» : ℕ) («b» : ℕ) : ℝ := ((Numerics.«TB0_raw» (((Numerics.«pe0LD» ((«s9» * (7 : ℕ)) + (0 : ℕ))) * (3 : ℕ)) + «a») «b» (((Numerics.«pe0LD» ((«s9» * (7 : ℕ)) + (2 : ℕ))) * (3 : ℕ)) + «c») (((Numerics.«pe0LD» ((«s9» * (7 : ℕ)) + (3 : ℕ))) * (3 : ℕ)) + «d») (Numerics.«pe0LD» ((«s9» * (7 : ℕ)) + (4 : ℕ))) (Numerics.«pe0LD» ((«s9» * (7 : ℕ)) + (5 : ℕ))) (Numerics.«pe0LD» ((«s9» * (7 : ℕ)) + (6 : ℕ)))))
noncomputable def Numerics.«TB0_M» («s9» : ℕ) («a» : ℕ) («c» : ℕ) («d» : ℕ) («b» : ℕ) : ℝ := ((Numerics.«TB0_raw» (((Numerics.«pe0MD» ((«s9» * (7 : ℕ)) + (0 : ℕ))) * (3 : ℕ)) + «a») «b» (((Numerics.«pe0MD» ((«s9» * (7 : ℕ)) + (2 : ℕ))) * (3 : ℕ)) + «c») (((Numerics.«pe0MD» ((«s9» * (7 : ℕ)) + (3 : ℕ))) * (3 : ℕ)) + «d») (Numerics.«pe0MD» ((«s9» * (7 : ℕ)) + (4 : ℕ))) (Numerics.«pe0MD» ((«s9» * (7 : ℕ)) + (5 : ℕ))) (Numerics.«pe0MD» ((«s9» * (7 : ℕ)) + (6 : ℕ)))))
noncomputable def Numerics.«TB0» («a» : ℕ) («b» : ℕ) («c» : ℕ) («d» : ℕ) («u» : ℕ) («v» : ℕ) («w» : ℕ) : ℝ := ((Numerics.«TB0_raw» «a» «b» «c» «d» «u» «v» «w»))
lemma TB0_eq : Numerics.TB0 = Numerics.TB 0 := by
  funext a b c d u v w; unfold Numerics.TB0 Numerics.TB0_raw
  --> a b c d u v w : ℕ  ⊢ (long)
  refine (ite_ite_last ?_ ?_).trans ?_
  · intro h; /-> ⊢ (if c < Numerics.cnt 0 v ∧ d < Numerics.cnt 0 w then ∑ j ∈ range (Numerics.ns 0 v), Numerics.CC 0 v c j * Numerics.TA0_L (Numerics.pc0S (a / 3) (b / 3) d u v w) (a % 3) (b % 3) j else 0) = if c < Numerics.cnt 0 v ∧ d < Numerics.cnt 0 w then ∑ j ∈ range (Numerics.ns 0 v), Numerics.CC 0 v c j * Numerics.TA0 a b j d u v w else 0 -/ simp only [Numerics.TA0_L, Numerics.TA0, h]
  · intro h; /-> ⊢ (if c < Numerics.cnt 0 v ∧ d < Numerics.cnt 0 w then ∑ j ∈ range (Numerics.ns 0 v), Numerics.CC 0 v c j * Numerics.TA0_M (Numerics.pc0S (a / 3) (b / 3) d u v w - Numerics.pc0LN) (a % 3) (b % 3) j else 0) = if c < Numerics.cnt 0 v ∧ d < Numerics.cnt 0 w then ∑ j ∈ range (Numerics.ns 0 v), Numerics.CC 0 v c j * Numerics.TA0 a b j d u v w else 0 -/ simp only [Numerics.TA0_M, Numerics.TA0, h]
  --> ⊢ (if c < Numerics.cnt 0 v ∧ d < Numerics.cnt 0 w then ∑ j ∈ range (Numerics.ns 0 v), Numerics.CC 0 v c j * Numerics.TA0 a b j d u v w else 0) = Numerics.TB 0 a b c d u v w
  skip; rewrite [TA0_eq]; /-> ⊢ (if … then ∑ j ∈ range (Numerics.ns 0 v), Numerics.CC 0 v c j * Numerics.TA 0 a b j d u v w else 0) = Numerics.TB 0 a b c d u v w -/ rfl
noncomputable def Numerics.«TC0_raw» («a» : ℕ) («b» : ℕ) («c» : ℕ) («d» : ℕ) («u» : ℕ) («v» : ℕ) («w» : ℕ) : ℝ := (let «s0» : ℕ := (Numerics.«pe0S» («a» / (3 : ℕ)) («c» / (3 : ℕ)) («d» / (3 : ℕ)) «u» «v» «w»); (if ((«s0» < (Numerics.«pe0LN»)) ∧ (((((Numerics.«pe0LD» ((«s0» * (7 : ℕ)) + (0 : ℕ))) * … (the rest restates the numerics in Lean)
noncomputable def Numerics.«TC0_L» («s9» : ℕ) («b» : ℕ) («c» : ℕ) («d» : ℕ) («a» : ℕ) : ℝ := ((Numerics.«TC0_raw» «a» (((Numerics.«px0LD» ((«s9» * (7 : ℕ)) + (1 : ℕ))) * (3 : ℕ)) + «b») (((Numerics.«px0LD» ((«s9» * (7 : ℕ)) + (2 : ℕ))) * (3 : ℕ)) + «c») (((Numerics.«px0LD» ((«s9» * (7 : ℕ)) + (3 : ℕ))) * (3 : ℕ)) + «d») (Numerics.«px0LD» ((«s9» * (7 : ℕ)) + (4 : ℕ))) (Numerics.«px0LD» ((«s9» * (7 : ℕ)) + (5 : ℕ))) (Numerics.«px0LD» ((«s9» * (7 : ℕ)) + (6 : ℕ)))))
noncomputable def Numerics.«TC0_M» («s9» : ℕ) («b» : ℕ) («c» : ℕ) («d» : ℕ) («a» : ℕ) : ℝ := ((Numerics.«TC0_raw» «a» (((Numerics.«px0MD» ((«s9» * (7 : ℕ)) + (1 : ℕ))) * (3 : ℕ)) + «b») (((Numerics.«px0MD» ((«s9» * (7 : ℕ)) + (2 : ℕ))) * (3 : ℕ)) + «c») (((Numerics.«px0MD» ((«s9» * (7 : ℕ)) + (3 : ℕ))) * (3 : ℕ)) + «d») (Numerics.«px0MD» ((«s9» * (7 : ℕ)) + (4 : ℕ))) (Numerics.«px0MD» ((«s9» * (7 : ℕ)) + (5 : ℕ))) (Numerics.«px0MD» ((«s9» * (7 : ℕ)) + (6 : ℕ)))))
noncomputable def Numerics.«TC0» («a» : ℕ) («b» : ℕ) («c» : ℕ) («d» : ℕ) («u» : ℕ) («v» : ℕ) («w» : ℕ) : ℝ := ((Numerics.«TC0_raw» «a» «b» «c» «d» «u» «v» «w»))
lemma TC0_eq : Numerics.TC0 = Numerics.TC 0 := by
  funext a b c d u v w; unfold Numerics.TC0 Numerics.TC0_raw
  --> a b c d u v w : ℕ  ⊢ (long)
  refine (ite_ite_last ?_ ?_).trans ?_
  · intro h; /-> ⊢ (if b < Numerics.cnt 0 u ∧ c < Numerics.cnt 0 v ∧ d < Numerics.cnt 0 w then ∑ j ∈ range (Numerics.ns 0 u), Numerics.CC 0 u b j * Numerics.TB0_L (Numerics.pe0S (a / 3) (c / 3) (d / 3) u v w) (a % 3) (c % 3) (d % 3) j else 0) = if b < Numerics.cnt 0 u ∧ c < Numerics.cnt 0 v ∧ d < Numerics.cnt 0 w then ∑ j ∈ range (Numerics.ns 0 u), Numerics.CC 0 u b j * Numerics.TB0 a j c d u v w else 0 -/ simp only [Numerics.TB0_L, Numerics.TB0, h]
  · intro h; /-> ⊢ (if b < Numerics.cnt 0 u ∧ c < Numerics.cnt 0 v ∧ d < Numerics.cnt 0 w then ∑ j ∈ range (Numerics.ns 0 u), Numerics.CC 0 u b j * Numerics.TB0_M (Numerics.pe0S (a / 3) (c / 3) (d / 3) u v w - Numerics.pe0LN) (a % 3) (c % 3) (d % 3) j else 0) = if b < Numerics.cnt 0 u ∧ c < Numerics.cnt 0 v ∧ d < Numerics.cnt 0 w then ∑ j ∈ range (Numerics.ns 0 u), Numerics.CC 0 u b j * Numerics.TB0 a j c d u v w else 0 -/ simp only [Numerics.TB0_M, Numerics.TB0, h]
  --> ⊢ (if b < Numerics.cnt 0 u ∧ c < Numerics.cnt 0 v ∧ d < Numerics.cnt 0 w then ∑ j ∈ range (Numerics.ns 0 u), Numerics.CC 0 u b j * Numerics.TB0 a j c d u v w else 0) = Numerics.TC 0 a b c d u v w
  skip; rewrite [TB0_eq]; /-> ⊢ (if … then ∑ j ∈ range (Numerics.ns 0 u), Numerics.CC 0 u b j * Numerics.TB 0 a j c d u v w else 0) = Numerics.TC 0 a b c d u v w -/ rfl
noncomputable def Numerics.«TD0_raw» («a» : ℕ) («b» : ℕ) («c» : ℕ) («d» : ℕ) («u» : ℕ) («v» : ℕ) («w» : ℕ) : ℝ := (let «s0» : ℕ := (Numerics.«px0S» («b» / (3 : ℕ)) («c» / (3 : ℕ)) («d» / (3 : ℕ)) «u» «v» «w»); (if ((«s0» < (Numerics.«px0LN»)) ∧ (((((Numerics.«px0LD» ((«s0» * (7 : ℕ)) + (1 : ℕ))) * … (the rest restates the numerics in Lean)
noncomputable def Numerics.«TD0_tab» («s9» : ℕ) («a» : ℕ) («b» : ℕ) («c» : ℕ) («d» : ℕ) : ℝ := ((Numerics.«TD0_raw» (((Numerics.«pf0D» (0 : ℕ) «s9») * (3 : ℕ)) + «a») (((Numerics.«pf0D» (1 : ℕ) «s9») * (3 : ℕ)) + «b») (((Numerics.«pf0D» (2 : ℕ) «s9») * (3 : ℕ)) + «c») (((Numerics.«pf0D» (3 : ℕ) «s9») * (3 : ℕ)) + «d») (Numerics.«pf0D» (4 : ℕ) «s9») (Numerics.«pf0D» (5 : ℕ) «s9») (Numerics.«pf0D» (6 : ℕ) «s9»)))
noncomputable def Numerics.«TD0» («a» : ℕ) («b» : ℕ) («c» : ℕ) («d» : ℕ) («u» : ℕ) («v» : ℕ) («w» : ℕ) : ℝ := (let «s9» : ℕ := (Numerics.«pf0S» («a» / (3 : ℕ)) («b» / (3 : ℕ)) («c» / (3 : ℕ)) («d» / (3 : ℕ)) «u» «v» «w»); (if (((((Numerics.«pf0D» (0 : ℕ) «s9») * (3 : ℕ)) + («a» % (3 : ℕ))) = «a») ∧ (((((Numerics.«pf0D» (1 : ℕ) «s9») * (3 : ℕ)) + («b» % (3 : ℕ))) = «b») ∧ (((((Numerics.«pf0D» (2 : ℕ) «s9») * (3 : ℕ)) + («c» % (3 : ℕ))) = «c») ∧ (((((Numerics.«pf0D» (3 : ℕ) «s9») * (3 : ℕ)) + («d» % (3 : ℕ))) = «d») ∧ (((Numerics.«pf0D» (4 : ℕ) «s9») = «u») ∧ (((Numerics.«pf0D» (5 : ℕ) «s9») = «v») ∧ ((Numerics.«pf0D» (6 : ℕ) «s9») = «w»))))))) then (Numerics.«TD0_tab» «s9» («a» % (3 : ℕ)) («b» % (3 : ℕ)) («c» % (3 : ℕ)) («d» % (3 : ℕ))) else (Numerics.«TD0_raw» «a» «b» «c» «d» «u» «v» «w»)))
lemma TD0_pg (a b c d u v w : ℕ) : Numerics.TD0 a b c d u v w = Numerics.TD0_raw a b c d u v w := by
  unfold Numerics.TD0; refine ite_eq_right_iff.2 fun h => ?_
  --> ⊢ Numerics.TD0_tab (Numerics.pf0S (a / 3) (b / 3) (c / 3) (d / 3) u v w) (a % 3) (b % 3) (c % 3) (d % 3) = Numerics.TD0_raw a b c d u v w
  obtain ⟨h0, h1, h2, h3, h4, h5, h6⟩ := h
  --> h0 : Numerics.pf0D 0 (Numerics.pf0S (a / 3) (b / 3) (c / 3) (d / 3) u v w) * 3 + a % 3 = a
  --> h1 : Numerics.pf0D 1 (Numerics.pf0S (a / 3) (b / 3) (c / 3) (d / 3) u v w) * 3 + b % 3 = b
  --> h2 : Numerics.pf0D 2 (Numerics.pf0S (a / 3) (b / 3) (c / 3) (d / 3) u v w) * 3 + c % 3 = c
  --> h3 : Numerics.pf0D 3 (Numerics.pf0S (a / 3) (b / 3) (c / 3) (d / 3) u v w) * 3 + d % 3 = d
  --> h4 : Numerics.pf0D 4 (Numerics.pf0S (a / 3) (b / 3) (c / 3) (d / 3) u v w) = u
  --> h5 : Numerics.pf0D 5 (Numerics.pf0S (a / 3) (b / 3) (c / 3) (d / 3) u v w) = v
  --> h6 : Numerics.pf0D 6 (Numerics.pf0S (a / 3) (b / 3) (c / 3) (d / 3) u v w) = w
  unfold Numerics.TD0_tab; exact (congr (congr (congr (congr (congr (congr (congr (rfl : Numerics.TD0_raw = _) h0) h1) h2) h3) h4) h5) h6)
lemma TD0_eq : Numerics.TD0 = Numerics.TD 0 := by
  funext a b c d u v w; rw [TD0_pg]; unfold Numerics.TD0_raw
  --> a b c d u v w : ℕ  ⊢ (long)
  refine (ite_ite_last ?_ ?_).trans ?_
  · intro h; simp only [Numerics.TC0_L, Numerics.TC0, h]
  · intro h; simp only [Numerics.TC0_M, Numerics.TC0, h]
  --> ⊢ (if a < Numerics.cnt 0 (Numerics.ng (u + v + w)) then ∑ j ∈ range (Numerics.ns 0 (Numerics.ng (u + v + w))), Numerics.CC 0 (Numerics.ng (u + v + w)) a j * Numerics.TC0 j b c d u v w else 0) = Numerics.TD 0 a b c d u v w
  skip; rewrite [TC0_eq]; /-> ⊢ (if … then ∑ j ∈ …, … * Numerics.TC 0 j b c d u v w else 0) = Numerics.TD 0 a b c d u v w -/ rfl
noncomputable def Numerics.«TF0» («a» : ℕ) («b» : ℕ) («c» : ℕ) («d» : ℕ) («t» : ℕ) («u» : ℕ) («v» : ℕ) («w» : ℕ) : ℝ := ((if ((((14 : ℕ) * «t») + «u») ≤ (((14 : ℕ) * «v») + «w»)) then (Numerics.«TD0» «a» «b» «c» «d» «u» «v» «w») else (Numerics.«TD0» «c» «d» «a» «b» «w» «t» «u»)))
lemma TF0_eq : Numerics.TF0 = Numerics.TF 0 := by
  funext a b c d t u v w; unfold Numerics.TF0; rewrite [TD0_eq]; /-> a b c d t u v w : ℕ  ⊢ (if 14 * t + u ≤ 14 * v + w then Numerics.TD 0 a b c d u v w else Numerics.TD 0 c d a b w t u) = Numerics.TF 0 a b c d t u v w -/ rfl
noncomputable def Numerics.«TG0» («a» : ℕ) («b» : ℕ) («c» : ℕ) («d» : ℕ) («t» : ℕ) («u» : ℕ) («v» : ℕ) («w» : ℕ) : ℝ := ((if («v» ≤ «w») then (Numerics.«TF0» «a» «b» «c» «d» «t» «u» «v» «w») else (Numerics.«TF0» «a» «b» «d» «c» «t» «u» «w» «v»)))
lemma TG0_eq : Numerics.TG0 = Numerics.TG 0 := by
  funext a b c d t u v w; unfold Numerics.TG0; rewrite [TF0_eq]; /-> a b c d t u v w : ℕ  ⊢ (if v ≤ w then Numerics.TF 0 a b c d t u v w else Numerics.TF 0 a b d c t u w v) = Numerics.TG 0 a b c d t u v w -/ rfl
noncomputable def Numerics.«TH0» («a» : ℕ) («b» : ℕ) («c» : ℕ) («d» : ℕ) («t» : ℕ) («u» : ℕ) («v» : ℕ) («w» : ℕ) : ℝ := ((if («t» ≤ «u») then (Numerics.«TG0» «a» «b» «c» «d» «t» «u» «v» «w») else (Numerics.«TG0» «b» «a» «c» «d» «u» «t» «v» «w»)))
lemma TH0_eq : Numerics.TH0 = Numerics.TH 0 := by
  funext a b c d t u v w; unfold Numerics.TH0; rewrite [TG0_eq]; /-> a b c d t u v w : ℕ  ⊢ (if t ≤ u then Numerics.TG 0 a b c d t u v w else Numerics.TG 0 b a c d u t v w) = Numerics.TH 0 a b c d t u v w -/ rfl
noncomputable def Numerics.«TI0» («a» : ℕ) («b» : ℕ) («c» : ℕ) («d» : ℕ) («t» : ℕ) («u» : ℕ) («v» : ℕ) («w» : ℕ) : ℝ := ((if ((Numerics.«xi» «u» «v» «w») = (0 : ℕ)) then (Numerics.«TH0» «a» «b» «c» «d» «t» «u» «v» «w») else (Numerics.«TH0» «a» «b» «c» «d» (Numerics.«ng» «t») (Numerics.«ng» «u») (Numerics.«ng» «v») (Numerics.«ng» «w»))))
lemma TI0_eq : Numerics.TI0 = Numerics.TI 0 := by
  funext a b c d t u v w; unfold Numerics.TI0; rewrite [TH0_eq]; /-> a b c d t u v w : ℕ  ⊢ (if Numerics.xi u v w = 0 then Numerics.TH 0 a b c d t u v w else Numerics.TH 0 a b c d (Numerics.ng t) (Numerics.ng u) (Numerics.ng v) (Numerics.ng w)) = Numerics.TI 0 a b c d t u v w -/ rfl
noncomputable def Numerics.«TE0» («p» : ℕ) («q» : ℕ) («r» : ℕ) («s» : ℕ) : ℝ := ((Numerics.«TI0» (Numerics.«loc» (0 : ℕ) «p») (Numerics.«loc» (0 : ℕ) «r») (Numerics.«loc» (0 : ℕ) «q») (Numerics.«loc» (0 : ℕ) «s») (Numerics.«ng» (Numerics.«mom» (0 : ℕ) «p»)) (Numerics.«mom» (0 : ℕ) «r») (Numerics.«ng» (Numerics.«mom» (0 : ℕ) «q»)) (Numerics.«mom» (0 : ℕ) «s»)))
lemma TE0_eq : Numerics.TE0 = Numerics.TE 0 := by
  funext p q r s; unfold Numerics.TE0; rewrite [TI0_eq]; /-> p q r s : ℕ  ⊢ Numerics.TI 0 (Numerics.loc 0 p) (Numerics.loc 0 r) (Numerics.loc 0 q) (Numerics.loc 0 s) (Numerics.ng (Numerics.mom 0 p)) (Numerics.mom 0 r) (Numerics.ng (Numerics.mom 0 q)) (Numerics.mom 0 s) = Numerics.TE 0 p q r s -/ rfl
noncomputable def Numerics.«KUp0» («p» : ℕ) («q» : ℕ) («r» : ℕ) («s» : ℕ) : ℝ := (((Numerics.«TE0» «p» «q» «r» «s») + (((if («q» = «s») then (Numerics.«hC_r» «p» «r») else (0 : ℝ)) + (if («p» = «r») then (Numerics.«hC_r» «q» «s») else (0 : ℝ))) / (4 : ℝ))))
lemma KUp0_eq : Numerics.KUp0 = Numerics.KUp 0 := by
  funext p q r s; unfold Numerics.KUp0; rewrite [TE0_eq]; /-> p q r s : ℕ  ⊢ Numerics.TE 0 p q r s + ((if q = s then Numerics.hC_r p r else 0) + if p = r then Numerics.hC_r q s else 0) / 4 = Numerics.KUp 0 p q r s -/ rfl
noncomputable def Numerics.«KU0» («m» : ℕ) («e» : ℕ) («f» : ℕ) : ℝ := ((Numerics.«KUp0» (Numerics.«pp» (0 : ℕ) «m» «e») (Numerics.«pq» (0 : ℕ) «m» «e») (Numerics.«pp» (0 : ℕ) «m» «f») (Numerics.«pq» (0 : ℕ) «m» «f»)))
lemma KU0_eq : Numerics.KU0 = Numerics.KU 0 := by
  funext m e f; unfold Numerics.KU0; rewrite [KUp0_eq]; /-> m e f : ℕ  ⊢ Numerics.KUp 0 (Numerics.pp 0 m e) (Numerics.pq 0 m e) (Numerics.pp 0 m f) (Numerics.pq 0 m f) = Numerics.KU 0 m e f -/ rfl
noncomputable def Numerics.«YU0» («t» : ℕ) («a» : ℕ) («b» : ℕ) («c» : ℕ) («p» : ℕ) («q» : ℕ) : ℝ := (let «m» : ℕ := (Numerics.«tm» (0 : ℕ) «a» «b» «c»); let «e» : ℕ := (Numerics.«idx» (0 : ℕ) «p» «q»); let «x» : ℕ := (Numerics.«ls» (0 : ℕ) «t» «a» «b» «c»); (∑ «i» ∈ Finset.range (Numerics.«lc» (0 : ℕ) «t» «a» «b» «c»), ((Numerics.«KU0» «m» «e» (Numerics.«li» («x» + «i»))) * (Numerics.«lr» («x» + «i»)))))
lemma YU0_eq : Numerics.YU0 = Numerics.YU 0 := by
  funext t a b c p q; unfold Numerics.YU0; rewrite [KU0_eq]; /-> t a b c p q : ℕ  ⊢ (have m := Numerics.tm 0 a b c; have e := Numerics.idx 0 p q; have x := Numerics.ls 0 t a b c; ∑ i ∈ range (Numerics.lc 0 t a b c), Numerics.KU 0 m e (Numerics.li (x + i)) * Numerics.lr (x + i)) = Numerics.YU 0 t a b c p q -/ rfl
noncomputable def Numerics.«EU0» («a» : ℕ) («b» : ℕ) («c» : ℕ) («d» : ℕ) («e» : ℕ) : ℝ := ((if ((«e» < «d») ∧ ((Numerics.«pos» (0 : ℕ) «a» «b» «c» «d» «e») ≠ (0 : ℕ))) then ((Numerics.«psi» (0 : ℕ) «a» «b» «c» «d» «e») * (((((((Numerics.«YU0» (0 : ℕ) «c» «d» «e» «a» «b») - (Numerics.«YU0» (0 : ℕ) «b» «d» «e» «a» «c»)) + (Numerics.«YU0» (0 : ℕ) «a» «d» «e» «b» «c»)) + (((Numerics.«YU0» (1 : ℕ) «b» «c» «e» «a» «d») - (Numerics.«YU0» (1 : ℕ) «a» «c» «e» «b» «d»)) + (Numerics.«YU0» (1 : ℕ) «a» «b» «e» «c» «d»))) - (((Numerics.«YU0» (1 : ℕ) «b» «c» «d» «a» «e») - (Numerics.«YU0» (1 : ℕ) «a» «c» «d» «b» «e»)) + (Numerics.«YU0» (1 : ℕ) «a» «b» «d» «c» «e»))) + (Numerics.«YU0» (2 : ℕ) «a» «b» «c» «d» «e»)) - (Numerics.«eUp» * (Numerics.«psi» (0 : ℕ) «a» «b» «c» «d» «e»)))) else (0 : ℝ)))
lemma EU0_eq : Numerics.EU0 = Numerics.EU 0 := by
  funext a b c d e; unfold Numerics.EU0; rewrite [YU0_eq]; /-> a b c d e : ℕ  ⊢ (long) -/ rfl
noncomputable def Numerics.«ES0» («n» : ℕ) : ℝ := ((∑ «a» ∈ Finset.range «n», (∑ «b» ∈ Finset.range «a», (∑ «c» ∈ Finset.range «b», (if ((Numerics.«lc» (0 : ℕ) (2 : ℕ) «a» «b» «c») = (0 : ℕ)) then (0 : ℝ) else (∑ «d» ∈ Finset.range «n», (∑ «i» ∈ Finset.range (Numerics.«cnt» (0 : ℕ) (Numerics.«lastm» (0 : ℕ) «a» «b» «c» «d»)), (Numerics.«EU0» «a» «b» «c» «d» (Numerics.«orb» (0 : ℕ) (Numerics.«lastm» (0 : ℕ) «a» «b» «c» «d») «i»)))))))))
lemma ES0_eq : Numerics.ES0 = Numerics.ES 0 := by
  funext n; unfold Numerics.ES0; rewrite [EU0_eq]; /-> n : ℕ  ⊢ (∑ a ∈ range n, ∑ b ∈ range a, ∑ c ∈ range b, if Numerics.lc 0 2 a b c = 0 then 0 else ∑ d ∈ range n, ∑ i ∈ range (Numerics.cnt 0 (Numerics.lastm 0 a b c d)), Numerics.EU 0 a b c d (Numerics.orb 0 (Numerics.lastm 0 a b c d) i)) = Numerics.ES 0 n -/ rfl

-- Left out here: 19 repetitive declarations (IA1_eq, IB1_eq, IC1_eq, …, TE1_eq).
lemma PN_pg (t a c j : ℕ) : Numerics.PN t a c j = Numerics.PN_raw t a c j := by
  unfold Numerics.PN; refine ite_eq_right_iff.2 fun h => ?_
  --> h : Numerics.pgD 0 (Numerics.pgS t a (c / 16) (j / 14)) = t ∧ Numerics.pgD 1 (Numerics.pgS t a (c / 16) (j / 14)) = a ∧ Numerics.pgD 2 (Numerics.pgS t a (c / 16) (j / 14)) * 16 + c % 16 = c ∧ Numerics.pgD 3 (Numerics.pgS t a (c / 16) (j / 14)) * 14 + j % 14 = j
  --> ⊢ Numerics.PN_tab (Numerics.pgS t a (c / 16) (j / 14)) (c % 16) (j % 14) = Numerics.PN_raw t a c j
  obtain ⟨h0, h1, h2, h3⟩ := h
  --> h0 : Numerics.pgD 0 (Numerics.pgS t a (c / 16) (j / 14)) = t
  --> h1 : Numerics.pgD 1 (Numerics.pgS t a (c / 16) (j / 14)) = a
  --> h2 : Numerics.pgD 2 (Numerics.pgS t a (c / 16) (j / 14)) * 16 + c % 16 = c
  --> h3 : Numerics.pgD 3 (Numerics.pgS t a (c / 16) (j / 14)) * 14 + j % 14 = j
  unfold Numerics.PN_tab; /-> ⊢ Numerics.PN_raw (Numerics.pgD 0 …) (Numerics.pgD 1 (Numerics.pgS t a (c / 16) (j / 14))) (Numerics.pgD 2 (Numerics.pgS t a (c / 16) (j / 14)) * 16 + c % 16) (Numerics.pgD 3 (Numerics.pgS t a (c / 16) (j / 14)) * 14 + j % 14) = Numerics.PN_raw t a c j -/ exact (congr (congr (congr (congr (rfl : Numerics.PN_raw = _) h0) h1) h2) h3)
lemma PM_pg (t a c j : ℕ) : Numerics.PM t a c j = Numerics.PM_raw t a c j := by
  unfold Numerics.PM; refine ite_eq_right_iff.2 fun h => ?_
  --> h : Numerics.pwD 0 (Numerics.pwS t (a / 16) (c / 16) (j / 14)) = t ∧ Numerics.pwD 1 (Numerics.pwS t (a / 16) (c / 16) (j / 14)) * 16 + a % 16 = a ∧ Numerics.pwD 2 (Numerics.pwS t (a / 16) (c / 16) (j / 14)) * 16 + c % 16 = c ∧ Numerics.pwD 3 (Numerics.pwS t (a / 16) (c / 16) (j / 14)) * 14 + j % 14 = j
  --> ⊢ Numerics.PM_tab (Numerics.pwS t (a / 16) (c / 16) (j / 14)) (a % 16) (c % 16) (j % 14) = Numerics.PM_raw t a c j
  obtain ⟨h0, h1, h2, h3⟩ := h
  --> h0 : Numerics.pwD 0 (Numerics.pwS t (a / 16) (c / 16) (j / 14)) = t
  --> h1 : Numerics.pwD 1 (Numerics.pwS t (a / 16) (c / 16) (j / 14)) * 16 + a % 16 = a
  --> h2 : Numerics.pwD 2 (Numerics.pwS t (a / 16) (c / 16) (j / 14)) * 16 + c % 16 = c
  --> h3 : Numerics.pwD 3 (Numerics.pwS t (a / 16) (c / 16) (j / 14)) * 14 + j % 14 = j
  unfold Numerics.PM_tab; /-> ⊢ Numerics.PM_raw (Numerics.pwD 0 …) (Numerics.pwD 1 (Numerics.pwS t (a / 16) (c / 16) (j / 14)) * 16 + a % 16) (Numerics.pwD 2 (Numerics.pwS t (a / 16) (c / 16) (j / 14)) * 16 + c % 16) (Numerics.pwD 3 (Numerics.pwS t (a / 16) (c / 16) (j / 14)) * 14 + j % 14) = Numerics.PM_raw t a c j -/ exact (congr (congr (congr (congr (rfl : Numerics.PM_raw = _) h0) h1) h2) h3)
lemma MA_r_pg (t a c m : ℕ) : Numerics.MA_r t a c m = Numerics.MA_r_raw t a c m := by
  unfold Numerics.MA_r; refine ite_eq_right_iff.2 fun h => ?_
  --> h : Numerics.phD 0 (Numerics.phS t (a / 16) (c / 16) (m / 2)) = t ∧ Numerics.phD 1 (Numerics.phS t (a / 16) (c / 16) (m / 2)) * 16 + a % 16 = a ∧ Numerics.phD 2 (Numerics.phS t (a / 16) (c / 16) (m / 2)) * 16 + c % 16 = c ∧ Numerics.phD 3 (Numerics.phS t (a / 16) (c / 16) (m / 2)) * 2 + m % 2 = m
  --> ⊢ Numerics.MA_r_tab (Numerics.phS t (a / 16) (c / 16) (m / 2)) (a % 16) (c % 16) (m % 2) = Numerics.MA_r_raw t a c m
  obtain ⟨h0, h1, h2, h3⟩ := h
  --> h0 : Numerics.phD 0 (Numerics.phS t (a / 16) (c / 16) (m / 2)) = t
  --> h1 : Numerics.phD 1 (Numerics.phS t (a / 16) (c / 16) (m / 2)) * 16 + a % 16 = a
  --> h2 : Numerics.phD 2 (Numerics.phS t (a / 16) (c / 16) (m / 2)) * 16 + c % 16 = c
  --> h3 : Numerics.phD 3 (Numerics.phS t (a / 16) (c / 16) (m / 2)) * 2 + m % 2 = m
  unfold Numerics.MA_r_tab; /-> ⊢ Numerics.MA_r_raw (Numerics.phD 0 …) (Numerics.phD 1 (Numerics.phS t (a / 16) (c / 16) (m / 2)) * 16 + a % 16) (Numerics.phD 2 (Numerics.phS t (a / 16) (c / 16) (m / 2)) * 16 + c % 16) (Numerics.phD 3 (Numerics.phS t (a / 16) (c / 16) (m / 2)) * 2 + m % 2) = Numerics.MA_r_raw t a c m -/ exact (congr (congr (congr (congr (rfl : Numerics.MA_r_raw = _) h0) h1) h2) h3)
lemma MA_i_pg (t a c m : ℕ) : Numerics.MA_i t a c m = Numerics.MA_i_raw t a c m := by
  unfold Numerics.MA_i; refine ite_eq_right_iff.2 fun h => ?_
  --> h : Numerics.phD 0 (Numerics.phS t (a / 16) (c / 16) (m / 2)) = t ∧ Numerics.phD 1 (Numerics.phS t (a / 16) (c / 16) (m / 2)) * 16 + a % 16 = a ∧ Numerics.phD 2 (Numerics.phS t (a / 16) (c / 16) (m / 2)) * 16 + c % 16 = c ∧ Numerics.phD 3 (Numerics.phS t (a / 16) (c / 16) (m / 2)) * 2 + m % 2 = m
  --> ⊢ Numerics.MA_i_tab (Numerics.phS t (a / 16) (c / 16) (m / 2)) (a % 16) (c % 16) (m % 2) = Numerics.MA_i_raw t a c m
  obtain ⟨h0, h1, h2, h3⟩ := h
  --> h0 : Numerics.phD 0 (Numerics.phS t (a / 16) (c / 16) (m / 2)) = t
  --> h1 : Numerics.phD 1 (Numerics.phS t (a / 16) (c / 16) (m / 2)) * 16 + a % 16 = a
  --> h2 : Numerics.phD 2 (Numerics.phS t (a / 16) (c / 16) (m / 2)) * 16 + c % 16 = c
  --> h3 : Numerics.phD 3 (Numerics.phS t (a / 16) (c / 16) (m / 2)) * 2 + m % 2 = m
  unfold Numerics.MA_i_tab; /-> ⊢ Numerics.MA_i_raw (Numerics.phD 0 …) (Numerics.phD 1 (Numerics.phS t (a / 16) (c / 16) (m / 2)) * 16 + a % 16) (Numerics.phD 2 (Numerics.phS t (a / 16) (c / 16) (m / 2)) * 16 + c % 16) (Numerics.phD 3 (Numerics.phS t (a / 16) (c / 16) (m / 2)) * 2 + m % 2) = Numerics.MA_i_raw t a c m -/ exact (congr (congr (congr (congr (rfl : Numerics.MA_i_raw = _) h0) h1) h2) h3)
def MA (t a c m : ℕ) : ℂ := ⟨Numerics.MA_r t a c m, Numerics.MA_i t a c m⟩
lemma MA_is (t a c m : ℕ) : IsC (MA t a c m) (Numerics.MA_r t a c m) (Numerics.MA_i t a c m) := IsC.mk _ _
lemma MA_eq (t a c m : ℕ) : MA t a c m = (∑ j ∈ range (Numerics.«gl» «c»), ((conj (ze («m» * «j»))) * (Complex.ofReal ((Numerics.«PM» «t» «a» «c» «j») : ℝ)))) := …  -- left out, as it's much like another proof
def oP (m i c : ℕ) : ℂ := ⟨Numerics.oP_r m i c, Numerics.oP_i m i c⟩
lemma oP_is (m i c : ℕ) : IsC (oP m i c) (Numerics.oP_r m i c) (Numerics.oP_i m i c) := IsC.mk _ _
lemma oP_eq (m i c : ℕ) : oP m i c = (∑ a ∈ range (Numerics.«ns» (1 : ℕ) «m»), ((Complex.ofReal ((Numerics.«CC» (1 : ℕ) «m» «i» «a») : ℝ)) * (MA (0 : ℕ) «c» «a» «m»))) := IsC.eq (oP_is m i c) (IsC.sum fun _ => (IsC.rmul _ (MA_is _ _ _ _ ))) (by rfl) (by rfl)
def yv (m i a : ℕ) : ℂ := ⟨Numerics.yv_r m i a, Numerics.yv_i m i a⟩
lemma yv_is (m i a : ℕ) : IsC (yv m i a) (Numerics.yv_r m i a) (Numerics.yv_i m i a) := IsC.mk _ _
lemma yv_eq (m i a : ℕ) : yv m i a = (if (((«m» % (2 : ℕ)) = (0 : ℕ)) ∨ ((Numerics.«gl» «a») = (14 : ℕ))) then (Complex.mk (Numerics.«vr» (Numerics.«orb» (1 : ℕ) (Numerics.«am» «m») «i») «a») (if («m» < (8 : ℕ)) then (Numerics.«vi» (Numerics.«orb» (1 : ℕ) (Numerics.«am» «m») «i») «a») else (-(Numerics.«vi» (Numerics.«orb» (1 : ℕ) (Numerics.«am» «m») «i») «a»)))) else (0 : ℂ)) := IsC.eq (yv_is m i a) (IsC.ite (IsC.mk _ _) IsC.zero) (by rfl) (by rfl)
def pv (m l i : ℕ) : ℂ := ⟨Numerics.pv_r m l i, Numerics.pv_i m l i⟩
lemma pv_is (m l i : ℕ) : IsC (pv m l i) (Numerics.pv_r m l i) (Numerics.pv_i m l i) := IsC.mk _ _
lemma pv_eq (m l i : ℕ) : pv m l i = (∑ c ∈ range Numerics.«nR», ((yv «m» «i» «c») * ((Complex.ofReal (((Nat.cast (Numerics.«gl» «c») : ℝ)) : ℝ)) * (oP «m» «l» «c»)))) := …  -- left out, as it's much like another proof
def yu (m i a : ℕ) : ℂ := ⟨Numerics.yu_r m i a, Numerics.yu_i m i a⟩
lemma yu_is (m i a : ℕ) : IsC (yu m i a) (Numerics.yu_r m i a) (Numerics.yu_i m i a) := IsC.mk _ _
lemma yu_eq (m i a : ℕ) : yu m i a = ((yv «m» «i» «a») + (if («a» < (Numerics.«ns» (1 : ℕ) «m»)) then ((Complex.ofReal ((Numerics.«CC» (1 : ℕ) «m» «i» «a») : ℝ)) - (∑ l ∈ range (Numerics.«cnt» (1 : ℕ) «m»), ((pv «m» «l» «i») * (Complex.ofReal ((Numerics.«CC» (1 : ℕ) «m» «l» «a») : ℝ))))) else (0 : ℂ))) := …  -- left out, as it's much like another proof
def oU (m i c : ℕ) : ℂ := ⟨Numerics.oU_r m i c, Numerics.oU_i m i c⟩
lemma oU_is (m i c : ℕ) : IsC (oU m i c) (Numerics.oU_r m i c) (Numerics.oU_i m i c) := IsC.mk _ _
lemma oU_eq (m i c : ℕ) : oU m i c = (∑ a ∈ range Numerics.«nR», ((conj (yu «m» «i» «a»)) * (MA (0 : ℕ) «c» «a» «m»))) := …  -- left out, as it's much like another proof
def yt (m i a : ℕ) : ℂ := ⟨Numerics.yt_r m i a, Numerics.yt_i m i a⟩
lemma yt_is (m i a : ℕ) : IsC (yt m i a) (Numerics.yt_r m i a) (Numerics.yt_i m i a) := IsC.mk _ _
lemma yt_eq (m i a : ℕ) : yt m i a = (if («i» < (Numerics.«cnt» (1 : ℕ) «m»)) then (Complex.ofReal ((if («a» < (Numerics.«ns» (1 : ℕ) «m»)) then (∑ «l» ∈ Finset.range (Numerics.«cnt» (1 : ℕ) «m»), ((Numerics.«Ld» (Numerics.«am» «m») «i» «l») * (Numerics.«CC» (1 : ℕ) «m» «l» «a»))) else (0 : ℝ)) : ℝ)) else (if (((«m» % (2 : ℕ)) = (0 : ℕ)) ∨ ((Numerics.«gl» «a») = (14 : ℕ))) then (Complex.mk (Numerics.«tr» (Numerics.«am» «m») «i» «a») (if («m» < (8 : ℕ)) then (Numerics.«ti» (Numerics.«am» «m») «i» «a») else (-(Numerics.«ti» (Numerics.«am» «m») «i» «a»)))) else (0 : ℂ))) := IsC.eq (yt_is m i a) (IsC.ite (IsC.real _) (IsC.ite (IsC.mk _ _) IsC.zero)) (by rfl) (by rfl)
def oS (m c i : ℕ) : ℂ := ⟨Numerics.oS_r m c i, Numerics.oS_i m c i⟩
lemma oS_is (m c i : ℕ) : IsC (oS m c i) (Numerics.oS_r m c i) (Numerics.oS_i m c i) := IsC.mk _ _
lemma oS_eq (m c i : ℕ) : oS m c i = (if («i» < (Numerics.«tc» «m»)) then (∑ a ∈ range (if («i» < (Numerics.«cnt» (1 : ℕ) «m»)) then (Numerics.«ns» (1 : ℕ) «m») else Numerics.«nB»), ((conj (yt «m» «i» «a»)) * (MA (1 : ℕ) «c» «a» «m»))) else (0 : ℂ)) := …  -- left out, as it's much like another proof
def oT (m i c : ℕ) : ℂ := ⟨Numerics.oT_r m i c, Numerics.oT_i m i c⟩
lemma oT_is (m i c : ℕ) : IsC (oT m i c) (Numerics.oT_r m i c) (Numerics.oT_i m i c) := IsC.mk _ _
lemma oT_eq (m i c : ℕ) : oT m i c = (if (((7 : ℕ) < «m») ∧ («m» < (14 : ℕ))) then (conj (oS (Numerics.«ng» «m») «c» «i»)) else (oS «m» «c» «i»)) := IsC.eq (oT_is m i c) (IsC.ite (IsC.cj (oS_is _ _ _ )) (oS_is _ _ _ )) (by rfl) (by rfl)
def GT (m i l : ℕ) : ℂ := ⟨Numerics.GT_r m i l, Numerics.GT_i m i l⟩
lemma GT_is (m i l : ℕ) : IsC (GT m i l) (Numerics.GT_r m i l) (Numerics.GT_i m i l) := IsC.mk _ _
lemma GT_eq (m i l : ℕ) : GT m i l = ((Complex.ofReal ((if («i» = «l») then ((1 : ℝ)) else (0 : ℝ)) : ℝ)) - (∑ c ∈ range Numerics.«nB», ((yt «m» «l» «c») * ((Complex.ofReal (((Nat.cast (Numerics.«gl» «c») : ℝ)) : ℝ)) * (oT «m» «i» «c»))))) := …  -- left out, as it's much like another proof
def fo (w c m i : ℕ) : ℂ := ⟨Numerics.fo_r w c m i, Numerics.fo_i w c m i⟩
lemma fo_is (w c m i : ℕ) : IsC (fo w c m i) (Numerics.fo_r w c m i) (Numerics.fo_i w c m i) := IsC.mk _ _
lemma fo_eq (w c m i : ℕ) : fo w c m i = (if («i» < (Numerics.«fnn» «w» «m»)) then (if («w» = (2 : ℕ)) then (if ((«i» % (2 : ℕ)) = (0 : ℕ)) then (oP «m» («i» / (2 : ℕ)) «c») else ((Complex.ofReal (((1 : ℝ) / (2 : ℝ)) : ℝ)) * ((oP «m» («i» / (2 : ℕ)) «c») + (oU «m» («i» / (2 : ℕ)) «c»)))) else (oT «m» «i» «c»)) else (0 : ℂ)) := …  -- left out, as it's much like another proof
def fow (w c m i : ℕ) : ℂ := ⟨Numerics.fow_r w c m i, Numerics.fow_i w c m i⟩
lemma fow_is (w c m i : ℕ) : IsC (fow w c m i) (Numerics.fow_r w c m i) (Numerics.fow_i w c m i) := IsC.mk _ _
lemma fow_eq (w c m i : ℕ) : fow w c m i = ((Complex.ofReal ((Numerics.«fw» «w» «m» «i») : ℝ)) * (conj (fo «w» «c» «m» «i»))) := IsC.eq (fow_is w c m i) (IsC.rmul _ (IsC.cj (fo_is _ _ _ _ ))) (by rfl) (by rfl)
lemma LR_r_pg (w a c m : ℕ) : Numerics.LR_r w a c m = Numerics.LR_r_raw w a c m := by
  unfold Numerics.LR_r; refine ite_eq_right_iff.2 fun h => ?_
  --> h : Numerics.pjD 0 (Numerics.pjS w (a / 16) (c / 16) (m / 8)) = w ∧ Numerics.pjD 1 (Numerics.pjS w (a / 16) (c / 16) (m / 8)) * 16 + a % 16 = a ∧ Numerics.pjD 2 (Numerics.pjS w (a / 16) (c / 16) (m / 8)) * 16 + c % 16 = c ∧ Numerics.pjD 3 (Numerics.pjS w (a / 16) (c / 16) (m / 8)) * 8 + m % 8 = m
  --> ⊢ Numerics.LR_r_tab (Numerics.pjS w (a / 16) (c / 16) (m / 8)) (a % 16) (c % 16) (m % 8) = Numerics.LR_r_raw w a c m
  obtain ⟨h0, h1, h2, h3⟩ := h
  --> h0 : Numerics.pjD 0 (Numerics.pjS w (a / 16) (c / 16) (m / 8)) = w
  --> h1 : Numerics.pjD 1 (Numerics.pjS w (a / 16) (c / 16) (m / 8)) * 16 + a % 16 = a
  --> h2 : Numerics.pjD 2 (Numerics.pjS w (a / 16) (c / 16) (m / 8)) * 16 + c % 16 = c
  --> h3 : Numerics.pjD 3 (Numerics.pjS w (a / 16) (c / 16) (m / 8)) * 8 + m % 8 = m
  unfold Numerics.LR_r_tab; /-> ⊢ Numerics.LR_r_raw (Numerics.pjD 0 …) (Numerics.pjD 1 (Numerics.pjS w (a / 16) (c / 16) (m / 8)) * 16 + a % 16) (Numerics.pjD 2 (Numerics.pjS w (a / 16) (c / 16) (m / 8)) * 16 + c % 16) (Numerics.pjD 3 (Numerics.pjS w (a / 16) (c / 16) (m / 8)) * 8 + m % 8) = Numerics.LR_r_raw w a c m -/ exact (congr (congr (congr (congr (rfl : Numerics.LR_r_raw = _) h0) h1) h2) h3)
lemma LR_i_pg (w a c m : ℕ) : Numerics.LR_i w a c m = Numerics.LR_i_raw w a c m := by
  unfold Numerics.LR_i; refine ite_eq_right_iff.2 fun h => ?_
  --> h : Numerics.pjD 0 (Numerics.pjS w (a / 16) (c / 16) (m / 8)) = w ∧ Numerics.pjD 1 (Numerics.pjS w (a / 16) (c / 16) (m / 8)) * 16 + a % 16 = a ∧ Numerics.pjD 2 (Numerics.pjS w (a / 16) (c / 16) (m / 8)) * 16 + c % 16 = c ∧ Numerics.pjD 3 (Numerics.pjS w (a / 16) (c / 16) (m / 8)) * 8 + m % 8 = m
  --> ⊢ Numerics.LR_i_tab (Numerics.pjS w (a / 16) (c / 16) (m / 8)) (a % 16) (c % 16) (m % 8) = Numerics.LR_i_raw w a c m
  obtain ⟨h0, h1, h2, h3⟩ := h
  --> h0 : Numerics.pjD 0 (Numerics.pjS w (a / 16) (c / 16) (m / 8)) = w
  --> h1 : Numerics.pjD 1 (Numerics.pjS w (a / 16) (c / 16) (m / 8)) * 16 + a % 16 = a
  --> h2 : Numerics.pjD 2 (Numerics.pjS w (a / 16) (c / 16) (m / 8)) * 16 + c % 16 = c
  --> h3 : Numerics.pjD 3 (Numerics.pjS w (a / 16) (c / 16) (m / 8)) * 8 + m % 8 = m
  unfold Numerics.LR_i_tab; /-> ⊢ Numerics.LR_i_raw (Numerics.pjD 0 …) (Numerics.pjD 1 (Numerics.pjS w (a / 16) (c / 16) (m / 8)) * 16 + a % 16) (Numerics.pjD 2 (Numerics.pjS w (a / 16) (c / 16) (m / 8)) * 16 + c % 16) (Numerics.pjD 3 (Numerics.pjS w (a / 16) (c / 16) (m / 8)) * 8 + m % 8) = Numerics.LR_i_raw w a c m -/ exact (congr (congr (congr (congr (rfl : Numerics.LR_i_raw = _) h0) h1) h2) h3)
def LR (w a c m : ℕ) : ℂ := ⟨Numerics.LR_r w a c m, Numerics.LR_i w a c m⟩
lemma LR_is (w a c m : ℕ) : IsC (LR w a c m) (Numerics.LR_r w a c m) (Numerics.LR_i w a c m) := IsC.mk _ _
lemma LR_eq (w a c m : ℕ) : LR w a c m = (∑ i ∈ range (Numerics.«fnn» «w» «m»), ((fow «w» «a» «m» «i») * (fo «w» «c» «m» «i»))) := …  -- left out, as it's much like another proof
lemma GJ_r_pg (w a c j : ℕ) : Numerics.GJ_r w a c j = Numerics.GJ_r_raw w a c j := by
  unfold Numerics.GJ_r; refine ite_eq_right_iff.2 fun h => ?_
  --> h : Numerics.pjD 0 (Numerics.pjS w (a / 16) (c / 16) (j / 14)) = w ∧ Numerics.pjD 1 (Numerics.pjS w (a / 16) (c / 16) (j / 14)) * 16 + a % 16 = a ∧ Numerics.pjD 2 (Numerics.pjS w (a / 16) (c / 16) (j / 14)) * 16 + c % 16 = c ∧ Numerics.pjD 3 (Numerics.pjS w (a / 16) (c / 16) (j / 14)) * 14 + j % 14 = j
  --> ⊢ Numerics.GJ_r_tab (Numerics.pjS w (a / 16) (c / 16) (j / 14)) (a % 16) (c % 16) (j % 14) = Numerics.GJ_r_raw w a c j
  obtain ⟨h0, h1, h2, h3⟩ := h
  --> h0 : Numerics.pjD 0 (Numerics.pjS w (a / 16) (c / 16) (j / 14)) = w
  --> h1 : Numerics.pjD 1 (Numerics.pjS w (a / 16) (c / 16) (j / 14)) * 16 + a % 16 = a
  --> h2 : Numerics.pjD 2 (Numerics.pjS w (a / 16) (c / 16) (j / 14)) * 16 + c % 16 = c
  --> h3 : Numerics.pjD 3 (Numerics.pjS w (a / 16) (c / 16) (j / 14)) * 14 + j % 14 = j
  unfold Numerics.GJ_r_tab; /-> ⊢ Numerics.GJ_r_raw (Numerics.pjD 0 …) (Numerics.pjD 1 (Numerics.pjS w (a / 16) (c / 16) (j / 14)) * 16 + a % 16) (Numerics.pjD 2 (Numerics.pjS w (a / 16) (c / 16) (j / 14)) * 16 + c % 16) (Numerics.pjD 3 (Numerics.pjS w (a / 16) (c / 16) (j / 14)) * 14 + j % 14) = Numerics.GJ_r_raw w a c j -/ exact (congr (congr (congr (congr (rfl : Numerics.GJ_r_raw = _) h0) h1) h2) h3)
lemma GJ_i_pg (w a c j : ℕ) : Numerics.GJ_i w a c j = Numerics.GJ_i_raw w a c j := by
  unfold Numerics.GJ_i; refine ite_eq_right_iff.2 fun h => ?_
  --> h : Numerics.pjD 0 (Numerics.pjS w (a / 16) (c / 16) (j / 14)) = w ∧ Numerics.pjD 1 (Numerics.pjS w (a / 16) (c / 16) (j / 14)) * 16 + a % 16 = a ∧ Numerics.pjD 2 (Numerics.pjS w (a / 16) (c / 16) (j / 14)) * 16 + c % 16 = c ∧ Numerics.pjD 3 (Numerics.pjS w (a / 16) (c / 16) (j / 14)) * 14 + j % 14 = j
  --> ⊢ Numerics.GJ_i_tab (Numerics.pjS w (a / 16) (c / 16) (j / 14)) (a % 16) (c % 16) (j % 14) = Numerics.GJ_i_raw w a c j
  obtain ⟨h0, h1, h2, h3⟩ := h
  --> h0 : Numerics.pjD 0 (Numerics.pjS w (a / 16) (c / 16) (j / 14)) = w
  --> h1 : Numerics.pjD 1 (Numerics.pjS w (a / 16) (c / 16) (j / 14)) * 16 + a % 16 = a
  --> h2 : Numerics.pjD 2 (Numerics.pjS w (a / 16) (c / 16) (j / 14)) * 16 + c % 16 = c
  --> h3 : Numerics.pjD 3 (Numerics.pjS w (a / 16) (c / 16) (j / 14)) * 14 + j % 14 = j
  unfold Numerics.GJ_i_tab; /-> ⊢ Numerics.GJ_i_raw (Numerics.pjD 0 …) (Numerics.pjD 1 (Numerics.pjS w (a / 16) (c / 16) (j / 14)) * 16 + a % 16) (Numerics.pjD 2 (Numerics.pjS w (a / 16) (c / 16) (j / 14)) * 16 + c % 16) (Numerics.pjD 3 (Numerics.pjS w (a / 16) (c / 16) (j / 14)) * 14 + j % 14) = Numerics.GJ_i_raw w a c j -/ exact (congr (congr (congr (congr (rfl : Numerics.GJ_i_raw = _) h0) h1) h2) h3)
def GJ (w a c j : ℕ) : ℂ := ⟨Numerics.GJ_r w a c j, Numerics.GJ_i w a c j⟩
lemma GJ_is (w a c j : ℕ) : IsC (GJ w a c j) (Numerics.GJ_r w a c j) (Numerics.GJ_i w a c j) := IsC.mk _ _
lemma GJ_eq (w a c j : ℕ) : GJ w a c j = ((Complex.ofReal (((Numerics.«PM» (if («w» = (2 : ℕ)) then (0 : ℕ) else (1 : ℕ)) «a» «c» «j») / (Numerics.«fal» «w»)) : ℝ)) + (((LR «w» «a» «c» (0 : ℕ)) + ((conj (ze ((7 : ℕ) * «j»))) * (LR «w» «a» «c» (7 : ℕ)))) + (Complex.ofReal (((2 : ℝ) * (∑ «m» ∈ Finset.range (6 : ℕ), (((Numerics.«cs» ((«m» + (1 : ℕ)) * «j»)) * (Numerics.«LR_r» «w» «a» «c» («m» + (1 : ℕ)))) + ((Numerics.«sn» ((«m» + (1 : ℕ)) * «j»)) * (Numerics.«LR_i» «w» «a» «c» («m» + (1 : ℕ))))))) : ℝ)))) := …  -- left out, as it's much like another proof
def FH (m a c : ℕ) : ℂ := ⟨Numerics.FH_r m a c, Numerics.FH_i m a c⟩
lemma FH_is (m a c : ℕ) : IsC (FH m a c) (Numerics.FH_r m a c) (Numerics.FH_i m a c) := IsC.mk _ _
lemma FH_eq (m a c : ℕ) : FH m a c = ((Complex.ofReal ((if («a» = «c») then ((Numerics.«gmf» (Numerics.«ge» (Numerics.«nR» + «a»))) / (Numerics.«fbd» («a» / (2 : ℕ)))) else (0 : ℝ)) : ℝ)) - (∑ j ∈ range (14 : ℕ), ((ze («m» * «j»)) * (GJ (1 : ℕ) (Numerics.«nR» + «a») (Numerics.«nR» + «c») «j»)))) := …  -- left out, as it's much like another proof
lemma ML_pg (t n l : ℕ) : Numerics.ML t n l = Numerics.ML_raw t n l := by
  unfold Numerics.ML; refine ite_eq_right_iff.2 fun h => ?_
  --> h : Numerics.pkD 0 (Numerics.pkS t (n / 16) (l / 16)) = t ∧ Numerics.pkD 1 (Numerics.pkS t (n / 16) (l / 16)) * 16 + n % 16 = n ∧ Numerics.pkD 2 (Numerics.pkS t (n / 16) (l / 16)) * 16 + l % 16 = l
  --> ⊢ Numerics.ML_tab (Numerics.pkS t (n / 16) (l / 16)) (n % 16) (l % 16) = Numerics.ML_raw t n l
  obtain ⟨h0, h1, h2⟩ := h
  --> h0 : Numerics.pkD 0 (Numerics.pkS t (n / 16) (l / 16)) = t
  --> h1 : Numerics.pkD 1 (Numerics.pkS t (n / 16) (l / 16)) * 16 + n % 16 = n
  --> h2 : Numerics.pkD 2 (Numerics.pkS t (n / 16) (l / 16)) * 16 + l % 16 = l
  unfold Numerics.ML_tab; /-> ⊢ Numerics.ML_raw (Numerics.pkD 0 (Numerics.pkS t (n / 16) (l / 16))) (Numerics.pkD 1 (Numerics.pkS t (n / 16) (l / 16)) * 16 + n % 16) (Numerics.pkD 2 (Numerics.pkS t (n / 16) (l / 16)) * 16 + l % 16) = Numerics.ML_raw t n l -/ exact (congr (congr (congr (rfl : Numerics.ML_raw = _) h0) h1) h2)
def cu (p n : ℕ) : ℂ := ⟨Numerics.cu_r p n, Numerics.cu_i p n⟩
lemma cu_is (p n : ℕ) : IsC (cu p n) (Numerics.cu_r p n) (Numerics.cu_i p n) := IsC.mk _ _
lemma cu_eq (p n : ℕ) : cu p n = (if («n» < Numerics.«nU») then ((yu (Numerics.«mom» (1 : ℕ) «p») (Numerics.«loc» (1 : ℕ) «p») (Numerics.«fa» «n»)) * (ze ((Numerics.«mom» (1 : ℕ) «p») * (Numerics.«fj» «n»)))) else (0 : ℂ)) := IsC.eq (cu_is p n) (IsC.ite (IsC.mul (yu_is _ _ _ ) (ze_is _ )) IsC.zero) (by rfl) (by rfl)
def hy (s : ℕ) : ℂ := ⟨Numerics.hy_r s, Numerics.hy_i s⟩
lemma hy_is (s : ℕ) : IsC (hy s) (Numerics.hy_r s) (Numerics.hy_i s) := IsC.mk _ _
lemma hy_eq (s : ℕ) : hy s = (Complex.mk ((1 : ℝ) / (2 : ℝ)) (((1 : ℝ) / (2 : ℝ)) - (Nat.cast «s» : ℝ))) := IsC.eq (hy_is s) (IsC.mk _ _) (by rfl) (by rfl)
def cf (p n : ℕ) : ℂ := ⟨Numerics.cf_r p n, Numerics.cf_i p n⟩
lemma cf_is (p n : ℕ) : IsC (cf p n) (Numerics.cf_r p n) (Numerics.cf_i p n) := IsC.mk _ _
lemma cf_eq (p n : ℕ) : cf p n = (∑ a ∈ range (7 : ℕ), (∑ s ∈ range (2 : ℕ), ((hy «s») * (Complex.ofReal ((Numerics.«fd» «a» (Numerics.«hp» «s» «p») «n») : ℝ))))) := …  -- left out, as it's much like another proof
def cg (p n : ℕ) : ℂ := ⟨Numerics.cg_r p n, Numerics.cg_i p n⟩
lemma cg_is (p n : ℕ) : IsC (cg p n) (Numerics.cg_r p n) (Numerics.cg_i p n) := IsC.mk _ _
lemma cg_eq (p n : ℕ) : cg p n = (((cf «p» «n») + ((Complex.ofReal (Numerics.«lam» : ℝ)) * (cu «p» «n»))) + (if («n» < Numerics.«nU») then ((Complex.ofReal ((if ((Numerics.«fa» «n») < (Numerics.«ns» (1 : ℕ) (Numerics.«mom» (1 : ℕ) «p»))) then (∑ «l» ∈ Finset.range (Numerics.«cnt» (1 : ℕ) (Numerics.«mom» (1 : ℕ) «p»)), ((Numerics.«pd» «p» «l») * (Numerics.«CC» (1 : ℕ) (Numerics.«mom» (1 : ℕ) «p») «l» (Numerics.«fa» «n»)))) else (0 : ℝ)) : ℝ)) * (ze ((Numerics.«mom» (1 : ℕ) «p») * (Numerics.«fj» «n»)))) else (0 : ℂ))) := …  -- left out, as it's much like another proof
def MU (t n p : ℕ) : ℂ := ⟨Numerics.MU_r t n p, Numerics.MU_i t n p⟩
lemma MU_is (t n p : ℕ) : IsC (MU t n p) (Numerics.MU_r t n p) (Numerics.MU_i t n p) := IsC.mk _ _
lemma MU_eq (t n p : ℕ) : MU t n p = (∑ l ∈ range Numerics.«nU», ((cu «p» «l») * (Complex.ofReal ((Numerics.«MS» (if («t» = (0 : ℕ)) then (0 : ℕ) else («t» + (1 : ℕ))) «n» «l») : ℝ)))) := IsC.eq (MU_is t n p) (IsC.sum fun _ => (IsC.mulr _ (cu_is _ _ ))) (by rfl) (by rfl)
def MG (n p : ℕ) : ℂ := ⟨Numerics.MG_r n p, Numerics.MG_i n p⟩
lemma MG_is (n p : ℕ) : IsC (MG n p) (Numerics.MG_r n p) (Numerics.MG_i n p) := IsC.mk _ _
lemma MG_eq (n p : ℕ) : MG n p = (∑ l ∈ range Numerics.«nV», ((cg «p» «l») * (Complex.ofReal ((Numerics.«MS» (1 : ℕ) «n» «l») : ℝ)))) := IsC.eq (MG_is n p) (IsC.sum fun _ => (IsC.mulr _ (cg_is _ _ ))) (by rfl) (by rfl)
def MH (q n : ℕ) : ℂ := ⟨Numerics.MH_r q n, Numerics.MH_i q n⟩
lemma MH_is (q n : ℕ) : IsC (MH q n) (Numerics.MH_r q n) (Numerics.MH_i q n) := IsC.mk _ _
lemma MH_eq (q n : ℕ) : MH q n = ((((Complex.ofReal (((1 : ℝ) - ((1 : ℝ) / Numerics.«eps»)) : ℝ)) * (MU (1 : ℕ) «n» «q»)) - ((Complex.ofReal (((1 : ℝ) + ((1 : ℝ) / Numerics.«eta»)) : ℝ)) * (MU (2 : ℕ) «n» «q»))) - ((Complex.ofReal (Numerics.«lam» : ℝ)) * (MU (0 : ℕ) «n» «q»))) := …  -- left out, as it's much like another proof
def ch (p n : ℕ) : ℂ := ⟨Numerics.ch_r p n, Numerics.ch_i p n⟩
lemma ch_is (p n : ℕ) : IsC (ch p n) (Numerics.ch_r p n) (Numerics.ch_i p n) := IsC.mk _ _
lemma ch_eq (p n : ℕ) : ch p n = (((Complex.ofReal (((2 : ℝ) / Numerics.«eps») : ℝ)) * (cg «p» «n»)) + ((Complex.ofReal (((2 : ℝ) / Numerics.«eta») : ℝ)) * (cf «p» «n»))) := …  -- left out, as it's much like another proof
def HM (p q : ℕ) : ℂ := ⟨Numerics.HM_r p q, Numerics.HM_i p q⟩
lemma HM_is (p q : ℕ) : IsC (HM p q) (Numerics.HM_r p q) (Numerics.HM_i p q) := IsC.mk _ _
lemma HM_eq (p q : ℕ) : HM p q = (((((∑ n ∈ range Numerics.«nV», ((conj (cu «p» «n»)) * (MH «q» «n»))) + (∑ n ∈ range Numerics.«nV», ((conj (ch «p» «n»)) * (MU (0 : ℕ) «n» «q»)))) - ((Complex.ofReal (((1 : ℝ) / Numerics.«eps») : ℝ)) * (∑ n ∈ range Numerics.«nV», ((conj (cg «p» «n»)) * (MG «n» … (the rest restates the numerics in Lean)
def G0 (a b c d j : ℕ) : ℂ := ⟨Numerics.G0_r a b c d j, Numerics.G0_i a b c d j⟩
lemma G0_is (a b c d j : ℕ) : IsC (G0 a b c d j) (Numerics.G0_r a b c d j) (Numerics.G0_i a b c d j) := IsC.mk _ _
lemma G0_eq (a b c d j : ℕ) : G0 a b c d j = ((Complex.ofReal ((if ((«a» = «b») ∧ («c» = «d»)) then ((Numerics.«sq1» (Numerics.«PM» (0 : ℕ) «a» «c» «j»)) * (Numerics.«kr0» «a» «c»)) else (Numerics.«q4» «a» «b» «c» «d» «j»)) : ℝ)) + (((GJ (0 : ℕ) «a» «c» «j») * (GJ (2 : ℕ) «b» «d» «j»)) + ((GJ (2 : ℕ) «a» «c» «j») * (GJ (0 : ℕ) «b» «d» «j»)))) := …  -- left out, as it's much like another proof
def G1 (a b y j : ℕ) : ℂ := ⟨Numerics.G1_r a b y j, Numerics.G1_i a b y j⟩
lemma G1_is (a b y j : ℕ) : IsC (G1 a b y j) (Numerics.G1_r a b y j) (Numerics.G1_i a b y j) := IsC.mk _ _
lemma G1_eq (a b y j : ℕ) : G1 a b y j = (if ((Numerics.«ga» «y» (1 : ℕ)) = (Numerics.«ga» «y» (0 : ℕ))) then ((Complex.ofReal (((1 : ℝ) + (Numerics.«sg» (Numerics.«zty» «y»))) : ℝ)) * (G0 «a» «b» (Numerics.«ga» «y» (0 : ℕ)) (Numerics.«ga» «y» (0 : ℕ)) «j»)) else ((G0 «a» «b» (Numerics.«ga» «y» (0 : ℕ)) (Numerics.«ga» «y» (1 : ℕ)) «j») + ((Complex.ofReal ((Numerics.«sg» (Numerics.«zty» «y»)) : ℝ)) * (G0 «a» «b» (Numerics.«ga» «y» (1 : ℕ)) (Numerics.«ga» «y» (0 : ℕ)) «j»)))) := …  -- left out, as it's much like another proof
lemma G2_r_pg (z y j : ℕ) : Numerics.G2_r z y j = Numerics.G2_r_raw z y j := by
  unfold Numerics.G2_r; refine ite_eq_right_iff.2 fun h => ?_
  --> h : Numerics.plD 0 (Numerics.plS (z / 16) (y / 16) (j / 14)) * 16 + z % 16 = z ∧ Numerics.plD 1 (Numerics.plS (z / 16) (y / 16) (j / 14)) * 16 + y % 16 = y ∧ Numerics.plD 2 (Numerics.plS (z / 16) (y / 16) (j / 14)) * 14 + j % 14 = j
  --> ⊢ Numerics.G2_r_tab (Numerics.plS (z / 16) (y / 16) (j / 14)) (z % 16) (y % 16) (j % 14) = Numerics.G2_r_raw z y j
  obtain ⟨h0, h1, h2⟩ := h
  --> h0 : Numerics.plD 0 (Numerics.plS (z / 16) (y / 16) (j / 14)) * 16 + z % 16 = z
  --> h1 : Numerics.plD 1 (Numerics.plS (z / 16) (y / 16) (j / 14)) * 16 + y % 16 = y
  --> h2 : Numerics.plD 2 (Numerics.plS (z / 16) (y / 16) (j / 14)) * 14 + j % 14 = j
  unfold Numerics.G2_r_tab; /-> ⊢ Numerics.G2_r_raw (Numerics.plD 0 … * 16 + z % 16) (Numerics.plD 1 (Numerics.plS (z / 16) (y / 16) (j / 14)) * 16 + y % 16) (Numerics.plD 2 (Numerics.plS (z / 16) (y / 16) (j / 14)) * 14 + j % 14) = Numerics.G2_r_raw z y j -/ exact (congr (congr (congr (rfl : Numerics.G2_r_raw = _) h0) h1) h2)
lemma G2_i_pg (z y j : ℕ) : Numerics.G2_i z y j = Numerics.G2_i_raw z y j := by
  unfold Numerics.G2_i; refine ite_eq_right_iff.2 fun h => ?_
  --> h : Numerics.plD 0 (Numerics.plS (z / 16) (y / 16) (j / 14)) * 16 + z % 16 = z ∧ Numerics.plD 1 (Numerics.plS (z / 16) (y / 16) (j / 14)) * 16 + y % 16 = y ∧ Numerics.plD 2 (Numerics.plS (z / 16) (y / 16) (j / 14)) * 14 + j % 14 = j
  --> ⊢ Numerics.G2_i_tab (Numerics.plS (z / 16) (y / 16) (j / 14)) (z % 16) (y % 16) (j % 14) = Numerics.G2_i_raw z y j
  obtain ⟨h0, h1, h2⟩ := h
  --> h0 : Numerics.plD 0 (Numerics.plS (z / 16) (y / 16) (j / 14)) * 16 + z % 16 = z
  --> h1 : Numerics.plD 1 (Numerics.plS (z / 16) (y / 16) (j / 14)) * 16 + y % 16 = y
  --> h2 : Numerics.plD 2 (Numerics.plS (z / 16) (y / 16) (j / 14)) * 14 + j % 14 = j
  unfold Numerics.G2_i_tab; /-> ⊢ Numerics.G2_i_raw (Numerics.plD 0 … * 16 + z % 16) (Numerics.plD 1 (Numerics.plS (z / 16) (y / 16) (j / 14)) * 16 + y % 16) (Numerics.plD 2 (Numerics.plS (z / 16) (y / 16) (j / 14)) * 14 + j % 14) = Numerics.G2_i_raw z y j -/ exact (congr (congr (congr (rfl : Numerics.G2_i_raw = _) h0) h1) h2)
def G2 (z y j : ℕ) : ℂ := ⟨Numerics.G2_r z y j, Numerics.G2_i z y j⟩
lemma G2_is (z y j : ℕ) : IsC (G2 z y j) (Numerics.G2_r z y j) (Numerics.G2_i z y j) := IsC.mk _ _
lemma G2_eq (z y j : ℕ) : G2 z y j = (if ((Numerics.«ga» «z» (1 : ℕ)) = (Numerics.«ga» «z» (0 : ℕ))) then ((Complex.ofReal (((1 : ℝ) + (Numerics.«sg» (Numerics.«zty» «z»))) : ℝ)) * (G1 (Numerics.«ga» «z» (0 : ℕ)) (Numerics.«ga» «z» (0 : ℕ)) «y» «j»)) else ((G1 (Numerics.«ga» «z» (0 : ℕ)) (Numerics.«ga» «z» (1 : ℕ)) «y» «j») + ((Complex.ofReal ((Numerics.«sg» (Numerics.«zty» «z»)) : ℝ)) * (G1 (Numerics.«ga» «z» (1 : ℕ)) (Numerics.«ga» «z» (0 : ℕ)) «y» «j»)))) := …  -- left out, as it's much like another proof
lemma G3_r_pg (z y m : ℕ) : Numerics.G3_r z y m = Numerics.G3_r_raw z y m := by
  unfold Numerics.G3_r; refine ite_eq_right_iff.2 fun h => ?_
  --> h : Numerics.pnD 0 (Numerics.pnS (z / 16) (y / 16) m) * 16 + z % 16 = z ∧ Numerics.pnD 1 (Numerics.pnS (z / 16) (y / 16) m) * 16 + y % 16 = y ∧ Numerics.pnD 2 (Numerics.pnS (z / 16) (y / 16) m) = m
  --> ⊢ Numerics.G3_r_tab (Numerics.pnS (z / 16) (y / 16) m) (z % 16) (y % 16) = Numerics.G3_r_raw z y m
  obtain ⟨h0, h1, h2⟩ := h
  --> h0 : Numerics.pnD 0 (Numerics.pnS (z / 16) (y / 16) m) * 16 + z % 16 = z
  --> h1 : Numerics.pnD 1 (Numerics.pnS (z / 16) (y / 16) m) * 16 + y % 16 = y
  --> h2 : Numerics.pnD 2 (Numerics.pnS (z / 16) (y / 16) m) = m
  unfold Numerics.G3_r_tab; /-> ⊢ Numerics.G3_r_raw (Numerics.pnD 0 (Numerics.pnS (z / 16) (y / 16) m) * 16 + z % 16) (Numerics.pnD 1 (Numerics.pnS (z / 16) (y / 16) m) * 16 + y % 16) (Numerics.pnD 2 (Numerics.pnS (z / 16) (y / 16) m)) = Numerics.G3_r_raw z y m -/ exact (congr (congr (congr (rfl : Numerics.G3_r_raw = _) h0) h1) h2)
lemma G3_i_pg (z y m : ℕ) : Numerics.G3_i z y m = Numerics.G3_i_raw z y m := by
  unfold Numerics.G3_i; refine ite_eq_right_iff.2 fun h => ?_
  --> h : Numerics.pnD 0 (Numerics.pnS (z / 16) (y / 16) m) * 16 + z % 16 = z ∧ Numerics.pnD 1 (Numerics.pnS (z / 16) (y / 16) m) * 16 + y % 16 = y ∧ Numerics.pnD 2 (Numerics.pnS (z / 16) (y / 16) m) = m
  --> ⊢ Numerics.G3_i_tab (Numerics.pnS (z / 16) (y / 16) m) (z % 16) (y % 16) = Numerics.G3_i_raw z y m
  obtain ⟨h0, h1, h2⟩ := h
  --> h0 : Numerics.pnD 0 (Numerics.pnS (z / 16) (y / 16) m) * 16 + z % 16 = z
  --> h1 : Numerics.pnD 1 (Numerics.pnS (z / 16) (y / 16) m) * 16 + y % 16 = y
  --> h2 : Numerics.pnD 2 (Numerics.pnS (z / 16) (y / 16) m) = m
  unfold Numerics.G3_i_tab; /-> ⊢ Numerics.G3_i_raw (Numerics.pnD 0 (Numerics.pnS (z / 16) (y / 16) m) * 16 + z % 16) (Numerics.pnD 1 (Numerics.pnS (z / 16) (y / 16) m) * 16 + y % 16) (Numerics.pnD 2 (Numerics.pnS (z / 16) (y / 16) m)) = Numerics.G3_i_raw z y m -/ exact (congr (congr (congr (rfl : Numerics.G3_i_raw = _) h0) h1) h2)

-- Left out here: 12 repetitive declarations (G3, G3_is, G3_eq, …, G5_eq).
lemma B1_pg (a i b j z : ℕ) : Numerics.B1 a i b j z = Numerics.B1_raw a i b j z := by
  unfold Numerics.B1; refine ite_eq_right_iff.2 fun h => ?_
  --> h : Numerics.poD 0 (Numerics.poS a (i / 7) b (j / 7) (z % 2)) = a ∧ Numerics.poD 1 (Numerics.poS a (i / 7) b (j / 7) (z % 2)) * 7 + i % 7 = i ∧ Numerics.poD 2 (Numerics.poS a (i / 7) b (j / 7) (z % 2)) = b ∧ Numerics.poD 3 (Numerics.poS a (i / 7) b (j / 7) (z % 2)) * 7 + j % 7 = j ∧ Numerics.poD 4 (Numerics.poS a (i / 7) b (j / 7) (z % 2)) + 2 * (z / 2) = z
  --> ⊢ Numerics.B1_tab (Numerics.poS a (i / 7) b (j / 7) (z % 2)) (i % 7) (j % 7) (z / 2) = Numerics.B1_raw a i b j z
  obtain ⟨h0, h1, h2, h3, h4⟩ := h
  --> h0 : Numerics.poD 0 (Numerics.poS a (i / 7) b (j / 7) (z % 2)) = a
  --> h1 : Numerics.poD 1 (Numerics.poS a (i / 7) b (j / 7) (z % 2)) * 7 + i % 7 = i
  --> h2 : Numerics.poD 2 (Numerics.poS a (i / 7) b (j / 7) (z % 2)) = b
  --> h3 : Numerics.poD 3 (Numerics.poS a (i / 7) b (j / 7) (z % 2)) * 7 + j % 7 = j
  --> h4 : Numerics.poD 4 (Numerics.poS a (i / 7) b (j / 7) (z % 2)) + 2 * (z / 2) = z
  unfold Numerics.B1_tab; /-> ⊢ Numerics.B1_raw (Numerics.poD 0 …) (Numerics.poD 1 (Numerics.poS a (i / 7) b (j / 7) (z % 2)) * 7 + i % 7) (Numerics.poD 2 (Numerics.poS a (i / 7) b (j / 7) (z % 2))) (Numerics.poD 3 (Numerics.poS a (i / 7) b (j / 7) (z % 2)) * 7 + j % 7) (Numerics.poD 4 (Numerics.poS a (i / 7) b (j / 7) (z % 2)) + 2 * (z / 2)) = Numerics.B1_raw a i b j z -/ exact (congr (congr (congr (congr (congr (rfl : Numerics.B1_raw = _) h0) h1) h2) h3) h4)
lemma B2_r_pg (m k a i b j : ℕ) : Numerics.B2_r m k a i b j = Numerics.B2_r_raw m k a i b j := by
  unfold Numerics.B2_r; refine ite_eq_right_iff.2 fun h => ?_
  --> h : Numerics.puD 0 (Numerics.puS m k a (i / 7) b (j / 7)) = m ∧ Numerics.puD 1 (Numerics.puS m k a (i / 7) b (j / 7)) = k ∧ Numerics.puD 2 (Numerics.puS m k a (i / 7) b (j / 7)) = a ∧ Numerics.puD 3 (Numerics.puS m k a (i / 7) b (j / 7)) * 7 + i % 7 = i ∧ Numerics.puD 4 (Numerics.puS m k a (i / 7) b (j / 7)) = b ∧ Numerics.puD 5 (Numerics.puS m k a (i / 7) b (j / 7)) * 7 + j % 7 = j
  --> ⊢ Numerics.B2_r_tab (Numerics.puS m k a (i / 7) b (j / 7)) (i % 7) (j % 7) = Numerics.B2_r_raw m k a i b j
  obtain ⟨h0, h1, h2, h3, h4, h5⟩ := h
  --> h0 : Numerics.puD 0 (Numerics.puS m k a (i / 7) b (j / 7)) = m
  --> h1 : Numerics.puD 1 (Numerics.puS m k a (i / 7) b (j / 7)) = k
  --> h2 : Numerics.puD 2 (Numerics.puS m k a (i / 7) b (j / 7)) = a
  --> h3 : Numerics.puD 3 (Numerics.puS m k a (i / 7) b (j / 7)) * 7 + i % 7 = i
  --> h4 : Numerics.puD 4 (Numerics.puS m k a (i / 7) b (j / 7)) = b
  --> h5 : Numerics.puD 5 (Numerics.puS m k a (i / 7) b (j / 7)) * 7 + j % 7 = j
  unfold Numerics.B2_r_tab; /-> ⊢ Numerics.B2_r_raw (Numerics.puD 0 …) (Numerics.puD 1 (Numerics.puS m k a (i / 7) b (j / 7))) (Numerics.puD 2 (Numerics.puS m k a (i / 7) b (j / 7))) (Numerics.puD 3 (Numerics.puS m k a (i / 7) b (j / 7)) * 7 + i % 7) (Numerics.puD 4 (Numerics.puS m k a (i / 7) b (j / 7))) (Numerics.puD 5 (Numerics.puS m k a (i / 7) b (j / 7)) * 7 + j % 7) = Numerics.B2_r_raw m k a i b j -/ exact (congr (congr (congr (congr (congr (congr (rfl : Numerics.B2_r_raw = _) h0) h1) h2) h3) h4) h5)
lemma B2_i_pg (m k a i b j : ℕ) : Numerics.B2_i m k a i b j = Numerics.B2_i_raw m k a i b j := by
  unfold Numerics.B2_i; refine ite_eq_right_iff.2 fun h => ?_
  --> h : Numerics.puD 0 (Numerics.puS m k a (i / 7) b (j / 7)) = m ∧ Numerics.puD 1 (Numerics.puS m k a (i / 7) b (j / 7)) = k ∧ Numerics.puD 2 (Numerics.puS m k a (i / 7) b (j / 7)) = a ∧ Numerics.puD 3 (Numerics.puS m k a (i / 7) b (j / 7)) * 7 + i % 7 = i ∧ Numerics.puD 4 (Numerics.puS m k a (i / 7) b (j / 7)) = b ∧ Numerics.puD 5 (Numerics.puS m k a (i / 7) b (j / 7)) * 7 + j % 7 = j
  --> ⊢ Numerics.B2_i_tab (Numerics.puS m k a (i / 7) b (j / 7)) (i % 7) (j % 7) = Numerics.B2_i_raw m k a i b j
  obtain ⟨h0, h1, h2, h3, h4, h5⟩ := h
  --> h0 : Numerics.puD 0 (Numerics.puS m k a (i / 7) b (j / 7)) = m
  --> h1 : Numerics.puD 1 (Numerics.puS m k a (i / 7) b (j / 7)) = k
  --> h2 : Numerics.puD 2 (Numerics.puS m k a (i / 7) b (j / 7)) = a
  --> h3 : Numerics.puD 3 (Numerics.puS m k a (i / 7) b (j / 7)) * 7 + i % 7 = i
  --> h4 : Numerics.puD 4 (Numerics.puS m k a (i / 7) b (j / 7)) = b
  --> h5 : Numerics.puD 5 (Numerics.puS m k a (i / 7) b (j / 7)) * 7 + j % 7 = j
  unfold Numerics.B2_i_tab; /-> ⊢ Numerics.B2_i_raw (Numerics.puD 0 …) (Numerics.puD 1 (Numerics.puS m k a (i / 7) b (j / 7))) (Numerics.puD 2 (Numerics.puS m k a (i / 7) b (j / 7))) (Numerics.puD 3 (Numerics.puS m k a (i / 7) b (j / 7)) * 7 + i % 7) (Numerics.puD 4 (Numerics.puS m k a (i / 7) b (j / 7))) (Numerics.puD 5 (Numerics.puS m k a (i / 7) b (j / 7)) * 7 + j % 7) = Numerics.B2_i_raw m k a i b j -/ exact (congr (congr (congr (congr (congr (congr (rfl : Numerics.B2_i_raw = _) h0) h1) h2) h3) h4) h5)
def B2 (m k a i b j : ℕ) : ℂ := ⟨Numerics.B2_r m k a i b j, Numerics.B2_i m k a i b j⟩
lemma B2_is (m k a i b j : ℕ) : IsC (B2 m k a i b j) (Numerics.B2_r m k a i b j) (Numerics.B2_i m k a i b j) := IsC.mk _ _
lemma B2_eq (m k a i b j : ℕ) : B2 m k a i b j = (∑ z ∈ range Numerics.«nZ», (if ((Numerics.«zty» «z») = (Numerics.«kty» «m» «k»)) then ((yy «m» «k» «z») * (Complex.ofReal ((Numerics.«B1f» «a» «i» «b» «j» «z») : ℝ))) else (0 : ℂ))) := …  -- left out, as it's much like another proof
def B2f (m k a i b j : ℕ) : ℂ := ⟨Numerics.B2f_r m k a i b j, Numerics.B2f_i m k a i b j⟩
lemma B2f_is (m k a i b j : ℕ) : IsC (B2f m k a i b j) (Numerics.B2f_r m k a i b j) (Numerics.B2f_i m k a i b j) := IsC.mk _ _
lemma B2f_eq (m k a i b j : ℕ) : B2f m k a i b j = (if (((7 : ℕ) < «m») ∧ ((Numerics.«kty» ((14 : ℕ) - «m») «k») = (Numerics.«kty» «m» «k»))) then (conj (B2 ((14 : ℕ) - «m») «k» «a» «i» «b» «j»)) else (B2 «m» «k» «a» «i» «b» «j»)) := …  -- left out, as it's much like another proof
def B3 (m k a u b v : ℕ) : ℂ := ⟨Numerics.B3_r m k a u b v, Numerics.B3_i m k a u b v⟩
lemma B3_is (m k a u b v : ℕ) : IsC (B3 m k a u b v) (Numerics.B3_r m k a u b v) (Numerics.B3_i m k a u b v) := IsC.mk _ _
lemma B3_eq (m k a u b v : ℕ) : B3 m k a u b v = (∑ i ∈ range (Numerics.«gl» «a»), (∑ j ∈ range (Numerics.«gl» «b»), ((conj (ze ((«u» * «i») + («v» * «j»)))) * (B2f «m» «k» «a» «i» «b» «j»)))) := …  -- left out, as it's much like another proof
def B5 (m k u a b : ℕ) : ℂ := ⟨Numerics.B5_r m k u a b, Numerics.B5_i m k u a b⟩
lemma B5_is (m k u a b : ℕ) : IsC (B5 m k u a b) (Numerics.B5_r m k u a b) (Numerics.B5_i m k u a b) := IsC.mk _ _
lemma B5_eq (m k u a b : ℕ) : B5 m k u a b = (if ((«k» < (Numerics.«kk» «m»)) ∧ ((«a» < (Numerics.«ns» (1 : ℕ) «u»)) ∧ («b» < (Numerics.«ns» (1 : ℕ) (((«m» + (14 : ℕ)) - «u») % (14 : ℕ)))))) then (if («b» ≤ «a») then (B3 «m» «k» «a» «u» «b» (((«m» + (14 : ℕ)) - «u») % (14 : ℕ))) else ((Complex.ofReal ((Numerics.«sg» (Numerics.«kty» «m» «k»)) : ℝ)) * (B3 «m» «k» «b» (((«m» + (14 : ℕ)) - «u») % (14 : ℕ)) «a» «u»))) else (0 : ℂ)) := …  -- left out, as it's much like another proof
def B6 (m k p q : ℕ) : ℂ := ⟨Numerics.B6_r m k p q, Numerics.B6_i m k p q⟩
lemma B6_is (m k p q : ℕ) : IsC (B6 m k p q) (Numerics.B6_r m k p q) (Numerics.B6_i m k p q) := IsC.mk _ _

-- Left out here: 30 repetitive declarations (B6_eq, BB, BB_is, …, f_list).
lemma Facts.f_upper (H : Facts) : (((Numerics.«upperval» (Numerics.«MM» (0 : ℕ)))) < (0 : ℝ)) := H.2.2.2.2.2.2.2.2.2.2.2.1

-- Left out here: 36 repetitive declarations (f_rad, f_sizes, f_mirror, …, f_res).
lemma upperval_eq (n : ℕ) : Numerics.upperval n = Numerics.ES0 n := by
  unfold Numerics.upperval
  extract_lets -merge +onlyGivenNames t; have h : t = Numerics.IA0_raw := rfl; clear_value t; subst h
  extract_lets -merge +onlyGivenNames t; have h : t = Numerics.IA0_L := rfl; clear_value t; subst h
  extract_lets -merge +onlyGivenNames t; have h : t = Numerics.IA0_M := rfl; clear_value t; subst h
  extract_lets -merge +onlyGivenNames t; have h : t = Numerics.IA0 := rfl; clear_value t; subst h
  extract_lets -merge +onlyGivenNames t; have h : t = Numerics.IB0_raw := rfl; clear_value t; subst h
  extract_lets -merge +onlyGivenNames t; have h : t = Numerics.IB0_L := rfl; clear_value t; subst h
  extract_lets -merge +onlyGivenNames t; have h : t = Numerics.IB0_M := rfl; clear_value t; subst h
  extract_lets -merge +onlyGivenNames t; have h : t = Numerics.IB0 := rfl; clear_value t; subst h
  extract_lets -merge +onlyGivenNames t; have h : t = Numerics.IC0_raw := rfl; clear_value t; subst h
  extract_lets -merge +onlyGivenNames t; have h : t = Numerics.IC0_L := rfl; clear_value t; subst h
  extract_lets -merge +onlyGivenNames t; have h : t = Numerics.IC0_M := rfl; clear_value t; subst h
  extract_lets -merge +onlyGivenNames t; have h : t = Numerics.IC0 := rfl; clear_value t; subst h
  extract_lets -merge +onlyGivenNames t; have h : t = Numerics.ID0 := rfl; clear_value t; subst h
  extract_lets -merge +onlyGivenNames t; have h : t = Numerics.IE0 := rfl; clear_value t; subst h
  extract_lets -merge +onlyGivenNames t; have h : t = Numerics.IF0 := rfl; clear_value t; subst h
  extract_lets -merge +onlyGivenNames t; have h : t = Numerics.IG0 := rfl; clear_value t; subst h
  extract_lets -merge +onlyGivenNames t; have h : t = Numerics.IH0 := rfl; clear_value t; subst h
  extract_lets -merge +onlyGivenNames t; have h : t = Numerics.TO0_raw := rfl; clear_value t; subst h
  extract_lets -merge +onlyGivenNames t; have h : t = Numerics.TO0_L := rfl; clear_value t; subst h
  extract_lets -merge +onlyGivenNames t; have h : t = Numerics.TO0_M := rfl; clear_value t; subst h
  extract_lets -merge +onlyGivenNames t; have h : t = Numerics.TO0 := rfl; clear_value t; subst h
  extract_lets -merge +onlyGivenNames t; have h : t = Numerics.TA0_raw := rfl; clear_value t; subst h
  extract_lets -merge +onlyGivenNames t; have h : t = Numerics.TA0_L := rfl; clear_value t; subst h
  extract_lets -merge +onlyGivenNames t; have h : t = Numerics.TA0_M := rfl; clear_value t; subst h
  extract_lets -merge +onlyGivenNames t; have h : t = Numerics.TA0 := rfl; clear_value t; subst h
  extract_lets -merge +onlyGivenNames t; have h : t = Numerics.TB0_raw := rfl; clear_value t; subst h
  extract_lets -merge +onlyGivenNames t; have h : t = Numerics.TB0_L := rfl; clear_value t; subst h
  extract_lets -merge +onlyGivenNames t; have h : t = Numerics.TB0_M := rfl; clear_value t; subst h
  extract_lets -merge +onlyGivenNames t; have h : t = Numerics.TB0 := rfl; clear_value t; subst h
  extract_lets -merge +onlyGivenNames t; have h : t = Numerics.TC0_raw := rfl; clear_value t; subst h
  extract_lets -merge +onlyGivenNames t; have h : t = Numerics.TC0_L := rfl; clear_value t; subst h
  extract_lets -merge +onlyGivenNames t; have h : t = Numerics.TC0_M := rfl; clear_value t; subst h
  extract_lets -merge +onlyGivenNames t; have h : t = Numerics.TC0 := rfl; clear_value t; subst h
  extract_lets -merge +onlyGivenNames t; have h : t = Numerics.TD0_raw := rfl; clear_value t; subst h
  extract_lets -merge +onlyGivenNames t; have h : t = Numerics.TD0_tab := rfl; clear_value t; subst h
  extract_lets -merge +onlyGivenNames t; have h : t = Numerics.TD0 := rfl; clear_value t; subst h
  extract_lets -merge +onlyGivenNames t; have h : t = Numerics.TF0 := rfl; clear_value t; subst h
  extract_lets -merge +onlyGivenNames t; have h : t = Numerics.TG0 := rfl; clear_value t; subst h
  extract_lets -merge +onlyGivenNames t; have h : t = Numerics.TH0 := rfl; clear_value t; subst h
  extract_lets -merge +onlyGivenNames t; have h : t = Numerics.TI0 := rfl; clear_value t; subst h
  extract_lets -merge +onlyGivenNames t; have h : t = Numerics.TE0 := rfl; clear_value t; subst h
  extract_lets -merge +onlyGivenNames t; have h : t = Numerics.KUp0 := rfl; clear_value t; subst h
  extract_lets -merge +onlyGivenNames t; have h : t = Numerics.KU0 := rfl; clear_value t; subst h
  extract_lets -merge +onlyGivenNames t; have h : t = Numerics.YU0 := rfl; clear_value t; subst h
  extract_lets -merge +onlyGivenNames t; have h : t = Numerics.EU0 := rfl; clear_value t; subst h
  --> ⊢ (have ESn := fun n => ∑ a ∈ range n, ∑ b ∈ range a, ∑ c ∈ range b, if Numerics.lc 0 2 a b c = 0 then 0 else ∑ d ∈ range n, ∑ i ∈ range (Numerics.cnt 0 (Numerics.lastm 0 a b c d)), Numerics.EU0 a b c d (Numerics.orb 0 (Numerics.lastm 0 a b c d) i); ESn n) = Numerics.ES0 n
  extract_lets -merge +onlyGivenNames t; have h : t = Numerics.ES0 := rfl; clear_value t; subst h
  --> ⊢ Numerics.ES0 n = Numerics.ES0 n
  rfl
end

/-! ## Sesquilinear forms on Schwartz functions -/
noncomputable section
open MeasureTheory Finset ComplexConjugate
open scoped TensorProduct Real

abbrev Sw := SchwartzMap Space ℂ
abbrev Form (V : Type) [AddCommGroup V] [Module ℂ V] := V →ₗ⋆[ℂ] V →ₗ[ℂ] ℂ

def gs (a : ℝ) (c x : Space) : ℝ := Real.exp (-a * ‖x - c‖ ^ 2)
@[fun_prop] lemma gs_cont (a c) : Continuous (gs a c) := by unfold gs; fun_prop
lemma gs_pos (a c x) : 0 < gs a c x := Real.exp_pos _

lemma gs_schwartz {a : ℝ} (ha : 0 < a) (c : Space) : ∃ f : Sw, ∀ x, f x = gs a c x := by
  have ht : Function.HasTemperateGrowth (fun x : Space => -a * ‖x‖ ^ 2) := by fun_prop
  let f : SchwartzMap Space ℝ := ⟨Real.exp ∘ (fun x : Space => -a * ‖x‖ ^ 2), Real.contDiff_exp.comp ht.1, by
    --> ⊢ ∀ (k n : ℕ), ∃ C, ∀ (x : Space), ‖x‖ ^ k * ‖iteratedFDeriv ℝ n (rexp ∘ fun x => -a * ‖x‖ ^ 2) x‖ ≤ C
    intro k n
    --> k n : ℕ
    obtain ⟨l, C, hC, h⟩ := ht.norm_iteratedFDeriv_le_uniform n
    --> l : ℕ;  C : ℝ;  hC : 0 ≤ C
    --> h : ∀ N ≤ n, ∀ (x : Space), ‖iteratedFDeriv ℝ N (fun x => -a * ‖x‖ ^ 2) x‖ ≤ C * (1 + ‖x‖) ^ l
    refine ⟨n.factorial * (C + 1) ^ n * Real.exp (((k + l * n : ℕ) : ℝ) ^ 2 / (4 * a)), fun x => ?_⟩
    --> x : Space  ⊢ … ≤ ↑n.factorial * (C + 1) ^ n * rexp (↑(k + l * n) ^ 2 / (4 * a))
    have h1 : 1 ≤ (1 + ‖x‖) ^ l := one_le_pow₀ (by simp)
    have h2 := norm_iteratedFDeriv_comp_le (n := n) Real.contDiff_exp ht.1 (by exact_mod_cast le_top) x
      (C := Real.exp (-a * ‖x‖ ^ 2)) (D := (C + 1) * (1 + ‖x‖) ^ l)
      (fun i _ => by simp [norm_iteratedFDeriv_eq_norm_iteratedDeriv, iteratedDeriv_eq_iterate])
      (fun i h0 hi => (h i hi x).trans (le_trans (by nlinarith) (le_self_pow₀ (by nlinarith) (by omega))))
    --> h2 : ‖iteratedFDeriv ℝ n (rexp ∘ fun x => -a * ‖x‖ ^ 2) x‖ ≤ ↑n.factorial * rexp (-a * ‖x‖ ^ 2) * ((C + 1) * (1 + ‖x‖) ^ l) ^ n
    have h3 : 1 + ‖x‖ ≤ Real.exp ‖x‖ := by linarith [Real.add_one_le_exp ‖x‖]
    calc _ ≤ Real.exp ‖x‖ ^ k * (n.factorial * Real.exp (-a * ‖x‖ ^ 2) * ((C + 1) * Real.exp ‖x‖ ^ l) ^ n) := by
          gcongr
          --> ⊢ ‖x‖ ≤ rexp ‖x‖
          · linarith
          --> ⊢ … ≤ ↑n.factorial * rexp (-a * ‖x‖ ^ 2) * ((C + 1) * rexp ‖x‖ ^ l) ^ n
          · refine h2.trans ?_; /-> ⊢ ↑n.factorial * rexp (-a * ‖x‖ ^ 2) * ((C + 1) * (1 + ‖x‖) ^ l) ^ n ≤ … -/ gcongr
      _ = n.factorial * (C + 1) ^ n * Real.exp ((k + l * n : ℕ) * ‖x‖ + -a * ‖x‖ ^ 2) := by
          rw [Real.exp_add, Real.exp_nat_mul, mul_pow]; /-> ⊢ rexp ‖x‖ ^ k * (↑n.factorial * rexp (-a * ‖x‖ ^ 2) * ((C + 1) ^ n * (rexp ‖x‖ ^ l) ^ n)) = ↑n.factorial * (C + 1) ^ n * (rexp ‖x‖ ^ (k + l * n) * rexp (-a * ‖x‖ ^ 2)) -/ ring
      _ ≤ _ := by
          gcongr
          --> ⊢ ↑(k + l * n) * ‖x‖ + -a * ‖x‖ ^ 2 ≤ ↑(k + l * n) ^ 2 / (4 * a)
          rw [le_div_iff₀ (by positivity)]
          --> ⊢ (↑(k + l * n) * ‖x‖ + -a * ‖x‖ ^ 2) * (4 * a) ≤ ↑(k + l * n) ^ 2
          nlinarith [sq_nonneg (((k + l * n : ℕ) : ℝ) - 2 * a * ‖x‖)]⟩
  exact ⟨(SchwartzMap.compSubConstCLM ℝ c f).postcompCLM Complex.ofRealCLM, fun x => rfl⟩

def gau (a : ℝ) (c : Space) : Sw := if h : 0 < a then (gs_schwartz h c).choose else 0
lemma gau_apply {a : ℝ} (h : 0 < a) (c x) : gau a c x = gs a c x := by
  rw [gau, dif_pos h]; /-> ⊢ ⋯.choose x = ↑(gs a c x) -/ exact (gs_schwartz h c).choose_spec x

def cj (f : Sw) : Sw := f.postcompCLM (Complex.conjCLE : ℂ →L[ℝ] ℂ)
@[simp] lemma cj_apply (f x) : cj f x = conj (f x) := rfl
def ml (f g : Sw) : Sw := SchwartzMap.pairing (ContinuousLinearMap.mul ℂ ℂ) f g
@[simp] lemma ml_apply (f g x) : ml f g x = f x * g x := rfl
lemma cj_gau (a c) : cj (gau a c) = gau a c := by
  ext x; by_cases h : 0 < a
  --> x : Space;  h : 0 < a  ⊢ (cj (gau a c)) x = (gau a c) x
  · simp [gau_apply h]
  --> x : Space;  h : ¬0 < a  ⊢ (cj (gau a c)) x = (gau a c) x
  · simp [gau, h]
lemma sw_bdd (f : Sw) : ∃ C, ∀ x, ‖f x‖ ≤ C := ⟨_, SchwartzMap.norm_le_seminorm ℝ f⟩

structure Ker where
  w : Space → ℝ
  meas : Measurable w
  nn : ∀ x, 0 ≤ w x
  rad : ∀ x y, ‖x‖ = ‖y‖ → w x = w y
  bd : ∃ v : Space → ℝ, Integrable v ∧ ∀ x, w x ≤ |v x| + (1 + ‖x‖)

lemma inv_bd (n : ℕ) (hn : n < 3) : ∃ v : Space → ℝ, Integrable v ∧ ∀ x : Space, 1 / ‖x‖ ^ n ≤ |v x| + (1 + ‖x‖) := by
  refine ⟨(Metric.ball 0 1).indicator (fun x => 1 / ‖x‖ ^ n), ?_, fun x => ?_⟩
  --> ⊢ Integrable ((Metric.ball 0 1).indicator fun x => 1 / ‖x‖ ^ n) volume
  · rw [integrable_indicator_iff measurableSet_ball]
    --> ⊢ IntegrableOn (fun x => 1 / ‖x‖ ^ n) (Metric.ball 0 1) volume
    refine integrableOn_ball_of_norm_le_rpow (C := 1) (α := n) (by simp) (by simpa using hn) (ae_of_all _ fun x => by simp) (Measurable.aestronglyMeasurable (by fun_prop))
  --> x : Space  ⊢ 1 / ‖x‖ ^ n ≤ |(Metric.ball 0 1).indicator (fun x => 1 / ‖x‖ ^ n) x| + (1 + ‖x‖)
  · by_cases h : ‖x‖ < 1
    --> h : ‖x‖ < 1
    · simp [h]; /-> ⊢ 0 ≤ 1 + ‖x‖ -/ positivity
    --> h : ¬‖x‖ < 1
    · simp [h]
      --> ⊢ (‖x‖ ^ n)⁻¹ ≤ 1 + ‖x‖
      have := inv_le_one_of_one_le₀ (one_le_pow₀ (n := n) (not_lt.1 h)); /-> this : (‖x‖ ^ n)⁻¹ ≤ 1 -/ linarith [norm_nonneg x]

def kS : Ker := ⟨fun _ => 1, by fun_prop, by simp, by simp, 0, integrable_zero _ _ _, by simp⟩
def kR : Ker := ⟨fun x => ‖x‖, by fun_prop, by simp, by simp, 0, integrable_zero _ _ _, by simp⟩
def kV : Ker := ⟨fun x => 1 / ‖x‖, by fun_prop, by simp, by simp, by simpa using inv_bd 1 (by simp)⟩
def kH : Ker := ⟨fun x => 1 / ‖x‖ ^ 2, by fun_prop, by simp, by simp, inv_bd 2 (by simp)⟩

lemma sw_int1 (f : Sw) : Integrable fun x => (1 + ‖x‖) * ‖f x‖ := by
  have := f.integrable.norm.add (f.integrable_pow_mul volume 1)
  --> this : Integrable ((fun a => ‖f a‖) + fun x => ‖x‖ ^ 1 * ‖f x‖) volume
  exact this.congr (ae_of_all _ fun x => by simp [add_mul])

lemma Ker.int0 (k : Ker) (f : Sw) : Integrable fun x => k.w x * f x := by
  obtain ⟨v, hv, h⟩ := k.bd
  --> v : Space → ℝ;  hv : Integrable v volume;  h : ∀ (x : Space), k.w x ≤ |v x| + (1 + ‖x‖)
  obtain ⟨C, hC⟩ := sw_bdd f
  --> C : ℝ;  hC : ∀ (x : Space), ‖f x‖ ≤ C
  have := k.meas; have := f.continuous
  --> this✝ : Measurable k.w;  this : Continuous ⇑f
  refine ((hv.abs.mul_const C).add (sw_int1 f)).mono' (Measurable.aestronglyMeasurable (by fun_prop)) (ae_of_all _ fun x => ?_)
  --> x : Space  ⊢ ‖↑(k.w x) * f x‖ ≤ ((fun x => |v x| * C) + fun x => (1 + ‖x‖) * ‖f x‖) x
  simp [abs_of_nonneg (k.nn x)]
  --> ⊢ k.w x * ‖f x‖ ≤ |v x| * C + (1 + ‖x‖) * ‖f x‖
  nlinarith [h x, hC x, abs_nonneg (v x), norm_nonneg (f x)]

lemma Ker.int1 (k : Ker) (R : Space) (f : Sw) : Integrable fun x => k.w (x - R) * f x := by
  simpa using (k.int0 (SchwartzMap.compSubConstCLM ℝ (-R) f)).comp_sub_right R

lemma Ker.int2 (k : Ker) (f g : Sw) : Integrable fun x : Space × Space => k.w (x.1 - x.2) * (f x.1 * g x.2) := by
  obtain ⟨v, hv, h⟩ := k.bd
  --> v : Space → ℝ;  hv : Integrable v volume;  h : ∀ (x : Space), k.w x ≤ |v x| + (1 + ‖x‖)
  obtain ⟨C, hC⟩ := sw_bdd f
  --> C : ℝ;  hC : ∀ (x : Space), ‖f x‖ ≤ C
  have := k.meas; have := f.continuous; have := g.continuous
  --> this✝¹ : Measurable k.w;  this✝ : Continuous ⇑f;  this : Continuous ⇑g
  have h1 := (g.integrable (μ := volume)).norm.convolution_integrand (ContinuousLinearMap.mul ℝ ℝ) hv.abs
  --> h1 : Integrable (fun p => ((ContinuousLinearMap.mul ℝ ℝ) ‖g p.2‖) |v (p.1 - p.2)|) (volume.prod volume)
  refine ((h1.mul_const C).add ((sw_int1 f).mul_prod (sw_int1 g))).mono' (Measurable.aestronglyMeasurable (by fun_prop)) (ae_of_all _ fun x => ?_)
  --> x : Space × Space
  --> ⊢ ‖…‖ ≤ ((fun x => ((ContinuousLinearMap.mul ℝ ℝ) ‖g x.2‖) |v (x.1 - x.2)| * C) + fun z => (1 + ‖z.1‖) * ‖f z.1‖ * ((1 + ‖z.2‖) * ‖g z.2‖)) x
  simp [abs_of_nonneg (k.nn _)]
  --> ⊢ k.w (x.1 - x.2) * (‖f x.1‖ * ‖g x.2‖) ≤ ‖g x.2‖ * |v (x.1 - x.2)| * C + (1 + ‖x.1‖) * ‖f x.1‖ * ((1 + ‖x.2‖) * ‖g x.2‖)
  have h2 : k.w (x.1 - x.2) ≤ |v (x.1 - x.2)| + (1 + ‖x.1‖) * (1 + ‖x.2‖) := by
    nlinarith [h (x.1 - x.2), norm_sub_le x.1 x.2, mul_nonneg (norm_nonneg x.1) (norm_nonneg x.2)]
  nlinarith [mul_le_mul_of_nonneg_right h2 (mul_nonneg (norm_nonneg (f x.1)) (norm_nonneg (g x.2))),
    mul_le_mul_of_nonneg_right (hC x.1) (mul_nonneg (abs_nonneg (v (x.1 - x.2))) (norm_nonneg (g x.2)))]

def mkForm {V X : Type} [AddCommGroup V] [Module ℂ V] [MeasureSpace X] (ev : V →ₗ[ℂ] X → ℂ) (w : X → ℝ)
    (h : ∀ f g, Integrable fun x => w x * (conj (ev f x) * ev g x)) : Form V :=
  LinearMap.mk₂'ₛₗ _ _ (fun f g => ∫ x, w x * (conj (ev f x) * ev g x))
    (fun f f' g => by rw [← integral_add (h _ _) (h _ _)]; congr 1; ext; simp; /-> x✝ : X  ⊢ ↑(w x✝) * (((starRingEnd ℂ) (ev f x✝) + (starRingEnd ℂ) (ev f' x✝)) * ev g x✝) = ↑(w x✝) * ((starRingEnd ℂ) (ev f x✝) * ev g x✝) + ↑(w x✝) * ((starRingEnd ℂ) (ev f' x✝) * ev g x✝) -/ ring)
    (fun c f g => by rw [← integral_smul]; congr 1; ext; simp; /-> x✝ : X  ⊢ ↑(w x✝) * ((starRingEnd ℂ) c * (starRingEnd ℂ) (ev f x✝) * ev g x✝) = (starRingEnd ℂ) c * (↑(w x✝) * ((starRingEnd ℂ) (ev f x✝) * ev g x✝)) -/ ring)
    (fun f f' g => by rw [← integral_add (h _ _) (h _ _)]; congr 1; ext; simp; /-> x✝ : X  ⊢ ↑(w x✝) * ((starRingEnd ℂ) (ev f x✝) * (ev f' x✝ + ev g x✝)) = ↑(w x✝) * ((starRingEnd ℂ) (ev f x✝) * ev f' x✝) + ↑(w x✝) * ((starRingEnd ℂ) (ev f x✝) * ev g x✝) -/ ring)
    (fun c f g => by rw [← integral_smul]; congr 1; ext; simp; /-> x✝ : X  ⊢ ↑(w x✝) * ((starRingEnd ℂ) (ev f x✝) * (c * ev g x✝)) = c * (↑(w x✝) * ((starRingEnd ℂ) (ev f x✝) * ev g x✝)) -/ ring)

def ev1 : Sw →ₗ[ℂ] Space → ℂ := ⟨⟨fun f => f, fun _ _ => rfl⟩, fun _ _ => rfl⟩
def wt (k : Ker) (R : Space) : Form Sw := mkForm ev1 (fun x => k.w (x - R)) fun f g => k.int1 R (ml (cj f) g)
lemma wt_apply (k R f g) : wt k R f g = ∫ x, k.w (x - R) * (conj (f x) * g x) := rfl
def ip : Form Sw := wt kS 0
lemma ip_apply (f g) : ip f g = ∫ x, conj (f x) * g x := by simp [ip, wt_apply, kS]
def dd (k : Fin 3) : Sw →ₗ[ℂ] Sw := (LineDeriv.lineDerivOpCLM ℂ Sw (EuclideanSpace.single k (1:ℝ) : Space)).toLinearMap
lemma dd_apply (k f x) : dd k f x = fderiv ℝ f x (EuclideanSpace.single k 1) := rfl
def pull (F : Form Sw) (L : Sw →ₗ[ℂ] Sw) : Form Sw := (F.comp L).compl₂ L
@[simp] lemma pull_apply (F L f g) : pull F L f g = F (L f) (L g) := rfl
def kin : Form Sw := (1 / 2 : ℂ) • ∑ k, pull ip (dd k)
lemma kin_apply (f g) : kin f g = 1 / 2 * ∑ k, ip (dd k f) (dd k g) := by simp [kin]
def ft : Sw →ₗ[ℂ] Sw := (SchwartzMap.fourierTransformCLM ℂ : Sw →L[ℂ] Sw).toLinearMap
def tinv : Form Sw := (1 / (2 * π ^ 2) : ℂ) • pull (wt kH 0) ft

abbrev Tw := Sw ⊗[ℂ] Sw
def ev2 : Tw →ₗ[ℂ] Space × Space → ℂ := TensorProduct.lift (LinearMap.mk₂ ℂ (fun (f g : Sw) (x : Space × Space) => f x.1 * g x.2)
  (by intros; ext; simp; ring) (by intros; ext; simp; ring) (by intros; ext; simp; ring) (by intros; ext; simp; /-> c✝ : ℂ;  m✝ n✝ : Sw;  x✝ : Space × Space  ⊢ m✝ x✝.1 * (c✝ * n✝ x✝.2) = c✝ * (m✝ x✝.1 * n✝ x✝.2) -/ ring))
@[simp] lemma ev2_tmul (f g : Sw) (x) : ev2 (f ⊗ₜ g) x = f x.1 * g x.2 := rfl
lemma w2_int (k : Ker) (s t : Tw) : Integrable fun x : Space × Space => k.w (x.1 - x.2) * (conj (ev2 s x) * ev2 t x) := by
  induction s using TensorProduct.induction_on with
  --> ⊢ Integrable (fun x => ↑(k.w (x.1 - x.2)) * ((starRingEnd ℂ) (ev2 0 x) * ev2 t x)) volume
  | zero => simp
  --> a b : Sw ⊗[ℂ] Sw
  --> ha : Integrable (fun x => ↑(k.w (x.1 - x.2)) * ((starRingEnd ℂ) (ev2 a x) * ev2 t x)) volume
  --> hb : Integrable (fun x => ↑(k.w (x.1 - x.2)) * ((starRingEnd ℂ) (ev2 b x) * ev2 t x)) volume
  --> ⊢ Integrable (fun x => ↑(k.w (x.1 - x.2)) * ((starRingEnd ℂ) (ev2 (a + b) x) * ev2 t x)) volume
  | add a b ha hb => exact (ha.add hb).congr (ae_of_all _ fun x => by simp; /-> x : Space × Space  ⊢ ↑(k.w (x.1 - x.2)) * ((starRingEnd ℂ) (ev2 a x) * ev2 t x) + ↑(k.w (x.1 - x.2)) * ((starRingEnd ℂ) (ev2 b x) * ev2 t x) = ↑(k.w (x.1 - x.2)) * (((starRingEnd ℂ) (ev2 a x) + (starRingEnd ℂ) (ev2 b x)) * ev2 t x) -/ ring)
  | tmul f g =>
    --> f g : Sw
    --> ⊢ Integrable (fun x => ↑(k.w (x.1 - x.2)) * ((starRingEnd ℂ) (ev2 (f ⊗ₜ[ℂ] g) x) * ev2 t x)) volume
    induction t using TensorProduct.induction_on with
    --> ⊢ Integrable (fun x => ↑(k.w (x.1 - x.2)) * ((starRingEnd ℂ) (ev2 (f ⊗ₜ[ℂ] g) x) * ev2 0 x)) volume
    | zero => simp
    --> a b : Sw ⊗[ℂ] Sw
    --> ha : Integrable (fun x => ↑(k.w (x.1 - x.2)) * ((starRingEnd ℂ) (ev2 (f ⊗ₜ[ℂ] g) x) * ev2 a x)) volume
    --> hb : Integrable (fun x => ↑(k.w (x.1 - x.2)) * ((starRingEnd ℂ) (ev2 (f ⊗ₜ[ℂ] g) x) * ev2 b x)) volume
    --> ⊢ Integrable (fun x => ↑(k.w (x.1 - x.2)) * ((starRingEnd ℂ) (ev2 (f ⊗ₜ[ℂ] g) x) * ev2 (a + b) x)) volume
    | add a b ha hb => exact (ha.add hb).congr (ae_of_all _ fun x => by simp; /-> x : Space × Space  ⊢ ↑(k.w (x.1 - x.2)) * ((starRingEnd ℂ) (f x.1) * (starRingEnd ℂ) (g x.2) * ev2 a x) + ↑(k.w (x.1 - x.2)) * ((starRingEnd ℂ) (f x.1) * (starRingEnd ℂ) (g x.2) * ev2 b x) = ↑(k.w (x.1 - x.2)) * ((starRingEnd ℂ) (f x.1) * (starRingEnd ℂ) (g x.2) * (ev2 a x + ev2 b x)) -/ ring)
    --> f' g' : Sw
    --> ⊢ Integrable (fun x => ↑(k.w (x.1 - x.2)) * ((starRingEnd ℂ) (ev2 (f ⊗ₜ[ℂ] g) x) * ev2 (f' ⊗ₜ[ℂ] g') x)) volume
    | tmul f' g' => exact (k.int2 (ml (cj f) f') (ml (cj g) g')).congr (ae_of_all _ fun x => by simp only [ml_apply, cj_apply, ev2_tmul, map_mul]; /-> x : Space × Space  ⊢ ↑(k.w (x.1 - x.2)) * ((starRingEnd ℂ) (f x.1) * f' x.1 * ((starRingEnd ℂ) (g x.2) * g' x.2)) = ↑(k.w (x.1 - x.2)) * ((starRingEnd ℂ) (f x.1) * (starRingEnd ℂ) (g x.2) * (f' x.1 * g' x.2)) -/ ring)
def w2 (k : Ker) : Form Tw := mkForm ev2 (fun x => k.w (x.1 - x.2)) (w2_int k)
lemma w2_apply (k s t) : w2 k s t = ∫ x : Space × Space, k.w (x.1 - x.2) * (conj (ev2 s x) * ev2 t x) := rfl
def B4 (k : Ker) (f g h l : Sw) : ℂ := ∫ x : Space × Space, k.w (x.1 - x.2) * ((f x.1 * g x.1) * (h x.2 * l x.2))
lemma w2_tmul (k) (f g h l : Sw) : w2 k (f ⊗ₜ g) (h ⊗ₜ l) = B4 k (cj f) h (cj g) l := by
  rw [w2_apply, B4]; congr 1; ext; simp only [cj_apply, ev2_tmul, map_mul]; /-> x✝ : Space × Space  ⊢ ↑(k.w (x✝.1 - x✝.2)) * ((starRingEnd ℂ) (f x✝.1) * (starRingEnd ℂ) (g x✝.2) * (h x✝.1 * l x✝.2)) = ↑(k.w (x✝.1 - x✝.2)) * ((starRingEnd ℂ) (f x✝.1) * h x✝.1 * ((starRingEnd ℂ) (g x✝.2) * l x✝.2)) -/ ring
lemma w2S_tmul (f g h l : Sw) : w2 kS (f ⊗ₜ g) (h ⊗ₜ l) = ip f h * ip g l := by
  rw [w2_tmul, B4, ip_apply, ip_apply, ← integral_prod_mul]; simp [kS]; /-> ⊢ ∫ (x : Space × Space), (starRingEnd ℂ) (f x.1) * h x.1 * ((starRingEnd ℂ) (g x.2) * l x.2) = ∫ (z : Space × Space), (starRingEnd ℂ) (f z.1) * h z.1 * ((starRingEnd ℂ) (g z.2) * l z.2) ∂volume.prod volume -/ rfl
lemma B4_12 (k f g h l) : B4 k f g h l = B4 k g f h l := by simp only [B4, mul_comm (f _)]
lemma B4_34 (k f g h l) : B4 k f g h l = B4 k f g l h := by simp only [B4, mul_comm (h _)]
lemma B4_sw (k f g h l) : B4 k f g h l = B4 k h l f g := by
  unfold B4; rw [Measure.volume_eq_prod, ← integral_prod_swap]; congr 1; ext x
  --> x : Space × Space
  --> ⊢ ↑(k.w (x.swap.1 - x.swap.2)) * (f x.swap.1 * g x.swap.1 * (h x.swap.2 * l x.swap.2)) = ↑(k.w (x.1 - x.2)) * (h x.1 * l x.1 * (f x.2 * g x.2))
  simp only [Prod.fst_swap, Prod.snd_swap, k.rad _ _ (norm_sub_rev x.2 x.1)]; /-> ⊢ ↑(k.w (x.1 - x.2)) * (f x.2 * g x.2 * (h x.1 * l x.1)) = … -/ ring

def Herm {V : Type} [AddCommGroup V] [Module ℂ V] (F : Form V) : Prop := ∀ f g, conj (F f g) = F g f
lemma Herm.re {V : Type} [AddCommGroup V] [Module ℂ V] {F : Form V} (h : Herm F) (f g) : (F f g).re = (F g f).re := by
  rw [← h f g]; rfl
lemma wt_herm (k R) : Herm (wt k R) := fun f g => by
  --> ⊢ (starRingEnd ℂ) (((wt k R) f) g) = ((wt k R) g) f
  rw [wt_apply, wt_apply, ← integral_conj]; /-> ⊢ ∫ (x : Space), (starRingEnd ℂ) (↑(k.w (x - R)) * ((starRingEnd ℂ) (f x) * g x)) = ∫ (x : Space), ↑(k.w (x - R)) * ((starRingEnd ℂ) (g x) * f x) -/ simp [mul_comm]
lemma w2_herm (k) : Herm (w2 k) := fun f g => by
  --> ⊢ (starRingEnd ℂ) (((w2 k) f) g) = ((w2 k) g) f
  rw [w2_apply, w2_apply, ← integral_conj]; /-> ⊢ ∫ (x : Space × Space), (starRingEnd ℂ) (↑(k.w (x.1 - x.2)) * ((starRingEnd ℂ) (ev2 f x) * ev2 g x)) = ∫ (x : Space × Space), ↑(k.w (x.1 - x.2)) * ((starRingEnd ℂ) (ev2 g x) * ev2 f x) -/ simp [mul_comm]
lemma ip_herm : Herm ip := wt_herm _ _
lemma kin_herm : Herm kin := fun f g => by simp [kin_apply, ip_herm _ _, map_ofNat]
lemma tinv_herm : Herm tinv := fun f g => by simp [tinv, wt_herm _ _ _ _, map_ofNat]

lemma int_re {X : Type} [MeasureSpace X] {f : X → ℂ} (h : Integrable f) : (∫ x, f x).re = ∫ x, (f x).re := (integral_re h).symm

lemma amgm_int {X : Type} [MeasureSpace X] {f g : X → ℂ} {a b : X → ℝ} (h : ∀ᵐ x, 0 < a x ∧ a x * b x = 1)
    (h1 : Integrable fun x => a x * (conj (f x) * f x)) (h2 : Integrable fun x => b x * (conj (g x) * g x))
    (h3 : Integrable fun x => (1:ℝ) * (conj (g x) * f x)) :
    2 * (∫ x, (1:ℝ) * (conj (g x) * f x)).re ≤ (∫ x, a x * (conj (f x) * f x)).re + (∫ x, b x * (conj (g x) * g x)).re := by
  rw [← Complex.add_re, ← integral_add h1 h2, int_re h3, int_re (h1.fun_add h2), ← integral_const_mul]
  --> ⊢ ∫ (a : X), 2 * (↑1 * ((starRingEnd ℂ) (g a) * f a)).re ≤ ∫ (x : X), (… + …).re
  refine integral_mono_ae (h3.re.const_mul 2) (h1.add h2).re ?_
  --> ⊢ (fun a => …) ≤ᵐ[volume] fun x => …
  filter_upwards [h] with x ⟨ha, hb⟩
  --> x : X;  ha : 0 < a x;  hb : a x * b x = 1  ⊢ 2 * (↑1 * ((starRingEnd ℂ) (g x) * f x)).re ≤ …
  simp
  --> ⊢ 2 * ((g x).re * (f x).re + (g x).im * (f x).im) ≤ a x * ((f x).re * (f x).re + (f x).im * (f x).im) + b x * ((g x).re * (g x).re + (g x).im * (g x).im)
  refine le_of_mul_le_mul_left ?_ ha
  --> ⊢ a x * (2 * …) ≤ a x * (… + …)
  linear_combination sq_nonneg (a x * (f x).re - (g x).re) + sq_nonneg (a x * (f x).im - (g x).im) - ((g x).re ^ 2 + (g x).im ^ 2) * hb

lemma ae_ne (R : Space) : ∀ᵐ x : Space, 0 < ‖x - R‖ := …  -- left out, as it's much like another proof

lemma baz1 (R f g) : 2 * (ip g f).re ≤ (wt kV R f f).re + (wt kR R g g).re := by
  refine amgm_int (a := fun x => kV.w (x - R)) (b := fun x => kR.w (x - R)) ?_ (kV.int1 R (ml (cj f) f)) (kR.int1 R (ml (cj g) g)) (kS.int1 R (ml (cj g) f))
  --> ⊢ ∀ᵐ (x : Space), 0 < kV.w (x - R) ∧ kV.w (x - R) * kR.w (x - R) = 1
  filter_upwards [ae_ne R] with x hx
  --> x : Space;  hx : 0 < ‖x - R‖
  exact ⟨one_div_pos.2 hx, one_div_mul_cancel hx.ne'⟩

lemma baz2 (f g) : 2 * (w2 kS g f).re ≤ (w2 kV f f).re + (w2 kR g g).re := by
  refine amgm_int (a := fun x : Space × Space => kV.w (x.1 - x.2)) (b := fun x => kR.w (x.1 - x.2)) ?_ (w2_int _ _ _) (w2_int _ _ _) (w2_int kS _ _)
  --> ⊢ ∀ᵐ (x : Space × Space), 0 < kV.w (x.1 - x.2) ∧ kV.w (x.1 - x.2) * kR.w (x.1 - x.2) = 1
  have : ∀ᵐ x : Space × Space, 0 < ‖x.1 - x.2‖ := by
    rw [Measure.volume_eq_prod, Measure.ae_prod_iff_ae_ae (measurableSet_lt (by fun_prop) (by fun_prop))]
    --> ⊢ ∀ᵐ (x : Space) (y : Space), 0 < ‖(x, y).1 - (x, y).2‖
    exact ae_of_all _ fun x => by simpa only [norm_sub_rev] using ae_ne x
  filter_upwards [this] with x hx
  --> x : Space × Space;  hx : 0 < ‖x.1 - x.2‖
  exact ⟨one_div_pos.2 hx, one_div_mul_cancel hx.ne'⟩

lemma ip_ft (f g) : ip (ft f) (ft g) = ip f g := by
  have := SchwartzMap.integral_inner_fourier_fourier f g
  --> this : ∫ (ξ : Space), inner ℂ ((FourierTransform.fourier f) ξ) ((FourierTransform.fourier g) ξ) = ∫ (x : Space), inner ℂ (f x) (g x)
  simp only [RCLike.inner_apply'] at this
  --> this : ∫ (ξ : Space), (starRingEnd ℂ) ((FourierTransform.fourier f) ξ) * (FourierTransform.fourier g) ξ = ∫ (x : Space), (starRingEnd ℂ) (f x) * g x
  rw [ip_apply, ip_apply]; /-> ⊢ ∫ (x : Space), (starRingEnd ℂ) ((ft f) x) * (ft g) x = ∫ (x : Space), (starRingEnd ℂ) (f x) * g x -/ exact this

lemma nsq (x : Space) : ‖x‖ ^ 2 = x 0 ^ 2 + x 1 ^ 2 + x 2 ^ 2 := by
  simp [EuclideanSpace.norm_sq_eq, Fin.sum_univ_three]

lemma ft_dd (k f x) : ft (dd k f) x = 2 * π * Complex.I * (x k * ft f x) := by
  have h := congrArg (· x) (SchwartzMap.fourier_lineDerivOp_eq f (EuclideanSpace.single k (1:ℝ) : Space))
  --> h : (FourierTransform.fourier (LineDeriv.lineDerivOp (EuclideanSpace.single k 1) f)) x = ((2 * ↑π * Complex.I) • (SchwartzMap.smulLeftCLM ℂ fun x => inner ℝ x (EuclideanSpace.single k 1)) (FourierTransform.fourier f)) x
  have : (inner ℝ · (EuclideanSpace.single k (1:ℝ) : Space)).HasTemperateGrowth := ((innerSL ℝ).flip _).hasTemperateGrowth
  refine h.trans ?_
  --> ⊢ ((2 * ↑π * Complex.I) • (SchwartzMap.smulLeftCLM ℂ fun x => inner ℝ x (EuclideanSpace.single k 1)) (FourierTransform.fourier f)) x = …
  simp only [SchwartzMap.smul_apply, SchwartzMap.smulLeftCLM_apply_apply this]
  --> ⊢ (2 * ↑π * Complex.I) • … • (FourierTransform.fourier f) x = …
  simp only [EuclideanSpace.inner_single_right, one_mul]; /-> ⊢ (2 * ↑π * Complex.I) • (starRingEnd ℝ) (x.ofLp k) • (FourierTransform.fourier f) x = … -/ rfl

lemma bazT (f g) : 2 * (ip g f).re ≤ (kin f f).re + (tinv g g).re := by
  have e1 (x : Space) : ((2 * π ^ 2 * ‖x‖ ^ 2 : ℝ) : ℂ) * (conj (ft f x) * ft f x) = 1 / 2 * ∑ k, conj (ft (dd k f) x) * ft (dd k f) x := by
    simp only [nsq, Fin.sum_univ_three, ft_dd, map_mul, map_ofNat, Complex.conj_ofReal, Complex.conj_I]; push_cast; ring_nf; simp only [Complex.I_sq]; ring
  have e2 (x : Space) : ((1 / (2 * π ^ 2) * kH.w (x - 0) : ℝ) : ℂ) * (conj (ft g x) * ft g x) = 1 / (2 * π ^ 2) * (kH.w (x - 0) * (conj (ft g x) * ft g x)) := by
    push_cast; /-> ⊢ 1 / (2 * ↑π ^ 2) * ↑(kH.w (x - 0)) * … = … -/ ring
  have hi (k) : Integrable fun x => conj (ft (dd k f) x) * ft (dd k f) x := (ml (cj (ft (dd k f))) (ft (dd k f))).integrable
  have := amgm_int (f := ft f) (g := ft g) (a := fun x => 2 * π ^ 2 * ‖x‖ ^ 2) (b := fun x => 1 / (2 * π ^ 2) * kH.w (x - 0)) (by
    --> ⊢ ∀ᵐ (x : Space), 0 < 2 * π ^ 2 * ‖x‖ ^ 2 ∧ 2 * π ^ 2 * ‖x‖ ^ 2 * (1 / (2 * π ^ 2) * kH.w (x - 0)) = 1
    filter_upwards [ae_ne 0] with x hx
    --> x : Space;  hx : 0 < ‖x - 0‖
    simp only [sub_zero, kH] at *
    --> e2 : ∀ (x : Space), ↑(1 / (2 * π ^ 2) * (1 / ‖x‖ ^ 2)) * … = 1 / (2 * ↑π ^ 2) * (↑(1 / ‖x‖ ^ 2) * …)
    --> hx : 0 < ‖x‖  ⊢ 0 < 2 * π ^ 2 * ‖x‖ ^ 2 ∧ 2 * π ^ 2 * ‖x‖ ^ 2 * (1 / (2 * π ^ 2) * (1 / ‖x‖ ^ 2)) = 1
    exact ⟨by positivity, by field_simp⟩)
    (by simp only [e1]; /-> ⊢ Integrable (fun x => 1 / 2 * ∑ k, (starRingEnd ℂ) ((ft ((dd k) f)) x) * (ft ((dd k) f)) x) volume -/ exact (integrable_finset_sum _ fun k _ => hi k).const_mul _)
    (by simp only [e2]; exact (kH.int1 0 (ml (cj (ft g)) (ft g))).const_mul _) (kS.int0 (ml (cj (ft g)) (ft f)))
  --> this : 2 * (∫ (x : Space), ↑1 * ((starRingEnd ℂ) ((ft g) x) * (ft f) x)).re ≤ (∫ (x : Space), ↑(2 * π ^ 2 * ‖x‖ ^ 2) * ((starRingEnd ℂ) ((ft f) x) * (ft f) x)).re + (∫ (x : Space), ↑(1 / (2 * π ^ 2) * kH.w (x - 0)) * ((starRingEnd ℂ) ((ft g) x) * (ft g) x)).re
  simp only [e1, e2, integral_const_mul, integral_finset_sum _ fun k _ => hi k, ← ip_apply, ip_ft, ← kin_apply, Complex.ofReal_one, one_mul] at this
  --> this : 2 * ((ip g) f).re ≤ ((kin f) f).re + (1 / (2 * ↑π ^ 2) * ∫ (a : Space), ↑(kH.w (a - 0)) * ((starRingEnd ℂ) ((ft g) a) * (ft g) a)).re
  exact this
end

/-! ## Gaussian integrals -/
noncomputable section
open MeasureTheory Finset ComplexConjugate
open scoped TensorProduct Real

def gm (p : ℝ) : ℝ := √(π / p) ^ 3
lemma gm_pos {p} (h : 0 < p) : 0 < gm p := by unfold gm; positivity
lemma gm_rpow {p : ℝ} (h : 0 < p) : (π / p) ^ (3 / 2 : ℝ) = gm p := by
  rw [gm, Real.sqrt_eq_rpow, ← Real.rpow_natCast, ← Real.rpow_mul (by positivity)]; norm_num
lemma gs_integral {p} (h : 0 < p) (c) : ∫ x, gs p c x = gm p := by
  unfold gs
  rw [integral_sub_right_eq_self (fun x : Space => Real.exp (-p * ‖x‖ ^ 2)), GaussianFourier.integral_rexp_neg_mul_sq_norm h, ← gm_rpow h]; simp
lemma gs_int {p} (h : 0 < p) (c) : Integrable (gs p c) := Integrable.of_integral_ne_zero (by rw [gs_integral h]; exact (gm_pos h).ne')
def mid (a b : ℝ) (A B : Space) : Space := (a / (a + b)) • A + (b / (a + b)) • B
lemma gs_mul {a b : ℝ} (h : 0 < a + b) (A B x) : gs a A x * gs b B x = gs (a * b / (a + b)) B A * gs (a + b) (mid a b A B) x := by
  simp only [gs, ← Real.exp_add, nsq, mid]; congr 1; simp; field_simp; ring
lemma gs_mul_int {a b : ℝ} (h : 0 < a + b) (A B) : ∫ x, gs a A x * gs b B x = gs (a * b / (a + b)) B A * gm (a + b) := by
  simp only [gs_mul h A B, integral_const_mul, gs_integral h]
def F0 (x : ℝ) : ℝ := ∫ t in (0:ℝ)..1, Real.exp (-x * t ^ 2)

lemma fub {E : Type} [NormedAddCommGroup E] [NormedSpace ℝ E] [CompleteSpace E] {w : Space → ℝ} {f : Space → E} (k : ℝ → Space → ℝ)
    (hk : Continuous fun p : Space × ℝ => k p.2 p.1) (hf : Continuous f) (h0 : ∀ t > 0, ∀ x, 0 ≤ k t x)
    (hw : ∀ x, 0 < ‖x‖ → ∫ t in Set.Ioi 0, k t x = w x) (hp : ∀ x, 0 < ‖x‖ → 0 < w x) (hi : Integrable fun x => w x • f x) :
    ∫ x, w x • f x = ∫ t in Set.Ioi 0, ∫ x, k t x • f x := by
  have ha := ae_ne 0; simp only [sub_zero] at ha
  --> ha : ∀ᵐ (x : Space), 0 < ‖x‖
  rw [← integral_integral_swap]
  --> ⊢ ∫ (x : Space), w x • f x = ∫ (x : Space), ∫ (y : ℝ) in Set.Ioi 0, k y x • f x
  · refine integral_congr_ae ?_
    --> ⊢ (fun x => w x • f x) =ᵐ[volume] fun x => ∫ (y : ℝ) in Set.Ioi 0, k y x • f x
    filter_upwards [ha] with x hx; /-> x : Space;  hx : 0 < ‖x‖  ⊢ w x • f x = ∫ (y : ℝ) in Set.Ioi 0, k y x • f x -/ rw [integral_smul_const, hw x hx]
  --> ⊢ Integrable (Function.uncurry fun x t => k t x • f x) (volume.prod (volume.restrict (Set.Ioi 0)))
  · refine (integrable_prod_iff (hk.smul (hf.comp continuous_fst)).aestronglyMeasurable).2 ⟨?_, hi.norm.congr ?_⟩
    --> ⊢ ∀ᵐ (x : Space), Integrable (fun y => ((fun p => k p.2 p.1) • f ∘ Prod.fst) (x, y)) (volume.restrict (Set.Ioi 0))
    · filter_upwards [ha] with x hx
      --> x : Space;  hx : 0 < ‖x‖
      exact (Integrable.of_integral_ne_zero (by rw [hw x hx]; exact (hp x hx).ne' : ∫ t in Set.Ioi 0, k t x ≠ 0)).smul_const (f x)
    --> ⊢ (fun a => ‖w a • f a‖) =ᵐ[volume] fun x => ∫ (y : ℝ) in Set.Ioi 0, ‖((fun p => k p.2 p.1) • f ∘ Prod.fst) (x, y)‖ ∂volume
    · filter_upwards [ha] with x hx
      --> x : Space;  hx : 0 < ‖x‖
      --> ⊢ ‖w x • f x‖ = ∫ (y : ℝ) in Set.Ioi 0, ‖((fun p => k p.2 p.1) • f ∘ Prod.fst) (x, y)‖ ∂volume
      rw [norm_smul, Real.norm_of_nonneg (hp x hx).le, ← hw x hx, ← integral_mul_const]
      --> ⊢ ∫ (a : ℝ) in Set.Ioi 0, k a x * ‖f x‖ = …
      refine setIntegral_congr_fun measurableSet_Ioi fun t ht => ?_
      --> t : ℝ;  ht : t ∈ Set.Ioi 0  ⊢ k t x * ‖f x‖ = ‖((fun p => k p.2 p.1) • f ∘ Prod.fst) (x, t)‖
      simp [norm_smul, abs_of_nonneg (h0 t ht x)]

lemma sq_deriv {p : ℝ} (hp : 0 < p) (t : ℝ) : HasDerivAt (fun t => √(p + t ^ 2)) (t / √(p + t ^ 2)) t := by
  refine (((hasDerivAt_pow 2 t).const_add p).sqrt (by positivity)).congr_deriv ?_
  simp; field_simp

open Filter in
lemma subst1 {p : ℝ} (hp : 0 < p) (f : ℝ → ℝ) (hf : Continuous f) (h0 : ∀ t, 0 ≤ f (t / √(p + t ^ 2))) :
    ∫ t in Set.Ioi 0, f (t / √(p + t ^ 2)) * (p / √(p + t ^ 2) ^ 3) = ∫ u in (0:ℝ)..1, f u := …  -- left out, as it's proved elsewhere

open Filter in
lemma subst2 {p : ℝ} (hp : 0 < p) (f : ℝ → ℝ) (hf : Continuous f) (h0 : ∀ t, 0 ≤ f t) :
    ∫ t in Set.Ioi 0, f (√p / √(p + t ^ 2)) * (√p * t / √(p + t ^ 2) ^ 3) = ∫ u in (0:ℝ)..1, f u := by
  have hd (u) := (hf.integral_hasStrictDerivAt 0 u).hasDerivAt
  --> hd : ∀ (u : ℝ), HasDerivAt (fun u => ∫ (x : ℝ) in 0..u, f x) (f u) u
  rw [integral_Ioi_of_hasDerivAt_of_nonneg' (g := fun t => -∫ u in (0:ℝ)..(√p / √(p + t ^ 2)), f u) (l := -∫ u in (0:ℝ)..0, f u)]
  --> ⊢ (-∫ (u : ℝ) in 0..0, f u) - -∫ (u : ℝ) in 0..√p / √(p + 0 ^ 2), f u = ∫ (u : ℝ) in 0..1, f u
  · simp [(Real.sqrt_pos.2 hp).ne']
  --> ⊢ ∀ x ∈ Set.Ici 0, HasDerivAt (fun t => -∫ (u : ℝ) in 0..√p / √(p + t ^ 2), f u) (f (√p / √(p + x ^ 2)) * (√p * x / √(p + x ^ 2) ^ 3)) x
  · intro t _
    --> t : ℝ;  a✝ : t ∈ Set.Ici 0  ⊢ HasDerivAt … (f (√p / √(p + t ^ 2)) * (√p * t / √(p + t ^ 2) ^ 3)) t
    have h : 0 < √(p + t ^ 2) := by positivity
    refine ((hd _).comp t ((hasDerivAt_const t √p).fun_div (sq_deriv hp t) h.ne')).neg.congr_deriv ?_
    --> ⊢ -(f (√p / √(p + t ^ 2)) * ((0 * √(p + t ^ 2) - √p * (t / √(p + t ^ 2))) / √(p + t ^ 2) ^ 2)) = f (√p / √(p + t ^ 2)) * (√p * t / √(p + t ^ 2) ^ 3)
    field_simp; /-> ⊢ -(f (√p / √(p + t ^ 2)) * (√(p + t ^ 2) ^ 2 * 0 - √p * t)) = √p * t * f (√p / √(p + t ^ 2)) -/ ring
  --> ⊢ ∀ x ∈ Set.Ioi 0, 0 ≤ f (√p / √(p + x ^ 2)) * (√p * x / √(p + x ^ 2) ^ 3)
  · intro t (ht : 0 < t); /-> t : ℝ;  ht : 0 < t  ⊢ 0 ≤ f (√p / √(p + t ^ 2)) * (√p * t / √(p + t ^ 2) ^ 3) -/ exact mul_nonneg (h0 _) (by positivity)
  --> ⊢ Tendsto (fun t => -∫ (u : ℝ) in 0..√p / √(p + t ^ 2), f u) atTop (nhds (-∫ (u : ℝ) in 0..0, f u))
  · exact ((hd 0).continuousAt.tendsto.comp (tendsto_const_nhds.div_atTop (Real.tendsto_sqrt_atTop.comp (tendsto_atTop_add_const_left _ p (tendsto_pow_atTop two_ne_zero))))).neg

lemma coul_rep (x : Space) (h : 0 < ‖x‖) : ∫ t in Set.Ioi (0:ℝ), gs (t ^ 2) 0 x = √π / ‖x‖ / 2 := by
  have := integral_gaussian_Ioi (‖x‖ ^ 2)
  --> this : ∫ (x_1 : ℝ) in Set.Ioi 0, rexp (-‖x‖ ^ 2 * x_1 ^ 2) = √(π / ‖x‖ ^ 2) / 2
  rw [Real.sqrt_div Real.pi_pos.le, Real.sqrt_sq h.le] at this
  --> this : ∫ (x_1 : ℝ) in Set.Ioi 0, rexp (-‖x‖ ^ 2 * x_1 ^ 2) = √π / ‖x‖ / 2
  rw [← this]; /-> ⊢ ∫ (t : ℝ) in Set.Ioi 0, gs (t ^ 2) 0 x = ∫ (x_1 : ℝ) in Set.Ioi 0, rexp (-‖x‖ ^ 2 * x_1 ^ 2) -/ simp [gs, mul_comm]

lemma Ker.gint (k : Ker) {p} (hp : 0 < p) (c) : Integrable fun x => k.w x * gs p c x := by
  simpa [gau_apply hp] using (k.int0 (gau p c)).re

def Smear (k : Ker) (K : ℝ → ℝ → ℝ) : Prop := ∀ p > 0, ∀ c, ∫ x, k.w x * gs p c x = gm p * K p (‖c‖ ^ 2)
def KV (p d : ℝ) : ℝ := 2 / √π * √p * F0 (p * d)
def KR (p d : ℝ) : ℝ := ((1 + 2 * (p * d)) * F0 (p * d) + Real.exp (-(p * d))) / (√π * √p)

lemma smearS : Smear kS (fun _ _ => 1) := fun p hp c => by simp [kS, gs_integral hp]
lemma gs_sub {p : ℝ} (hp : 0 < p) (t : ℝ) (c : Space) : gs (t ^ 2 * p / (t ^ 2 + p)) c 0 = Real.exp (-(p * ‖c‖ ^ 2) * (t / √(p + t ^ 2)) ^ 2) := by
  rw [gs, div_pow, Real.sq_sqrt (by positivity)]; congr 1; simp; /-> ⊢ t ^ 2 * p / (t ^ 2 + p) * ‖c‖ ^ 2 = p * ‖c‖ ^ 2 * (t ^ 2 / (p + t ^ 2)) -/ ring
lemma gm_eq (p) : gm p = √π ^ 3 / √p ^ 3 := by rw [gm, Real.sqrt_div Real.pi_pos.le, div_pow]

lemma smearV : Smear kV KV := fun p hp c => by
  --> ⊢ ∫ (x : Space), kV.w x * gs p c x = gm p * KV p (‖c‖ ^ 2)
  have := fub (w := kV.w) (f := gs p c) (fun t x => 2 / √π * gs (t ^ 2) 0 x) (by unfold gs; fun_prop) (by fun_prop)
    (by intros; unfold gs; positivity) (fun x h => by rw [integral_const_mul, coul_rep x h]; simp only [kV]; field_simp) (fun x h => one_div_pos.2 h) (kV.gint hp c)
  --> this : ∫ (x : Space), kV.w x • gs p c x = ∫ (t : ℝ) in Set.Ioi 0, ∫ (x : Space), (2 / √π * gs (t ^ 2) 0 x) • gs p c x
  refine this.trans ?_
  --> ⊢ ∫ (t : ℝ) in Set.Ioi 0, ∫ (x : Space), (2 / √π * gs (t ^ 2) 0 x) • gs p c x = gm p * KV p (‖c‖ ^ 2)
  rw [KV, F0, ← subst1 hp _ (by fun_prop) (fun _ => by positivity), ← integral_const_mul, ← integral_const_mul]
  --> ⊢ … = ∫ (a : ℝ) in Set.Ioi 0, gm p * (2 / √π * √p * (rexp (-(p * ‖c‖ ^ 2) * (a / √(p + a ^ 2)) ^ 2) * (p / √(p + a ^ 2) ^ 3)))
  congr 1; ext t
  --> t : ℝ
  --> ⊢ … = gm p * (2 / √π * √p * (rexp (-(p * ‖c‖ ^ 2) * (t / √(p + t ^ 2)) ^ 2) * (p / √(p + t ^ 2) ^ 3)))
  simp only [smul_eq_mul, mul_assoc, integral_const_mul]
  --> ⊢ 2 / √π * ∫ (a : Space), gs (t ^ 2) 0 a * gs p c a = gm p * (2 / √π * (√p * …))
  rw [gs_mul_int (by positivity), gs_sub hp, gm_eq, gm_eq, add_comm (t ^ 2)]
  --> ⊢ 2 / √π * (… * (√π ^ 3 / √(p + t ^ 2) ^ 3)) = √π ^ 3 / √p ^ 3 * (2 / √π * (√p * (rexp (-(p * ‖c‖ ^ 2) * (t / √(p + t ^ 2)) ^ 2) * (p / √(p + t ^ 2) ^ 3))))
  field_simp; /-> ⊢ √p ^ 2 = p -/ rw [Real.sq_sqrt hp.le]

lemma mom2 {p s : ℝ} (hp : 0 < p) (hs : 0 < s) (c : Space) : ∫ x, ‖x‖ ^ 2 * (gs s 0 x * gs p c x) =
    gs (s * p / (s + p)) c 0 * gm (s + p) * (3 / 2 / (s + p) + ‖c‖ ^ 2 * (p / (s + p)) ^ 2) := by
  have h1 := (hasDerivAt_integral_of_dominated_loc_of_deriv_le (μ := volume) (F := fun s x => gs s 0 x * gs p c x) (x₀ := s)
    (F' := fun s x => -(‖x‖ ^ 2 * (gs s 0 x * gs p c x))) (bound := fun x => 2 / s * gs p c x) (Ioi_mem_nhds (half_lt_self hs))
    (.of_forall fun _ => Continuous.aestronglyMeasurable (by fun_prop))
    (by simp only [gs_mul (add_pos hs hp)]; /-> ⊢ Integrable (fun x => gs (s * p / (s + p)) c 0 * gs (s + p) (mid s p 0 c) x) volume -/ exact (gs_int (add_pos hs hp) _).const_mul _)
    (Continuous.aestronglyMeasurable (by fun_prop)) (ae_of_all _ fun x u (hu : s / 2 < u) => by
      --> x : Space;  u : ℝ;  hu : s / 2 < u  ⊢ ‖-(‖x‖ ^ 2 * (gs u 0 x * gs p c x))‖ ≤ 2 / s * gs p c x
      rw [norm_neg, Real.norm_of_nonneg (by unfold gs; positivity), ← mul_assoc]
      --> ⊢ ‖x‖ ^ 2 * gs u 0 x * gs p c x ≤ 2 / s * gs p c x
      refine mul_le_mul_of_nonneg_right ?_ (gs_pos _ _ _).le
      --> ⊢ ‖x‖ ^ 2 * gs u 0 x ≤ 2 / s
      rw [gs, sub_zero, neg_mul, Real.exp_neg, ← div_eq_mul_inv, div_le_div_iff₀ (by positivity) hs]
      --> ⊢ ‖x‖ ^ 2 * s ≤ 2 * rexp (u * ‖x‖ ^ 2)
      nlinarith [Real.add_one_le_exp (u * ‖x‖ ^ 2), sq_nonneg ‖x‖]) ((gs_int hp c).const_mul _)
    (ae_of_all _ fun x u _ => ((((hasDerivAt_neg' u).mul_const (‖x - 0‖ ^ 2)).exp).mul_const (gs p c x)).congr_deriv (by simp [gs]; ring))).2
  --> h1 : HasDerivAt (fun n => ∫ (a : Space), gs n 0 a * gs p c a) (∫ (a : Space), -(‖a‖ ^ 2 * (gs s 0 a * gs p c a))) s
  have ha := (hasDerivAt_id' s).add_const p
  --> ha : HasDerivAt (fun x => x + p) 1 s
  have hq : 0 < s + p := by positivity
  have h2 := ((((hasDerivAt_id' s).mul_const p).fun_div ha hq.ne').fun_neg.mul_const (‖0 - c‖ ^ 2)).exp.fun_mul
    ((hasDerivAt_const s (√π ^ 3)).fun_div ((ha.sqrt hq.ne').fun_pow 3) (by positivity))
  --> h2 : HasDerivAt (fun i => rexp (-(i * p / (i + p)) * ‖0 - c‖ ^ 2) * (√π ^ 3 / √(i + p) ^ 3)) (rexp (-(s * p / (s + p)) * ‖0 - c‖ ^ 2) * (-((1 * p * (s + p) - s * p * 1) / (s + p) ^ 2) * ‖0 - c‖ ^ 2) * (√π ^ 3 / √(s + p) ^ 3) + rexp (-(s * p / (s + p)) * ‖0 - c‖ ^ 2) * ((0 * √(s + p) ^ 3 - √π ^ 3 * (↑3 * √(s + p) ^ (3 - 1) * (1 / (2 * √(s + p))))) / (√(s + p) ^ 3) ^ 2)) s
  have := h1.unique (h2.congr_of_eventuallyEq (by
    --> ⊢ (fun n => ∫ (a : Space), gs n 0 a * gs p c a) =ᶠ[nhds s] fun i => rexp (-(i * p / (i + p)) * ‖0 - c‖ ^ 2) * (√π ^ 3 / √(i + p) ^ 3)
    filter_upwards [Ioi_mem_nhds hs] with u (hu : 0 < u)
    --> u : ℝ;  hu : 0 < u
    --> ⊢ ∫ (a : Space), gs u 0 a * gs p c a = rexp (-(u * p / (u + p)) * ‖0 - c‖ ^ 2) * (√π ^ 3 / √(u + p) ^ 3)
    rw [gs_mul_int (by positivity), gm_eq]; /-> ⊢ gs (u * p / (u + p)) c 0 * (√π ^ 3 / √(u + p) ^ 3) = … -/ rfl))
  --> this : ∫ (a : Space), -(‖a‖ ^ 2 * (gs s 0 a * gs p c a)) = rexp (-(s * p / (s + p)) * ‖0 - c‖ ^ 2) * (-((1 * p * (s + p) - s * p * 1) / (s + p) ^ 2) * ‖0 - c‖ ^ 2) * (√π ^ 3 / √(s + p) ^ 3) + rexp (-(s * p / (s + p)) * ‖0 - c‖ ^ 2) * ((0 * √(s + p) ^ 3 - √π ^ 3 * (↑3 * √(s + p) ^ (3 - 1) * (1 / (2 * √(s + p))))) / (√(s + p) ^ 3) ^ 2)
  rw [integral_neg, neg_eq_iff_eq_neg] at this
  --> this : ∫ (a : Space), ‖a‖ ^ 2 * (gs s 0 a * gs p c a) = -(… + …)
  rw [this, gs, gm_eq]; simp only [zero_sub, norm_neg]
  --> ⊢ -(rexp (-(s * p / (s + p)) * ‖c‖ ^ 2) * (-((1 * p * (s + p) - s * p * 1) / (s + p) ^ 2) * ‖c‖ ^ 2) * (√π ^ 3 / √(s + p) ^ 3) + rexp (-(s * p / (s + p)) * ‖c‖ ^ 2) * ((0 * √(s + p) ^ 3 - √π ^ 3 * (↑3 * √(s + p) ^ (3 - 1) * (1 / (2 * √(s + p))))) / (√(s + p) ^ 3) ^ 2)) = rexp (-(s * p / (s + p)) * ‖c‖ ^ 2) * (√π ^ 3 / √(s + p) ^ 3) * …
  generalize Real.exp _ = e
  --> e : ℝ  ⊢ -(e * … * (√π ^ 3 / √(s + p) ^ 3) + e * …) = e * (√π ^ 3 / √(s + p) ^ 3) * …
  obtain ⟨q, hq', h⟩ : ∃ q, 0 < q ∧ s + p = q ^ 2 := ⟨√(s + p), by positivity, (Real.sq_sqrt hq.le).symm⟩
  rw [h, Real.sqrt_sq hq'.le, eq_sub_of_add_eq h]; norm_num; field_simp; /-> ⊢ e * (3 * q ^ 2 + 2 * p * (q ^ 2 - (q ^ 2 - p)) * ‖c‖ ^ 2) = e * (3 * q ^ 2 + 2 * p ^ 2 * ‖c‖ ^ 2) -/ ring

lemma smearR : Smear kR KR := fun p hp c => by
  --> ⊢ ∫ (x : Space), kR.w x * gs p c x = gm p * KR p (‖c‖ ^ 2)
  have := fub (w := kR.w) (f := gs p c) (fun t x => 2 / √π * ‖x‖ ^ 2 * gs (t ^ 2) 0 x) (by unfold gs; fun_prop) (by fun_prop)
    (by intros; unfold gs; positivity) (fun x h => by rw [integral_const_mul, coul_rep x h]; simp only [kR]; field_simp) (fun x h => h) (kR.gint hp c)
  --> this : ∫ (x : Space), kR.w x • gs p c x = ∫ (t : ℝ) in Set.Ioi 0, ∫ (x : Space), (2 / √π * ‖x‖ ^ 2 * gs (t ^ 2) 0 x) • gs p c x
  refine this.trans ?_
  --> ⊢ ∫ (t : ℝ) in Set.Ioi 0, ∫ (x : Space), (2 / √π * ‖x‖ ^ 2 * gs (t ^ 2) 0 x) • gs p c x = gm p * KR p (‖c‖ ^ 2)
  have e (y : ℝ) : (1 + 2 * y) * F0 y + Real.exp (-y) = ∫ u in (0:ℝ)..1, Real.exp (-y * u ^ 2) * (3 * (1 - u ^ 2) + 2 * y * (1 - u ^ 2) ^ 2) := by
    rw [← eq_sub_iff_add_eq', F0, ← intervalIntegral.integral_const_mul, ← intervalIntegral.integral_sub (Continuous.intervalIntegrable (by fun_prop) _ _) (Continuous.intervalIntegrable (by fun_prop) _ _),
      intervalIntegral.integral_eq_sub_of_hasDerivAt (f := fun u => (2 * u - u ^ 3) * Real.exp (-y * u ^ 2)) _ (Continuous.intervalIntegrable (by fun_prop) _ _)]
    --> ⊢ rexp (-y) = (2 * 1 - 1 ^ 3) * rexp (-y * 1 ^ 2) - (2 * 0 - 0 ^ 3) * rexp (-y * 0 ^ 2)
    · norm_num
    --> ⊢ ∀ x ∈ Set.uIcc 0 1, HasDerivAt (fun u => (2 * u - u ^ 3) * rexp (-y * u ^ 2)) (rexp (-y * x ^ 2) * (3 * (1 - x ^ 2) + 2 * y * (1 - x ^ 2) ^ 2) - (1 + 2 * y) * rexp (-y * x ^ 2)) x
    · intro u _
      --> u : ℝ;  a✝ : u ∈ Set.uIcc 0 1
      --> ⊢ HasDerivAt … (rexp (-y * u ^ 2) * (3 * (1 - u ^ 2) + 2 * y * (1 - u ^ 2) ^ 2) - (1 + 2 * y) * rexp (-y * u ^ 2)) u
      exact ((((hasDerivAt_id' u).const_mul 2).fun_sub (hasDerivAt_pow 3 u)).fun_mul ((hasDerivAt_pow 2 u).const_mul (-y)).exp).congr_deriv (by norm_num; /-> ⊢ (2 - 3 * u ^ 2) * rexp (-(y * u ^ 2)) + -((2 * u - u ^ 3) * (rexp (-(y * u ^ 2)) * (y * (2 * u)))) = rexp (-(y * u ^ 2)) * … - (1 + 2 * y) * rexp (-(y * u ^ 2)) -/ ring)
  have e2 (t : ℝ) : 1 - (t / √(p + t ^ 2)) ^ 2 = p / (p + t ^ 2) := by
    rw [div_pow, Real.sq_sqrt (by positivity)]; field_simp; ring
  rw [KR, e, ← subst1 hp _ (by fun_prop) (fun _ => by simp only [e2]; positivity), ← integral_div, ← integral_const_mul]
  --> ⊢ … = ∫ (a : ℝ) in Set.Ioi 0, gm p * (rexp (-(p * ‖c‖ ^ 2) * (a / √(p + a ^ 2)) ^ 2) * (3 * (1 - (a / √(p + a ^ 2)) ^ 2) + 2 * (p * ‖c‖ ^ 2) * (1 - (a / √(p + a ^ 2)) ^ 2) ^ 2) * (p / √(p + a ^ 2) ^ 3) / (√π * √p))
  refine setIntegral_congr_fun measurableSet_Ioi fun t (ht : 0 < t) => ?_
  --> t : ℝ;  ht : 0 < t
  --> ⊢ … = gm p * (rexp (-(p * ‖c‖ ^ 2) * (t / √(p + t ^ 2)) ^ 2) * (3 * (1 - (t / √(p + t ^ 2)) ^ 2) + 2 * (p * ‖c‖ ^ 2) * (1 - (t / √(p + t ^ 2)) ^ 2) ^ 2) * (p / √(p + t ^ 2) ^ 3) / (√π * √p))
  simp only [smul_eq_mul, mul_assoc, integral_const_mul, e2]
  --> ⊢ 2 / √π * ∫ (a : Space), ‖a‖ ^ 2 * (gs (t ^ 2) 0 a * gs p c a) = gm p * (… * ((3 * (p / (p + t ^ 2)) + 2 * (p * (‖c‖ ^ 2 * (p / (p + t ^ 2)) ^ 2))) * (p / √(p + t ^ 2) ^ 3)) / (√π * √p))
  rw [mom2 hp (by positivity), gs_sub hp, gm_eq, gm_eq, add_comm (t ^ 2)]
  --> ⊢ 2 / √π * (… * (√π ^ 3 / √(p + t ^ 2) ^ 3) * (3 / 2 / (p + t ^ 2) + ‖c‖ ^ 2 * (p / (p + t ^ 2)) ^ 2)) = √π ^ 3 / √p ^ 3 * (rexp (-(p * ‖c‖ ^ 2) * (t / √(p + t ^ 2)) ^ 2) * … / (√π * √p))
  generalize Real.exp _ = e
  --> e : ℝ  ⊢ 2 / √π * (e * (√π ^ 3 / √(p + t ^ 2) ^ 3) * …) = √π ^ 3 / √p ^ 3 * (e * … / (√π * √p))
  obtain ⟨q, hq, rfl⟩ : ∃ q, 0 < q ∧ p = q ^ 2 := ⟨√p, by positivity, (Real.sq_sqrt hp.le).symm⟩
  --> ⊢ 2 / √π * (e * (√π ^ 3 / √(q ^ 2 + t ^ 2) ^ 3) * (3 / 2 / (q ^ 2 + t ^ 2) + ‖c‖ ^ 2 * (q ^ 2 / (q ^ 2 + t ^ 2)) ^ 2)) = √π ^ 3 / √(q ^ 2) ^ 3 * (e * ((3 * (q ^ 2 / (q ^ 2 + t ^ 2)) + 2 * (q ^ 2 * (‖c‖ ^ 2 * (q ^ 2 / (q ^ 2 + t ^ 2)) ^ 2))) * (q ^ 2 / √(q ^ 2 + t ^ 2) ^ 3)) / (√π * √(q ^ 2)))
  rw [Real.sqrt_sq hq.le]; /-> ⊢ … = √π ^ 3 / q ^ 3 * (… / (√π * q)) -/ field_simp

def ovl (a b d : ℝ) : ℝ := Real.exp (-(a * b / (a + b)) * d) * gm (a + b)

lemma wt_gau {k K} (h : Smear k K) {a b : ℝ} (ha : 0 < a) (hb : 0 < b) (A B R) :
    wt k R (gau a A) (gau b B) = (ovl a b (‖A - B‖ ^ 2) * K (a + b) (‖mid a b A B - R‖ ^ 2) : ℝ) := by
  simp only [wt_apply, gau_apply ha, gau_apply hb, Complex.conj_ofReal, ← Complex.ofReal_mul, integral_complex_ofReal, gs_mul (add_pos ha hb)]
  --> ⊢ ↑(∫ (x : Space), k.w (x - R) * (gs (a * b / (a + b)) B A * gs (a + b) (mid a b A B) x)) = …
  rw [ovl, mul_assoc, ← h _ (add_pos ha hb), ← integral_const_mul, ← integral_add_right_eq_self _ R]
  --> ⊢ ↑(∫ (x : Space), k.w (x + R - R) * (gs (a * b / (a + b)) B A * gs (a + b) (mid a b A B) (x + R)) ∂volume) = ↑(∫ (a_1 : Space), rexp (-(a * b / (a + b)) * ‖A - B‖ ^ 2) * (k.w a_1 * gs (a + b) (mid a b A B - R) a_1))
  congr 2; ext x; simp only [gs, add_sub_cancel_right, sub_sub_eq_add_sub]; /-> x : Space  ⊢ k.w x * (… * rexp (-(a + b) * ‖x + R - mid a b A B‖ ^ 2)) = rexp (-(a * b / (a + b)) * ‖A - B‖ ^ 2) * (k.w x * rexp (-(a + b) * ‖x + R - mid a b A B‖ ^ 2)) -/ ring
lemma ip_gau {a b : ℝ} (ha : 0 < a) (hb : 0 < b) (A B) : ip (gau a A) (gau b B) = ovl a b (‖A - B‖ ^ 2) := by
  rw [ip, wt_gau smearS ha hb, mul_one]

lemma smear2 {k K} (h : Smear k K) {p q : ℝ} (hp : 0 < p) (hq : 0 < q) (P Q) :
    ∫ x : Space × Space, k.w (x.1 - x.2) * (gs p P x.1 * gs q Q x.2) = gm p * gm q * K (p * q / (p + q)) (‖P - Q‖ ^ 2) := by
  have hi : Integrable fun x : Space × Space => k.w (x.1 - x.2) * (gs p P x.1 * gs q Q x.2) := by
    simpa [gau_apply hp, gau_apply hq] using (k.int2 (gau p P) (gau q Q)).re
  have hm := measurePreserving_add_prod (volume : Measure Space) volume
  --> hm : MeasurePreserving (fun z => (z.1 + z.2, z.2)) (volume.prod volume) (volume.prod volume)
  have h2 := hm.integrable_comp_of_integrable hi
  --> h2 : Integrable ((fun x => k.w (x.1 - x.2) * (gs p P x.1 * gs q Q x.2)) ∘ fun z => (z.1 + z.2, z.2)) (volume.prod volume)
  rw [Measure.volume_eq_prod, ← hm.map_eq, integral_map hm.measurable.aemeasurable (by rw [hm.map_eq]; /-> ⊢ AEStronglyMeasurable (fun x => k.w (x.1 - x.2) * (gs p P x.1 * gs q Q x.2)) (volume.prod volume) -/ exact hi.1)]
  --> ⊢ ∫ (x : Space × Space), k.w ((x.1 + x.2, x.2).1 - (x.1 + x.2, x.2).2) * (gs p P (x.1 + x.2, x.2).1 * gs q Q (x.1 + x.2, x.2).2) ∂volume.prod volume = …
  refine (integral_prod _ h2).trans ?_
  --> ⊢ ∫ (x : Space) (y : Space), ((fun x => k.w (x.1 - x.2) * (gs p P x.1 * gs q Q x.2)) ∘ fun z => (z.1 + z.2, z.2)) (x, y) = …
  have e (x y : Space) : gs p P (x + y) = gs p (P - x) y := by simp only [gs]; congr 4; /-> ⊢ x + y - P = y - (P - x) -/ abel
  have e' (r) (x : Space) : gs r Q (P - x) = gs r (P - Q) x := by simp only [gs]; rw [norm_sub_rev]; congr 4; /-> ⊢ Q - (P - x) = x - (P - Q) -/ abel
  simp only [Function.comp, add_sub_cancel_right, integral_const_mul, e, gs_mul_int (add_pos hp hq), e']
  --> ⊢ ∫ (x : Space), k.w x * (gs (p * q / (p + q)) (P - Q) x * gm (p + q)) = …
  simp only [← mul_assoc, integral_mul_const]
  --> ⊢ (∫ (a : Space), k.w a * gs (p * q / (p + q)) (P - Q) a) * gm (p + q) = …
  rw [h _ (by positivity), mul_right_comm]; congr 1
  --> ⊢ gm (p * q / (p + q)) * gm (p + q) = gm p * gm q
  simp only [gm, ← mul_pow]; rw [← Real.sqrt_mul (by positivity), ← Real.sqrt_mul (by positivity)]; congr 2; /-> ⊢ π / (p * q / (p + q)) * (π / (p + q)) = π / p * (π / q) -/ field_simp

lemma B4_gau {k K} (h : Smear k K) {a b c d : ℝ} (ha : 0 < a) (hb : 0 < b) (hc : 0 < c) (hd : 0 < d) (A B C D) :
    B4 k (gau a A) (gau b B) (gau c C) (gau d D) = (ovl a b (‖A - B‖ ^ 2) * ovl c d (‖C - D‖ ^ 2) *
      K ((a + b) * (c + d) / ((a + b) + (c + d))) (‖mid a b A B - mid c d C D‖ ^ 2) : ℝ) := by
  simp only [B4, gau_apply ha, gau_apply hb, gau_apply hc, gau_apply hd, ← Complex.ofReal_mul, integral_complex_ofReal, gs_mul (add_pos ha hb), gs_mul (add_pos hc hd)]
  --> ⊢ ↑(∫ (x : Space × Space), k.w (x.1 - x.2) * (gs (a * b / (a + b)) B A * gs (a + b) (mid a b A B) x.1 * (gs (c * d / (c + d)) D C * gs (c + d) (mid c d C D) x.2))) = …
  congr 1
  --> ⊢ ∫ (x : Space × Space), … = … * …
  have := congrArg (gs (a * b / (a + b)) B A * gs (c * d / (c + d)) D C * ·) (smear2 h (add_pos ha hb) (add_pos hc hd) (mid a b A B) (mid c d C D))
  --> this : gs (a * b / (a + b)) B A * gs (c * d / (c + d)) D C * ∫ (x : Space × Space), k.w (x.1 - x.2) * (gs (a + b) (mid a b A B) x.1 * gs (c + d) (mid c d C D) x.2) = gs (a * b / (a + b)) B A * gs (c * d / (c + d)) D C * (gm (a + b) * gm (c + d) * K ((a + b) * (c + d) / (a + b + (c + d))) (‖mid a b A B - mid c d C D‖ ^ 2))
  simp only [← integral_const_mul] at this
  --> this : ∫ (a_1 : Space × Space), … * (k.w (a_1.1 - a_1.2) * (gs (a + b) (mid a b A B) a_1.1 * gs (c + d) (mid c d C D) a_1.2)) = …
  convert this using 1
  --> ⊢ … = ∫ (a_1 : Space × Space), gs (a * b / (a + b)) B A * gs (c * d / (c + d)) D C * (k.w (a_1.1 - a_1.2) * (gs (a + b) (mid a b A B) a_1.1 * gs (c + d) (mid c d C D) a_1.2))
  · congr 1; ext; /-> x✝ : Space × Space  ⊢ k.w (x✝.1 - x✝.2) * (gs (a * b / (a + b)) B A * gs (a + b) (mid a b A B) x✝.1 * (gs (c * d / (c + d)) D C * gs (c + d) (mid c d C D) x✝.2)) = … * (k.w (x✝.1 - x✝.2) * (gs (a + b) (mid a b A B) x✝.1 * gs (c + d) (mid c d C D) x✝.2)) -/ ring
  --> ⊢ … = gs (a * b / (a + b)) B A * gs (c * d / (c + d)) D C * (gm (a + b) * gm (c + d) * K ((a + b) * (c + d) / (a + b + (c + d))) (‖mid a b A B - mid c d C D‖ ^ 2))
  · simp only [ovl, gs]; /-> ⊢ rexp (-(a * b / (a + b)) * ‖A - B‖ ^ 2) * gm (a + b) * (rexp (-(c * d / (c + d)) * ‖C - D‖ ^ 2) * gm (c + d)) * … = rexp (-(a * b / (a + b)) * ‖A - B‖ ^ 2) * rexp (-(c * d / (c + d)) * ‖C - D‖ ^ 2) * … -/ ring

lemma gs_deriv (a : ℝ) (c x : Space) : HasFDerivAt (gs a c) ((-2 * a * gs a c x) • innerSL ℝ (x - c)) x := by
  refine (((hasFDerivAt_id x).sub_const c).norm_sq.const_mul (-a)).exp.congr_fderiv ?_
  ext v; simp [gs]; ring
lemma dd_gau {a} (ha : 0 < a) (k c x) : dd k (gau a c) x = (-2 * a * (x k - c k) * gs a c x : ℝ) := by
  have : ⇑(gau a c) = Complex.ofRealCLM ∘ gs a c := funext (gau_apply ha c)
  rw [dd_apply, this, (Complex.ofRealCLM.hasFDerivAt.comp x (gs_deriv a c x)).fderiv]
  --> ⊢ (Complex.ofRealCLM ∘SL ((-2 * a * gs a c x) • (innerSL ℝ) (x - c))) (EuclideanSpace.single k 1) = …
  simp [EuclideanSpace.inner_single_right]; /-> ⊢ 2 * ↑a * ↑(gs a c x) * (↑(x.ofLp k) - ↑(c.ofLp k)) = 2 * ↑a * (↑(x.ofLp k) - ↑(c.ofLp k)) * ↑(gs a c x) -/ ring

lemma mom2' {a b : ℝ} (ha : 0 < a) (hb : 0 < b) (A B : Space) : ∫ x, ‖x - A‖ ^ 2 * (gs a A x * gs b B x) =
    ovl a b (‖A - B‖ ^ 2) * (3 / 2 / (a + b) + ‖A - B‖ ^ 2 * (b / (a + b)) ^ 2) := by
  rw [← integral_add_right_eq_self _ A]
  --> ⊢ ∫ (x : Space), ‖x + A - A‖ ^ 2 * (gs a A (x + A) * gs b B (x + A)) ∂volume = …
  have := mom2 hb ha (B - A)
  --> this : ∫ (x : Space), ‖x‖ ^ 2 * (gs a 0 x * gs b (B - A) x) = gs (a * b / (a + b)) (B - A) 0 * gm (a + b) * (3 / 2 / (a + b) + ‖B - A‖ ^ 2 * (b / (a + b)) ^ 2)
  simpa only [gs, ovl, sub_zero, add_sub_cancel_right, sub_sub_eq_add_sub, zero_add, norm_sub_rev B A] using this

def kinf (a b d : ℝ) : ℝ := ovl a b d * (a * b / (a + b) * (3 - 2 * (a * b / (a + b)) * d))
lemma kin_gau {a b : ℝ} (ha : 0 < a) (hb : 0 < b) (A B) : kin (gau a A) (gau b B) = kinf a b (‖A - B‖ ^ 2) := by
  simp only [kin_apply, ip_apply]
  --> ⊢ 1 / 2 * ∑ x, ∫ (x_1 : Space), (starRingEnd ℂ) (((dd x) (gau a A)) x_1) * ((dd x) (gau b B)) x_1 = ↑(kinf a b (‖A - B‖ ^ 2))
  rw [← integral_finset_sum _ fun k _ => (ml (cj (dd k (gau a A))) (dd k (gau b B))).integrable |> (show Integrable _ volume → Integrable (fun x => conj (dd k (gau a A) x) * dd k (gau b B) x) from id), ← integral_const_mul]
  --> ⊢ ∫ (a_1 : Space), 1 / 2 * ∑ i, (starRingEnd ℂ) (((dd i) (gau a A)) a_1) * ((dd i) (gau b B)) a_1 = ↑(kinf a b (‖A - B‖ ^ 2))
  have e (x) : 1 / 2 * ∑ k, conj (dd k (gau a A) x) * dd k (gau b B) x = (a * b * (‖x - A‖ ^ 2 * (gs a A x * gs b B x) + ‖x - B‖ ^ 2 * (gs b B x * gs a A x) - ‖A - B‖ ^ 2 * (gs a A x * gs b B x)) : ℝ) := by
    simp only [dd_gau ha, dd_gau hb, Complex.conj_ofReal, Fin.sum_univ_three, nsq, PiLp.sub_apply]; push_cast; ring
  simp only [e, integral_complex_ofReal]; congr 1
  --> ⊢ ∫ (x : Space), a * b * (‖x - A‖ ^ 2 * (gs a A x * gs b B x) + ‖x - B‖ ^ 2 * (gs b B x * gs a A x) - ‖A - B‖ ^ 2 * (gs a A x * gs b B x)) = kinf a b (‖A - B‖ ^ 2)
  have hi {a b : ℝ} (ha : 0 < a) (hb : 0 < b) (A B : Space) : Integrable fun x => ‖x - A‖ ^ 2 * (gs a A x * gs b B x) :=
    .of_integral_ne_zero (by rw [mom2' ha hb]; unfold ovl gm; /-> ha✝ : 0 < a✝;  hb✝ : 0 < b✝;  e : ∀ (x : Space), 1 / 2 * ∑ k, (starRingEnd ℂ) (((dd k) (gau a✝ A✝)) x) * ((dd k) (gau b✝ B✝)) x = ↑(a✝ * b✝ * (‖x - A✝‖ ^ 2 * (gs a✝ A✝ x * gs b✝ B✝ x) + ‖x - B✝‖ ^ 2 * (gs b✝ B✝ x * gs a✝ A✝ x) - ‖A✝ - B✝‖ ^ 2 * (gs a✝ A✝ x * gs b✝ B✝ x)))  ⊢ rexp (-(a * b / (a + b)) * ‖A - B‖ ^ 2) * √(π / (a + b)) ^ 3 * (3 / 2 / (a + b) + ‖A - B‖ ^ 2 * (b / (a + b)) ^ 2) ≠ 0 -/ positivity)
  have h3 : Integrable fun x => gs a A x * gs b B x := by simp only [gs_mul (add_pos ha hb)]; /-> ⊢ Integrable (fun x => gs (a * b / (a + b)) B A * gs (a + b) (mid a b A B) x) volume -/ exact (gs_int (add_pos ha hb) _).const_mul _
  rw [integral_const_mul, integral_sub ((hi ha hb A B).fun_add (hi hb ha B A)) (h3.const_mul _), integral_add (hi ha hb A B) (hi hb ha B A), integral_const_mul, mom2' ha hb, mom2' hb ha, gs_mul_int (add_pos ha hb)]
  --> ⊢ a * b * (ovl a b (‖A - B‖ ^ 2) * (3 / 2 / (a + b) + ‖A - B‖ ^ 2 * (b / (a + b)) ^ 2) + ovl b a (‖B - A‖ ^ 2) * (3 / 2 / (b + a) + ‖B - A‖ ^ 2 * (a / (b + a)) ^ 2) - ‖A - B‖ ^ 2 * (gs (a * b / (a + b)) B A * gm (a + b))) = kinf a b (‖A - B‖ ^ 2)
  simp only [kinf, ovl, gs, add_comm b a, mul_comm b a, norm_sub_rev B A]
  --> ⊢ a * b * (rexp (-(a * b / (a + b)) * ‖A - B‖ ^ 2) * gm (a + b) * … + rexp (-(a * b / (a + b)) * ‖A - B‖ ^ 2) * gm (a + b) * (3 / 2 / (a + b) + ‖A - B‖ ^ 2 * (a / (a + b)) ^ 2) - ‖A - B‖ ^ 2 * (rexp (-(a * b / (a + b)) * ‖A - B‖ ^ 2) * gm (a + b))) = rexp (-(a * b / (a + b)) * ‖A - B‖ ^ 2) * gm (a + b) * (a * b / (a + b) * (3 - 2 * (a * b / (a + b)) * ‖A - B‖ ^ 2))
  generalize Real.exp _ = e; field_simp; /-> e : ℝ  ⊢ e * gm (a + b) * ((a + b) * 3 + b ^ 2 * 2 * ‖A - B‖ ^ 2 + ((a + b) * 3 + a ^ 2 * 2 * ‖A - B‖ ^ 2) - (a + b) ^ 2 * 2 * ‖A - B‖ ^ 2) = e * gm (a + b) * 2 * ((a + b) * 3 - a * b * 2 * ‖A - B‖ ^ 2) -/ ring

lemma cgauss {b : ℝ} (hb : 0 < b) (w : Space) : ∫ v : Space, gs b 0 v * Complex.exp (2 * π * Complex.I * (inner ℝ w v : ℝ)) = (gm b * gs (π ^ 2 / b) 0 w : ℝ) := by
  have := GaussianFourier.integral_cexp_neg_mul_sq_norm_add (b := b) (by simpa) (2 * π * Complex.I) w
  --> this : ∫ (v : Space), Complex.exp (-↑b * ↑‖v‖ ^ 2 + 2 * ↑π * Complex.I * ↑(inner ℝ w v)) = (↑π / ↑b) ^ (↑(Module.finrank ℝ Space) / 2) * Complex.exp ((2 * ↑π * Complex.I) ^ 2 * ↑‖w‖ ^ 2 / (4 * ↑b))
  simp only [Complex.exp_add] at this
  --> this : ∫ (v : Space), Complex.exp (-↑b * ↑‖v‖ ^ 2) * Complex.exp (2 * ↑π * Complex.I * ↑(inner ℝ w v)) = …
  rw [← gm_rpow hb, Complex.ofReal_mul, Complex.ofReal_cpow (by positivity)]
  --> ⊢ … = ↑(π / b) ^ ↑(3 / 2) * ↑(gs (π ^ 2 / b) 0 w)
  simp only [gs, sub_zero]; push_cast; rw [this]; congr 2
  --> ⊢ ↑(Module.finrank ℝ Space) / 2 = 3 / 2
  · simp
  --> ⊢ (2 * ↑π * Complex.I) ^ 2 * ↑‖w‖ ^ 2 / (4 * ↑b) = -(↑π ^ 2 / ↑b) * ↑‖w‖ ^ 2
  · simp only [mul_pow, Complex.I_sq]; /-> ⊢ 2 ^ 2 * ↑π ^ 2 * -1 * ↑‖w‖ ^ 2 / (4 * ↑b) = -(↑π ^ 2 / ↑b) * ↑‖w‖ ^ 2 -/ ring

lemma ft_gau {a} (ha : 0 < a) (A x) : ft (gau a A) x = (gm a * gs (π ^ 2 / a) 0 x : ℝ) * Complex.exp (-(2 * π * Complex.I * (inner ℝ A x : ℝ))) := by
  have : gs (π ^ 2 / a) 0 x = gs (π ^ 2 / a) 0 (-x) := by simp [gs]
  rw [this, ← cgauss ha, ← integral_mul_const]
  --> ⊢ (ft (gau a A)) x = ∫ (a_1 : Space), ↑(gs a 0 a_1) * Complex.exp (2 * ↑π * Complex.I * ↑(inner ℝ (-x) a_1)) * …
  refine (Real.fourier_eq' (gau a A) x).trans ?_
  --> ⊢ ∫ (v : Space), Complex.exp (↑(-2 * π * inner ℝ v x) * Complex.I) • (gau a A) v = …
  rw [← integral_add_right_eq_self _ A]; congr 1; ext v
  --> v : Space
  --> ⊢ Complex.exp (↑(-2 * π * inner ℝ (v + A) x) * Complex.I) • (gau a A) (v + A) = ↑(gs a 0 v) * Complex.exp (2 * ↑π * Complex.I * ↑(inner ℝ (-x) v)) * …
  rw [gau_apply ha, smul_eq_mul, mul_comm, mul_assoc _ (Complex.exp _), ← Complex.exp_add]; congr 2
  --> ⊢ gs a A (v + A) = gs a 0 v
  · simp [gs]
  --> ⊢ ↑(-2 * π * inner ℝ (v + A) x) * Complex.I = 2 * ↑π * Complex.I * ↑(inner ℝ (-x) v) + -…
  · simp [inner_add_left, real_inner_comm x v]; /-> ⊢ -(2 * ↑π * (↑(inner ℝ x v) + ↑(inner ℝ A x)) * Complex.I) = -(2 * ↑π * Complex.I * ↑(inner ℝ x v)) + … -/ ring

def tinf (a b d : ℝ) : ℝ := gm a * gm b * KV (a * b / (a + b)) d / (2 * π)
lemma tinv_gau {a b : ℝ} (ha : 0 < a) (hb : 0 < b) (A B) : tinv (gau a A) (gau b B) = tinf a b (‖A - B‖ ^ 2) := by
  set f := ml (cj (ft (gau a A))) (ft (gau b B))
  have := fub (w := kH.w) (f := f) (fun t x => 2 * t * gs (t ^ 2) 0 x) (by unfold gs; fun_prop) f.continuous
    (by intros; unfold gs; positivity) (fun x h => by
      --> x : Space;  h : 0 < ‖x‖  ⊢ ∫ (t : ℝ) in Set.Ioi 0, 2 * t * gs (t ^ 2) 0 x = kH.w x
      have := integral_mul_cexp_neg_mul_sq (b := (‖x‖ ^ 2 : ℝ)) (by rw [Complex.ofReal_re]; /-> ⊢ 0 < ‖x‖ ^ 2 -/ positivity)
      --> this : ∫ (r : ℝ) in Set.Ioi 0, ↑r * Complex.exp (-↑(‖x‖ ^ 2) * ↑r ^ 2) = (2 * ↑(‖x‖ ^ 2))⁻¹
      apply Complex.ofReal_injective
      --> ⊢ ↑(∫ (t : ℝ) in Set.Ioi 0, 2 * t * gs (t ^ 2) 0 x) = ↑(kH.w x)
      simp only [← integral_complex_ofReal, gs, kH, sub_zero, neg_mul]
      --> ⊢ ∫ (x_1 : ℝ) in Set.Ioi 0, ↑(2 * x_1 * rexp (-(x_1 ^ 2 * ‖x‖ ^ 2))) = ↑(1 / ‖x‖ ^ 2)
      push_cast [neg_mul] at this ⊢; simp only [mul_assoc, integral_const_mul, mul_comm ((‖x‖ : ℂ) ^ 2)] at this ⊢; rw [this]; ring) (fun x h => by simp only [kH]; positivity) (kH.int0 f)
  --> this : ∫ (x : Space), kH.w x • f x = ∫ (t : ℝ) in Set.Ioi 0, ∫ (x : Space), (2 * t * gs (t ^ 2) 0 x) • f x
  obtain ⟨m, hm, hm2⟩ : ∃ m, 0 < m ∧ a * b / (a + b) = m ^ 2 := ⟨√_, by positivity, (Real.sq_sqrt (by positivity : 0 ≤ a * b / (a + b))).symm⟩
  have hp : 0 < (π / m) ^ 2 := by positivity
  have e (t : ℝ) : ∫ x, (2 * t * gs (t ^ 2) 0 x) • f x = (2 * t * gm a * gm b : ℝ) * (gm ((π / m) ^ 2 + t ^ 2) * gs (π ^ 2 / ((π / m) ^ 2 + t ^ 2)) 0 (A - B) : ℝ) := by
    rw [← cgauss (by positivity), ← integral_const_mul]; congr 1; ext x
    --> x : Space
    --> ⊢ (2 * t * gs (t ^ 2) 0 x) • f x = ↑(2 * t * gm a * gm b) * (↑(gs ((π / m) ^ 2 + t ^ 2) 0 x) * Complex.exp (2 * ↑π * Complex.I * ↑(inner ℝ (A - B) x)))
    have h1 : gs ((π / m) ^ 2 + t ^ 2) 0 x = gs (t ^ 2) 0 x * gs (π ^ 2 / a) 0 x * gs (π ^ 2 / b) 0 x := by
      simp only [gs, ← Real.exp_add, div_pow, ← hm2]; congr 1; field_simp; /-> ⊢ -((π ^ 2 * (a + b) + a * b * t ^ 2) * ‖x - 0‖ ^ 2) = ‖x - 0‖ ^ 2 * (b * (-(a * t ^ 2) + -π ^ 2) + -(π ^ 2 * a)) -/ ring
    simp only [f, ml_apply, cj_apply, ft_gau ha, ft_gau hb, map_mul, Complex.conj_ofReal, ← Complex.exp_conj, map_neg, map_ofNat, Complex.conj_I, h1, inner_sub_left]
    --> ⊢ (2 * t * gs (t ^ 2) 0 x) • (↑(gm a * gs (π ^ 2 / a) 0 x) * Complex.exp (-(2 * ↑π * -Complex.I * ↑(inner ℝ A x))) * (↑(gm b * gs (π ^ 2 / b) 0 x) * Complex.exp (-(2 * ↑π * Complex.I * ↑(inner ℝ B x))))) = ↑(2 * t * gm a * gm b) * (↑(gs (t ^ 2) 0 x * gs (π ^ 2 / a) 0 x * gs (π ^ 2 / b) 0 x) * Complex.exp (2 * ↑π * Complex.I * ↑(inner ℝ A x - inner ℝ B x)))
    simp only [Complex.real_smul]; push_cast; simp only [sub_eq_add_neg, mul_add, Complex.exp_add, mul_neg, neg_mul, neg_neg]; /-> ⊢ 2 * ↑t * ↑(gs (t ^ 2) 0 x) * (↑(gm a) * ↑(gs (π ^ 2 / a) 0 x) * Complex.exp (2 * ↑π * Complex.I * ↑(inner ℝ A x)) * (↑(gm b) * ↑(gs (π ^ 2 / b) 0 x) * …)) = 2 * ↑t * ↑(gm a) * ↑(gm b) * (↑(gs (t ^ 2) 0 x) * ↑(gs (π ^ 2 / a) 0 x) * ↑(gs (π ^ 2 / b) 0 x) * (Complex.exp (2 * ↑π * Complex.I * ↑(inner ℝ A x)) * Complex.exp (-(2 * ↑π * Complex.I * ↑(inner ℝ B x))))) -/ ring
  have h2 : tinv (gau a A) (gau b B) = (1 / (2 * π ^ 2) : ℝ) * ∫ x, kH.w x • f x := by simp [tinv, wt_apply, f]
  rw [h2, this]; simp only [e, ← Complex.ofReal_mul, integral_complex_ofReal]; congr 1
  --> ⊢ 1 / (2 * π ^ 2) * ∫ (x : ℝ) in Set.Ioi 0, 2 * x * gm a * gm b * (gm ((π / m) ^ 2 + x ^ 2) * gs (π ^ 2 / ((π / m) ^ 2 + x ^ 2)) 0 (A - B)) = tinf a b (‖A - B‖ ^ 2)
  rw [tinf, KV, F0, ← subst2 hp _ (by fun_prop) (fun _ => by positivity), hm2]
  --> ⊢ … = gm a * gm b * (2 / √π * √(m ^ 2) * ∫ (t : ℝ) in Set.Ioi 0, rexp (-(m ^ 2 * ‖A - B‖ ^ 2) * (√((π / m) ^ 2) / √((π / m) ^ 2 + t ^ 2)) ^ 2) * (√((π / m) ^ 2) * t / √((π / m) ^ 2 + t ^ 2) ^ 3)) / (2 * π)
  simp only [← integral_const_mul, ← integral_div]; congr 1; ext t
  --> t : ℝ
  --> ⊢ 1 / (2 * π ^ 2) * (2 * t * gm a * gm b * (gm ((π / m) ^ 2 + t ^ 2) * gs (π ^ 2 / ((π / m) ^ 2 + t ^ 2)) 0 (A - B))) = gm a * gm b * (2 / √π * √(m ^ 2) * (… * …)) / (2 * π)
  rw [Real.sqrt_sq hm.le, Real.sqrt_sq (by positivity), gm_eq (_ + _)]
  --> ⊢ 1 / (2 * π ^ 2) * (2 * t * gm a * gm b * (√π ^ 3 / √((π / m) ^ 2 + t ^ 2) ^ 3 * …)) = gm a * gm b * (2 / √π * m * (rexp (-(m ^ 2 * ‖A - B‖ ^ 2) * (π / m / √((π / m) ^ 2 + t ^ 2)) ^ 2) * (π / m * t / √((π / m) ^ 2 + t ^ 2) ^ 3))) / (2 * π)
  have : gs (π ^ 2 / ((π / m) ^ 2 + t ^ 2)) 0 (A - B) = Real.exp (-(m ^ 2 * ‖A - B‖ ^ 2) * (π / m / √((π / m) ^ 2 + t ^ 2)) ^ 2) := by
    rw [gs, div_pow (π / m), Real.sq_sqrt (by positivity), sub_zero]; congr 1; /-> ⊢ -(π ^ 2 / ((π / m) ^ 2 + t ^ 2)) * ‖A - B‖ ^ 2 = -(m ^ 2 * ‖A - B‖ ^ 2) * ((π / m) ^ 2 / ((π / m) ^ 2 + t ^ 2)) -/ field_simp
  rw [this]; generalize Real.exp _ = e
  --> e : ℝ
  --> ⊢ 1 / (2 * π ^ 2) * (2 * t * gm a * gm b * (√π ^ 3 / √((π / m) ^ 2 + t ^ 2) ^ 3 * e)) = gm a * gm b * (2 / √π * m * (e * …)) / (2 * π)
  have hq : 0 < √((π / m) ^ 2 + t ^ 2) := by positivity
  generalize √((π / m) ^ 2 + t ^ 2) = q at hq
  --> q : ℝ;  hq : 0 < q
  --> ⊢ 1 / (2 * π ^ 2) * (2 * t * gm a * gm b * (√π ^ 3 / q ^ 3 * e)) = gm a * gm b * (2 / √π * m * (e * (π / m * t / q ^ 3))) / (2 * π)
  obtain ⟨s, hs, h⟩ : ∃ s, 0 < s ∧ π = s ^ 2 := ⟨√π, by positivity, (Real.sq_sqrt Real.pi_pos.le).symm⟩
  rw [h, Real.sqrt_sq hs.le]; /-> ⊢ 1 / (2 * (s ^ 2) ^ 2) * (2 * t * gm a * gm b * (s ^ 3 / q ^ 3 * e)) = gm a * gm b * (2 / s * m * (e * (s ^ 2 / m * t / q ^ 3))) / (2 * s ^ 2) -/ field_simp
end

/-! ## Local kinetic-energy inequalities -/
noncomputable section
open MeasureTheory Finset ComplexConjugate
open scoped TensorProduct Real

def Bd {X : Type} [MeasurableSpace X] (f : X → ℝ) : Prop := Measurable f ∧ ∃ C, ∀ x, ‖f x‖ ≤ C
section
variable {X Y : Type} [MeasurableSpace X] [MeasurableSpace Y] {f g : X → ℝ}
lemma Bd.const (c : ℝ) : Bd fun _ : X => c := ⟨measurable_const, _, fun _ => le_rfl⟩
lemma Bd.sub : Bd f → Bd g → Bd fun x => f x - g x := fun ⟨a, _, b⟩ ⟨c, _, d⟩ => ⟨a.sub c, _, fun x => norm_sub_le_of_le (b x) (d x)⟩
lemma Bd.add : Bd f → Bd g → Bd fun x => f x + g x := fun ⟨a, _, b⟩ ⟨c, _, d⟩ => ⟨a.add c, _, fun x => norm_add_le_of_le (b x) (d x)⟩
lemma Bd.mul : Bd f → Bd g → Bd fun x => f x * g x := fun ⟨a, _, b⟩ ⟨c, _, d⟩ => ⟨a.mul c, _, fun x => norm_mul_le_of_le (b x) (d x)⟩
lemma Bd.sq (h : Bd f) : Bd fun x => f x ^ 2 := by simpa [pow_two] using h.mul h
lemma Bd.comp {e : Y → X} : Bd f → Measurable e → Bd fun y => f (e y) := fun ⟨a, _, b⟩ h => ⟨a.comp h, _, fun _ => b _⟩
lemma Bd.int {μ : Measure X} [IsFiniteMeasure μ] : Bd f → Integrable f μ := fun ⟨a, _, b⟩ => .of_bound a.aestronglyMeasurable _ (ae_of_all _ b)
lemma Bd.mint {μ : Measure X} : Bd f → Integrable g μ → Integrable (fun x => g x * f x) μ := fun ⟨a, _, b⟩ h => h.mul_bdd a.aestronglyMeasurable (ae_of_all _ b)
lemma Bd.var (h : Bd f) (μ : Measure X) [IsProbabilityMeasure μ] (c : ℝ) : ∫ x, (f x - c) ^ 2 ∂μ = (∫ x, f x ^ 2 ∂μ) - 2 * (∫ x, f x ∂μ) * c + c ^ 2 := by
  have h2 := ((Bd.const 2).mul h).mul (Bd.const c)
  --> h2 : Bd fun x => 2 * f x * c
  simp only [sub_sq]
  --> ⊢ ∫ (x : X), f x ^ 2 - 2 * f x * c + c ^ 2 ∂μ = ∫ (x : X), f x ^ 2 ∂μ - (2 * ∫ (x : X), f x ∂μ) * c + c ^ 2
  rw [integral_add (h.sq.sub h2).int (Bd.const _).int, integral_sub h.sq.int h2.int]; /-> ⊢ ∫ (a : X), f a ^ 2 ∂μ - ∫ (a : X), 2 * f a * c ∂μ + ∫ (a : X), c ^ 2 ∂μ = … -/ simp [integral_mul_const, integral_const_mul]
lemma Bd.jensen (h : Bd f) (μ : Measure X) [IsProbabilityMeasure μ] : (∫ x, f x ∂μ) ^ 2 ≤ ∫ x, f x ^ 2 ∂μ := by
  have : 0 ≤ ∫ x, (f x - ∫ x, f x ∂μ) ^ 2 ∂μ := by positivity
  rw [h.var] at this; linarith

lemma pstep (μ : Measure ℝ) (ν : Measure Y) [IsProbabilityMeasure μ] [IsProbabilityMeasure ν] {F G H : ℝ × Y → ℝ} (hF : Bd F) (hG : Bd G) (hH : Bd H)
    (h1 : ∀ y, ∫ x, (F (x, y) - F (0, y)) ^ 2 ∂μ ≤ ∫ x, H (x, y) ∂μ)
    (h2 : ∀ x, ∫ y, F (x, y) ^ 2 ∂ν ≤ (∫ y, F (x, y) ∂ν) ^ 2 + ∫ y, G (x, y) ∂ν) :
    ∫ p, F p ^ 2 ∂μ.prod ν ≤ (∫ p, F p ∂μ.prod ν) ^ 2 + ∫ p, (H p + G p) ∂μ.prod ν := by
  have hm : Bd fun x => ∫ y, F (x, y) ∂ν := by
    obtain ⟨a, C, b⟩ := hF
    --> a : Measurable F;  C : ℝ;  b : ∀ (x : ℝ × Y), ‖F x‖ ≤ C
    exact ⟨a.stronglyMeasurable.integral_prod_right'.measurable, _, fun x => norm_integral_le_of_norm_le_const (ae_of_all _ fun _ => b _)⟩
  have hx (x) : Bd fun y => F (x, y) := hF.comp (by fun_prop)
  have hD : Bd fun p : ℝ × Y => (F p - F (0, p.2)) ^ 2 := (hF.sub (hF.comp (by fun_prop))).sq
  have a1 := integral_mono (μ := μ) (hF.sq.int (μ := μ.prod ν)).integral_prod_left (hm.sq.int.fun_add (hG.int (μ := μ.prod ν)).integral_prod_left) h2
  --> a1 : ∫ (x : ℝ), ∫ (y : Y), F (x, y) ^ 2 ∂ν ∂μ ≤ ∫ (x : ℝ), (∫ (y : Y), F (x, y) ∂ν) ^ 2 + ∫ (y : Y), G (x, y) ∂ν ∂μ
  rw [integral_add hm.sq.int hG.int.integral_prod_left] at a1
  --> a1 : … ≤ ∫ (a : ℝ), (∫ (y : Y), F (a, y) ∂ν) ^ 2 ∂μ + ∫ (a : ℝ), ∫ (y : Y), G (a, y) ∂ν ∂μ
  have a2 := integral_mono (μ := μ) (hm.sub (Bd.const (∫ y, F (0, y) ∂ν))).sq.int (hD.int (μ := μ.prod ν)).integral_prod_left (fun x => by
    --> x : ℝ
    --> ⊢ (∫ (y : Y), F (x, y) ∂ν - ∫ (y : Y), F (0, y) ∂ν) ^ 2 ≤ ∫ (y : Y), (F (x, y) - F (0, (x, y).2)) ^ 2 ∂ν
    dsimp only; rw [← integral_sub (hx x).int (hx 0).int]; /-> ⊢ (∫ (a : Y), F (x, a) - F (0, a) ∂ν) ^ 2 ≤ ∫ (y : Y), (F (x, y) - F (0, y)) ^ 2 ∂ν -/ exact ((hx x).sub (hx 0)).jensen ν)
  --> a2 : ∫ (x : ℝ), (∫ (y : Y), F (x, y) ∂ν - ∫ (y : Y), F (0, y) ∂ν) ^ 2 ∂μ ≤ ∫ (x : ℝ), ∫ (y : Y), (F (x, y) - F (0, (x, y).2)) ^ 2 ∂ν ∂μ
  have a3 := integral_mono (hD.int (μ := μ.prod ν)).integral_prod_right (hH.int (μ := μ.prod ν)).integral_prod_right h1
  --> a3 : ∫ (x : Y), ∫ (x_1 : ℝ), (F (x_1, x) - F (0, (x_1, x).2)) ^ 2 ∂μ ∂ν ≤ ∫ (x : Y), ∫ (x_1 : ℝ), H (x_1, x) ∂μ ∂ν
  rw [hm.var, ← integral_prod _ hD.int] at a2
  --> a2 : ∫ (x : ℝ), (∫ (y : Y), F (x, y) ∂ν) ^ 2 ∂μ - (2 * ∫ (x : ℝ), ∫ (y : Y), F (x, y) ∂ν ∂μ) * ∫ (y : Y), F (0, y) ∂ν + (∫ (y : Y), F (0, y) ∂ν) ^ 2 ≤ ∫ (z : ℝ × Y), (F z - F (0, z.2)) ^ 2 ∂μ.prod ν
  rw [← integral_prod_symm _ hD.int, ← integral_prod_symm _ hH.int] at a3
  --> a3 : ∫ (z : ℝ × Y), (F z - F (0, z.2)) ^ 2 ∂μ.prod ν ≤ ∫ (z : ℝ × Y), H z ∂μ.prod ν
  rw [integral_add hH.int hG.int, integral_prod _ hF.sq.int, integral_prod _ hF.int, integral_prod _ hG.int]
  --> ⊢ ∫ (x : ℝ), ∫ (y : Y), F (x, y) ^ 2 ∂ν ∂μ ≤ (∫ (x : ℝ), ∫ (y : Y), F (x, y) ∂ν ∂μ) ^ 2 + (∫ (a : ℝ × Y), H a ∂μ.prod ν + ∫ (x : ℝ), ∫ (y : Y), G (x, y) ∂ν ∂μ)
  nlinarith [sq_nonneg ((∫ x, ∫ y, F (x, y) ∂ν ∂μ) - ∫ y, F (0, y) ∂ν)]
end

lemma poin1 {b : ℝ} (hb : 0 < b) {f f' : ℝ → ℝ} (hd : ∀ x, HasDerivAt f (f' x) x) (hf : Bd f) (hf' : Bd f') :
    ∫ x, Real.exp (-b * x ^ 2) * (f x - f 0) ^ 2 ≤ ∫ x, Real.exp (-b * x ^ 2) * (1 / (2 * b) * f' x ^ 2) := by
  set h := dslope f 0
  have e (x) : x * h x = f x - f 0 := by simpa using sub_smul_dslope f 0 x
  have h0 : h 0 = f' 0 := by simp [h, (hd 0).deriv]
  have hc : Continuous h := by
    rw [← continuousOn_univ, continuousOn_dslope Filter.univ_mem]
    --> ⊢ ContinuousOn f Set.univ ∧ DifferentiableAt ℝ f 0
    exact ⟨fun x _ => (hd x).continuousAt.continuousWithinAt, (hd 0).differentiableAt⟩
  have hh : Bd h := by
    obtain ⟨_, C, hC⟩ := hf'
    --> left✝ : Measurable f';  C : ℝ;  hC : ∀ (x : ℝ), ‖f' x‖ ≤ C
    refine ⟨hc.measurable, C, fun x => ?_⟩
    --> x : ℝ  ⊢ ‖h x‖ ≤ C
    by_cases hx : x = 0
    --> hx : x = 0
    · rw [hx, h0]; /-> ⊢ ‖f' 0‖ ≤ C -/ exact hC 0
    --> hx : ¬x = 0
    have := convex_univ.norm_image_sub_le_of_norm_hasDerivWithin_le (fun x _ => (hd x).hasDerivWithinAt) (fun x _ => hC x) (Set.mem_univ 0) (Set.mem_univ x)
    --> this : ‖f x - f 0‖ ≤ C * ‖x - 0‖
    rw [← e, norm_mul, sub_zero, mul_comm] at this
    --> this : ‖h x‖ * ‖x‖ ≤ C * ‖x‖
    exact le_of_mul_le_mul_right this (norm_pos_iff.2 hx)
  have d1 (x) : HasDerivAt (fun x => (f x - f 0) * h x) (2 * h x * f' x - h x ^ 2) x := by
    by_cases hx : x = 0
    --> hx : x = 0
    · subst hx
      --> ⊢ HasDerivAt (fun x => (f x - f 0) * h x) (2 * h 0 * f' 0 - h 0 ^ 2) 0
      rw [hasDerivAt_iff_tendsto_slope, show 2 * h 0 * f' 0 - h 0 ^ 2 = h 0 ^ 2 by rw [h0]; /-> ⊢ 2 * f' 0 * f' 0 - f' 0 ^ 2 = f' 0 ^ 2 -/ ring]
      --> ⊢ Filter.Tendsto (slope (fun x => (f x - f 0) * h x) 0) (nhdsWithin 0 {0}ᶜ) (nhds (h 0 ^ 2))
      refine (((hc.tendsto 0).pow 2).mono_left nhdsWithin_le_nhds).congr' ?_
      --> ⊢ (fun x => h x ^ 2) =ᶠ[nhdsWithin 0 {0}ᶜ] slope (fun x => (f x - f 0) * h x) 0
      filter_upwards [self_mem_nhdsWithin] with x (hx : x ≠ 0)
      --> hx : x ≠ 0  ⊢ h x ^ 2 = slope (fun x => (f x - f 0) * h x) 0 x
      rw [slope_def_field, ← e x]; simp; /-> ⊢ h x ^ 2 = x * h x * h x / x -/ field_simp
    --> hx : ¬x = 0
    · refine (((((hd x).sub_const (f 0)).fun_pow 2).fun_div (hasDerivAt_id' x) hx).congr_deriv ?_).congr_of_eventuallyEq ?_
      --> ⊢ (↑2 * (f x - f 0) ^ (2 - 1) * f' x * x - (f x - f 0) ^ 2 * 1) / x ^ 2 = 2 * h x * f' x - h x ^ 2
      · rw [← e x]; norm_num; /-> ⊢ (2 * (x * h x) * f' x * x - (x * h x) ^ 2) / x ^ 2 = 2 * h x * f' x - h x ^ 2 -/ field_simp
      --> ⊢ (fun x => (f x - f 0) * h x) =ᶠ[nhds x] fun y => (f y - f 0) ^ 2 / y
      · filter_upwards [eventually_ne_nhds hx] with y hy; rw [← e y]; /-> y : ℝ;  hy : y ≠ 0  ⊢ y * h y * h y = (y * h y) ^ 2 / y -/ field_simp
  have hg := integrable_exp_neg_mul_sq hb
  --> hg : Integrable (fun x => rexp (-b * x ^ 2)) volume
  have hs := hf.sub (Bd.const (f 0))
  --> hs : Bd fun x => f x - f 0
  have hB := ((Bd.const (1 / (2 * b))).mul ((((Bd.const 2).mul hh).mul hf').sub hh.sq))
  --> hB : Bd fun x => 1 / (2 * b) * (2 * h x * f' x - h x ^ 2)
  have := integral_eq_zero_of_hasDerivAt_of_integrable (fun x => (((hasDerivAt_pow 2 x).const_mul (-b)).exp.fun_mul ((d1 x).const_mul (1 / (2 * b)))).congr_deriv (by
    --> x : ℝ
    --> ⊢ rexp (-b * x ^ 2) * (-b * (↑2 * x ^ (2 - 1))) * (1 / (2 * b) * ((f x - f 0) * h x)) + rexp (-b * x ^ 2) * (1 / (2 * b) * (2 * h x * f' x - h x ^ 2)) = ((fun x => rexp (-b * x ^ 2) * (1 / (2 * b) * (2 * h x * f' x - h x ^ 2))) - fun x => rexp (-b * x ^ 2) * (f x - f 0) ^ 2) x
    rw [Pi.sub_apply, ← e x]; norm_num; field_simp; ring)) ((hB.mint hg).sub (hs.sq.mint hg)) (((Bd.const _).mul (hs.mul hh)).mint hg)
  --> this : ∫ (x : ℝ), ((fun x => rexp (-b * x ^ 2) * (1 / (2 * b) * (2 * h x * f' x - h x ^ 2))) - fun x => rexp (-b * x ^ 2) * (f x - f 0) ^ 2) x = 0
  rw [integral_sub' (hB.mint hg) (hs.sq.mint hg), sub_eq_zero] at this
  --> this : ∫ (a : ℝ), rexp (-b * a ^ 2) * (1 / (2 * b) * (2 * h a * f' a - h a ^ 2)) ∂volume = ∫ (a : ℝ), rexp (-b * a ^ 2) * (f a - f 0) ^ 2 ∂volume
  rw [← this]
  --> ⊢ ∫ (a : ℝ), rexp (-b * a ^ 2) * (1 / (2 * b) * (2 * h a * f' a - h a ^ 2)) ∂volume ≤ …
  refine integral_mono (hB.mint hg) (((Bd.const _).mul hf'.sq).mint hg) fun x => ?_
  --> x : ℝ
  --> ⊢ rexp (-b * x ^ 2) * (1 / (2 * b) * (2 * h x * f' x - h x ^ 2)) ≤ rexp (-b * x ^ 2) * (1 / (2 * b) * f' x ^ 2)
  dsimp only; gcongr; /-> ⊢ 2 * h x * f' x - h x ^ 2 ≤ f' x ^ 2 -/ nlinarith [sq_nonneg (h x - f' x)]

def e3 (p : ℝ × ℝ × ℝ) : Space := !₂[p.1, p.2.1, p.2.2]
lemma int_e3 (f : Space → ℝ) : ∫ p, f (e3 p) = ∫ x, f x := …  -- left out, as it's much like another proof

lemma poin3 {b : ℝ} (hb : 0 < b) (c : Space) {f : Space → ℝ} {D : Fin 3 → Space → ℝ} (hf : Bd f) (hD : ∀ k, Bd (D k))
    (hd : ∀ k x (t : ℝ), HasDerivAt (fun t : ℝ => f (x + t • EuclideanSpace.single k 1)) (D k (x + t • EuclideanSpace.single k 1)) t) :
    ∫ x, gs b c x * f x ^ 2 ≤ (∫ x, gs b c x * f x) ^ 2 / gm b + 1 / (2 * b) * ∑ k, ∫ x, gs b c x * D k x ^ 2 := by
  let g (x : ℝ) : NNReal := ⟨(√(π / b))⁻¹ * Real.exp (-b * x ^ 2), by positivity⟩
  have gv (x) : (g x : ℝ) = (√(π / b))⁻¹ * Real.exp (-b * x ^ 2) := rfl
  have hg : Measurable g := Measurable.subtype_mk (by fun_prop)
  let μ := volume.withDensity fun x => g x
  have i1 (F : ℝ → ℝ) : ∫ x, F x ∂μ = (√(π / b))⁻¹ * ∫ x, Real.exp (-b * x ^ 2) * F x := by
    rw [integral_withDensity_eq_integral_smul hg, ← integral_const_mul]; /-> ⊢ ∫ (x : ℝ), g x • F x ∂volume = ∫ (a : ℝ), (√(π / b))⁻¹ * (rexp (-b * a ^ 2) * F a) -/ simp only [NNReal.smul_def, gv, smul_eq_mul, mul_assoc]
  have : IsProbabilityMeasure μ := by
    have := i1 fun _ => 1
    --> this : ∫ (x : ℝ), 1 ∂μ = (√(π / b))⁻¹ * ∫ (x : ℝ), rexp (-b * x ^ 2) * 1
    simp only [mul_one, integral_gaussian] at this
    --> this : ∫ (x : ℝ), 1 ∂μ = (√(π / b))⁻¹ * √(π / b)
    rw [inv_mul_cancel₀ (by positivity)] at this
    --> this : ∫ (x : ℝ), 1 ∂μ = 1
    simpa [isProbabilityMeasure_iff_real] using this
  have i3 (F : Space → ℝ) : ∫ p, F (e3 p + c) ∂μ.prod (μ.prod μ) = (gm b)⁻¹ * ∫ x, gs b c x * F x := by
    simp only [μ]
    --> ⊢ ∫ (p : ℝ × ℝ × ℝ), F (e3 p + c) ∂(volume.withDensity fun x => ↑(g x)).prod ((volume.withDensity fun x => ↑(g x)).prod (volume.withDensity fun x => ↑(g x))) = …
    rw [prod_withDensity (by fun_prop) (by fun_prop), prod_withDensity (by fun_prop) (by fun_prop)]
    --> ⊢ (∫ (p : ℝ × ℝ × ℝ), F (e3 p + c) ∂(volume.prod (volume.prod volume)).withDensity fun z => ↑(g z.1) * (↑(g z.2.1) * ↑(g z.2.2))) = …
    simp only [← ENNReal.coe_mul]
    --> ⊢ (∫ (p : ℝ × ℝ × ℝ), F (e3 p + c) ∂… fun z => ↑(g z.1 * (g z.2.1 * g z.2.2))) = …
    rw [integral_withDensity_eq_integral_smul (by fun_prop), ← integral_add_right_eq_self _ c, ← int_e3, ← integral_const_mul]
    --> ⊢ ∫ (x : ℝ × ℝ × ℝ), (g x.1 * (g x.2.1 * g x.2.2)) • F (e3 x + c) ∂volume.prod (volume.prod volume) = ∫ (a : ℝ × ℝ × ℝ), (gm b)⁻¹ * (gs b c (e3 a + c) * F (e3 a + c))
    congr 1; ext p
    --> p : ℝ × ℝ × ℝ
    --> ⊢ (g p.1 * (g p.2.1 * g p.2.2)) • F (e3 p + c) = (gm b)⁻¹ * (gs b c (e3 p + c) * F (e3 p + c))
    simp only [NNReal.smul_def, NNReal.coe_mul, gv, gs, add_sub_cancel_right, nsq, mul_add, Real.exp_add, gm]
    --> ⊢ ((√(π / b))⁻¹ * rexp (-b * p.1 ^ 2) * ((√(π / b))⁻¹ * rexp (-b * p.2.1 ^ 2) * ((√(π / b))⁻¹ * rexp (-b * p.2.2 ^ 2)))) • F (e3 p + c) = (√(π / b) ^ 3)⁻¹ * (rexp (-b * (e3 p).ofLp 0 ^ 2) * rexp (-b * (e3 p).ofLp 1 ^ 2) * rexp (-b * (e3 p).ofLp 2 ^ 2) * F (e3 p + c))
    simp [e3]; /-> ⊢ (√(π / b))⁻¹ * rexp (-(b * p.1 ^ 2)) * ((√(π / b))⁻¹ * rexp (-(b * p.2.1 ^ 2)) * ((√(π / b))⁻¹ * rexp (-(b * p.2.2 ^ 2)))) * F (!₂[p.1, p.2.1, p.2.2] + c) = (√(π / b) ^ 3)⁻¹ * (rexp (-(b * p.1 ^ 2)) * rexp (-(b * p.2.1 ^ 2)) * rexp (-(b * p.2.2 ^ 2)) * F (!₂[p.1, p.2.1, p.2.2] + c)) -/ ring
  have me : Measurable fun p => e3 p + c := by unfold e3; /-> ⊢ Measurable fun p => !₂[p.1, p.2.1, p.2.2] + c -/ fun_prop
  let H (k) (x) := 1 / (2 * b) * D k x ^ 2
  have hH (k) : Bd (H k) := (Bd.const _).mul (hD k).sq
  have p1 (k) (l : ℝ → Space) (hl : ∀ t, l 0 + t • EuclideanSpace.single k 1 = l t) : ∫ t, (f (l t) - f (l 0)) ^ 2 ∂μ ≤ ∫ t, H k (l t) ∂μ := by
    have ml : Measurable l := by rw [← funext hl]; /-> ⊢ Measurable fun x => l 0 + x • EuclideanSpace.single k 1 -/ fun_prop
    rw [i1, i1]; refine mul_le_mul_of_nonneg_left ?_ (by positivity)
    --> ⊢ ∫ (x : ℝ), rexp (-b * x ^ 2) * (f (l x) - f (l 0)) ^ 2 ≤ ∫ (x : ℝ), rexp (-b * x ^ 2) * H k (l x)
    exact poin1 hb (f := fun t => f (l t)) (fun t => by simpa only [hl] using hd k (l 0) t) (hf.comp ml) ((hD k).comp ml)
  have := pstep μ (μ.prod μ) (hf.comp me) (((hH 1).add (hH 2)).comp me) ((hH 0).comp me)
    (fun y => p1 0 (fun t => e3 (t, y) + c) fun t => by ext i; fin_cases i <;> simp [e3, add_comm]) (fun x => by
      --> x : ℝ
      --> ⊢ ∫ (y : ℝ × ℝ), f (e3 (x, y) + c) ^ 2 ∂μ.prod μ ≤ (∫ (y : ℝ × ℝ), f (e3 (x, y) + c) ∂μ.prod μ) ^ 2 + ∫ (y : ℝ × ℝ), H 1 (e3 (x, y) + c) + H 2 (e3 (x, y) + c) ∂μ.prod μ
      have me2 : Measurable fun p => e3 (x, p) + c := me.comp (by fun_prop)
      refine pstep μ μ (hf.comp me2) ((hH 2).comp me2) ((hH 1).comp me2)
        (fun y => p1 1 (fun t => e3 (x, t, y) + c) fun t => by ext i; fin_cases i <;> simp [e3, add_comm]) fun y => ?_
      --> y : ℝ
      --> ⊢ ∫ (y_1 : ℝ), f (e3 (x, y, y_1) + c) ^ 2 ∂μ ≤ (∫ (y_1 : ℝ), f (e3 (x, y, y_1) + c) ∂μ) ^ 2 + ∫ (y_1 : ℝ), H 2 (e3 (x, y, y_1) + c) ∂μ
      have := p1 2 (fun t => e3 (x, y, t) + c) fun t => by ext i; /-> t : ℝ;  i : Fin 3  ⊢ (e3 (x, y, 0) + c + t • EuclideanSpace.single 2 1).ofLp i = (e3 (x, y, t) + c).ofLp i -/ fin_cases i <;> simp [e3, add_comm]
      --> this : ∫ (t : ℝ), (f (e3 (x, y, t) + c) - f (e3 (x, y, 0) + c)) ^ 2 ∂μ ≤ ∫ (t : ℝ), H 2 (e3 (x, y, t) + c) ∂μ
      have me3 : Measurable fun p => e3 (x, y, p) + c := me.comp (by fun_prop)
      rw [(hf.comp me3).var] at this
      --> this : ∫ (x_1 : ℝ), f (e3 (x, y, x_1) + c) ^ 2 ∂μ - (2 * ∫ (x_1 : ℝ), f (e3 (x, y, x_1) + c) ∂μ) * f (e3 (x, y, 0) + c) + f (e3 (x, y, 0) + c) ^ 2 ≤ …
      nlinarith [sq_nonneg ((∫ t, f (e3 (x, y, t) + c) ∂μ) - f (e3 (x, y, 0) + c))])
  --> this : ∫ (p : ℝ × ℝ × ℝ), f (e3 p + c) ^ 2 ∂μ.prod (μ.prod μ) ≤ (∫ (p : ℝ × ℝ × ℝ), f (e3 p + c) ∂μ.prod (μ.prod μ)) ^ 2 + ∫ (p : ℝ × ℝ × ℝ), H 0 (e3 p + c) + (H 1 (e3 p + c) + H 2 (e3 p + c)) ∂μ.prod (μ.prod μ)
  rw [i3 f, i3 (f · ^ 2), i3 fun x => H 0 x + (H 1 x + H 2 x)] at this
  --> this : (gm b)⁻¹ * ∫ (x : Space), gs b c x * f x ^ 2 ≤ ((gm b)⁻¹ * ∫ (x : Space), gs b c x * f x) ^ 2 + (gm b)⁻¹ * ∫ (x : Space), gs b c x * (H 0 x + (H 1 x + H 2 x))
  have e : ∫ x, gs b c x * (H 0 x + (H 1 x + H 2 x)) = 1 / (2 * b) * ∑ k, ∫ x, gs b c x * D k x ^ 2 := by
    rw [← integral_finset_sum _ fun k _ => (hD k).sq.mint (gs_int hb c), ← integral_const_mul]
    --> ⊢ … = ∫ (a : Space), 1 / (2 * b) * ∑ i, gs b c a * D i a ^ 2 ∂volume
    congr 1; ext; simp only [Fin.sum_univ_three, H]; /-> ⊢ gs b c x✝ * (1 / (2 * b) * D 0 x✝ ^ 2 + (1 / (2 * b) * D 1 x✝ ^ 2 + 1 / (2 * b) * D 2 x✝ ^ 2)) = 1 / (2 * b) * (gs b c x✝ * D 0 x✝ ^ 2 + gs b c x✝ * D 1 x✝ ^ 2 + gs b c x✝ * D 2 x✝ ^ 2) -/ ring
  have hG := gm_pos hb
  --> hG : 0 < gm b
  rw [e, inv_mul_le_iff₀ hG] at this
  --> this : ∫ (x : Space), gs b c x * f x ^ 2 ≤ gm b * (… + (gm b)⁻¹ * (1 / (2 * b) * ∑ k, ∫ (x : Space), gs b c x * D k x ^ 2))
  exact this.trans_eq (by field_simp)

def wq (w : Space → ℝ) (f : Sw) : ℝ := ∫ x, w x * ‖f x‖ ^ 2
def wk (w : Space → ℝ) (f : Sw) : ℝ := 1 / 2 * ∑ k, wq w (dd k f)
lemma sw_sq (f : Sw) : Integrable fun x => ‖f x‖ ^ 2 := (f.memLp 2).integrable_norm_pow two_ne_zero
lemma Bd.wint {w : Space → ℝ} (h : Bd w) (f : Sw) : Integrable fun x => w x * ‖f x‖ ^ 2 := by
  simpa only [mul_comm] using h.mint (sw_sq f)
lemma gs_le {b} (hb : 0 < b) (c x) : gs b c x ≤ 1 := Real.exp_le_one_iff.2 (by nlinarith [sq_nonneg ‖x - c‖])
lemma gs_bd {b} (hb : 0 < b) (c) : Bd (gs b c) := ⟨by fun_prop, 1, fun x => by rw [Real.norm_of_nonneg (gs_pos _ _ _).le]; /-> ⊢ gs b c x ≤ 1 -/ exact gs_le hb _ _⟩
lemma wt_self (k R f) : (wt k R f f).re = wq (fun x => k.w (x - R)) f := by
  simp only [wt_apply, Complex.conj_mul', ← Complex.ofReal_pow, ← Complex.ofReal_mul, integral_complex_ofReal, Complex.ofReal_re, wq]
lemma Ker.wint (k : Ker) (R) (f : Sw) : Integrable fun x => k.w (x - R) * ‖f x‖ ^ 2 := by
  simpa [Complex.conj_mul', ← Complex.ofReal_pow] using (k.int1 R (ml (cj f) f)).re

lemma poin {b : ℝ} (hb : 0 < b) (c : Space) (f : Sw) : wq (gs b c) f ≤ ‖ip (gau b c) f‖ ^ 2 / gm b + 1 / b * wk (gs b c) f := by
  have bd (L : ℂ →L[ℝ] ℝ) (f : Sw) : Bd fun x => L (f x) := ⟨(f.postcompCLM L).continuous.measurable, _, SchwartzMap.norm_le_seminorm ℝ (f.postcompCLM L)⟩
  have h (L : ℂ →L[ℝ] ℝ) := poin3 hb c (bd L f) (fun k => bd L (dd k f)) (fun k x t =>
    (L.hasFDerivAt.comp_hasDerivAt t (f.differentiableAt.hasFDerivAt.comp_hasDerivAt t (((hasDerivAt_id' t).smul_const (EuclideanSpace.single k (1:ℝ) : Space)).const_add x))).congr_deriv (by simp [dd_apply]))
  --> h : ∀ (L : ℂ →L[ℝ] ℝ), ∫ (x : Space), gs b c x * L (f x) ^ 2 ≤ (∫ (x : Space), gs b c x * L (f x)) ^ 2 / gm b + 1 / (2 * b) * ∑ k, ∫ (x : Space), gs b c x * L (((dd k) f) x) ^ 2
  have e (f : Sw) : wq (gs b c) f = (∫ x, gs b c x * Complex.reCLM (f x) ^ 2) + ∫ x, gs b c x * Complex.imCLM (f x) ^ 2 := by
    rw [← integral_add ((bd _ f).sq.mint (gs_int hb c)) ((bd _ f).sq.mint (gs_int hb c)), wq]
    --> ⊢ ∫ (x : Space), gs b c x * ‖f x‖ ^ 2 = ∫ (a : Space), gs b c a * Complex.reCLM (f a) ^ 2 + gs b c a * Complex.imCLM (f a) ^ 2 ∂volume
    congr 1; ext; simp [Complex.sq_norm, Complex.normSq_apply]; /-> ⊢ gs b c x✝ * ((f x✝).re * (f x✝).re + (f x✝).im * (f x✝).im) = gs b c x✝ * (f x✝).re ^ 2 + gs b c x✝ * (f x✝).im ^ 2 -/ ring
  have e2 (L : ℂ →L[ℝ] ℝ) : ∫ x, gs b c x * L (f x) = L (ip (gau b c) f) := by
    rw [ip_apply]; refine Eq.trans ?_ (L.integral_comp_comm (ml (cj (gau b c)) f).integrable)
    --> ⊢ ∫ (x : Space), gs b c x * L (f x) = ∫ (x : Space), L ((starRingEnd ℂ) ((gau b c) x) * f x)
    simp only [ml_apply, cj_apply, gau_apply hb, Complex.conj_ofReal, ← Complex.real_smul, map_smul, smul_eq_mul]
  have := add_le_add (h Complex.reCLM) (h Complex.imCLM)
  --> this : (∫ (x : Space), gs b c x * Complex.reCLM (f x) ^ 2) + ∫ (x : Space), gs b c x * Complex.imCLM (f x) ^ 2 ≤ ((∫ (x : Space), gs b c x * Complex.reCLM (f x)) ^ 2 / gm b + 1 / (2 * b) * ∑ k, ∫ (x : Space), gs b c x * Complex.reCLM (((dd k) f) x) ^ 2) + ((∫ (x : Space), gs b c x * Complex.imCLM (f x)) ^ 2 / gm b + 1 / (2 * b) * ∑ k, ∫ (x : Space), gs b c x * Complex.imCLM (((dd k) f) x) ^ 2)
  simp only [wk, e, Finset.sum_add_distrib]
  --> ⊢ (∫ (x : Space), gs b c x * Complex.reCLM (f x) ^ 2) + ∫ (x : Space), gs b c x * Complex.imCLM (f x) ^ 2 ≤ ‖(ip (gau b c)) f‖ ^ 2 / gm b + 1 / b * (1 / 2 * ((∑ x, ∫ (x_1 : Space), gs b c x_1 * Complex.reCLM (((dd x) f) x_1) ^ 2) + ∑ x, ∫ (x_1 : Space), gs b c x_1 * Complex.imCLM (((dd x) f) x_1) ^ 2))
  refine this.trans_eq ?_
  --> ⊢ ((∫ (x : Space), gs b c x * Complex.reCLM (f x)) ^ 2 / gm b + 1 / (2 * b) * ∑ k, ∫ (x : Space), gs b c x * Complex.reCLM (((dd k) f) x) ^ 2) + ((∫ (x : Space), gs b c x * Complex.imCLM (f x)) ^ 2 / gm b + 1 / (2 * b) * ∑ k, ∫ (x : Space), gs b c x * Complex.imCLM (((dd k) f) x) ^ 2) = …
  rw [e2, e2]; simp only [Complex.sq_norm, Complex.normSq_apply, Complex.reCLM_apply, Complex.imCLM_apply]; ring

lemma gsr_bd {b} (hb : 0 < b) (c) : Bd fun x => gs b c x * ‖x - c‖ := ⟨by fun_prop, 1 + 1 / b, fun x => by
  --> ⊢ ‖(fun x => gs b c x * ‖x - c‖) x‖ ≤ 1 + 1 / b
  rw [Real.norm_of_nonneg (by unfold gs; positivity)]; simp only [gs]; rw [neg_mul, Real.exp_neg, inv_mul_le_iff₀ (by positivity)]
  --> ⊢ ‖x - c‖ ≤ rexp (b * ‖x - c‖ ^ 2) * (1 + 1 / b)
  refine le_trans ?_ (mul_le_mul_of_nonneg_right (Real.add_one_le_exp _) (by positivity))
  --> ⊢ ‖x - c‖ ≤ (b * ‖x - c‖ ^ 2 + 1) * (1 + 1 / b)
  have : (b * ‖x - c‖ ^ 2 + 1) * (1 + 1 / b) = (b * ‖x - c‖ ^ 2 + 1 / b) + (‖x - c‖ ^ 2 + 1) := by field_simp; /-> ⊢ (b * ‖x - c‖ ^ 2 + 1) * (b + 1) = b ^ 2 * ‖x - c‖ ^ 2 + 1 + b * (‖x - c‖ ^ 2 + 1) -/ ring
  rw [this]; /-> ⊢ ‖x - c‖ ≤ b * ‖x - c‖ ^ 2 + 1 / b + (‖x - c‖ ^ 2 + 1) -/ exact le_add_of_nonneg_of_le (by positivity) (by nlinarith [sq_nonneg (‖x - c‖ - 1)])⟩

lemma hyd0 {b e : ℝ} (hb : 0 < b) (he : 0 < e) {κ : ℝ} (hk : 0 ≤ κ) (c : Space) (f : Sw) :
    κ * wq (fun x => gs b c x / √(e + ‖x - c‖ ^ 2)) f ≤ wk (gs b c) f + wq (fun x => κ * b * (gs b c x * ‖x - c‖) + κ ^ 2 / 2 * gs b c x) f := by
  let ρ (x : Space) := √(e + ‖x - c‖ ^ 2)
  have ρp (x) : 0 < ρ x := by positivity
  have ρr (x) : ‖x - c‖ ≤ ρ x := Real.le_sqrt_of_sq_le (by linarith)
  let u (k : Fin 3) (x : Space) := (x - c) k / ρ x
  have ub (k) : Bd (u k) := ⟨by fun_prop, 1, fun x => by
    --> k : Fin 3;  x : Space  ⊢ ‖u k x‖ ≤ 1
    rw [norm_div, Real.norm_of_nonneg (ρp x).le, div_le_one (ρp x)]; /-> ⊢ ‖(x - c).ofLp k‖ ≤ ρ x -/ exact (PiLp.norm_apply_le _ _).trans (ρr x)⟩
  have ib : Bd fun x => 1 / ρ x := ⟨by fun_prop, 1 / √e, fun x => by
    --> x : Space  ⊢ ‖(fun x => 1 / ρ x) x‖ ≤ 1 / √e
    rw [Real.norm_of_nonneg (by positivity)]; simp only [ρ]; gcongr; /-> ⊢ e ≤ e + ‖x - c‖ ^ 2 -/ simp⟩
  have gb := gs_bd hb c
  --> gb : Bd (gs b c)
  have xb (k) : Bd fun x => gs b c x * (x - c) k := by
    obtain ⟨_, C, h⟩ := gsr_bd hb c
    --> left✝ : Measurable fun x => gs b c x * ‖x - c‖;  C : ℝ
    --> h : ∀ (x : Space), ‖(fun x => gs b c x * ‖x - c‖) x‖ ≤ C
    exact ⟨by fun_prop, C, fun x => le_trans (by simp only [norm_mul, norm_norm]; gcongr; exact PiLp.norm_apply_le _ _) (h x)⟩
  let D (k x) := gs b c x * (1 / ρ x) * (1 - u k x ^ 2) - 2 * b * (gs b c x * (x - c) k) * u k x
  have Db (k) : Bd (D k) := ((gb.mul ib).mul ((Bd.const 1).sub (ub k).sq)).sub (((Bd.const _).mul (xb k)).mul (ub k))
  have i1 (k) : Integrable fun x => gs b c x * u k x * (2 * (conj (f x) * dd k f x).re) := by
    simp only [mul_comm (gs b c _ * _)]; /-> ⊢ Integrable (fun x => 2 * ((starRingEnd ℂ) (f x) * ((dd k) f) x).re * (gs b c x * u k x)) volume -/ exact (gb.mul (ub k)).mint ((ml (cj f) (dd k f)).integrable.re.const_mul 2)
  have ibp (k) : ∫ x, gs b c x * u k x * (2 * (conj (f x) * dd k f x).re) = -∫ x, D k x * ‖f x‖ ^ 2 := by
    refine integral_bilinear_hasLineDerivAt_right_eq_neg_left_of_integrable (B := ContinuousLinearMap.mul ℝ ℝ) (v := (EuclideanSpace.single k 1 : Space))
      (f := fun x => gs b c x * u k x) (g := fun x => ‖f x‖ ^ 2) ((Db k).wint f) (i1 k) ((gb.mul (ub k)).wint f) (fun x _ => ?_) (fun x _ => ?_)
    --> x : Space;  x✝ : x ∈ tsupport fun x => ‖f x‖ ^ 2
    --> ⊢ HasLineDerivAt ℝ (fun x => gs b c x * u k x) (D k x) x (EuclideanSpace.single k 1)
    · have h1 := (hasFDerivAt_id (𝕜 := ℝ) x).sub_const c
      --> h1 : HasFDerivAt (fun x => id x - c) (ContinuousLinearMap.id ℝ Space) x
      have h2 := (hasDerivAt_inv (ρp x).ne').comp_hasFDerivAt x ((h1.norm_sq.const_add e).sqrt (by positivity))
      --> h2 : HasFDerivAt ((fun y => y⁻¹) ∘ ρ) (-(ρ x ^ 2)⁻¹ • (1 / (2 * √(e + ‖id x - c‖ ^ 2))) • 2 • (innerSL ℝ) (id x - c) ∘SL ContinuousLinearMap.id ℝ Space) x
      have := ((gs_deriv b c x).fun_mul (((EuclideanSpace.proj k : Space →L[ℝ] ℝ).hasFDerivAt.comp x h1).fun_mul h2)).hasLineDerivAt (EuclideanSpace.single k 1)
      refine HasDerivAt.congr_deriv this ?_
      --> ⊢ (gs b c x • ((⇑(EuclideanSpace.proj k) ∘ fun x => id x - c) x • -(ρ x ^ 2)⁻¹ • (1 / (2 * √(e + ‖id x - c‖ ^ 2))) • 2 • (innerSL ℝ) (id x - c) ∘SL ContinuousLinearMap.id ℝ Space + ((fun y => y⁻¹) ∘ ρ) x • EuclideanSpace.proj k ∘SL ContinuousLinearMap.id ℝ Space) + ((⇑(EuclideanSpace.proj k) ∘ fun x => id x - c) x * ((fun y => y⁻¹) ∘ ρ) x) • (-2 * b * gs b c x) • (innerSL ℝ) (x - c)) (EuclideanSpace.single k 1) = D k x
      have := ρp x
      --> this : 0 < ρ x
      simp only [id, show √(e + ‖x - c‖ ^ 2) = ρ x from rfl]
      --> ⊢ (gs b c x • ((⇑(EuclideanSpace.proj k) ∘ fun x => x - c) x • -(ρ x ^ 2)⁻¹ • (1 / (2 * ρ x)) • 2 • (innerSL ℝ) (x - c) ∘SL ContinuousLinearMap.id ℝ Space + …) + ((⇑(EuclideanSpace.proj k) ∘ fun x => x - c) x * ((fun y => y⁻¹) ∘ ρ) x) • …) (EuclideanSpace.single k 1) = D k x
      simp [EuclideanSpace.inner_single_right, D, u, show √(e + ‖x - c‖ ^ 2) = ρ x from rfl]; field_simp; /-> ⊢ gs b c x * (-(x.ofLp k - c.ofLp k) ^ 2 + ρ x ^ 2 + -((x.ofLp k - c.ofLp k) ^ 2 * ρ x ^ 2 * 2 * b)) = gs b c x * (ρ x ^ 2 - (x.ofLp k - c.ofLp k) ^ 2 - (x.ofLp k - c.ofLp k) ^ 2 * ρ x ^ 2 * 2 * b) -/ ring
    --> x : Space;  x✝ : x ∈ tsupport fun x => gs b c x * u k x
    --> ⊢ HasLineDerivAt ℝ (fun x => ‖f x‖ ^ 2) … x (EuclideanSpace.single k 1)
    · refine HasDerivAt.congr_deriv ((f.differentiableAt (x := x)).hasFDerivAt.norm_sq.hasLineDerivAt (EuclideanSpace.single k 1)) ?_
      --> ⊢ (2 • (innerSL ℝ) (f x) ∘SL fderiv ℝ (⇑f) x) (EuclideanSpace.single k 1) = 2 * …
      simp [dd_apply]; /-> ⊢ 2 * (((fderiv ℝ (⇑f) x) (EuclideanSpace.single k 1)).re * (f x).re) + 2 * (((fderiv ℝ (⇑f) x) (EuclideanSpace.single k 1)).im * (f x).im) = 2 * ((f x).re * ((fderiv ℝ (⇑f) x) (EuclideanSpace.single k 1)).re + (f x).im * ((fderiv ℝ (⇑f) x) (EuclideanSpace.single k 1)).im) -/ ring
  have W := ((Bd.const (κ * b)).mul (gsr_bd hb c)).add ((Bd.const (κ ^ 2 / 2)).mul gb)
  --> W : Bd fun x => κ * b * (gs b c x * ‖x - c‖) + κ ^ 2 / 2 * gs b c x
  have i2 (k) := ((gb.wint (dd k f)).const_mul (1 / 2)).fun_add (((i1 k).fun_add ((Db k).wint f)).const_mul (κ / 2))
  --> i2 : ∀ (k : Fin 3), Integrable (fun i => 1 / 2 * (gs b c i * ‖((dd k) f) i‖ ^ 2) + κ / 2 * (gs b c i * u k i * (2 * ((starRingEnd ℂ) (f i) * ((dd k) f) i).re) + D k i * ‖f i‖ ^ 2)) volume
  have := integral_mono (((gb.mul ib).wint f).const_mul κ) ((integrable_finset_sum univ fun k _ => i2 k).fun_add (W.wint f)) (fun x => by
    --> x : Space
    --> ⊢ κ * (gs b c x * (1 / ρ x) * ‖f x‖ ^ 2) ≤ ∑ i, (1 / 2 * (gs b c x * ‖((dd i) f) x‖ ^ 2) + κ / 2 * (gs b c x * u i x * (2 * ((starRingEnd ℂ) (f x) * ((dd i) f) x).re) + D i x * ‖f x‖ ^ 2)) + (κ * b * (gs b c x * ‖x - c‖) + κ ^ 2 / 2 * gs b c x) * ‖f x‖ ^ 2
    have hs : ∑ k, u k x ^ 2 = (‖x - c‖ / ρ x) ^ 2 := by rw [div_pow, nsq]; simp only [Fin.sum_univ_three, u]; /-> ⊢ ((x - c).ofLp 0 / ρ x) ^ 2 + ((x - c).ofLp 1 / ρ x) ^ 2 + ((x - c).ofLp 2 / ρ x) ^ 2 = ((x - c).ofLp 0 ^ 2 + (x - c).ofLp 1 ^ 2 + (x - c).ofLp 2 ^ 2) / ρ x ^ 2 -/ ring
    have h1 : ‖x - c‖ / ρ x ≤ 1 := (div_le_one (ρp x)).2 (ρr x)
    have h2 : ∑ k, u k x ^ 2 ≤ 1 := hs ▸ pow_le_one₀ (by positivity) h1
    have h3 : ∑ k, (x - c) k * u k x ≤ ‖x - c‖ := by
      refine le_trans (le_of_eq ?_) (mul_le_of_le_one_right (norm_nonneg _) h1)
      --> ⊢ ∑ k, (x - c).ofLp k * u k x = ‖x - c‖ * (‖x - c‖ / ρ x)
      rw [← mul_div_assoc, ← pow_two, nsq]; simp only [Fin.sum_univ_three, u]; /-> ⊢ (x - c).ofLp 0 * ((x - c).ofLp 0 / ρ x) + (x - c).ofLp 1 * ((x - c).ofLp 1 / ρ x) + (x - c).ofLp 2 * ((x - c).ofLp 2 / ρ x) = ((x - c).ofLp 0 ^ 2 + (x - c).ofLp 1 ^ 2 + (x - c).ofLp 2 ^ 2) / ρ x -/ ring
    have h4 : 0 ≤ ∑ k, (((dd k f x).re + κ * u k x * (f x).re) ^ 2 + ((dd k f x).im + κ * u k x * (f x).im) ^ 2) := by positivity
    have g0 := gs_pos b c x; have := ρp x
    --> g0 : 0 < gs b c x;  this : 0 < ρ x
    have a2 := mul_le_mul_of_nonneg_left h2 (by positivity : 0 ≤ gs b c x * ‖f x‖ ^ 2 * κ * (κ + 1 / ρ x) / 2)
    --> a2 : gs b c x * ‖f x‖ ^ 2 * κ * (κ + 1 / ρ x) / 2 * ∑ k, u k x ^ 2 ≤ gs b c x * ‖f x‖ ^ 2 * κ * (κ + 1 / ρ x) / 2 * 1
    have a3 := mul_le_mul_of_nonneg_left h3 (by positivity : 0 ≤ gs b c x * ‖f x‖ ^ 2 * κ * b)
    --> a3 : gs b c x * ‖f x‖ ^ 2 * κ * b * ∑ k, (x - c).ofLp k * u k x ≤ gs b c x * ‖f x‖ ^ 2 * κ * b * ‖x - c‖
    have a4 := mul_nonneg g0.le h4
    --> a4 : 0 ≤ gs b c x * ∑ k, (((((dd k) f) x).re + κ * u k x * (f x).re) ^ 2 + ((((dd k) f) x).im + κ * u k x * (f x).im) ^ 2)
    simp only [Fin.sum_univ_three, D, Complex.sq_norm, Complex.normSq_apply, Complex.mul_re, Complex.conj_re, Complex.conj_im] at a2 a3 a4 ⊢
    --> a2 : gs b c x * ((f x).re * (f x).re + (f x).im * (f x).im) * κ * (κ + 1 / ρ x) / 2 * (u 0 x ^ 2 + u 1 x ^ 2 + u 2 x ^ 2) ≤ gs b c x * ((f x).re * (f x).re + (f x).im * (f x).im) * κ * (κ + 1 / ρ x) / 2 * 1
    --> a3 : gs b c x * ((f x).re * (f x).re + (f x).im * (f x).im) * κ * b * ((x - c).ofLp 0 * u 0 x + (x - c).ofLp 1 * u 1 x + (x - c).ofLp 2 * u 2 x) ≤ gs b c x * ((f x).re * (f x).re + (f x).im * (f x).im) * κ * b * ‖x - c‖
    --> a4 : 0 ≤ gs b c x * (((((dd 0) f) x).re + κ * u 0 x * (f x).re) ^ 2 + ((((dd 0) f) x).im + κ * u 0 x * (f x).im) ^ 2 + (((((dd 1) f) x).re + κ * u 1 x * (f x).re) ^ 2 + ((((dd 1) f) x).im + κ * u 1 x * (f x).im) ^ 2) + (((((dd 2) f) x).re + κ * u 2 x * (f x).re) ^ 2 + ((((dd 2) f) x).im + κ * u 2 x * (f x).im) ^ 2))
    --> ⊢ (long)
    linear_combination a2 + a3 + a4 / 2)
  --> this : ∫ (x : Space), κ * (gs b c x * (1 / ρ x) * ‖f x‖ ^ 2) ≤ ∫ (x : Space), ∑ i, (1 / 2 * (gs b c x * ‖((dd i) f) x‖ ^ 2) + κ / 2 * (gs b c x * u i x * (2 * ((starRingEnd ℂ) (f x) * ((dd i) f) x).re) + D i x * ‖f x‖ ^ 2)) + (κ * b * (gs b c x * ‖x - c‖) + κ ^ 2 / 2 * gs b c x) * ‖f x‖ ^ 2
  rw [integral_add (integrable_finset_sum univ fun k _ => i2 k) (W.wint f), integral_finset_sum _ fun k _ => i2 k] at this
  --> this : … ≤ (∑ i, ∫ (a : Space), 1 / 2 * (gs b c a * ‖((dd i) f) a‖ ^ 2) + κ / 2 * (gs b c a * u i a * (2 * ((starRingEnd ℂ) (f a) * ((dd i) f) a).re) + D i a * ‖f a‖ ^ 2)) + ∫ (a : Space), (κ * b * (gs b c a * ‖a - c‖) + κ ^ 2 / 2 * gs b c a) * ‖f a‖ ^ 2
  simp only [integral_add ((gb.wint (dd _ f)).const_mul (1 / 2)) (((i1 _).fun_add ((Db _).wint f)).const_mul (κ / 2)), integral_const_mul,
    integral_add (i1 _) ((Db _).wint f), ibp, neg_add_cancel, mul_zero, add_zero, mul_one_div, ← Finset.mul_sum] at this
  --> this : κ * ∫ (a : Space), gs b c a / ρ a * ‖f a‖ ^ 2 ≤ (1 / 2 * ∑ i, ∫ (a : Space), gs b c a * ‖((dd i) f) a‖ ^ 2) + …
  exact this

lemma gsV_int {b} (hb : 0 < b) (c) (f : Sw) : Integrable fun x => gs b c x / ‖x - c‖ * ‖f x‖ ^ 2 :=
  ((gs_bd hb c).mint (kV.wint c f)).congr (ae_of_all _ fun x => by simp only [kV]; /-> ⊢ 1 / ‖x - c‖ * ‖f x‖ ^ 2 * gs b c x = gs b c x / ‖x - c‖ * ‖f x‖ ^ 2 -/ ring)

open Filter in
lemma hyd {b : ℝ} (hb : 0 < b) {κ : ℝ} (hk : 0 ≤ κ) (c : Space) (f : Sw) :
    κ * wq (fun x => gs b c x / ‖x - c‖) f ≤ wk (gs b c) f + wq (fun x => κ * b * (gs b c x * ‖x - c‖) + κ ^ 2 / 2 * gs b c x) f := by
  refine le_of_tendsto' (x := atTop) (Tendsto.const_mul κ ?_) fun n : ℕ => hyd0 hb (e := 1 / (n + 1)) (by positivity) hk c f
  --> ⊢ Tendsto (fun n => wq (fun x => gs b c x / √(1 / (↑n + 1) + ‖x - c‖ ^ 2)) f) atTop (nhds (wq (fun x => gs b c x / ‖x - c‖) f))
  have := f.continuous
  --> this : Continuous ⇑f
  refine tendsto_integral_of_dominated_convergence _ (fun n => Measurable.aestronglyMeasurable (by fun_prop)) (gsV_int hb c f) (fun n => ?_) ?_
  --> n : ℕ  ⊢ ∀ᵐ (a : Space), ‖… a * ‖f a‖ ^ 2‖ ≤ gs b c a / ‖a - c‖ * ‖f a‖ ^ 2
  · filter_upwards [ae_ne c] with x hx
    --> x : Space;  hx : 0 < ‖x - c‖
    --> ⊢ ‖gs b c x / √(1 / (↑n + 1) + ‖x - c‖ ^ 2) * ‖f x‖ ^ 2‖ ≤ gs b c x / ‖x - c‖ * ‖f x‖ ^ 2
    have := gs_pos b c x
    --> this : 0 < gs b c x
    rw [Real.norm_of_nonneg (by positivity)]; gcongr
    --> ⊢ ‖x - c‖ ≤ √(1 / (↑n + 1) + ‖x - c‖ ^ 2)
    exact Real.le_sqrt_of_sq_le (le_add_of_nonneg_left (by positivity))
  --> ⊢ ∀ᵐ (a : Space), Tendsto (fun n => … a * ‖f a‖ ^ 2) atTop (nhds ((fun x => gs b c x / ‖x - c‖) a * ‖f a‖ ^ 2))
  · filter_upwards [ae_ne c] with x hx
    --> x : Space;  hx : 0 < ‖x - c‖
    --> ⊢ Tendsto (fun n => … * ‖f x‖ ^ 2) atTop (nhds (gs b c x / ‖x - c‖ * ‖f x‖ ^ 2))
    refine (tendsto_const_nhds.div ?_ hx.ne').mul_const _
    --> ⊢ Tendsto (fun n => √(1 / (↑n + 1) + ‖x - c‖ ^ 2)) atTop (nhds ‖x - c‖)
    have := ((tendsto_one_div_add_atTop_nhds_zero_nat (𝕜 := ℝ)).add_const (‖x - c‖ ^ 2)).sqrt
    --> this : Tendsto (fun x_1 => √(1 / (↑x_1 + 1) + ‖x - c‖ ^ 2)) atTop (nhds √(0 + ‖x - c‖ ^ 2))
    rwa [zero_add, Real.sqrt_sq hx.le] at this

/-- A local inequality: potential `U` is paid for by kinetic weight `W` and a remainder `r`. -/
structure Loc (f : Sw) (U W : Space → ℝ) (r : ℝ) : Prop where
  iU : Integrable fun x => U x * ‖f x‖ ^ 2
  bW : Bd W
  le : wq U f ≤ wk W f + r

lemma Loc.add {f U W r U' W' r'} (h : Loc f U W r) (g : Loc f U' W' r') : Loc f (fun x => U x + U' x) (fun x => W x + W' x) (r + r') := by
  refine ⟨by simpa only [add_mul] using h.iU.fun_add g.iU, h.bW.add g.bW, ?_⟩
  --> ⊢ wq (fun x => U x + U' x) f ≤ wk (fun x => W x + W' x) f + (r + r')
  have := add_le_add h.le g.le
  --> this : wq U f + wq U' f ≤ wk W f + r + (wk W' f + r')
  simp only [wk, wq, add_mul, integral_add h.iU g.iU, integral_add (h.bW.wint _) (g.bW.wint _), sum_add_distrib] at this ⊢; /-> this : (∫ (x : Space), U x * ‖f x‖ ^ 2) + ∫ (x : Space), U' x * ‖f x‖ ^ 2 ≤ (1 / 2 * ∑ k, ∫ (x : Space), W x * ‖((dd k) f) x‖ ^ 2) + r + ((1 / 2 * ∑ k, ∫ (x : Space), W' x * ‖((dd k) f) x‖ ^ 2) + r')  ⊢ (∫ (a : Space), U a * ‖f a‖ ^ 2) + ∫ (a : Space), U' a * ‖f a‖ ^ 2 ≤ 1 / 2 * ((∑ x, ∫ (a : Space), W a * ‖((dd x) f) a‖ ^ 2) + ∑ x, ∫ (a : Space), W' a * ‖((dd x) f) a‖ ^ 2) + (r + r') -/ linarith
lemma Loc.smul {f U W r} (h : Loc f U W r) {c : ℝ} (hc : 0 ≤ c) : Loc f (fun x => c * U x) (fun x => c * W x) (c * r) := by
  refine ⟨by simpa only [mul_assoc] using h.iU.const_mul c, (Bd.const c).mul h.bW, ?_⟩
  --> ⊢ wq (fun x => c * U x) f ≤ wk (fun x => c * W x) f + c * r
  have := mul_le_mul_of_nonneg_left h.le hc
  --> this : c * wq U f ≤ c * (wk W f + r)
  simp only [wk, wq, mul_assoc, integral_const_mul, ← mul_sum] at this ⊢; /-> this : c * ∫ (x : Space), U x * ‖f x‖ ^ 2 ≤ c * ((1 / 2 * ∑ k, ∫ (x : Space), W x * ‖((dd k) f) x‖ ^ 2) + r)  ⊢ c * ∫ (a : Space), U a * ‖f a‖ ^ 2 ≤ 1 / 2 * (c * ∑ i, ∫ (a : Space), W a * ‖((dd i) f) a‖ ^ 2) + c * r -/ linarith
lemma Loc.sum {f} {ι : Type} {U W : ι → Space → ℝ} {r : ι → ℝ} (s : Finset ι) (h : ∀ i ∈ s, Loc f (U i) (W i) (r i)) :
    Loc f (fun x => ∑ i ∈ s, U i x) (fun x => ∑ i ∈ s, W i x) (∑ i ∈ s, r i) := by
  induction s using Finset.cons_induction with
  --> h : ∀ i ∈ ∅, Loc f (U i) (W i) (r i)
  --> ⊢ Loc f (fun x => ∑ i ∈ ∅, U i x) (fun x => ∑ i ∈ ∅, W i x) (∑ i ∈ ∅, r i)
  | empty => exact ⟨by simp, Bd.const 0, by simp [wk, wq]⟩
  --> a : ι;  ha : a ∉ s
  --> ih : (∀ i ∈ s, Loc f (U i) (W i) (r i)) → Loc f (fun x => ∑ i ∈ s, U i x) (fun x => ∑ i ∈ s, W i x) (∑ i ∈ s, r i)
  --> h : ∀ i ∈ cons a s ha, Loc f (U i) (W i) (r i)
  --> ⊢ Loc f (fun x => ∑ i ∈ cons a s ha, U i x) (fun x => ∑ i ∈ cons a s ha, W i x) (∑ i ∈ cons a s ha, r i)
  | cons a s ha ih => simp only [sum_cons]; /-> ⊢ Loc f (fun x => U a x + ∑ i ∈ s, U i x) (fun x => W a x + ∑ i ∈ s, W i x) (r a + ∑ i ∈ s, r i) -/ exact (h a (by simp)).add (ih fun i hi => h i (by simp [hi]))
lemma loc_poin {b : ℝ} (hb : 0 < b) (c f) : Loc f (gs b c) (fun x => 1 / b * gs b c x) (‖ip (gau b c) f‖ ^ 2 / gm b) := by
  refine ⟨(gs_bd hb c).wint f, (Bd.const _).mul (gs_bd hb c), ?_⟩
  --> ⊢ wq (gs b c) f ≤ wk (fun x => 1 / b * gs b c x) f + ‖(ip (gau b c)) f‖ ^ 2 / gm b
  have := poin hb c f
  --> this : wq (gs b c) f ≤ ‖(ip (gau b c)) f‖ ^ 2 / gm b + 1 / b * wk (gs b c) f
  simp only [wk, wq, mul_assoc, integral_const_mul, ← mul_sum] at this ⊢; /-> this : ∫ (x : Space), gs b c x * ‖f x‖ ^ 2 ≤ ‖(ip (gau b c)) f‖ ^ 2 / gm b + 1 / b * (1 / 2 * ∑ k, ∫ (x : Space), gs b c x * ‖((dd k) f) x‖ ^ 2)  ⊢ ∫ (x : Space), gs b c x * ‖f x‖ ^ 2 ≤ 1 / 2 * (1 / b * ∑ i, ∫ (a : Space), gs b c a * ‖((dd i) f) a‖ ^ 2) + ‖(ip (gau b c)) f‖ ^ 2 / gm b -/ linarith
lemma loc_hyd {b κ : ℝ} (hb : 0 < b) (hk : 0 < κ) (c f) :
    Loc f (fun x => gs b c x / ‖x - c‖ - gs b c x * (b * ‖x - c‖ + κ / 2)) (fun x => 1 / κ * gs b c x) 0 := by
  have W := (((Bd.const (κ * b)).mul (gsr_bd hb c)).add ((Bd.const (κ ^ 2 / 2)).mul (gs_bd hb c))).wint f
  --> W : Integrable (fun x => (κ * b * (gs b c x * ‖x - c‖) + κ ^ 2 / 2 * gs b c x) * ‖f x‖ ^ 2) volume
  have V := (gsV_int hb c f).const_mul κ
  --> V : Integrable (fun x => κ * (gs b c x / ‖x - c‖ * ‖f x‖ ^ 2)) volume
  have : Loc f (fun x => κ * (gs b c x / ‖x - c‖) - (κ * b * (gs b c x * ‖x - c‖) + κ ^ 2 / 2 * gs b c x)) (gs b c) 0 := by
    refine ⟨by simp only [sub_mul, mul_assoc κ (_ / _)]; exact V.sub W, gs_bd hb c, ?_⟩
    --> ⊢ wq … f ≤ wk (gs b c) f + 0
    have := hyd hb hk.le c f
    --> this : κ * wq (fun x => gs b c x / ‖x - c‖) f ≤ wk (gs b c) f + wq (fun x => κ * b * (gs b c x * ‖x - c‖) + κ ^ 2 / 2 * gs b c x) f
    simp only [wq, sub_mul, mul_assoc κ (_ / _), integral_sub V W, integral_const_mul] at this ⊢; /-> this : κ * ∫ (x : Space), gs b c x / ‖x - c‖ * ‖f x‖ ^ 2 ≤ wk (gs b c) f + ∫ (x : Space), (κ * b * (gs b c x * ‖x - c‖) + κ ^ 2 / 2 * gs b c x) * ‖f x‖ ^ 2  ⊢ (κ * ∫ (a : Space), gs b c a / ‖a - c‖ * ‖f a‖ ^ 2) - ∫ (a : Space), (κ * b * (gs b c a * ‖a - c‖) + κ ^ 2 / 2 * gs b c a) * ‖f a‖ ^ 2 ≤ wk (gs b c) f + 0 -/ linarith
  convert this.smul (one_div_pos.2 hk).le using 2
  --> ⊢ gs b c x✝ / ‖x✝ - c‖ - gs b c x✝ * (b * ‖x✝ - c‖ + κ / 2) = 1 / κ * (κ * (gs b c x✝ / ‖x✝ - c‖) - (κ * b * (gs b c x✝ * ‖x✝ - c‖) + κ ^ 2 / 2 * gs b c x✝))
  · field_simp
  --> ⊢ 0 = 1 / κ * 0
  · simp

lemma Loc.final {f U W r} (h : Loc f U W r) (n : ℕ) (R : ℕ → Space) (Z l a : ℝ)
    (h1 : ∀ x, Z * ∑ A ∈ range n, 1 / ‖x - R A‖ + l ≤ U x) (h2 : ∀ x, W x ≤ a) :
    Z * ∑ A ∈ range n, (wt kV (R A) f f).re + l * (ip f f).re ≤ a * (kin f f).re + r := by
  have i1 := (integrable_finset_sum (range n) fun A _ => kV.wint (R A) f).const_mul Z
  --> i1 : Integrable (fun x => Z * ∑ i ∈ range n, kV.w (x - R i) * ‖f x‖ ^ 2) volume
  have i2 := (kS.wint 0 f).const_mul l
  --> i2 : Integrable (fun x => l * (kS.w (x - 0) * ‖f x‖ ^ 2)) volume
  refine le_trans ?_ (h.le.trans (add_le_add ?_ le_rfl))
  --> ⊢ Z * ∑ A ∈ range n, (((wt kV (R A)) f) f).re + l * ((ip f) f).re ≤ wq U f
  · simp only [ip, wt_self, wq]
    --> ⊢ (Z * ∑ A ∈ range n, ∫ (x : Space), kV.w (x - R A) * ‖f x‖ ^ 2) + l * ∫ (x : Space), kS.w (x - 0) * ‖f x‖ ^ 2 ≤ ∫ (x : Space), U x * ‖f x‖ ^ 2
    rw [← integral_finset_sum _ fun A _ => kV.wint (R A) f, ← integral_const_mul, ← integral_const_mul, ← integral_add i1 i2]
    --> ⊢ ∫ (a : Space), Z * ∑ i ∈ range n, kV.w (a - R i) * ‖f a‖ ^ 2 + l * (kS.w (a - 0) * ‖f a‖ ^ 2) ≤ ∫ (x : Space), U x * ‖f x‖ ^ 2
    refine integral_mono (i1.add i2) h.iU fun x => ?_
    --> x : Space
    --> ⊢ Z * ∑ i ∈ range n, kV.w (x - R i) * ‖f x‖ ^ 2 + l * (kS.w (x - 0) * ‖f x‖ ^ 2) ≤ U x * ‖f x‖ ^ 2
    simp only [← sum_mul, kV, kS]; /-> ⊢ Z * ((∑ i ∈ range n, 1 / ‖x - R i‖) * ‖f x‖ ^ 2) + l * (1 * ‖f x‖ ^ 2) ≤ U x * ‖f x‖ ^ 2 -/ nlinarith [h1 x, sq_nonneg ‖f x‖]
  --> ⊢ wk W f ≤ a * ((kin f) f).re
  · have (k : Fin 3) : wq W (dd k f) ≤ a * (ip (dd k f) (dd k f)).re := by
      simp only [ip, wt_self, wq, ← integral_const_mul]
      --> ⊢ ∫ (x : Space), W x * ‖((dd k) f) x‖ ^ 2 ≤ ∫ (a_1 : Space), a * (kS.w (a_1 - 0) * ‖((dd k) f) a_1‖ ^ 2)
      refine integral_mono (h.bW.wint _) ((kS.wint 0 _).const_mul a) fun x => ?_
      --> x : Space  ⊢ W x * ‖((dd k) f) x‖ ^ 2 ≤ a * (kS.w (x - 0) * ‖((dd k) f) x‖ ^ 2)
      simp only [kS, one_mul]; gcongr; /-> ⊢ W x ≤ a -/ exact h2 x
    simp [kin_apply, wk, Fin.sum_univ_three]; /-> ⊢ 2⁻¹ * (wq W ((dd 0) f) + wq W ((dd 1) f) + wq W ((dd 2) f)) ≤ a * (2⁻¹ * (((ip ((dd 0) f)) ((dd 0) f)).re + ((ip ((dd 1) f)) ((dd 1) f)).re + ((ip ((dd 2) f)) ((dd 2) f)).re)) -/ linarith [this 0, this 1, this 2]
end

/-! ## Antisymmetric five-index arrays -/
noncomputable section
open MeasureTheory Finset ComplexConjugate
open scoped TensorProduct Real

section
variable {R X : Type} [Field R] [CharZero R]
abbrev T5 (X R : Type) := X → X → X → X → X → R
def S5 (N : ℕ) (f : T5 ℕ R) : R := ∑ a ∈ range N, ∑ b ∈ range N, ∑ c ∈ range N, ∑ d ∈ range N, ∑ e ∈ range N, f a b c d e
lemma S5_01 (N) (f : T5 ℕ R) : S5 N (fun a b c d e => f b a c d e) = S5 N f := sum_comm
lemma S5_12 (N) (f : T5 ℕ R) : S5 N (fun a b c d e => f a c b d e) = S5 N f := sum_congr rfl fun _ _ => sum_comm
lemma S5_23 (N) (f : T5 ℕ R) : S5 N (fun a b c d e => f a b d c e) = S5 N f := sum_congr rfl fun _ _ => sum_congr rfl fun _ _ => sum_comm
lemma S5_34 (N) (f : T5 ℕ R) : S5 N (fun a b c d e => f a b c e d) = S5 N f := sum_congr rfl fun _ _ => sum_congr rfl fun _ _ => sum_congr rfl fun _ _ => sum_comm
lemma S5_add (N) (f g : T5 ℕ R) : S5 N (fun a b c d e => f a b c d e + g a b c d e) = S5 N f + S5 N g := by simp only [S5, sum_add_distrib]
lemma S5_sub (N) (f g : T5 ℕ R) : S5 N (fun a b c d e => f a b c d e - g a b c d e) = S5 N f - S5 N g := by simp only [S5, sum_sub_distrib]
lemma S5_mul (N) (k : R) (f : T5 ℕ R) : S5 N (fun a b c d e => k * f a b c d e) = k * S5 N f := by simp only [S5, mul_sum]
lemma S5_congr {N} {f g : T5 ℕ R} (h : ∀ a < N, ∀ b < N, ∀ c < N, ∀ d < N, ∀ e < N, f a b c d e = g a b c d e) : S5 N f = S5 N g := by
  simp only [← mem_range] at h
  --> h : ∀ a ∈ range N, ∀ b ∈ range N, ∀ c ∈ range N, ∀ d ∈ range N, ∀ e ∈ range N, f a b c d e = g a b c d e
  exact sum_congr rfl fun a ha => sum_congr rfl fun b hb => sum_congr rfl fun c hc => sum_congr rfl fun d hd => sum_congr rfl (h a ha b hb c hc d hd)
lemma S5_le {N} {f g : T5 ℕ ℝ} (h : ∀ a < N, ∀ b < N, ∀ c < N, ∀ d < N, ∀ e < N, f a b c d e ≤ g a b c d e) : S5 N f ≤ S5 N g := by
  simp only [← mem_range] at h
  --> h : ∀ a ∈ range N, ∀ b ∈ range N, ∀ c ∈ range N, ∀ d ∈ range N, ∀ e ∈ range N, f a b c d e ≤ g a b c d e
  exact sum_le_sum fun a ha => sum_le_sum fun b hb => sum_le_sum fun c hc => sum_le_sum fun d hd => sum_le_sum (h a ha b hb c hc d hd)
def sym12 (f : T5 X R) : T5 X R := fun a b c d e =>
  (f a b c d e + f b a c d e + f a c b d e + f c a b d e + f b c a d e + f c b a d e) +
  (f a b c e d + f b a c e d + f a c b e d + f c a b e d + f b c a e d + f c b a e d)
def anti12 (f : T5 X R) : T5 X R := fun a b c d e =>
  (f a b c d e + f c a b d e + f b c a d e + f b a c e d + f a c b e d + f c b a e d) -
  (f a b c e d + f c a b e d + f b c a e d + f b a c d e + f a c b d e + f c b a d e)
lemma S5_sym (N) (f : T5 ℕ R) : S5 N (sym12 f) = 12 * S5 N f := by
  unfold sym12
  --> ⊢ (S5 N fun a b c d e => f a b c d e + f b a c d e + f a c b d e + f c a b d e + f b c a d e + f c b a d e + (f a b c e d + f b a c e d + f a c b e d + f c a b e d + f b c a e d + f c b a e d)) = 12 * S5 N f
  rw [S5_add, S5_34 N fun a b c d e => f a b c d e + f b a c d e + f a c b d e + f c a b d e + f b c a d e + f c b a d e]
  --> ⊢ ((S5 N fun a b c d e => …) + S5 N fun a b c d e => f a b c d e + f b a c d e + f a c b d e + f c a b d e + f b c a d e + f c b a d e) = 12 * S5 N f
  simp only [S5_add]
  --> ⊢ (((((S5 N f + S5 N fun a b => f b a) + S5 N fun a b c => f a c b) + S5 N fun a b c => f c a b) + S5 N fun a b c => f b c a) + S5 N fun a b c => f c b a) + (((((S5 N f + S5 N fun a b => f b a) + S5 N fun a b c => f a c b) + S5 N fun a b c => f c a b) + S5 N fun a b c => f b c a) + S5 N fun a b c => f c b a) = 12 * S5 N f
  have h1 := S5_01 N f; have h2 := S5_12 N f
  --> h1 : (S5 N fun a b c d e => f b a c d e) = S5 N f;  h2 : (S5 N fun a b c d e => f a c b d e) = S5 N f
  have h3 := (S5_12 N _).trans h1; have h4 := (S5_01 N _).trans h2; have h5 := (S5_01 N _).trans h3
  --> h3 : (S5 N fun a b c d e => f c a b d e) = S5 N f;  h4 : (S5 N fun a b c d e => f b c a d e) = S5 N f
  --> h5 : (S5 N fun a b c d e => f c b a d e) = S5 N f
  erw [h1, h2, h3, h4, h5]; /-> ⊢ S5 N f + S5 N f + S5 N f + S5 N f + S5 N f + S5 N f + (S5 N f + S5 N f + S5 N f + S5 N f + S5 N f + S5 N f) = 12 * S5 N f -/ ring
lemma S5_eq {N} {f g : T5 ℕ R} (h : ∀ a < N, ∀ b < N, ∀ c < N, ∀ d < N, ∀ e < N, sym12 f a b c d e = sym12 g a b c d e) : S5 N f = S5 N g := by
  have := S5_congr h
  --> this : S5 N (sym12 f) = S5 N (sym12 g)
  rw [S5_sym, S5_sym] at this; /-> this : 12 * S5 N f = 12 * S5 N g -/ simpa using this
structure Anti (f : T5 X R) : Prop where
  s01 : ∀ a b c d e, f b a c d e = -f a b c d e
  s12 : ∀ a b c d e, f a c b d e = -f a b c d e
  s34 : ∀ a b c d e, f a b c e d = -f a b c d e
lemma Anti.all {f : T5 X R} (h : Anti f) (a b c d e) : (∀ x y z, f x y z e d = -f x y z d e) ∧ f b a c d e = -f a b c d e ∧ f a c b d e = -f a b c d e ∧
    f c a b d e = f a b c d e ∧ f b c a d e = f a b c d e ∧ f c b a d e = -f a b c d e :=
  ⟨fun _ _ _ => h.s34 .., h.s01 .., h.s12 .., by rw [h.s01, h.s12, neg_neg], by rw [h.s12, h.s01, neg_neg], by rw [h.s01, h.s12, h.s01, neg_neg]⟩
lemma anti12_anti (f : T5 X R) : Anti (anti12 f) := by constructor <;> intros <;> unfold anti12 <;> ring
lemma Anti.map {R' : Type} [Field R'] {f : T5 X R} (h : Anti f) (g : R → R') (hg : ∀ x, g (-x) = -g x) : Anti fun a b c d e => g (f a b c d e) :=
  ⟨by intros; rw [h.s01, hg], by intros; rw [h.s12, hg], by intros; /-> a✝ b✝ c✝ d✝ e✝ : X  ⊢ g (f a✝ b✝ c✝ e✝ d✝) = -g (f a✝ b✝ c✝ d✝ e✝) -/ rw [h.s34, hg]⟩

def ten (A B C : T5 ℕ R) : T5 ℕ R := fun a b c d e => A a b c d e - A a c b d e + A b c a d e +
  (B a b c d e - B b a c d e + B c a b d e) - (B a b c e d - B b a c e d + B c a b e d) + C a b c d e
abbrev K4 (R : Type) := ℕ → ℕ → ℕ → ℕ → R
def ap2 (N : ℕ) (K : K4 R) (u : ℕ → ℕ → R) (p q : ℕ) : R := ∑ r ∈ range N, ∑ s ∈ range N, K p q r s * u r s
def bf2 (N : ℕ) (K : K4 R) (v u : ℕ → ℕ → R) : R := ∑ p ∈ range N, ∑ q ∈ range N, v p q * ap2 N K u p q
def Hop (N : ℕ) (K : ℕ → ℕ → ℕ → K4 R) (f : T5 ℕ R) : T5 ℕ R := ten (fun a b c d e => ap2 N (K c d e) (fun r s => f r s c d e) a b)
  (fun a b c d e => ap2 N (K b c e) (fun r s => f r b c s e) a d) (fun a b c d e => ap2 N (K a b c) (fun r s => f a b c r s) d e)
def EE (N : ℕ) (F : ℕ → ℕ → ℕ → (ℕ → ℕ → X) → ℝ) (f : T5 ℕ X) : ℝ := ∑ a ∈ range N, ∑ b ∈ range N, ∑ c ∈ range N,
  (3 * F a b c (fun p q => f p q a b c) + 6 * F a b c (fun p q => f p a b q c) + F a b c (fun p q => f a b c p q))

lemma S5_A (N) (f : T5 ℕ R) : S5 N (fun a b c p q => f p q a b c) = S5 N f :=
  (S5_23 N _).trans <| (S5_12 N _).trans <| (S5_01 N _).trans <| (S5_34 N _).trans <| (S5_23 N _).trans (S5_12 N f)
lemma S5_B (N) (f : T5 ℕ R) : S5 N (fun a b c p q => f p a b q c) = S5 N f :=
  (S5_23 N _).trans <| (S5_12 N _).trans <| (S5_01 N _).trans (S5_34 N f)

lemma Hop_form (N K) {g : T5 ℕ R} (hg : Anti g) (f) : S5 N (fun a b c d e => g a b c d e * Hop N K f a b c d e) =
    ∑ a ∈ range N, ∑ b ∈ range N, ∑ c ∈ range N, (3 * bf2 N (K a b c) (fun p q => g p q a b c) (fun p q => f p q a b c) +
      6 * bf2 N (K a b c) (fun p q => g p a b q c) (fun p q => f p a b q c) + bf2 N (K a b c) (fun p q => g a b c p q) (fun p q => f a b c p q)) := by
  have (A B C : T5 ℕ R) : S5 N (fun a b c d e => g a b c d e * ten A B C a b c d e) = 3 * S5 N (fun a b c p q => g p q a b c * A p q a b c) +
      6 * S5 N (fun a b c p q => g p a b q c * B p a b q c) + S5 N (fun a b c d e => g a b c d e * C a b c d e) := by
    rw [S5_A N fun a b c d e => g a b c d e * A a b c d e, S5_B N fun a b c d e => g a b c d e * B a b c d e]
    --> ⊢ … = ((3 * S5 N fun a b c d e => g a b c d e * A a b c d e) + 6 * S5 N fun a b c d e => g a b c d e * B a b c d e) + …
    simp only [← S5_mul, ← S5_add]
    --> ⊢ … = S5 N fun a b c d e => 3 * (g a b c d e * A a b c d e) + 6 * (g a b c d e * B a b c d e) + g a b c d e * C a b c d e
    refine S5_eq fun a _ b _ c _ d _ e _ => ?_
    --> a : ℕ;  x✝⁴ : a < N;  b : ℕ;  x✝³ : b < N;  c : ℕ;  x✝² : c < N;  d : ℕ;  x✝¹ : d < N;  e : ℕ
    --> x✝ : e < N
    --> ⊢ sym12 (fun a b c d e => g a b c d e * ten A B C a b c d e) a b c d e = sym12 (fun a b c d e => …) a b c d e
    simp only [sym12, ten, hg.all a b c d e]; ring
  rw [Hop, this]; /-> ⊢ (((3 * S5 N fun a b c p q => g p q a b c * ap2 N (K a b c) (fun r s => f r s a b c) p q) + 6 * S5 N fun a b c p q => g p a b q c * ap2 N (K a b c) (fun r s => f r a b s c) p q) + S5 N fun a b c d e => g a b c d e * ap2 N (K a b c) (fun r s => f a b c r s) d e) = … -/ simp only [S5, bf2, sum_add_distrib, ← mul_sum]

lemma Hop_anti (N) (K : ℕ → ℕ → ℕ → K4 R) {f : T5 ℕ R} (h : Anti f) (a b c d e) : Hop N K f a b c d e =
    ap2 N (K c d e) (fun r s => f r s c d e) a b + ap2 N (K b d e) (fun r s => f r b s d e) a c + ap2 N (K a d e) (fun r s => f a r s d e) b c +
    ap2 N (K b c e) (fun r s => f r b c s e) a d + ap2 N (K a c e) (fun r s => f a r c s e) b d + ap2 N (K a b e) (fun r s => f a b r s e) c d +
    ap2 N (K b c d) (fun r s => f r b c d s) a e + ap2 N (K a c d) (fun r s => f a r c d s) b e + ap2 N (K a b d) (fun r s => f a b r d s) c e +
    ap2 N (K a b c) (fun r s => f a b c r s) d e := by
  have n (K u p q) : ap2 N K (fun r s => -u r s) p q = -ap2 (R := R) N K u p q := by simp [ap2]
  have e1 : (fun r s => f r b s d e) = fun r s => -f r s b d e := by ext; /-> ⊢ f x✝¹ b x✝ d e = -f x✝¹ x✝ b d e -/ rw [h.s12]
  have e2 : (fun r s => f a r s d e) = fun r s => f r s a d e := by ext; /-> ⊢ f a x✝¹ x✝ d e = f x✝¹ x✝ a d e -/ rw [h.s01, h.s12, neg_neg]
  have e3 : (fun r s => f a r c s e) = fun r s => -f r a c s e := by ext; /-> ⊢ f a x✝¹ c x✝ e = -f x✝¹ a c x✝ e -/ rw [h.s01]
  have e4 : (fun r s => f a b r s e) = fun r s => f r a b s e := by ext; /-> ⊢ f a b x✝¹ x✝ e = f x✝¹ a b x✝ e -/ rw [h.s12, h.s01, neg_neg]
  have e5 : (fun r s => f r b c d s) = fun r s => -f r b c s d := by ext; /-> ⊢ f x✝¹ b c d x✝ = -f x✝¹ b c x✝ d -/ rw [h.s34]
  have e6 : (fun r s => f a r c d s) = fun r s => f r a c s d := by ext; /-> ⊢ f a x✝¹ c d x✝ = f x✝¹ a c x✝ d -/ rw [h.s34, h.s01, neg_neg]
  have e7 : (fun r s => f a b r d s) = fun r s => -f r a b s d := by ext; /-> ⊢ f a b x✝¹ d x✝ = -f x✝¹ a b x✝ d -/ rw [h.s34, h.s12, h.s01, neg_neg]
  rw [e1, e2, e3, e4, e5, e6, e7]; simp only [Hop, ten, n]; ring
end

lemma EE_le {X : Type} {N} {F G : ℕ → ℕ → ℕ → (ℕ → ℕ → X) → ℝ} (h : ∀ a b c u, F a b c u ≤ G a b c u) (f) : EE N F f ≤ EE N G f := by
  unfold EE; /-> ⊢ ∑ a ∈ range N, ∑ b ∈ range N, ∑ c ∈ range N, (((3 * F a b c fun p q => f p q a b c) + 6 * F a b c fun p q => f p a b q c) + F a b c fun p q => f a b c p q) ≤ ∑ a ∈ range N, ∑ b ∈ range N, ∑ c ∈ range N, (((3 * G a b c fun p q => f p q a b c) + 6 * G a b c fun p q => f p a b q c) + G a b c fun p q => f a b c p q) -/ gcongr <;> apply h
lemma EE_add {X : Type} (N) (F G : ℕ → ℕ → ℕ → (ℕ → ℕ → X) → ℝ) (f) : EE N (fun a b c u => F a b c u + G a b c u) f = EE N F f + EE N G f := by
  simp only [EE, mul_add, sum_add_distrib]; ring
def cq (N : ℕ) (K : K4 ℂ) (u : ℕ → ℕ → ℂ) : ℝ := (bf2 N K (fun p q => conj (u p q)) u).re

def shr (N : ℕ) (k : (ℕ → ℂ) → ℝ) (θ : ℕ → ℝ) (u : ℕ → ℕ → ℂ) : ℝ := ∑ q ∈ range N, θ q * (k (fun p => u p q) + k (fun p => u q p))
lemma share (N L : ℕ) (hN : 0 < N) (k : (ℕ → ℂ) → ℝ) (h0 : ∀ v, 0 ≤ k v) (hn : ∀ v : ℕ → ℂ, k (fun p => -v p) = k v) {f : T5 ℕ ℂ} (h : Anti f) :
    EE N (fun a b c => shr N k fun q => if a < L ∧ b < L ∧ c < L then (if q < L then 1 / 4 else 1) else 0) f ≤ EE N (fun _ _ _ => shr N k fun _ => 1 / 4) f := by
  have key (θ : ℕ → ℕ → ℕ → ℕ → ℝ) : N * EE N (fun a b c => shr N k (θ a b c)) f = S5 N fun _ a b c d =>
      (θ a b c d + θ a b d c + θ a c d b + θ b c d a) * (3 * k (fun p => f p a b c d) + 2 * k (fun p => f a b c p d)) := by
    have e1 (q a b c) : k (fun p => f q p a b c) = k (fun p => f p q a b c) := by rw [← hn]; congr 1; ext; /-> ⊢ -f q x✝ a b c = f x✝ q a b c -/ rw [← h.s01]
    have e2 (q a b c) : k (fun p => f a b c q p) = k (fun p => f a b c p q) := by rw [← hn]; congr 1; ext; /-> ⊢ -f a b c q x✝ = f a b c x✝ q -/ rw [← h.s34]
    let U (a b c d) := k (fun p => f p a b c d)
    let D (a b c d) := k (fun p => f a b c p d)
    have u1 (a b c d) : U b a c d = U a b c d := by simp only [U]; rw [← hn]; congr 1; ext; /-> ⊢ -f x✝ b a c d = f x✝ a b c d -/ rw [← h.s12]
    have u2 (a b c d) : U a b d c = U a b c d := by simp only [U]; rw [← hn]; congr 1; ext; /-> ⊢ -f x✝ a b d c = f x✝ a b c d -/ rw [← h.s34]
    have d1 (a b c d) : D b a c d = D a b c d := by simp only [D]; rw [← hn]; congr 1; ext; /-> ⊢ -f b a c x✝ d = f a b c x✝ d -/ rw [← h.s01]
    have d2 (a b c d) : D a c b d = D a b c d := by simp only [D]; rw [← hn]; congr 1; ext; /-> ⊢ -f a c b x✝ d = f a b c x✝ d -/ rw [← h.s12]
    have m1 (W : K4 ℝ) : S5 N (fun _ a b c q => θ a b c q * W a b q c) = S5 N (fun _ a b c d => θ a b d c * W a b c d) := S5_34 N _
    --> m1 : ∀ (W : K4 ℝ), (S5 N fun x a b c q => θ a b c q * W a b q c) = S5 N fun x a b c d => θ a b d c * W a b c d
    have m2 (W : K4 ℝ) : S5 N (fun _ a b c q => θ a b c q * W a q b c) = S5 N (fun _ a b c d => θ a c d b * W a b c d) := (S5_34 N _).trans (S5_23 N _)
    --> m2 : ∀ (W : K4 ℝ), (S5 N fun x a b c q => θ a b c q * W a q b c) = S5 N fun x a b c d => θ a c d b * W a b c d
    have m3 (W : K4 ℝ) : S5 N (fun _ a b c q => θ a b c q * W q a b c) = S5 N (fun _ a b c d => θ b c d a * W a b c d) := (S5_34 N _).trans ((S5_23 N _).trans (S5_12 N _))
    --> m3 : ∀ (W : K4 ℝ), (S5 N fun x a b c q => θ a b c q * W q a b c) = S5 N fun x a b c d => θ b c d a * W a b c d
    simp only [add_mul, S5_add]
    --> ⊢ … = (((S5 N fun a b c d e => θ b c d e * ((3 * k fun p => f p b c d e) + 2 * k fun p => f b c d p e)) + S5 N fun a b c d e => θ b c e d * ((3 * k fun p => f p b c d e) + 2 * k fun p => f b c d p e)) + S5 N fun a b c d e => θ b d e c * ((3 * k fun p => f p b c d e) + 2 * k fun p => f b c d p e)) + S5 N fun a b c d e => θ c d e b * ((3 * k fun p => f p b c d e) + 2 * k fun p => f b c d p e)
    rw [← m1, ← m2, ← m3]; simp only [← S5_add]
    --> ⊢ … = S5 N fun a b c d e => … + θ b c d e * ((3 * k fun p => f p b c e d) + 2 * k fun p => f b c e p d) + θ b c d e * ((3 * k fun p => f p b e c d) + 2 * k fun p => f b e c p d) + θ b c d e * ((3 * k fun p => f p e b c d) + 2 * k fun p => f e b c p d)
    rw [S5, sum_const, card_range, nsmul_eq_mul]; congr 1
    --> ⊢ … = ∑ b ∈ range N, ∑ c ∈ range N, ∑ d ∈ range N, ∑ e ∈ range N, (… + …)
    simp only [EE, shr, mul_sum, ← sum_add_distrib, e1, e2]
    --> ⊢ ∑ x ∈ range N, ∑ x_1 ∈ range N, ∑ x_2 ∈ range N, ∑ x_3 ∈ range N, (3 * (θ x x_1 x_2 x_3 * ((k fun p => f p x_3 x x_1 x_2) + k fun p => f p x_3 x x_1 x_2)) + 6 * (θ x x_1 x_2 x_3 * ((k fun p => f p x x_1 x_3 x_2) + k fun p => f x_3 x x_1 p x_2)) + θ x x_1 x_2 x_3 * ((k fun p => f x x_1 x_2 p x_3) + k fun p => f x x_1 x_2 p x_3)) = …
    refine sum_congr rfl fun a _ => sum_congr rfl fun b _ => sum_congr rfl fun c _ => sum_congr rfl fun q _ => ?_
    --> a : ℕ;  x✝³ : a ∈ range N;  b : ℕ;  x✝² : b ∈ range N;  c : ℕ;  x✝¹ : c ∈ range N;  q : ℕ
    --> x✝ : q ∈ range N  ⊢ (long)
    linear_combination θ a b c q * (3 * u1 a q b c + 3 * u2 a b c q + 4 * d1 a q b c + 2 * d2 a b q c)
  --> key : ∀ (θ : ℕ → ℕ → ℕ → ℕ → ℝ), ↑N * EE N (fun a b c => shr N k (θ a b c)) f = S5 N fun x a b c d => (θ a b c d + θ a b d c + θ a c d b + θ b c d a) * ((3 * k fun p => f p a b c d) + 2 * k fun p => f a b c p d)
  refine le_of_mul_le_mul_left ?_ (Nat.cast_pos.2 hN : (0:ℝ) < N)
  --> ⊢ ↑N * … ≤ ↑N * …
  rw [key, key]
  refine S5_le fun _ _ a _ b _ c _ d _ => mul_le_mul_of_nonneg_right ?_ (by linarith [h0 fun p => f p a b c d, h0 fun p => f a b c p d])
  --> x✝⁴ : x✝⁵ < N;  a : ℕ;  x✝³ : a < N;  b : ℕ;  x✝² : b < N;  c : ℕ;  x✝¹ : c < N;  d : ℕ;  x✝ : d < N
  --> ⊢ ((((if a < L ∧ b < L ∧ c < L then if d < L then 1 / 4 else 1 else 0) + if a < L ∧ b < L ∧ d < L then if c < L then 1 / 4 else 1 else 0) + if a < L ∧ c < L ∧ d < L then if b < L then 1 / 4 else 1 else 0) + if b < L ∧ c < L ∧ d < L then if a < L then 1 / 4 else 1 else 0) ≤ 1 / 4 + 1 / 4 + 1 / 4 + 1 / 4
  by_cases ha : a < L <;> by_cases hb : b < L <;> by_cases hc : c < L <;> by_cases hd : d < L <;> norm_num [ha, hb, hc, hd]
end

/-! ## From the continuum to finite tensors and back -/
noncomputable section
open MeasureTheory Finset ComplexConjugate
open scoped TensorProduct Real

abbrev X5 := Fin 5 → Space
def nuc (A : ℕ) : Space := (nuclei.getD A (0, 0)).2
def h1 : Form Sw := kin - ∑ A ∈ range 7, wt kV (nuc A)
lemma h1_apply (f g) : h1 f g = kin f g - ∑ A ∈ range 7, wt kV (nuc A) f g := by simp [h1]
def k2 (a b c d : Sw) : ℂ := w2 kV (a ⊗ₜ b) (c ⊗ₜ d) + (h1 a c * ip b d + ip a c * h1 b d) / 4
def pr (f : Fin 5 → Sw) (x : X5) : ℂ := ∏ i, f i (x i)
def dir (i : Fin 5) (k : Fin 3) : X5 := Pi.single i (EuclideanSpace.single k 1)
def HI (f : X5 → ℂ) (v : ℂ) : Prop := Integrable f ∧ ∫ x, f x = v
lemma HI.add {f g v w} (a : HI f v) (b : HI g w) : HI (fun x => f x + g x) (v + w) := ⟨a.1.add b.1, by rw [integral_add a.1 b.1, a.2, b.2]⟩
lemma HI.sub {f g v w} (a : HI f v) (b : HI g w) : HI (fun x => f x - g x) (v - w) := ⟨a.1.sub b.1, by rw [integral_sub a.1 b.1, a.2, b.2]⟩
lemma HI.mul {f v} (a : HI f v) (c) : HI (fun x => c * f x) (c * v) := ⟨a.1.const_mul c, by rw [integral_const_mul, a.2]⟩
lemma HI.sum {ι : Type} (s : Finset ι) {f : ι → X5 → ℂ} {v : ι → ℂ} (a : ∀ i ∈ s, HI (f i) (v i)) : HI (fun x => ∑ i ∈ s, f i x) (∑ i ∈ s, v i) :=
  ⟨integrable_finset_sum _ fun i h => (a i h).1, by rw [integral_finset_sum _ fun i h => (a i h).1]; /-> ⊢ ∑ i ∈ s, ∫ (a : X5), f i a = ∑ i ∈ s, v i -/ exact sum_congr rfl fun i h => (a i h).2⟩
lemma HI.congr {f g v w} (a : HI f v) (h : ∀ x, f x = g x) (e : v = w) : HI g w := by rwa [← e, ← funext h]
lemma HI.S5 (N) {f : T5 ℕ (X5 → ℂ)} {v : T5 ℕ ℂ} (h : ∀ a b c d e, HI (f a b c d e) (v a b c d e)) : HI (fun x => S5 N fun a b c d e => f a b c d e x) (S5 N v) :=
  .sum _ fun _ _ => .sum _ fun _ _ => .sum _ fun _ _ => .sum _ fun _ _ => .sum _ fun _ _ => h ..

lemma hi_prod {u : Fin 5 → Space → ℂ} (h : ∀ i, Integrable (u i)) : HI (fun x => ∏ i, u i (x i)) (∏ i, ∫ x, u i x) :=
  ⟨Integrable.fintype_prod h, integral_fintype_prod_eq_prod u⟩
lemma hi0 (f g) : HI (fun x => conj (pr f x) * pr g x) (∏ i, ip (f i) (g i)) :=
  (hi_prod fun i => (ml (cj (f i)) (g i)).integrable).congr (by simp [pr, prod_mul_distrib]) (by simp [ip_apply])
lemma hi1 (f g) (i : Fin 5) (R) : HI (fun x => kV.w (x i - R) * (conj (pr f x) * pr g x)) (∏ l, if l = i then wt kV R (f l) (g l) else ip (f l) (g l)) := by
  refine (hi_prod (u := fun l x => (if l = i then (kV.w (x - R) : ℂ) else 1) * (ml (cj (f l)) (g l)) x) fun l => ?_).congr (fun x => ?_) (prod_congr rfl fun l _ => ?_)
  --> l : Fin 5
  --> ⊢ Integrable (fun x => (if l = i then ↑(kV.w (x - R)) else 1) * (ml (cj (f l)) (g l)) x) volume
  · split_ifs; exact kV.int1 _ _; /-> h✝ : ¬l = i  ⊢ Integrable (fun x => 1 * (ml (cj (f l)) (g l)) x) volume -/ simpa only [one_mul] using (ml (cj (f l)) (g l)).integrable
  --> x : X5  ⊢ ∏ i_1, (if i_1 = i then ↑(kV.w (x i_1 - R)) else 1) * (ml (cj (f i_1)) (g i_1)) (x i_1) = …
  · simp only [prod_mul_distrib, ml_apply]; /-> ⊢ (∏ x_1, if x_1 = i then ↑(kV.w (x x_1 - R)) else 1) * ((∏ x_1, (cj (f x_1)) (x x_1)) * ∏ x_1, (g x_1) (x x_1)) = … -/ simp [pr]
  --> l : Fin 5;  x✝ : l ∈ univ
  --> ⊢ ∫ (x : Space), (if l = i then ↑(kV.w (x - R)) else 1) * (ml (cj (f l)) (g l)) x = …
  · split_ifs; rfl; /-> h✝ : ¬l = i  ⊢ ∫ (x : Space), 1 * (ml (cj (f l)) (g l)) x = (ip (f l)) (g l) -/ simp [ip_apply]
lemma hi2 (f g) {i j : Fin 5} (h : i ≠ j) : HI (fun x => kV.w (x i - x j) * (conj (pr f x) * pr g x))
    (w2 kV (f i ⊗ₜ f j) (g i ⊗ₜ g j) * ∏ l, if l = i ∨ l = j then 1 else ip (f l) (g l)) := by
  obtain ⟨τ, rfl, rfl⟩ : ∃ τ : Equiv.Perm (Fin 5), τ 0 = i ∧ τ 1 = j := ⟨Equiv.swap 0 i * Equiv.swap 1 (Equiv.swap 0 i j), by revert i j; /-> ⊢ ∀ {i j : Fin 5}, i ≠ j → (Equiv.swap 0 i * Equiv.swap 1 ((Equiv.swap 0 i) j)) 0 = i ∧ (Equiv.swap 0 i * Equiv.swap 1 ((Equiv.swap 0 i) j)) 1 = j -/ decide⟩
  --> ⊢ HI (fun x => ↑(kV.w (x (τ 0) - x (τ 1))) * ((starRingEnd ℂ) (pr f x) * pr g x)) (((w2 kV) (f (τ 0) ⊗ₜ[ℂ] f (τ 1))) (g (τ 0) ⊗ₜ[ℂ] g (τ 1)) * ∏ l, if l = τ 0 ∨ l = τ 1 then 1 else (ip (f l)) (g l))
  let e : X5 ≃ᵐ (Space × Space) × (Fin 3 → Space) := (MeasurableEquiv.piCongrLeft (fun _ => Space) τ).symm.trans ((MeasurableEquiv.piFinSuccAbove (fun _ => Space) 0).trans
    (((MeasurableEquiv.refl _).prodCongr (MeasurableEquiv.piFinSuccAbove (fun _ => Space) 0)).trans MeasurableEquiv.prodAssoc.symm))
  have he : MeasurePreserving e := ((volume_preserving_prodAssoc.symm.comp ((MeasurePreserving.id volume).prod (volume_preserving_piFinSuccAbove (fun _ : Fin 4 => Space) 0))).comp
    (volume_preserving_piFinSuccAbove (fun _ : Fin 5 => Space) 0)).comp (volume_measurePreserving_piCongrLeft (fun _ => Space) τ).symm
  have ee (x) : e x = ((x (τ 0), x (τ 1)), fun l => x (τ l.succ.succ)) := rfl
  let u (l) := ml (cj (f (τ l))) (g (τ l))
  have i1 := (kV.int2 (u 0) (u 1)).mul_prod (Integrable.fintype_prod fun l : Fin 3 => (u l.succ.succ).integrable (μ := volume))
  --> i1 : Integrable (fun z => ↑(kV.w (z.1.1 - z.1.2)) * ((u 0) z.1.1 * (u 1) z.1.2) * ∏ i, (u i.succ.succ) (z.2 i)) (volume.prod (Measure.pi fun l => volume))
  refine HI.congr ⟨he.integrable_comp_of_integrable i1, rfl⟩ (fun x => ?_) ?_
  --> x : X5
  --> ⊢ ((fun z => ↑(kV.w (z.1.1 - z.1.2)) * ((u 0) z.1.1 * (u 1) z.1.2) * ∏ i, (u i.succ.succ) (z.2 i)) ∘ ⇑e) x = …
  · simp only [Function.comp, ee, pr, map_prod, ← prod_mul_distrib]
    --> ⊢ ↑(kV.w (x (τ 0) - x (τ 1))) * ((u 0) (x (τ 0)) * (u 1) (x (τ 1))) * ∏ x_1, (u x_1.succ.succ) (x (τ x_1.succ.succ)) = ↑(kV.w (x (τ 0) - x (τ 1))) * ∏ x_1, (starRingEnd ℂ) ((f x_1) (x x_1)) * (g x_1) (x x_1)
    rw [← Equiv.prod_comp τ]; simp [Fin.prod_univ_five, Fin.prod_univ_three, u]; ring
  --> ⊢ ∫ (x : X5), ((fun z => ↑(kV.w (z.1.1 - z.1.2)) * ((u 0) z.1.1 * (u 1) z.1.2) * ∏ i, (u i.succ.succ) (z.2 i)) ∘ ⇑e) x = … * …
  · refine (he.integral_comp' fun z => kV.w (z.1.1 - z.1.2) * (u 0 z.1.1 * u 1 z.1.2) * ∏ l : Fin 3, u l.succ.succ (z.2 l)).trans ?_
    --> ⊢ ∫ (y : (Space × Space) × (Fin 3 → Space)), ↑(kV.w (y.1.1 - y.1.2)) * ((u 0) y.1.1 * (u 1) y.1.2) * ∏ l, (u l.succ.succ) (y.2 l) ∂volume = …
    refine (integral_prod_mul (fun z : Space × Space => kV.w (z.1 - z.2) * (u 0 z.1 * u 1 z.2)) fun z : Fin 3 → Space => ∏ l : Fin 3, u l.succ.succ (z l)).trans ?_
    --> ⊢ (∫ (x : Space × Space), ↑(kV.w (x.1 - x.2)) * ((u 0) x.1 * (u 1) x.2) ∂volume) * ∫ (y : Fin 3 → Space), ∏ l, (u l.succ.succ) (y l) ∂volume = …
    rw [w2_tmul, integral_fintype_prod_volume_eq_prod (fun l : Fin 3 => u l.succ.succ), ← Equiv.prod_comp τ]
    --> ⊢ … * ∏ i, ∫ (x : Space), (u i.succ.succ) x = B4 kV (cj (f (τ 0))) (g (τ 0)) (cj (f (τ 1))) (g (τ 1)) * ∏ i, if τ i = τ 0 ∨ τ i = τ 1 then 1 else (ip (f (τ i))) (g (τ i))
    refine congrArg₂ _ rfl ?_
    --> ⊢ ∏ i, ∫ (x : Space), (u i.succ.succ) x = ∏ i, if τ i = τ 0 ∨ τ i = τ 1 then 1 else (ip (f (τ i))) (g (τ i))
    simp [Fin.prod_univ_five, Fin.prod_univ_three, u, ip_apply]

lemma pr_smooth (f) : ContDiff ℝ (⊤ : ℕ∞) (pr f) := contDiff_prod fun i _ => ((f i).smooth ⊤).comp (contDiff_apply ℝ Space i)
lemma pr_deriv (f x i k) : fderiv ℝ (pr f) x (dir i k) = pr (fun l => if l = i then dd k (f l) else f l) x := by
  have := HasFDerivAt.finset_prod (u := univ) (g := fun l (x : X5) => f l (x l)) fun l _ => (f l).differentiableAt.hasFDerivAt.comp x (hasFDerivAt_apply (𝕜 := ℝ) l x)
  --> this : HasFDerivAt (fun x => ∏ i, (f i) (x i)) (∑ i, (∏ j ∈ univ.erase i, (f j) (x j)) • fderiv ℝ (⇑(f i)) (x i) ∘SL ContinuousLinearMap.proj i) x
  unfold pr
  --> ⊢ (fderiv ℝ (fun x => ∏ i, (f i) (x i)) x) (dir i k) = ∏ i_1, (… i_1) (x i_1)
  rw [this.fderiv, ContinuousLinearMap.sum_apply, sum_eq_single i (fun l _ h => by simp [dir, h]) (by simp), ← prod_erase_mul univ _ (mem_univ i)]
  --> ⊢ ((∏ j ∈ univ.erase i, (f j) (x j)) • fderiv ℝ (⇑(f i)) (x i) ∘SL ContinuousLinearMap.proj i) (dir i k) = (∏ x_1 ∈ univ.erase i, (… x_1) (x x_1)) * ((fun l => if l = i then (dd k) (f l) else f l) i) (x i)
  simp [dir, dd_apply]; left
  --> ⊢ ∏ j ∈ univ.erase i, (f j) (x j) = ∏ x_1 ∈ univ.erase i, (if x_1 = i then (dd k) (f x_1) else f x_1) (x x_1)
  exact prod_congr rfl fun l h => by simp [ne_of_mem_erase h]

def den (a b c : ℝ) (F G : X5 → ℂ) (x : X5) : ℂ := a / 2 * ∑ i, ∑ k, conj (fderiv ℝ F x (dir i k)) * fderiv ℝ G x (dir i k) + (b * coulomb nuclei x + c) * (conj (F x) * G x)
def hel (c : ℝ) (f g : Fin 5 → Sw) : ℂ := ∑ i, ∑ j ∈ Iio i, (k2 (f j) (f i) (g j) (g i) * ∏ l, if l = j ∨ l = i then 1 else ip (f l) (g l)) + c * ∏ i, ip (f i) (g i)
lemma sum_Iio5 (F : Fin 5 → Fin 5 → ℂ) : ∑ i, ∑ j ∈ Iio i, F i j = F 1 0 + F 2 0 + F 2 1 + F 3 0 + F 3 1 + F 3 2 + F 4 0 + F 4 1 + F 4 2 + F 4 3 := by
  simp only [← filter_gt_eq_Iio, sum_filter, Fin.sum_univ_five]; simp; /-> ⊢ F 1 0 + (F 2 0 + F 2 1) + (F 3 0 + F 3 1 + F 3 2) + (F 4 0 + F 4 1 + F 4 2 + F 4 3) = … -/ ring

lemma hi_den (a b c f g) : ∃ v, HI (den a b c (pr f) (pr g)) v ∧ (a = 1 → b = 1 → v = hel c f g) := by
  have k := HI.sum univ fun i _ => HI.sum univ fun k _ => hi0 (fun l => if l = i then dd k (f l) else f l) (fun l => if l = i then dd k (g l) else g l)
  --> k : HI (fun x => ∑ i, ∑ i_1, (starRingEnd ℂ) (pr (fun l => if l = i then (dd i_1) (f l) else f l) x) * pr (fun l => if l = i then (dd i_1) (g l) else g l) x) (∑ i, ∑ i_1, ∏ i_2, (ip (if i_2 = i then (dd i_1) (f i_2) else f i_2)) (if i_2 = i then (dd i_1) (g i_2) else g i_2))
  have v := HI.sum univ fun i _ => (HI.sum (Iio i) fun j h => hi2 f g (mem_Iio.1 h).ne).sub (HI.sum (range 7) fun A _ => hi1 f g i (nuc A))
  --> v : HI (fun x => ∑ i, (∑ i_1 < i, ↑(kV.w (x i_1 - x i)) * ((starRingEnd ℂ) (pr f x) * pr g x) - ∑ i_1 ∈ range 7, ↑(kV.w (x i - nuc i_1)) * ((starRingEnd ℂ) (pr f x) * pr g x))) (∑ i, ((∑ i_1 < i, ((w2 kV) (f i_1 ⊗ₜ[ℂ] f i)) (g i_1 ⊗ₜ[ℂ] g i) * ∏ l, if l = i_1 ∨ l = i then 1 else (ip (f l)) (g l)) - ∑ i_1 ∈ range 7, ∏ l, if l = i then ((wt kV (nuc i_1)) (f l)) (g l) else (ip (f l)) (g l)))
  refine ⟨_, (((k.mul (a / 2)).add (v.mul b)).add ((hi0 f g).mul c)).congr (fun x => ?_) rfl, ?_⟩
  --> x : X5
  --> ⊢ ↑a / 2 * ∑ i, ∑ i_1, (starRingEnd ℂ) (pr (fun l => if l = i then (dd i_1) (f l) else f l) x) * pr (fun l => if l = i then (dd i_1) (g l) else g l) x + ↑b * ∑ i, (∑ i_1 < i, ↑(kV.w (x i_1 - x i)) * ((starRingEnd ℂ) (pr f x) * pr g x) - ∑ i_1 ∈ range 7, ↑(kV.w (x i - nuc i_1)) * ((starRingEnd ℂ) (pr f x) * pr g x)) + ↑c * ((starRingEnd ℂ) (pr f x) * pr g x) = den a b c (pr f) (pr g) x
  · have : coulomb nuclei x = ∑ i, (∑ j ∈ Iio i, kV.w (x j - x i) - ∑ A ∈ range 7, kV.w (x i - nuc A)) := by
      refine sum_congr rfl fun i _ => congrArg₂ _ (sum_congr rfl fun j _ => by rw [norm_sub_rev]; rfl) ?_
      --> i : Fin 5;  x✝ : i ∈ univ
      --> ⊢ (List.map (fun n => n.1 / ‖x i - n.2‖) nuclei).sum = ∑ A ∈ range 7, kV.w (x i - nuc A)
      simp [nuclei, nuc, sum_range_succ, kV, add_assoc]
    simp only [den, pr_deriv, this, ← sum_mul, ← sub_mul]; push_cast; ring
  --> ⊢ a = 1 → b = 1 → ↑a / 2 * ∑ i, ∑ i_1, ∏ i_2, (ip (if i_2 = i then (dd i_1) (f i_2) else f i_2)) (if i_2 = i then (dd i_1) (g i_2) else g i_2) + ↑b * ∑ i, ((∑ i_1 < i, ((w2 kV) (f i_1 ⊗ₜ[ℂ] f i)) (g i_1 ⊗ₜ[ℂ] g i) * ∏ l, if l = i_1 ∨ l = i then 1 else (ip (f l)) (g l)) - ∑ i_1 ∈ range 7, ∏ l, if l = i then ((wt kV (nuc i_1)) (f l)) (g l) else (ip (f l)) (g l)) + ↑c * ∏ i, (ip (f i)) (g i) = hel c f g
  · rintro rfl rfl
    --> ⊢ ↑1 / 2 * … + ↑1 * … + ↑c * ∏ i, (ip (f i)) (g i) = hel c f g
    simp only [hel, sum_sub_distrib, sum_Iio5]
    simp only [Fin.sum_univ_five, Fin.prod_univ_five, Fin.sum_univ_three, k2, h1_apply, kin_apply]
    simp only [Fin.isValue, Fin.reduceEq, ↓reduceIte, or_true, true_or, or_false, ← sum_mul, ← mul_sum]
    push_cast; ring

def tens (N : ℕ) (o : ℕ → Sw) (f : T5 ℕ ℂ) (x : X5) : ℂ := S5 N fun a b c d e => f a b c d e * pr ![o a, o b, o c, o d, o e] x
lemma tens_smooth (N o f) : ContDiff ℝ (⊤ : ℕ∞) (tens N o f) := by
  unfold tens S5
  --> ⊢ ContDiff ℝ ↑⊤ fun x => ∑ a ∈ range N, ∑ b ∈ range N, ∑ c ∈ range N, ∑ d ∈ range N, ∑ e ∈ range N, (fun a b c d e => f a b c d e * pr ![o a, o b, o c, o d, o e] x) a b c d e
  exact .sum fun _ _ => .sum fun _ _ => .sum fun _ _ => .sum fun _ _ => .sum fun _ _ => contDiff_const.mul (pr_smooth _)
lemma den_conj (a b c F G x) : conj (den a b c F G x) = den a b c G F x := by simp [den, map_ofNat, mul_comm]
lemma den_tens (p q r F N o f x) : den p q r F (tens N o f) x = S5 N fun a b c d e => f a b c d e * den p q r F (pr ![o a, o b, o c, o d, o e]) x := by
  have : HasFDerivAt (tens N o f) (∑ a ∈ range N, ∑ b ∈ range N, ∑ c ∈ range N, ∑ d ∈ range N, ∑ e ∈ range N, f a b c d e • fderiv ℝ (pr ![o a, o b, o c, o d, o e]) x) x := by
    unfold tens S5
    --> ⊢ HasFDerivAt (fun x => ∑ a ∈ range N, ∑ b ∈ range N, ∑ c ∈ range N, ∑ d ∈ range N, ∑ e ∈ range N, (fun a b c d e => f a b c d e * pr ![o a, o b, o c, o d, o e] x) a b c d e) … x
    exact .fun_sum fun a _ => .fun_sum fun b _ => .fun_sum fun c _ => .fun_sum fun d _ => .fun_sum fun e _ =>
      ((pr_smooth ![o a, o b, o c, o d, o e]).differentiable (by simp) x).hasFDerivAt.const_mul (f a b c d e)
  let L : (X5 →L[ℝ] ℂ) →ₗ[ℂ] ℂ := ⟨⟨fun D => p / 2 * ∑ i, ∑ k, conj (fderiv ℝ F x (dir i k)) * D (dir i k), by simp [mul_add, sum_add_distrib]⟩, by
    --> ⊢ ∀ (m : ℂ) (x_1 : X5 →L[ℝ] ℂ), { toFun := fun D => ↑p / 2 * ∑ i, ∑ k, (starRingEnd ℂ) ((fderiv ℝ F x) (dir i k)) * D (dir i k), map_add' := ⋯ }.toFun (m • x_1) = (RingHom.id ℂ) m • { toFun := fun D => ↑p / 2 * ∑ i, ∑ k, (starRingEnd ℂ) ((fderiv ℝ F x) (dir i k)) * D (dir i k), map_add' := ⋯ }.toFun x_1
    intro m D; /-> m : ℂ;  D : X5 →L[ℝ] ℂ  ⊢ … (m • D) = (RingHom.id ℂ) m • … D -/ simp only [ContinuousLinearMap.smul_apply, smul_eq_mul, RingHom.id_apply, mul_left_comm _ m, ← mul_sum]⟩
  let M : ℂ →ₗ[ℂ] ℂ := (q * coulomb nuclei x + r : ℂ) • conj (F x) • LinearMap.id
  have e (G) : den p q r F G x = L (fderiv ℝ G x) + M (G x) := rfl
  simp only [e, this.fderiv, tens, S5, ← smul_eq_mul, map_sum, map_smul, smul_add, sum_add_distrib]

def ON (N : ℕ) (o : ℕ → Sw) : Prop := ∀ p < N, ∀ q < N, ip (o p) (o q) = if p = q then 1 else 0
def Efin (N : ℕ) (o : ℕ → Sw) (r : ℝ) (f : T5 ℕ ℂ) : ℝ :=
  EE N (fun _ _ _ => cq N fun p q r s => k2 (o p) (o q) (o r) (o s)) f + r * S5 N fun a b c d e => ‖f a b c d e‖ ^ 2
def qd (a b c : ℝ) (F : X5 → ℝ) (x : X5) : ℝ := a / 2 * ∑ i, ∑ k, fderiv ℝ F x (dir i k) ^ 2 + (b * coulomb nuclei x + c) * F x ^ 2

lemma hel_sum {N o} (ho : ON N o) (r : ℝ) {f : T5 ℕ ℂ} (hf : Anti f) {a b c d e} (ha : a < N) (hb : b < N) (hc : c < N) (hd : d < N) (he : e < N) :
    (S5 N fun a' b' c' d' e' => f a' b' c' d' e' * hel r ![o a, o b, o c, o d, o e] ![o a', o b', o c', o d', o e']) =
    Hop N (fun _ _ _ p q r s => k2 (o p) (o q) (o r) (o s)) f a b c d e + r * f a b c d e := by
  simp only [hel, sum_Iio5, Fin.prod_univ_five, Fin.isValue, Fin.reduceEq, ↓reduceIte, or_true, true_or, or_false, Matrix.cons_val, mul_one, one_mul]
  refine (S5_congr (g := ?g) fun a' ha' b' hb' c' hc' d' hd' e' he' => by rw [ho a ha a' ha', ho b hb b' hb', ho c hc c' hc', ho d hd d' hd', ho e he e' he']).trans ?_
  rw [Hop_anti _ _ hf]
  simp only [mul_comm (f _ _ _ _ _), add_mul, S5_add]
  simp only [S5, ap2, mul_ite, ite_mul, mul_one, mul_zero, zero_mul, sum_ite_irrel, sum_const_zero, sum_ite_eq, mem_range, ha, hb, hc, hd, he, if_true]

lemma tens_en (N o f) (p q r) : let F := fun x => qd p q r (fun x => (tens N o f x).re) x + qd p q r (fun x => (tens N o f x).im) x
    Integrable F ∧ (p = 1 → q = 1 → ON N o → Anti f → ∫ x, F x = Efin N o r f) := by
  choose v hv hv' using hi_den p q r
  --> v : (Fin 5 → Sw) → (Fin 5 → Sw) → ℂ;  hv : ∀ (f g : Fin 5 → Sw), HI (den p q r (pr f) (pr g)) (v f g)
  --> hv' : ∀ (f g : Fin 5 → Sw), p = 1 → q = 1 → v f g = hel r f g
  have H := HI.S5 N fun a b c d e => (HI.S5 N fun a' b' c' d' e' => (hv ![o a, o b, o c, o d, o e] ![o a', o b', o c', o d', o e']).mul (f a' b' c' d' e')).mul (conj (f a b c d e))
  --> H : HI (fun x => S5 N fun a b c d e => (starRingEnd ℂ) (f a b c d e) * S5 N fun a_1 b_1 c_1 d_1 e_1 => f a_1 b_1 c_1 d_1 e_1 * den p q r (pr ![o a, o b, o c, o d, o e]) (pr ![o a_1, o b_1, o c_1, o d_1, o e_1]) x) (S5 N fun a b c d e => (starRingEnd ℂ) (f a b c d e) * S5 N fun a' b' c' d' e' => f a' b' c' d' e' * v ![o a, o b, o c, o d, o e] ![o a', o b', o c', o d', o e'])
  replace H := H.congr (g := den p q r (tens N o f) (tens N o f)) (fun x => by
    --> x : X5
    --> ⊢ (S5 N fun a b c d e => (starRingEnd ℂ) (f a b c d e) * S5 N fun a_1 b_1 c_1 d_1 e_1 => f a_1 b_1 c_1 d_1 e_1 * den p q r (pr ![o a, o b, o c, o d, o e]) (pr ![o a_1, o b_1, o c_1, o d_1, o e_1]) x) = den p q r (tens N o f) (tens N o f) x
    simp only [← den_tens]; rw [← den_conj, den_tens]; simp only [S5, map_sum, map_mul, den_conj]) rfl
  --> H : HI (den p q r (tens N o f) (tens N o f)) …
  intro F
  --> F : X5 → ℝ
  --> ⊢ Integrable F volume ∧ (p = 1 → q = 1 → ON N o → Anti f → ∫ (x : X5), F x = Efin N o r f)
  have : F = fun x => (den p q r (tens N o f) (tens N o f) x).re := by
    ext x
    --> x : X5  ⊢ F x = (den p q r (tens N o f) (tens N o f) x).re
    have hd := ((tens_smooth N o f).differentiable (by simp) x).hasFDerivAt
    --> hd : HasFDerivAt (tens N o f) (fderiv ℝ (tens N o f) x) x
    have a : fderiv ℝ (fun x => (tens N o f x).re) x = _ := (Complex.reCLM.hasFDerivAt.comp x hd).fderiv
    --> a : fderiv ℝ (fun x => (tens N o f x).re) x = Complex.reCLM ∘SL fderiv ℝ (tens N o f) x
    have b : fderiv ℝ (fun x => (tens N o f x).im) x = _ := (Complex.imCLM.hasFDerivAt.comp x hd).fderiv
    --> b : fderiv ℝ (fun x => (tens N o f x).im) x = Complex.imCLM ∘SL fderiv ℝ (tens N o f) x
    simp [F, qd, den, a, b, sum_add_distrib, pow_two]; ring
  rw [this]
  --> ⊢ Integrable (fun x => (den p q r (tens N o f) (tens N o f) x).re) volume ∧ (p = 1 → q = 1 → ON N o → Anti f → ∫ (x : X5), (fun x => (den p q r (tens N o f) (tens N o f) x).re) x = Efin N o r f)
  refine ⟨H.1.re, fun hp hq ho hf => ?_⟩
  --> hp : p = 1;  hq : q = 1;  ho : ON N o;  hf : Anti f
  --> ⊢ ∫ (x : X5), (fun x => (den p q r (tens N o f) (tens N o f) x).re) x = Efin N o r f
  rw [← int_re H.1, H.2]; simp only [hv' _ _ hp hq]
  --> ⊢ (S5 N fun a b c d e => (starRingEnd ℂ) (f a b c d e) * S5 N fun a' b' c' d' e' => f a' b' c' d' e' * hel r ![o a, o b, o c, o d, o e] ![o a', o b', o c', o d', o e']).re = Efin N o r f
  rw [S5_congr fun a ha b hb c hc d hd e he => congrArg _ (hel_sum ho r hf ha hb hc hd he)]
  --> ⊢ (S5 N fun a b c d e => (starRingEnd ℂ) (f a b c d e) * (Hop N (fun x x_1 x_2 p q r s => k2 (o p) (o q) (o r) (o s)) f a b c d e + ↑r * f a b c d e)).re = Efin N o r f
  simp only [mul_add, S5_add, mul_left_comm _ (r : ℂ), S5_mul, Complex.conj_mul', ← Complex.ofReal_pow]
  --> ⊢ ((S5 N fun a b c d e => (starRingEnd ℂ) (f a b c d e) * …) + ↑r * S5 N fun a b c d e => ↑(‖f a b c d e‖ ^ 2)).re = Efin N o r f
  rw [Hop_form _ _ (hf.map conj (map_neg _))]
  simp [Efin, EE, cq, S5, -Complex.ofReal_pow]

@[fun_prop] lemma coul_meas : Measurable (coulomb (N := 5) nuclei) := by
  unfold coulomb; simp only [nuclei, List.map, List.sum_cons, List.sum_nil]; /-> ⊢ Measurable fun x => ∑ i, (∑ j < i, 1 / ‖x i - x j‖ - (1 / ‖x i - !₂[1.293, 1.622, 0]‖ + (1 / ‖x i - !₂[-0.462, 2.022, 0]‖ + (1 / ‖x i - !₂[-1.869, 0.9, 0]‖ + (1 / ‖x i - !₂[-1.869, -0.9, 0]‖ + (1 / ‖x i - !₂[-0.462, -2.022, 0]‖ + (1 / ‖x i - !₂[1.293, -1.622, 0]‖ + (1 / ‖x i - !₂[2.074, 0, 0]‖ + 0)))))))) -/ fun_prop
lemma qd_meas (a b c) {F : X5 → ℝ} (h : Continuous F) : AEStronglyMeasurable (qd a b c F) := by
  refine Measurable.aestronglyMeasurable ?_
  --> ⊢ Measurable (qd a b c F)
  unfold qd; /-> ⊢ Measurable fun x => a / 2 * ∑ i, ∑ k, (fderiv ℝ F x) (dir i k) ^ 2 + (b * coulomb nuclei x + c) * F x ^ 2 -/ fun_prop

lemma bump_ex (R : ℝ) (h : 0 < R) : ∃ b : Space → ℝ, ContDiff ℝ (⊤ : ℕ∞) b ∧ HasCompactSupport b ∧ let χ (x : X5) := ∏ i, b (x i)
    ContDiff ℝ (⊤ : ℕ∞) χ ∧ HasCompactSupport χ ∧ (∀ x, ‖χ x‖ ≤ 1) ∧ (∀ x, ‖x‖ ≤ R → χ x = 1) ∧ ∀ x, R + 1 < ‖x‖ → χ x = 0 := by
  let b : ContDiffBump (0 : Space) := ⟨R, R + 1, h, by simp⟩
  have z (x : X5) (hx : R + 1 < ‖x‖) : ∏ i, b (x i) = 0 := by
    rw [← not_le, pi_norm_le_iff_of_nonneg (by positivity)] at hx; push Not at hx
    --> hx : ∃ i, R + 1 < ‖x i‖
    obtain ⟨i, hi⟩ := hx
    --> i : Fin 5;  hi : R + 1 < ‖x i‖
    exact prod_eq_zero (mem_univ i) (b.zero_of_le_dist (by simpa using hi.le))
  refine ⟨b, b.contDiff, b.hasCompactSupport, contDiff_prod fun i _ => b.contDiff.comp (contDiff_apply ℝ Space i),
    .intro (isCompact_closedBall 0 (R + 1)) fun x hx => z x (by simpa using hx), fun x => ?_, fun x hx => ?_, z⟩
  --> x : X5  ⊢ ‖(fun x => ∏ i, ↑b (x i)) x‖ ≤ 1
  · rw [Real.norm_of_nonneg (prod_nonneg fun _ _ => b.nonneg)]; /-> ⊢ ∏ i, ↑b (x i) ≤ 1 -/ exact prod_le_one (fun _ _ => b.nonneg) fun _ _ => b.le_one
  --> x : X5;  hx : ‖x‖ ≤ R  ⊢ (fun x => ∏ i, ↑b (x i)) x = 1
  · exact prod_eq_one fun i _ => b.one_of_mem_closedBall (by simpa using (norm_le_pi_norm x i).trans hx)

lemma toSw {b : Space → ℝ} (h : ContDiff ℝ (⊤ : ℕ∞) b) (c : HasCompactSupport b) : ∃ f : Sw, ∀ x, f x = b x :=
  ⟨(c.toSchwartzMap h).postcompCLM Complex.ofRealCLM, fun _ => rfl⟩

lemma coul_loc (r R : ℝ) (h : 0 < R) : IntegrableOn (fun x : X5 => coulomb nuclei x + r) (Metric.closedBall 0 R) := by
  obtain ⟨b, s, c, -, -, -, h1, -⟩ := bump_ex R h
  --> b : Space → ℝ;  s : ContDiff ℝ (↑⊤) b;  c : HasCompactSupport b
  --> h1 : ∀ (x : X5), ‖x‖ ≤ R → (fun x => ∏ i, b (x i)) x = 1
  obtain ⟨f, hf⟩ := toSw s c
  --> f : Sw;  hf : ∀ (x : Space), f x = ↑(b x)
  obtain ⟨v, hv, -⟩ := hi_den 0 1 r (fun _ => f) (fun _ => f)
  --> v : ℂ;  hv : HI (den 0 1 r (pr fun x => f) (pr fun x => f)) v
  refine hv.1.re.integrableOn.congr_fun (fun x hx => ?_) measurableSet_closedBall
  --> x : X5;  hx : x ∈ Metric.closedBall 0 R
  --> ⊢ (fun x => RCLike.re (den 0 1 r (pr fun x => f) (pr fun x => f) x)) x = coulomb nuclei x + r
  have : pr (fun _ => f) x = 1 := by simp only [pr, hf]; /-> ⊢ ∏ x_1, ↑(b (x x_1)) = 1 -/ exact_mod_cast h1 x (by simpa using hx)
  --> this : pr (fun x => f) x = 1
  simp [den, this]

lemma dir_le (D : X5 →L[ℝ] ℝ) {C} (h : ‖D‖ ≤ C) (i k) : D (dir i k) ^ 2 ≤ C ^ 2 := by
  rw [← sq_abs]; gcongr
  --> ⊢ |D (dir i k)| ≤ C
  exact (D.le_opNorm _).trans (by simpa [dir, Pi.norm_single] using h)

lemma qd_dom (r R C : ℝ) (h : 0 < R) : ∃ B : X5 → ℝ, Integrable B ∧ ∀ F : X5 → ℝ, (∀ x, R < ‖x‖ → F x = 0) →
    (∀ x, ‖x‖ ≤ R → ‖F x‖ ≤ C ∧ ‖fderiv ℝ F x‖ ≤ C) → ∀ x, ‖qd 1 1 r F x‖ ≤ B x := by
  refine ⟨(Metric.closedBall 0 R).indicator fun x => 1 / 2 * ∑ _ : Fin 5, ∑ _ : Fin 3, C ^ 2 + ‖coulomb nuclei x + r‖ * C ^ 2,
    (integrable_indicator_iff measurableSet_closedBall).2 ((integrableOn_const measure_closedBall_lt_top.ne).add ((coul_loc r R h).norm.mul_const _)), fun F h0 h1 x => ?_⟩
  --> F : X5 → ℝ;  h0 : ∀ (x : X5), R < ‖x‖ → F x = 0
  --> h1 : ∀ (x : X5), ‖x‖ ≤ R → ‖F x‖ ≤ C ∧ ‖fderiv ℝ F x‖ ≤ C;  x : X5
  --> ⊢ ‖qd 1 1 r F x‖ ≤ (Metric.closedBall 0 R).indicator (fun x => 1 / 2 * ∑ x, ∑ x, C ^ 2 + ‖coulomb nuclei x + r‖ * C ^ 2) x
  by_cases hx : ‖x‖ ≤ R
  --> hx : ‖x‖ ≤ R
  · rw [Set.indicator_of_mem (by simpa)]
    --> ⊢ ‖qd 1 1 r F x‖ ≤ 1 / 2 * ∑ x, ∑ x, C ^ 2 + ‖coulomb nuclei x + r‖ * C ^ 2
    refine norm_add_le_of_le ?_ ?_
    --> ⊢ ‖1 / 2 * ∑ i, ∑ k, (fderiv ℝ F x) (dir i k) ^ 2‖ ≤ 1 / 2 * ∑ x, ∑ x, C ^ 2
    · rw [Real.norm_of_nonneg (by positivity)]; gcongr 3; /-> i : Fin 5;  a✝¹ : i ∈ univ;  k : Fin 3;  a✝ : k ∈ univ  ⊢ (fderiv ℝ F x) (dir i k) ^ 2 ≤ C ^ 2 -/ exact dir_le _ (h1 x hx).2 _ _
    --> ⊢ ‖(1 * coulomb nuclei x + r) * F x ^ 2‖ ≤ ‖coulomb nuclei x + r‖ * C ^ 2
    · rw [one_mul, norm_mul, norm_pow]; gcongr; /-> ⊢ ‖F x‖ ≤ C -/ exact (h1 x hx).1
  --> hx : ¬‖x‖ ≤ R
  · have : F =ᶠ[nhds x] fun _ => 0 := ((continuous_norm.tendsto x).eventually_const_lt (not_le.1 hx)).mono h0
    --> this : F =ᶠ[nhds x] fun x => 0
    simp [qd, this.fderiv_eq, h0 x (not_le.1 hx), hx]

lemma cpt_bd {F : X5 → ℝ} (s : ContDiff ℝ (⊤ : ℕ∞) F) (c : HasCompactSupport F) : ∃ R > 0, ∃ C, (∀ x, R < ‖x‖ → F x = 0 ∧ fderiv ℝ F x = 0) ∧ ∀ x, ‖F x‖ ≤ C ∧ ‖fderiv ℝ F x‖ ≤ C := by
  obtain ⟨R, hR, h⟩ := c.isBounded.exists_pos_norm_le
  --> R : ℝ;  hR : R > 0;  h : ∀ x ∈ tsupport F, ‖x‖ ≤ R
  obtain ⟨A, hA⟩ := s.continuous.bounded_above_of_compact_support c
  --> A : ℝ;  hA : ∀ (x : X5), ‖F x‖ ≤ A
  obtain ⟨B, hB⟩ := (s.continuous_fderiv (by simp)).bounded_above_of_compact_support (c.fderiv ℝ)
  --> B : ℝ;  hB : ∀ (x : X5), ‖fderiv ℝ F x‖ ≤ B
  refine ⟨R, hR, max A B, fun x hx => ?_, fun x => ⟨le_max_of_le_left (hA x), le_max_of_le_right (hB x)⟩⟩
  --> x : X5;  hx : R < ‖x‖  ⊢ F x = 0 ∧ fderiv ℝ F x = 0
  have : x ∉ tsupport F := fun a => (h x a).not_gt hx
  exact ⟨image_eq_zero_of_notMem_tsupport this, fderiv_of_notMem_tsupport ℝ this⟩

abbrev mol := molecule 5 3 nuclei
lemma qd_state {F} (h : mol.IsState F) (E : ℝ) : ∫ x, qd 1 1 (nuclearRepulsion nuclei - E) F x = mol.energy F - E := by
  obtain ⟨R, hR, C, a, b⟩ := cpt_bd h.1 h.2.1
  --> R : ℝ;  hR : R > 0;  C : ℝ;  a : ∀ (x : X5), R < ‖x‖ → F x = 0 ∧ fderiv ℝ F x = 0
  --> b : ∀ (x : X5), ‖F x‖ ≤ C ∧ ‖fderiv ℝ F x‖ ≤ C
  obtain ⟨B, hB, d⟩ := qd_dom (nuclearRepulsion nuclei - E) R C hR
  --> B : X5 → ℝ;  hB : Integrable B volume
  --> d : ∀ (F : X5 → ℝ), (∀ (x : X5), R < ‖x‖ → F x = 0) → (∀ (x : X5), ‖x‖ ≤ R → ‖F x‖ ≤ C ∧ ‖fderiv ℝ F x‖ ≤ C) → ∀ (x : X5), ‖qd 1 1 (nuclearRepulsion nuclei - E) F x‖ ≤ B x
  have i1 := hB.mono' (qd_meas _ _ _ h.1.continuous) (ae_of_all _ (d F (fun x h => (a x h).1) fun x _ => b x))
  --> i1 : Integrable (qd 1 1 (nuclearRepulsion nuclei - E) F) volume
  have i2 : Integrable fun x => F x ^ 2 := .of_integral_ne_zero (by rw [h.2.2.2]; /-> ⊢ 1 ≠ 0 -/ simp)
  have := integral_add i1 (i2.const_mul E)
  --> this : ∫ (a : X5), qd 1 1 (nuclearRepulsion nuclei - E) F a + E * F a ^ 2 ∂volume = ∫ (a : X5), qd 1 1 (nuclearRepulsion nuclei - E) F a ∂volume + ∫ (a : X5), E * F a ^ 2 ∂volume
  rw [integral_const_mul, h.2.2.2, mul_one] at this
  --> this : ∫ (a : X5), qd 1 1 (nuclearRepulsion nuclei - E) F a + E * F a ^ 2 ∂volume = ∫ (a : X5), qd 1 1 (nuclearRepulsion nuclei - E) F a ∂volume + E
  rw [eq_sub_iff_add_eq, ← this]; unfold Particles.energy; congr 1; ext x
  --> x : X5
  --> ⊢ qd 1 1 (nuclearRepulsion nuclei - E) F x + E * F x ^ 2 = kinetic mol.mass F x + mol.potential x * F x ^ 2
  simp only [qd, kinetic, molecule, dir, ← sum_div]; /-> ⊢ 1 / 2 * ∑ i, ∑ k, (fderiv ℝ F x) (Pi.single i (EuclideanSpace.single k 1)) ^ 2 + (1 * coulomb nuclei x + (nuclearRepulsion nuclei - E)) * F x ^ 2 + E * F x ^ 2 = (∑ i, ∑ i_1, (fderiv ℝ F x) (Pi.single i (EuclideanSpace.single i_1 1)) ^ 2) / (2 * 1) + (coulomb nuclei x + nuclearRepulsion nuclei) * F x ^ 2 -/ ring

open Filter in
lemma qd_lim {r} {F : X5 → ℝ} {G : ℕ → X5 → ℝ} (hc : ∀ n, Continuous (G n)) {B : X5 → ℝ} (hB : Integrable B) (hb : ∀ n x, ‖qd 1 1 r (G n) x‖ ≤ B x)
    (l0 : ∀ x, Tendsto (G · x) atTop (nhds (F x))) (l1 : ∀ x, Tendsto (fun n => fderiv ℝ (G n) x) atTop (nhds (fderiv ℝ F x)))
    (h : ∀ n, 0 ≤ ∫ x, qd 1 1 r (G n) x) : 0 ≤ ∫ x, qd 1 1 r F x := by
  refine ge_of_tendsto' (tendsto_integral_of_dominated_convergence B (fun n => qd_meas _ _ _ (hc n)) hB (fun n => ae_of_all _ (hb n)) (ae_of_all _ fun x => ?_)) h
  --> x : X5  ⊢ Tendsto (fun n => qd 1 1 r (G n) x) atTop (nhds (qd 1 1 r F x))
  exact ((tendsto_finset_sum _ fun i _ => tendsto_finset_sum _ fun k _ => ((l1 x).eval_const (dir i k)).pow 2).const_mul _).add (((l0 x).pow 2).const_mul _)

open Filter in
lemma cutoff {E} (hE : ∀ F, mol.IsState F → E ≤ mol.energy F) {F : X5 → ℝ} (s : ContDiff ℝ (⊤ : ℕ∞) F) (p : Pauli 3 F)
    (i1 : Integrable (qd 1 0 0 F)) (i2 : ∀ b c, Integrable (qd 0 b c F)) : 0 ≤ ∫ x, qd 1 1 (nuclearRepulsion nuclei - E) F x := by
  set r := nuclearRepulsion nuclei - E
  --> ⊢ 0 ≤ ∫ (x : X5), qd 1 1 r F x
  have key (G : X5 → ℝ) (s : ContDiff ℝ (⊤ : ℕ∞) G) (c : HasCompactSupport G) (p : Pauli 3 G) : 0 ≤ ∫ x, qd 1 1 r G x := by
    by_cases h : G = fun _ => 0
    --> h : G = fun x => 0
    · simp [h, qd]
    --> h : ¬G = fun x => 0
    obtain ⟨x, hx⟩ := Function.ne_iff.1 h
    --> x : X5;  hx : G x ≠ 0
    have hp : 0 < ∫ x, G x ^ 2 := (s.continuous.fun_pow 2).integral_pos_of_hasCompactSupport_nonneg_nonzero (c.comp_left (g := (· ^ 2)) (by simp)) (fun x => sq_nonneg _) (pow_ne_zero 2 hx)
    set t := (√(∫ x, G x ^ 2))⁻¹
    have st : mol.IsState fun x => t * G x := ⟨contDiff_const.mul s, c.mul_left, fun i j a b x => by simp [p i j a b x], by
      --> ⊢ ∫ (x : Fin 5 → Space), (fun x => t * G x) x ^ 2 = 1
      simp only [mul_pow, integral_const_mul, t, inv_pow, Real.sq_sqrt hp.le, inv_mul_cancel₀ hp.ne']⟩
    have e (x) : qd 1 1 r (fun x => t * G x) x = t ^ 2 * qd 1 1 r G x := by
      simp only [qd, fderiv_const_mul (s.differentiable (by simp) x), ContinuousLinearMap.smul_apply, smul_eq_mul, mul_pow, ← mul_sum]; /-> ⊢ 1 / 2 * (t ^ 2 * ∑ i, ∑ i_1, (fderiv ℝ G x) (dir i i_1) ^ 2) + (1 * coulomb nuclei x + r) * (t ^ 2 * G x ^ 2) = t ^ 2 * (1 / 2 * ∑ i, ∑ k, (fderiv ℝ G x) (dir i k) ^ 2 + (1 * coulomb nuclei x + r) * G x ^ 2) -/ ring
    have := sub_nonneg.2 (hE _ st)
    --> this : 0 ≤ (mol.energy fun x => t * G x) - E
    rw [← qd_state st, funext e, integral_const_mul] at this
    --> this : 0 ≤ t ^ 2 * ∫ (a : X5), qd 1 1 r G a
    exact nonneg_of_mul_nonneg_right this (by positivity)
  obtain ⟨b, -, -, cs, cc, c1, c2, -⟩ := bump_ex 1 one_pos
  --> b : Space → ℝ;  cs : ContDiff ℝ ↑⊤ fun x => ∏ i, b (x i)
  --> cc : HasCompactSupport fun x => ∏ i, b (x i);  c1 : ∀ (x : X5), ‖(fun x => ∏ i, b (x i)) x‖ ≤ 1
  --> c2 : ∀ (x : X5), ‖x‖ ≤ 1 → (fun x => ∏ i, b (x i)) x = 1
  set χ := fun x : X5 => ∏ i, b (x i)
  obtain ⟨-, -, C, -, hC⟩ := cpt_bd cs cc
  --> C : ℝ;  hC : ∀ (x : X5), ‖χ x‖ ≤ C ∧ ‖fderiv ℝ χ x‖ ≤ C
  let t (n : ℕ) : ℝ := 1 / (n + 1)
  have gs (n) : ContDiff ℝ (⊤ : ℕ∞) fun x => χ (t n • x) * F x := (cs.comp (contDiff_const_smul _)).mul s
  have ev (x : X5) : ∀ᶠ n in atTop, (fun x => χ (t n • x) * F x) =ᶠ[nhds x] F := by
    filter_upwards [((tendsto_one_div_add_atTop_nhds_zero_nat (𝕜 := ℝ)).smul_const x).norm.eventually_lt_const (by simp : _ < (1:ℝ))] with n hn
    --> n : ℕ;  hn : ‖(1 / (↑n + 1)) • x‖ < 1
    filter_upwards [((continuous_const_smul (t n)).norm.tendsto x).eventually_lt_const hn] with y hy
    --> y : X5;  hy : ‖t n • y‖ < 1  ⊢ χ (t n • y) * F y = F y
    rw [c2 _ hy.le, one_mul]
  refine qd_lim (fun n => (gs n).continuous) (((i1.const_mul 2).fun_add (i2 0 (15 * C ^ 2))).fun_add (i2 1 r).norm) (fun n x => ?_)
    (fun x => tendsto_const_nhds.congr' ((ev x).mono fun n h => h.eq_of_nhds.symm)) (fun x => tendsto_const_nhds.congr' ((ev x).mono fun n h => h.fderiv_eq.symm))
    fun n => key _ (gs n) (cc.comp_smul (by positivity : t n ≠ 0)).mul_right fun i j u v x => ?_
  --> n : ℕ;  x : X5
  --> ⊢ ‖qd 1 1 r (fun x => χ (t n • x) * F x) x‖ ≤ 2 * qd 1 0 0 F x + qd 0 0 (15 * C ^ 2) F x + ‖qd 0 1 r F x‖
  · have d := (((cs.differentiable (by simp) _).hasFDerivAt.comp x ((hasFDerivAt_id x).fun_const_smul (t n))).fun_mul (s.differentiable (by simp) x).hasFDerivAt).fderiv
    --> d : fderiv ℝ (fun i => (χ ∘ fun i => t n • id i) i * F i) x = (χ ∘ fun i => t n • id i) x • fderiv ℝ F x + F x • fderiv ℝ χ (t n • id x) ∘SL (t n • ContinuousLinearMap.id ℝ X5)
    have hd (i k) : fderiv ℝ (fun x => χ (t n • x) * F x) x (dir i k) ^ 2 ≤ 2 * fderiv ℝ F x (dir i k) ^ 2 + 2 * C ^ 2 * F x ^ 2 := by
      erw [d]; simp
      --> ⊢ (χ (t n • x) * (fderiv ℝ F x) (dir i k) + F x * (t n * (fderiv ℝ χ (t n • x)) (dir i k))) ^ 2 ≤ …
      have a1 : χ (t n • x) ^ 2 ≤ 1 := (sq_le_one_iff_abs_le_one _).2 (c1 _)
      have a2 : t n ^ 2 ≤ 1 := pow_le_one₀ (by positivity) (div_le_one_of_le₀ (by simp) (by positivity))
      have a3 := mul_le_mul a2 (dir_le _ (hC (t n • x)).2 i k) (sq_nonneg _) zero_le_one
      --> a3 : t n ^ 2 * (fderiv ℝ χ (t n • x)) (dir i k) ^ 2 ≤ 1 * C ^ 2
      refine add_sq_le.trans ?_
      --> ⊢ 2 * ((χ (t n • x) * (fderiv ℝ F x) (dir i k)) ^ 2 + (F x * …) ^ 2) ≤ …
      linear_combination (2 * fderiv ℝ F x (dir i k) ^ 2) * a1 + 2 * F x ^ 2 * a3
    refine norm_add_le_of_le ?_ ?_
    --> ⊢ ‖1 / 2 * ∑ i, ∑ k, (fderiv ℝ (fun x => χ (t n • x) * F x) x) (dir i k) ^ 2‖ ≤ …
    · rw [Real.norm_of_nonneg (by positivity)]
      --> ⊢ 1 / 2 * ∑ i, ∑ k, (fderiv ℝ (fun x => χ (t n • x) * F x) x) (dir i k) ^ 2 ≤ 2 * qd 1 0 0 F x + qd 0 0 (15 * C ^ 2) F x
      have := sum_le_sum (s := univ) fun i _ => sum_le_sum (s := univ) fun k _ => hd i k
      --> this : ∑ i, ∑ i_1, (fderiv ℝ (fun x => χ (t n • x) * F x) x) (dir i i_1) ^ 2 ≤ ∑ i, ∑ i_1, (2 * (fderiv ℝ F x) (dir i i_1) ^ 2 + 2 * C ^ 2 * F x ^ 2)
      simp only [sum_add_distrib, ← mul_sum, sum_const, card_fin, nsmul_eq_mul] at this
      --> this : … ≤ 2 * ∑ i, ∑ i_1, (fderiv ℝ F x) (dir i i_1) ^ 2 + 2 * C ^ 2 * (↑3 * (↑5 * F x ^ 2))
      simp only [qd]; push_cast at this; /-> this : … ≤ … + 2 * C ^ 2 * (3 * (5 * F x ^ 2))  ⊢ … ≤ 2 * (1 / 2 * ∑ i, ∑ k, (fderiv ℝ F x) (dir i k) ^ 2 + (0 * coulomb nuclei x + 0) * F x ^ 2) + (0 / 2 * ∑ i, ∑ k, (fderiv ℝ F x) (dir i k) ^ 2 + (0 * coulomb nuclei x + 15 * C ^ 2) * F x ^ 2) -/ linarith
    --> ⊢ ‖(1 * coulomb nuclei x + r) * (fun x => χ (t n • x) * F x) x ^ 2‖ ≤ ‖qd 0 1 r F x‖
    · simp only [qd, zero_div, zero_mul, zero_add, norm_mul, norm_pow]; gcongr
      --> ⊢ ‖χ (t n • x)‖ * ‖F x‖ ≤ ‖F x‖
      exact mul_le_of_le_one_left (norm_nonneg _) (c1 _)
  --> n : ℕ;  i j : Fin 5;  u : i ≠ j;  v : ↑i < 3 ↔ ↑j < 3;  x : Fin 5 → Space
  --> ⊢ χ (t n • x ∘ ⇑(Equiv.swap i j)) * F (x ∘ ⇑(Equiv.swap i j)) = -(χ (t n • x) * F x)
  · simp only [p i j u v x, mul_neg]; congr 2
    --> ⊢ χ (t n • x ∘ ⇑(Equiv.swap i j)) = χ (t n • x)
    exact Equiv.prod_comp (Equiv.swap i j) fun l => b (t n • x l)

def tens5 (N : ℕ) (o : ℕ → Sw) (f : T5 ℕ ℂ) : T5 Space ℂ := fun x y z u v => S5 N fun a b c d e => f a b c d e * (o a x * o b y * o c z * o d u * o e v)
lemma tens_eq (N o f x) : tens N o f x = tens5 N o f (x 0) (x 1) (x 2) (x 3) (x 4) := by simp [tens, tens5, pr, Fin.prod_univ_five]
lemma tens5_anti (N o f) : tens5 N o (anti12 f) = anti12 (tens5 N o f) := by
  ext x y z u v
  --> x y z u v : Space  ⊢ tens5 N o (anti12 f) x y z u v = anti12 (tens5 N o f) x y z u v
  simp only [tens5, anti12, ← S5_add, ← S5_sub]
  refine S5_eq fun a _ b _ c _ d _ e _ => ?_
  --> a : ℕ;  x✝⁴ : a < N;  b : ℕ;  x✝³ : b < N;  c : ℕ;  x✝² : c < N;  d : ℕ;  x✝¹ : d < N;  e : ℕ
  --> x✝ : e < N  ⊢ (long)
  simp only [sym12]; ring
lemma Anti.fix {X : Type} {f : T5 X ℂ} (h : Anti f) : anti12 (fun a b c d e => 1 / 12 * f a b c d e) = f := by
  ext a b c d e; simp only [anti12, h.all a b c d e]; /-> a b c d e : X  ⊢ 1 / 12 * f a b c d e + 1 / 12 * f a b c d e + 1 / 12 * f a b c d e + 1 / 12 * - -f a b c d e + 1 / 12 * - -f a b c d e + 1 / 12 * - -f a b c d e - (1 / 12 * -f a b c d e + 1 / 12 * -f a b c d e + 1 / 12 * -f a b c d e + 1 / 12 * -f a b c d e + 1 / 12 * -f a b c d e + 1 / 12 * -f a b c d e) = f a b c d e -/ ring

theorem upper_gen {E} (hE : ∀ F, mol.IsState F → E ≤ mol.energy F) {N o f} (ho : ON N o) (hf : Anti f) : 0 ≤ Efin N o (nuclearRepulsion nuclei - E) f := by
  have A : Anti (tens5 N o f) := by rw [← hf.fix, tens5_anti]; /-> ⊢ Anti (anti12 (tens5 N o fun a b c d e => 1 / 12 * f a b c d e)) -/ exact anti12_anti _
  have P (L : ℂ →L[ℝ] ℝ) : Pauli 3 fun x => L (tens N o f x) := fun i j a b x => by
    --> L : ℂ →L[ℝ] ℝ;  i j : Fin 5;  a : i ≠ j;  b : ↑i < 3 ↔ ↑j < 3;  x : Fin 5 → Space
    --> ⊢ (fun x => L (tens N o f x)) (x ∘ ⇑(Equiv.swap i j)) = -(fun x => L (tens N o f x)) x
    simp only [tens_eq, ← map_neg]; congr 1
    --> ⊢ tens5 N o f ((x ∘ ⇑(Equiv.swap i j)) 0) ((x ∘ ⇑(Equiv.swap i j)) 1) ((x ∘ ⇑(Equiv.swap i j)) 2) ((x ∘ ⇑(Equiv.swap i j)) 3) ((x ∘ ⇑(Equiv.swap i j)) 4) = -tens5 N o f (x 0) (x 1) (x 2) (x 3) (x 4)
    have := A.all (x 0) (x 1) (x 2) (x 3) (x 4)
    fin_cases i <;> fin_cases j <;> simp at a b <;> simp [Equiv.swap_apply_def, this]
  have key (F G : X5 → ℝ) (s : ContDiff ℝ (⊤ : ℕ∞) F) (p : Pauli 3 F) (h : ∀ a b c, Integrable fun x => qd a b c F x + qd a b c G x) :
      Integrable (qd 1 1 (nuclearRepulsion nuclei - E) F) ∧ 0 ≤ ∫ x, qd 1 1 (nuclearRepulsion nuclei - E) F x := by
    have i1 : Integrable (qd 1 0 0 F) := (h 1 0 0).mono' (qd_meas _ _ _ s.continuous) (ae_of_all _ fun x => by
      --> x : X5  ⊢ ‖qd 1 0 0 F x‖ ≤ qd 1 0 0 F x + qd 1 0 0 G x
      have (F : X5 → ℝ) : 0 ≤ qd 1 0 0 F x := by simp only [qd, zero_mul, add_zero]; /-> ⊢ 0 ≤ 1 / 2 * ∑ i, ∑ k, (fderiv ℝ F x) (dir i k) ^ 2 -/ positivity
      rw [Real.norm_of_nonneg (this F)]; /-> ⊢ qd 1 0 0 F x ≤ qd 1 0 0 F x + qd 1 0 0 G x -/ linarith [this G])
    have i2 (b c) : Integrable (qd 0 b c F) := (h 0 b c).mono (qd_meas _ _ _ s.continuous) (ae_of_all _ fun x => by
      --> b c : ℝ;  x : X5  ⊢ ‖qd 0 b c F x‖ ≤ ‖qd 0 b c F x + qd 0 b c G x‖
      simp only [qd, zero_div, zero_mul, zero_add, ← mul_add, norm_mul]; gcongr
      --> ⊢ ‖F x ^ 2‖ ≤ ‖F x ^ 2 + G x ^ 2‖
      rw [Real.norm_of_nonneg (by positivity), Real.norm_of_nonneg (by positivity)]; /-> ⊢ F x ^ 2 ≤ F x ^ 2 + G x ^ 2 -/ simp [sq_nonneg])
    exact ⟨(i1.fun_add (i2 1 (nuclearRepulsion nuclei - E))).congr (ae_of_all _ fun x => by simp only [qd]; ring), cutoff hE s p i1 i2⟩
  have a := key (fun x => (tens N o f x).re) _ (Complex.reCLM.contDiff.comp (tens_smooth N o f)) (P Complex.reCLM) fun a b c => (tens_en N o f a b c).1
  --> a : Integrable (qd 1 1 (nuclearRepulsion nuclei - E) fun x => (tens N o f x).re) volume ∧ 0 ≤ ∫ (x : X5), qd 1 1 (nuclearRepulsion nuclei - E) (fun x => (tens N o f x).re) x
  have b := key (fun x => (tens N o f x).im) (fun x => (tens N o f x).re) (Complex.imCLM.contDiff.comp (tens_smooth N o f)) (P Complex.imCLM) fun a b c => by
    --> a b c : ℝ
    --> ⊢ Integrable (fun x => qd a b c (fun x => (tens N o f x).im) x + qd a b c (fun x => (tens N o f x).re) x) volume
    simpa only [add_comm] using (tens_en N o f a b c).1
  --> b : Integrable (qd 1 1 (nuclearRepulsion nuclei - E) fun x => (tens N o f x).im) volume ∧ 0 ≤ ∫ (x : X5), qd 1 1 (nuclearRepulsion nuclei - E) (fun x => (tens N o f x).im) x
  rw [← (tens_en N o f 1 1 _).2 rfl rfl ho hf, integral_add a.1 b.1]; /-> ⊢ 0 ≤ (∫ (a : X5), qd 1 1 (nuclearRepulsion nuclei - E) (fun x => (tens N o f x).re) a) + ∫ (a : X5), qd 1 1 (nuclearRepulsion nuclei - E) (fun x => (tens N o f x).im) a -/ exact add_nonneg a.2 b.2

def Spans (N : ℕ) (o : ℕ → Sw) (g : Sw) : Prop := ∃ v : ℕ → ℂ, g = ∑ p ∈ range N, v p • o p
lemma ON.coef {N o} (h : ON N o) (v : ℕ → ℂ) {p} (hp : p < N) : ip (o p) (∑ q ∈ range N, v q • o q) = v p := by
  simp only [map_sum, map_smul]
  --> ⊢ ∑ x ∈ range N, v x • (ip (o p)) (o x) = v p
  rw [sum_congr rfl fun q hq => by rw [h p hp q (mem_range.1 hq)]]; /-> ⊢ (∑ q ∈ range N, v q • if p = q then 1 else 0) = v p -/ simp [hp]

lemma ON.extend {M φ} (h : ON M φ) (s : List Sw) : ∃ N o, M ≤ N ∧ (∀ p < M, o p = φ p) ∧ ON N o ∧ ∀ g ∈ s, Spans N o g := by
  induction s with
  --> ⊢ ∃ N o, M ≤ N ∧ (∀ p < M, o p = φ p) ∧ ON N o ∧ ∀ g ∈ [], Spans N o g
  | nil => exact ⟨M, φ, le_rfl, fun _ _ => rfl, h, by simp⟩
  | cons g s ih =>
    --> g : Sw;  ih : ∃ N o, M ≤ N ∧ (∀ p < M, o p = φ p) ∧ ON N o ∧ ∀ g ∈ s, Spans N o g
    --> ⊢ ∃ N o, M ≤ N ∧ (∀ p < M, o p = φ p) ∧ ON N o ∧ ∀ g_1 ∈ g :: s, Spans N o g_1
    obtain ⟨N, o, a, b, c, d⟩ := ih
    --> N : ℕ;  o : ℕ → Sw;  a : M ≤ N;  b : ∀ p < M, o p = φ p;  c : ON N o;  d : ∀ g ∈ s, Spans N o g
    set w := g - ∑ q ∈ range N, ip (o q) g • o q with hw
    by_cases w0 : w = 0
    --> w0 : w = 0
    · exact ⟨N, o, a, b, c, List.forall_mem_cons.2 ⟨⟨_, sub_eq_zero.1 w0⟩, d⟩⟩
    --> w0 : ¬w = 0
    have o1 (p) (hp : p < N) : ip (o p) w = 0 := by rw [map_sub, c.coef _ hp, sub_self]
    have o2 (p) (hp : p < N) : ip w (o p) = 0 := by rw [← ip_herm, o1 p hp, map_zero]
    clear_value w
    obtain ⟨t, t0, ht⟩ : ∃ t : ℝ, (t : ℂ) ≠ 0 ∧ ip w w = t * t := by
      obtain ⟨x, hx⟩ := DFunLike.ne_iff.1 w0
      --> x : Space;  hx : w x ≠ 0 x
      have : 0 < ∫ x, ‖w x‖ ^ 2 := integral_pos_of_integrable_nonneg_nonzero (x := x) (w.continuous.norm.pow 2) ((w.memLp 2).integrable_norm_pow two_ne_zero) (fun _ => sq_nonneg _) (by simpa using hx)
      refine ⟨√(∫ x, ‖w x‖ ^ 2), Complex.ofReal_ne_zero.2 (by positivity), ?_⟩
      --> ⊢ (ip w) w = ↑√(∫ (x : Space), ‖w x‖ ^ 2) * ↑√(∫ (x : Space), ‖w x‖ ^ 2)
      simp only [← Complex.ofReal_mul, Real.mul_self_sqrt this.le, ip_apply, Complex.conj_mul', ← Complex.ofReal_pow, integral_complex_ofReal]
    have sp (v : ℕ → ℂ) (z : ℂ) : Spans (N + 1) (fun p => if p < N then o p else (t : ℂ)⁻¹ • w) (∑ p ∈ range N, v p • o p + z • w) :=
      ⟨fun p => if p < N then v p else z * t, by
        --> v : ℕ → ℂ;  z : ℂ
        --> ⊢ ∑ p ∈ range N, v p • o p + z • w = ∑ p ∈ range (N + 1), (fun p => if p < N then v p else z * ↑t) p • (fun p => if p < N then o p else (↑t)⁻¹ • w) p
        rw [sum_range_succ]; congr 1
        --> ⊢ ∑ p ∈ range N, v p • o p = ∑ x ∈ range N, … x • … x
        · exact sum_congr rfl fun p hp => by simp [mem_range.1 hp]
        --> ⊢ z • w = (fun p => if p < N then v p else z * ↑t) N • (fun p => if p < N then o p else (↑t)⁻¹ • w) N
        · simp only [lt_irrefl, if_false, smul_smul, mul_inv_cancel_right₀ t0]⟩
    refine ⟨N + 1, fun p => if p < N then o p else (t : ℂ)⁻¹ • w, by omega, fun p hp => by simp [hp.trans_le a, b p hp], fun p hp q hq => ?_, List.forall_mem_cons.2 ⟨?_, fun g hg => ?_⟩⟩
    --> p : ℕ;  hp : p < N + 1;  q : ℕ;  hq : q < N + 1
    --> ⊢ (ip ((fun p => if p < N then o p else (↑t)⁻¹ • w) p)) ((fun p => if p < N then o p else (↑t)⁻¹ • w) q) = if p = q then 1 else 0
    · by_cases p1 : p < N <;> by_cases q1 : q < N <;> simp only [p1, q1, if_true, if_false, map_smul, map_smulₛₗ, LinearMap.smul_apply]
      --> p1 : p < N;  q1 : q < N  ⊢ (ip (o p)) (o q) = if p = q then 1 else 0
      · exact c p p1 q q1
      --> p1 : p < N;  q1 : ¬q < N  ⊢ (↑t)⁻¹ • (ip (o p)) w = if p = q then 1 else 0
      · rw [if_neg (by omega)]; /-> ⊢ (↑t)⁻¹ • (ip (o p)) w = 0 -/ simp [o1 p p1]
      --> p1 : ¬p < N;  q1 : q < N  ⊢ (starRingEnd ℂ) (↑t)⁻¹ • (ip w) (o q) = if p = q then 1 else 0
      · rw [if_neg (by omega)]; /-> ⊢ (starRingEnd ℂ) (↑t)⁻¹ • (ip w) (o q) = 0 -/ simp [o2 q q1]
      --> p1 : ¬p < N;  q1 : ¬q < N  ⊢ (↑t)⁻¹ • (starRingEnd ℂ) (↑t)⁻¹ • (ip w) w = if p = q then 1 else 0
      · rw [if_pos (by omega)]; /-> ⊢ (↑t)⁻¹ • (starRingEnd ℂ) (↑t)⁻¹ • (ip w) w = 1 -/ simp [ht, t0]
    --> ⊢ Spans (N + 1) (fun p => if p < N then o p else (↑t)⁻¹ • w) g
    · convert sp (fun q => ip (o q) g) 1 using 1; /-> ⊢ g = ∑ p ∈ range N, (ip (o p)) g • o p + 1 • w -/ simp [hw]
    --> hw : w = g✝ - ∑ q ∈ range N, (ip (o q)) g✝ • o q;  hg : g ∈ s
    --> ⊢ Spans (N + 1) (fun p => if p < N then o p else (↑t)⁻¹ • w) g
    · obtain ⟨v, rfl⟩ := d g hg; /-> hw : w = g - ∑ q ∈ range N, (ip (o q)) g • o q;  v : ℕ → ℂ;  hg : ∑ p ∈ range N, v p • o p ∈ s  ⊢ Spans (N + 1) (fun p => if p < N then o p else (↑t)⁻¹ • w) (∑ p ∈ range N, v p • o p) -/ simpa only [zero_smul, add_zero] using sp v 0

def IsTens (F : X5 → ℂ) : Prop := ∃ s : List Sw, ∀ N o, (∀ g ∈ s, Spans N o g) → ∃ f, ∀ x, F x = tens N o f x
lemma isTens_pr (g) : IsTens (pr g) := ⟨List.ofFn g, fun N o h => by
  --> ⊢ ∃ f, ∀ (x : X5), pr g x = tens N o f x
  choose v hv using fun i => h (g i) ((List.mem_ofFn' _ _).2 ⟨i, rfl⟩)
  --> v : Fin 5 → ℕ → ℂ;  hv : ∀ (i : Fin 5), g i = ∑ p ∈ range N, v i p • o p
  refine ⟨fun a b c d e => v 0 a * v 1 b * v 2 c * v 3 d * v 4 e, fun x => ?_⟩
  --> x : X5  ⊢ pr g x = tens N o (fun a b c d e => v 0 a * v 1 b * v 2 c * v 3 d * v 4 e) x
  have : pr g x = S5 N fun a b c d e => (v 0 a * o a (x 0)) * (v 1 b * o b (x 1)) * (v 2 c * o c (x 2)) * (v 3 d * o d (x 3)) * (v 4 e * o e (x 4)) := by
    simp only [S5, ← mul_sum, ← sum_mul]; /-> ⊢ pr g x = ((((∑ i ∈ range N, v 0 i * (o i) (x 0)) * ∑ i ∈ range N, v 1 i * (o i) (x 1)) * ∑ i ∈ range N, v 2 i * (o i) (x 2)) * ∑ i ∈ range N, v 3 i * (o i) (x 3)) * ∑ i ∈ range N, v 4 i * (o i) (x 4) -/ simp [pr, Fin.prod_univ_five, hv]
  rw [this, tens_eq]; /-> ⊢ (S5 N fun a b c d e => v 0 a * (o a) (x 0) * (v 1 b * (o b) (x 1)) * (v 2 c * (o c) (x 2)) * (v 3 d * (o d) (x 3)) * (v 4 e * (o e) (x 4))) = tens5 N o … (x 0) (x 1) (x 2) (x 3) (x 4) -/ exact S5_congr (by intros; /-> a✝⁴ : a✝⁵ < N;  a✝³ : b✝ < N;  a✝² : c✝ < N;  a✝¹ : d✝ < N;  a✝ : e✝ < N  ⊢ v 0 a✝⁵ * (o a✝⁵) (x 0) * (v 1 b✝ * (o b✝) (x 1)) * (v 2 c✝ * (o c✝) (x 2)) * (v 3 d✝ * (o d✝) (x 3)) * (v 4 e✝ * (o e✝) (x 4)) = … a✝⁵ b✝ c✝ d✝ e✝ * ((o a✝⁵) (x 0) * (o b✝) (x 1) * (o c✝) (x 2) * (o d✝) (x 3) * (o e✝) (x 4)) -/ ring)⟩

def sepM : Submonoid (X5 → X5 → ℝ) where
  carrier := {K | ∃ (a : Fin 5 → Space → ℝ) (b : X5 → ℝ), (∀ i, ContDiff ℝ (⊤ : ℕ∞) (a i)) ∧ Continuous b ∧ ∀ x y, K x y = (∏ i, a i (x i)) * b y}
  one_mem' := ⟨1, 1, fun _ => contDiff_const, continuous_const, by simp⟩
  mul_mem' := fun ⟨a, b, c, d, e⟩ ⟨a', b', c', d', e'⟩ => ⟨a * a', b * b', fun i => (c i).mul (c' i), d.mul d', fun x y => by simp [e, e', prod_mul_distrib]; /-> ⊢ (∏ i, a i (x i)) * b y * ((∏ i, a' i (x i)) * b' y) = ((∏ i, a i (x i)) * ∏ i, a' i (x i)) * (b y * b' y) -/ ring⟩

lemma sep_tens (m : ℝ) (n : ℕ) {b : Space → ℝ} (bs : ContDiff ℝ (⊤ : ℕ∞) b) (bc : HasCompactSupport b) {F : X5 → ℝ} (s : Continuous F) (c : HasCompactSupport F) (z : ℝ) :
    IsTens fun x => ((∏ i, b (x i)) * ∫ y, z * (m - ∑ i, ‖(x - y) i‖ ^ 2) ^ n * F y : ℝ) := by
  let A := Algebra.adjoin ℝ (sepM : Set (X5 → X5 → ℝ))
  have hx (i k) : (fun x y : X5 => x i k) ∈ A := Algebra.subset_adjoin ⟨fun l x => if l = i then x k else 1, 1, fun l => by dsimp only; split_ifs <;> fun_prop, continuous_const, by simp⟩
  have hy (i k) : (fun x y : X5 => y i k) ∈ A := Algebra.subset_adjoin ⟨1, fun y => y i k, fun _ => contDiff_const, by fun_prop, by simp⟩
  have : (fun x y : X5 => z * (m - ∑ i, ‖(x - y) i‖ ^ 2) ^ n) ∈ A := by
    convert A.smul_mem (A.pow_mem (A.sub_mem (A.algebraMap_mem m) (A.sum_mem (t := univ) fun i _ => A.sum_mem (t := univ) fun k _ => A.pow_mem (A.sub_mem (hx i k) (hy i k)) 2)) n) z
    --> x✝¹ x✝ : X5
    --> ⊢ z * (m - ∑ i, ‖(x✝¹ - x✝) i‖ ^ 2) ^ n = (z • ((algebraMap ℝ (X5 → X5 → ℝ)) m - ∑ x, ∑ x_1, ((fun x_2 y => (x_2 x).ofLp x_1) - fun x_2 y => (y x).ofLp x_1) ^ 2) ^ n) x✝¹ x✝
    simp [EuclideanSpace.norm_sq_eq]
  suffices ∀ K ∈ A, (∀ x, Continuous (K x)) ∧ IsTens fun x => ((∏ i, b (x i)) * ∫ y, K x y * F y : ℝ) from (this _ ‹_›).2
  --> ⊢ ∀ K ∈ A, (∀ (x : X5), Continuous (K x)) ∧ IsTens fun x => ↑((∏ i, b (x i)) * ∫ (y : X5), K x y * F y)
  intro K hK
  --> K : X5 → X5 → ℝ;  hK : K ∈ A
  rw [← Subalgebra.mem_toSubmodule, Algebra.adjoin_eq_span, Submonoid.closure_eq] at hK
  --> hK : K ∈ Submodule.span ℝ ↑sepM
  induction hK using Submodule.span_induction with
  | mem K h =>
    --> h : K ∈ ↑sepM
    obtain ⟨a, d, ha, hd, e⟩ := h
    --> a : Fin 5 → Space → ℝ;  d : X5 → ℝ;  ha : ∀ (i : Fin 5), ContDiff ℝ (↑⊤) (a i);  hd : Continuous d
    --> e : ∀ (x y : X5), K x y = (∏ i, a i (x i)) * d y
    choose g hg using fun i => toSw (bs.mul (ha i)) bc.mul_right
    --> g : Fin 5 → Sw;  hg : ∀ (i : Fin 5) (x : Space), (g i) x = ↑(b x * a i x)
    obtain ⟨l, hl⟩ := isTens_pr g
    --> l : List Sw
    --> hl : ∀ (N : ℕ) (o : ℕ → Sw), (∀ g ∈ l, Spans N o g) → ∃ f, ∀ (x : X5), pr g x = tens N o f x
    refine ⟨fun x => by rw [funext (e x)]; fun_prop, l, fun N o h => ?_⟩
    --> N : ℕ;  o : ℕ → Sw;  h : ∀ g ∈ l, Spans N o g
    --> ⊢ ∃ f, ∀ (x : X5), (fun x => ↑((∏ i, b (x i)) * ∫ (y : X5), K x y * F y)) x = tens N o f x
    obtain ⟨f, hf⟩ := hl N o h
    --> f : T5 ℕ ℂ;  hf : ∀ (x : X5), pr g x = tens N o f x
    refine ⟨fun a b c d' e => (∫ y, d y * F y : ℝ) * f a b c d' e, fun x => ?_⟩
    --> x : X5  ⊢ … = tens N o (fun a b c d' e => ↑(∫ (y : X5), d y * F y) * f a b c d' e) x
    simp only [tens, mul_assoc, S5_mul, e, integral_const_mul] at hf ⊢
    --> hf : ∀ (x : X5), pr g x = S5 N fun a b c d e => f a b c d e * pr ![o a, o b, o c, o d, o e] x
    --> ⊢ ↑((∏ i, b (x i)) * ((∏ i, a i (x i)) * ∫ (a : X5), d a * F a)) = ↑(∫ (y : X5), d y * F y) * S5 N fun a b c d e => f a b c d e * pr ![o a, o b, o c, o d, o e] x
    rw [← hf]; simp [pr, hg, prod_mul_distrib]; /-> ⊢ (∏ i, ↑(b (x i))) * ((∏ i, ↑(a i (x i))) * ↑(∫ (a : X5), d a * F a)) = ↑(∫ (y : X5), d y * F y) * ((∏ i, ↑(b (x i))) * ∏ i, ↑(a i (x i))) -/ ring
  --> ⊢ (∀ (x : X5), Continuous (0 x)) ∧ IsTens fun x => ↑((∏ i, b (x i)) * ∫ (y : X5), 0 x y * F y)
  | zero => exact ⟨fun _ => continuous_const, [], fun N o _ => ⟨0, by simp [tens, S5]⟩⟩
  | add K L _ _ hK hL =>
    --> L : X5 → X5 → ℝ;  hy✝ : L ∈ Submodule.span ℝ ↑sepM
    --> hK : (∀ (x : X5), Continuous (K x)) ∧ IsTens fun x => ↑((∏ i, b (x i)) * ∫ (y : X5), K x y * F y)
    --> hL : (∀ (x : X5), Continuous (L x)) ∧ IsTens fun x => ↑((∏ i, b (x i)) * ∫ (y : X5), L x y * F y)
    --> ⊢ (∀ (x : X5), Continuous ((K + L) x)) ∧ IsTens fun x => ↑((∏ i, b (x i)) * ∫ (y : X5), (K + L) x y * F y)
    obtain ⟨k1, l, hl⟩ := hK; obtain ⟨k2, l', hl'⟩ := hL
    --> k1 : ∀ (x : X5), Continuous (K x);  l : List Sw
    --> hl : ∀ (N : ℕ) (o : ℕ → Sw), (∀ g ∈ l, Spans N o g) → ∃ f, ∀ (x : X5), (fun x => ↑((∏ i, b (x i)) * ∫ (y : X5), K x y * F y)) x = tens N o f x
    --> k2 : ∀ (x : X5), Continuous (L x);  l' : List Sw
    --> hl' : ∀ (N : ℕ) (o : ℕ → Sw), (∀ g ∈ l', Spans N o g) → ∃ f, ∀ (x : X5), (fun x => ↑((∏ i, b (x i)) * ∫ (y : X5), L x y * F y)) x = tens N o f x
    refine ⟨fun x => (k1 x).add (k2 x), l ++ l', fun N o h => ?_⟩
    --> N : ℕ;  o : ℕ → Sw;  h : ∀ g ∈ l ++ l', Spans N o g
    --> ⊢ ∃ f, ∀ (x : X5), (fun x => ↑((∏ i, b (x i)) * ∫ (y : X5), (K + L) x y * F y)) x = tens N o f x
    obtain ⟨f, hf⟩ := hl N o fun g hg => h g (by simp [hg])
    --> f : T5 ℕ ℂ;  hf : ∀ (x : X5), (fun x => ↑((∏ i, b (x i)) * ∫ (y : X5), K x y * F y)) x = tens N o f x
    obtain ⟨f', hf'⟩ := hl' N o fun g hg => h g (by simp [hg])
    --> f' : T5 ℕ ℂ
    --> hf' : ∀ (x : X5), (fun x => ↑((∏ i, b (x i)) * ∫ (y : X5), L x y * F y)) x = tens N o f' x
    refine ⟨f + f', fun x => ?_⟩
    --> x : X5  ⊢ (fun x => ↑((∏ i, b (x i)) * ∫ (y : X5), (K + L) x y * F y)) x = tens N o (f + f') x
    simp only [tens, Pi.add_apply, add_mul, S5_add] at hf hf' ⊢
    --> hf : ∀ (x : X5), … = S5 N fun a b c d e => f a b c d e * pr ![o a, o b, o c, o d, o e] x
    --> hf' : ∀ (x : X5), … = S5 N fun a b c d e => f' a b c d e * pr ![o a, o b, o c, o d, o e] x
    --> ⊢ ↑((∏ i, b (x i)) * ∫ (y : X5), K x y * F y + L x y * F y) = (S5 N fun a b c d e => f a b c d e * pr ![o a, o b, o c, o d, o e] x) + S5 N fun a b c d e => f' a b c d e * pr ![o a, o b, o c, o d, o e] x
    rw [← hf, ← hf', integral_add (((k1 x).fun_mul s).integrable_of_hasCompactSupport c.mul_left) (((k2 x).fun_mul s).integrable_of_hasCompactSupport c.mul_left), mul_add, Complex.ofReal_add]
  | smul t K _ hK =>
    --> t : ℝ
    --> hK : (∀ (x : X5), Continuous (K x)) ∧ IsTens fun x => ↑((∏ i, b (x i)) * ∫ (y : X5), K x y * F y)
    --> ⊢ (∀ (x : X5), Continuous ((t • K) x)) ∧ IsTens fun x => ↑((∏ i, b (x i)) * ∫ (y : X5), (t • K) x y * F y)
    obtain ⟨k1, l, hl⟩ := hK
    --> k1 : ∀ (x : X5), Continuous (K x);  l : List Sw
    --> hl : ∀ (N : ℕ) (o : ℕ → Sw), (∀ g ∈ l, Spans N o g) → ∃ f, ∀ (x : X5), (fun x => ↑((∏ i, b (x i)) * ∫ (y : X5), K x y * F y)) x = tens N o f x
    refine ⟨fun x => (k1 x).const_smul t, l, fun N o h => ?_⟩
    --> N : ℕ;  o : ℕ → Sw;  h : ∀ g ∈ l, Spans N o g
    --> ⊢ ∃ f, ∀ (x : X5), (fun x => ↑((∏ i, b (x i)) * ∫ (y : X5), (t • K) x y * F y)) x = tens N o f x
    obtain ⟨f, hf⟩ := hl N o h
    --> f : T5 ℕ ℂ;  hf : ∀ (x : X5), (fun x => ↑((∏ i, b (x i)) * ∫ (y : X5), K x y * F y)) x = tens N o f x
    refine ⟨(t : ℂ) • f, fun x => ?_⟩
    --> x : X5  ⊢ (fun x => ↑((∏ i, b (x i)) * ∫ (y : X5), (t • K) x y * F y)) x = tens N o (↑t • f) x
    simp only [tens, Pi.smul_apply, smul_eq_mul, mul_assoc, S5_mul, integral_const_mul] at hf ⊢
    --> hf : ∀ (x : X5), … = S5 N fun a b c d e => f a b c d e * pr ![o a, o b, o c, o d, o e] x
    --> ⊢ ↑((∏ i, b (x i)) * (t * ∫ (a : X5), K x a * F a)) = ↑t * S5 N fun a b c d e => f a b c d e * pr ![o a, o b, o c, o d, o e] x
    rw [← hf]; simp only [Complex.ofReal_mul]; /-> ⊢ ↑(∏ i, b (x i)) * (↑t * ↑(∫ (a : X5), K x a * F a)) = ↑t * (↑(∏ i, b (x i)) * ↑(∫ (y : X5), K x y * F y)) -/ ring

open Filter in
lemma peak {R : ℝ} (hR : 0 < R) : ∃ (m : ℝ) (z : ℕ → ℝ), ∀ (E : Type) [NormedAddCommGroup E] [NormedSpace ℝ E] [CompleteSpace E] (g : X5 → E) (C : ℝ),
    Continuous g → (∀ y, R < ‖y‖ → g y = 0) → (∀ y, ‖g y‖ ≤ C) → (∀ n, ‖∫ y, (z n * (m - ∑ i, ‖y i‖ ^ 2) ^ n) • g y‖ ≤ C) ∧
      Tendsto (fun n => ∫ y, (z n * (m - ∑ i, ‖y i‖ ^ 2) ^ n) • g y) atTop (nhds (g 0)) := by
  let c (y : X5) := 5 * R ^ 2 - ∑ i, ‖y i‖ ^ 2
  have cc : Continuous c := by fun_prop
  let s := Metric.closedBall (0 : X5) R
  have c0 (y) (hy : y ∈ s) : 0 ≤ c y := by
    have := sum_le_sum (s := univ) fun i _ => pow_le_pow_left₀ (norm_nonneg _) ((norm_le_pi_norm y i).trans (mem_closedBall_zero_iff.1 hy)) 2
    --> this : ∑ i, ‖y i‖ ^ 2 ≤ ∑ i, R ^ 2
    simpa [c] using this
  refine ⟨5 * R ^ 2, fun n => (∫ y in s, c y ^ n)⁻¹, fun E _ _ _ g C hg g0 gC => ?_⟩
  --> E : Type;  x✝² : NormedAddCommGroup E;  x✝¹ : NormedSpace ℝ E;  x✝ : CompleteSpace E;  g : X5 → E
  --> C : ℝ;  hg : Continuous g;  g0 : ∀ (y : X5), R < ‖y‖ → g y = 0;  gC : ∀ (y : X5), ‖g y‖ ≤ C
  --> ⊢ (∀ (n : ℕ), ‖∫ (y : X5), ((fun n => (∫ (y : X5) in s, c y ^ n)⁻¹) n * (5 * R ^ 2 - ∑ i, ‖y i‖ ^ 2) ^ n) • g y‖ ≤ C) ∧ Tendsto (fun n => ∫ (y : X5), ((fun n => (∫ (y : X5) in s, c y ^ n)⁻¹) n * (5 * R ^ 2 - ∑ i, ‖y i‖ ^ 2) ^ n) • g y) atTop (nhds (g 0))
  have e (n : ℕ) : ∫ y, ((∫ y in s, c y ^ n)⁻¹ * (5 * R ^ 2 - ∑ i, ‖y i‖ ^ 2) ^ n) • g y = (∫ y in s, c y ^ n)⁻¹ • ∫ y in s, c y ^ n • g y := by
    simp only [mul_smul, integral_smul]; congr 1
    --> ⊢ ∫ (a : X5), (5 * R ^ 2 - ∑ i, ‖a i‖ ^ 2) ^ n • g a = ∫ (y : X5) in s, c y ^ n • g y
    exact (setIntegral_eq_integral_of_forall_compl_eq_zero fun y hy => by rw [g0 y (by simpa [s] using hy), smul_zero]).symm
  simp only [e]
  --> ⊢ (∀ (n : ℕ), ‖(∫ (y : X5) in s, c y ^ n)⁻¹ • ∫ (y : X5) in s, c y ^ n • g y‖ ≤ C) ∧ Tendsto (fun n => (∫ (y : X5) in s, c y ^ n)⁻¹ • ∫ (y : X5) in s, c y ^ n • g y) atTop (nhds (g 0))
  constructor
  --> ⊢ ∀ (n : ℕ), ‖(∫ (y : X5) in s, c y ^ n)⁻¹ • ∫ (y : X5) in s, c y ^ n • g y‖ ≤ C
  · intro n
    --> n : ℕ
    have z0 : 0 ≤ ∫ y in s, c y ^ n := setIntegral_nonneg measurableSet_closedBall fun y hy => pow_nonneg (c0 y hy) n
    rw [norm_smul, norm_inv, Real.norm_of_nonneg z0]
    --> ⊢ (∫ (y : X5) in s, c y ^ n)⁻¹ * ‖∫ (y : X5) in s, c y ^ n • g y‖ ≤ C
    refine inv_mul_le_of_le_mul₀ z0 ((norm_nonneg _).trans (gC 0)) ?_
    --> ⊢ ‖∫ (y : X5) in s, c y ^ n • g y‖ ≤ (∫ (y : X5) in s, c y ^ n) * C
    rw [← integral_mul_const]
    --> ⊢ ‖∫ (y : X5) in s, c y ^ n • g y‖ ≤ ∫ (a : X5) in s, c a ^ n * C
    refine norm_integral_le_of_norm_le (ContinuousOn.integrableOn_compact (isCompact_closedBall _ _) (by fun_prop)) (ae_restrict_of_forall_mem measurableSet_closedBall fun y hy => ?_)
    --> y : X5;  hy : y ∈ Metric.closedBall 0 R  ⊢ ‖c y ^ n • g y‖ ≤ c y ^ n * C
    have := c0 y hy
    --> this : 0 ≤ c y
    rw [norm_smul, Real.norm_of_nonneg (by positivity)]; gcongr; /-> ⊢ ‖g y‖ ≤ C -/ exact gC y
  --> ⊢ Tendsto (fun n => (∫ (y : X5) in s, c y ^ n)⁻¹ • ∫ (y : X5) in s, c y ^ n • g y) atTop (nhds (g 0))
  · refine tendsto_setIntegral_pow_smul_of_unique_maximum_of_isCompact_of_continuousOn (isCompact_closedBall _ _) cc.continuousOn (fun y _ hy => ?_) c0 (by simp [c]; /-> ⊢ 0 < R ^ 2 -/ positivity)
      (subset_closure (Metric.ball_subset_interior_closedBall (by simpa))) hg.continuousOn
    --> y : X5;  x✝ : y ∈ Metric.closedBall 0 R;  hy : y ≠ 0  ⊢ c y < c 0
    obtain ⟨i, hi⟩ := Function.ne_iff.1 hy
    --> i : Fin 5;  hi : y i ≠ 0 i
    simp [c]
    --> ⊢ 0 < ∑ i, ‖y i‖ ^ 2
    exact sum_pos' (fun _ _ => sq_nonneg _) ⟨i, mem_univ _, pow_pos (norm_pos_iff.2 hi) 2⟩

open Filter in
theorem lower_gen {E M φ} (hφ : ON M φ) (l : List Sw)
    (H : ∀ N o f, M ≤ N → (∀ p < M, o p = φ p) → ON N o → (∀ g ∈ l, Spans N o g) → Anti f → 0 ≤ Efin N o (nuclearRepulsion nuclei - E) f)
    (F) (hF : mol.IsState F) : E ≤ mol.energy F := by
  rw [← sub_nonneg, ← qd_state hF]
  --> ⊢ 0 ≤ ∫ (x : X5), qd 1 1 (nuclearRepulsion nuclei - E) F x
  set r := nuclearRepulsion nuclei - E
  --> ⊢ 0 ≤ ∫ (x : X5), qd 1 1 r F x
  have key (G : X5 → ℝ) (t : IsTens fun x => G x) (p : Pauli 3 G) : 0 ≤ ∫ x, qd 1 1 r G x := by
    obtain ⟨s, hs⟩ := t
    --> s : List Sw
    --> hs : ∀ (N : ℕ) (o : ℕ → Sw), (∀ g ∈ s, Spans N o g) → ∃ f, ∀ (x : X5), (fun x => ↑(G x)) x = tens N o f x
    obtain ⟨N, o, a, b, c, d⟩ := hφ.extend (l ++ s)
    --> N : ℕ;  o : ℕ → Sw;  a : M ≤ N;  b : ∀ p < M, o p = φ p;  c : ON N o;  d : ∀ g ∈ l ++ s, Spans N o g
    obtain ⟨f, hf⟩ := hs N o fun g hg => d g (by simp [hg])
    --> f : T5 ℕ ℂ;  hf : ∀ (x : X5), (fun x => ↑(G x)) x = tens N o f x
    have sw (i j u v x) := congrArg Complex.ofReal (p i j u v x)
    --> sw : ∀ (i j : Fin 5), i ≠ j → (↑i < 3 ↔ ↑j < 3) → ∀ (x : Fin 5 → Space), ↑(G (x ∘ ⇑(Equiv.swap i j))) = ↑(-G x)
    simp only [Complex.ofReal_neg, hf, tens_eq] at sw
    --> sw : ∀ (i j : Fin 5), i ≠ j → (↑i < 3 ↔ ↑j < 3) → ∀ (x : Fin 5 → Space), tens5 N o f ((x ∘ ⇑(Equiv.swap i j)) 0) ((x ∘ ⇑(Equiv.swap i j)) 1) ((x ∘ ⇑(Equiv.swap i j)) 2) ((x ∘ ⇑(Equiv.swap i j)) 3) ((x ∘ ⇑(Equiv.swap i j)) 4) = -tens5 N o f (x 0) (x 1) (x 2) (x 3) (x 4)
    have A : Anti (tens5 N o f) := ⟨fun a b c d e => sw 0 1 (by decide) (by decide) ![a, b, c, d, e],
      fun a b c d e => sw 1 2 (by decide) (by decide) ![a, b, c, d, e], fun a b c d e => sw 3 4 (by decide) (by decide) ![a, b, c, d, e]⟩
    have e (x) : tens N o (anti12 fun a b c d e => 1 / 12 * f a b c d e) x = G x := by
      simp only [hf, tens_eq, tens5_anti]; rw [← A.fix]; /-> ⊢ anti12 (tens5 N o …) (x 0) (x 1) (x 2) (x 3) (x 4) = anti12 (fun a b c d e => 1 / 12 * tens5 N o f a b c d e) (x 0) (x 1) (x 2) (x 3) (x 4) -/ simp only [anti12, tens5, mul_assoc, S5_mul]
    have := H N o _ a b c (fun g hg => d g (by simp [hg])) (anti12_anti fun a b c d e => 1 / 12 * f a b c d e)
    --> this : 0 ≤ Efin N o r (anti12 fun a b c d e => 1 / 12 * f a b c d e)
    rw [← (tens_en N o _ 1 1 r).2 rfl rfl c (anti12_anti _)] at this
    --> this : 0 ≤ ∫ (x : X5), (fun x => qd 1 1 r (fun x => (tens N o … x).re) x + qd 1 1 r (fun x => (tens N o (anti12 fun a b c d e => 1 / 12 * f a b c d e) x).im) x) x
    simp only [e] at this
    --> this : 0 ≤ ∫ (x : X5), qd 1 1 r (fun x => (↑(G x)).re) x + qd 1 1 r (fun x => (↑(G x)).im) x
    simpa [qd] using this
  obtain ⟨s, c, p, -⟩ := hF
  --> s : ContDiff ℝ (↑⊤) F;  c : HasCompactSupport F;  p : mol.Allowed F
  obtain ⟨R, hR, C, f0, fC⟩ := cpt_bd s c
  --> R : ℝ;  hR : R > 0;  C : ℝ;  f0 : ∀ (x : X5), R < ‖x‖ → F x = 0 ∧ fderiv ℝ F x = 0
  --> fC : ∀ (x : X5), ‖F x‖ ≤ C ∧ ‖fderiv ℝ F x‖ ≤ C
  obtain ⟨b, bs, bc, cs, cc, c1, c2, c3⟩ := bump_ex (R + 1) (by positivity)
  --> b : Space → ℝ;  bs : ContDiff ℝ (↑⊤) b;  bc : HasCompactSupport b
  --> cs : ContDiff ℝ ↑⊤ fun x => ∏ i, b (x i);  cc : HasCompactSupport fun x => ∏ i, b (x i)
  --> c1 : ∀ (x : X5), ‖(fun x => ∏ i, b (x i)) x‖ ≤ 1
  --> c2 : ∀ (x : X5), ‖x‖ ≤ R + 1 → (fun x => ∏ i, b (x i)) x = 1
  --> c3 : ∀ (x : X5), R + 1 + 1 < ‖x‖ → (fun x => ∏ i, b (x i)) x = 0
  set χ := fun x : X5 => ∏ i, b (x i)
  obtain ⟨-, -, D, -, hD⟩ := cpt_bd cs cc
  --> D : ℝ;  hD : ∀ (x : X5), ‖χ x‖ ≤ D ∧ ‖fderiv ℝ χ x‖ ≤ D
  obtain ⟨m, z, pk⟩ := peak (R := 2 * R + 2) (by positivity)
  --> m : ℝ;  z : ℕ → ℝ
  --> pk : ∀ (E : Type) [inst : NormedAddCommGroup E] [inst_1 : NormedSpace ℝ E] [CompleteSpace E] (g : X5 → E) (C : ℝ), Continuous g → (∀ (y : X5), 2 * R + 2 < ‖y‖ → g y = 0) → (∀ (y : X5), ‖g y‖ ≤ C) → (∀ (n : ℕ), ‖∫ (y : X5), (z n * (m - ∑ i, ‖y i‖ ^ 2) ^ n) • g y‖ ≤ C) ∧ Tendsto (fun n => ∫ (y : X5), (z n * (m - ∑ i, ‖y i‖ ^ 2) ^ n) • g y) atTop (nhds (g 0))
  let K (n : ℕ) (y : X5) := z n * (m - ∑ i, ‖y i‖ ^ 2) ^ n
  let G (n x) := ∫ y, K n y • F (x - y)
  let G' (n x) := ∫ y, K n y • fderiv ℝ F (x - y)
  have gd (n x) : HasFDerivAt (G n) (G' n x) x :=
    c.hasFDerivAt_convolution_right (μ := volume) (ContinuousLinearMap.lsmul ℝ ℝ) (Continuous.locallyIntegrable (by fun_prop : Continuous (K n))) (s.of_le (by simp)) x
  have far {x y : X5} (hx : ‖x‖ ≤ R + 1 + 1) (hy : 2 * R + 2 < ‖y‖) := f0 (x - y) (by linarith [norm_le_insert x y])
  --> far : ∀ {x y : X5}, ‖x‖ ≤ R + 1 + 1 → 2 * R + 2 < ‖y‖ → F (x - y) = 0 ∧ fderiv ℝ F (x - y) = 0
  have p0 (x hx) := pk ℝ (fun y => F (x - y)) C (s.continuous.comp (by fun_prop)) (fun y hy => (far hx hy).1) fun _ => (fC _).1
  --> p0 : ∀ (x : Fin 5 → Space), ‖x‖ ≤ R + 1 + 1 → (∀ (n : ℕ), ‖∫ (y : X5), (z n * (m - ∑ i, ‖y i‖ ^ 2) ^ n) • F (x - y)‖ ≤ C) ∧ Tendsto (fun n => ∫ (y : X5), (z n * (m - ∑ i, ‖y i‖ ^ 2) ^ n) • F (x - y)) atTop (nhds (F (x - 0)))
  have p1 (x hx) := pk _ (fun y => fderiv ℝ F (x - y)) C ((s.continuous_fderiv (by simp)).comp (by fun_prop)) (fun y hy => (far hx hy).2) fun _ => (fC _).2
  --> p1 : ∀ (x : Fin 5 → Space), ‖x‖ ≤ R + 1 + 1 → (∀ (n : ℕ), ‖∫ (y : X5), (z n * (m - ∑ i, ‖y i‖ ^ 2) ^ n) • fderiv ℝ F (x - y)‖ ≤ C) ∧ Tendsto (fun n => ∫ (y : X5), (z n * (m - ∑ i, ‖y i‖ ^ 2) ^ n) • fderiv ℝ F (x - y)) atTop (nhds (fderiv ℝ F (x - 0)))
  simp only [sub_zero] at p0 p1
  --> p0 : ∀ (x : Fin 5 → Space), ‖x‖ ≤ R + 1 + 1 → … ∧ Tendsto … atTop (nhds (F x))
  --> p1 : ∀ (x : Fin 5 → Space), ‖x‖ ≤ R + 1 + 1 → … ∧ Tendsto … atTop (nhds (fderiv ℝ F x))
  have cd (x) := (cs.differentiable (by simp) x).hasFDerivAt
  --> cd : ∀ (x : X5), HasFDerivAt χ (fderiv ℝ χ x) x
  have gd' (n x) := (cd x).fun_mul (gd n x)
  --> gd' : ∀ (n : ℕ) (x : X5), HasFDerivAt (fun i => χ i * G n i) (χ x • G' n x + G n x • fderiv ℝ χ x) x
  have eF : F = fun x => χ x * F x := by
    ext x; by_cases h : R < ‖x‖
    --> x : Fin 5 → Space;  h : R < ‖x‖  ⊢ F x = χ x * F x
    · simp [(f0 x h).1]
    --> x : Fin 5 → Space;  h : ¬R < ‖x‖  ⊢ F x = χ x * F x
    · rw [c2 x (by linarith), one_mul]
  obtain ⟨B, hB, d⟩ := qd_dom r (R + 1 + 1) (D * C + C * D) (by positivity)
  --> B : X5 → ℝ;  hB : Integrable B volume
  --> d : ∀ (F : X5 → ℝ), (∀ (x : X5), R + 1 + 1 < ‖x‖ → F x = 0) → (∀ (x : X5), ‖x‖ ≤ R + 1 + 1 → ‖F x‖ ≤ D * C + C * D ∧ ‖fderiv ℝ F x‖ ≤ D * C + C * D) → ∀ (x : X5), ‖qd 1 1 r F x‖ ≤ B x
  rw [eF]
  --> ⊢ 0 ≤ ∫ (x : X5), qd 1 1 r (fun x => χ x * F x) x
  refine qd_lim (G := fun n x => χ x * G n x) (fun n => continuous_iff_continuousAt.2 fun x => (gd' n x).continuousAt) hB
    (fun n => d _ (fun x h => by rw [c3 x h, zero_mul]) fun x hx => ⟨?_, ?_⟩) (fun x => ?_) (fun x => ?_) fun n => key _ ?_ fun i j u v x => ?_
  --> n : ℕ;  x : X5;  hx : ‖x‖ ≤ R + 1 + 1  ⊢ ‖χ x * G n x‖ ≤ D * C + C * D
  · have := norm_mul_le_of_le (hD x).1 ((p0 x hx).1 n)
    --> this : ‖χ x * ∫ (y : X5), (z n * (m - ∑ i, ‖y i‖ ^ 2) ^ n) • F (x - y)‖ ≤ D * C
    exact this.trans (by linarith [(norm_nonneg _).trans this])
  --> n : ℕ;  x : X5;  hx : ‖x‖ ≤ R + 1 + 1  ⊢ ‖fderiv ℝ (fun x => χ x * G n x) x‖ ≤ D * C + C * D
  · rw [(gd' n x).fderiv]
    --> ⊢ ‖χ x • G' n x + G n x • fderiv ℝ χ x‖ ≤ D * C + C * D
    refine norm_add_le_of_le ?_ ?_ <;> rw [norm_smul]
    --> ⊢ ‖χ x‖ * ‖G' n x‖ ≤ D * C
    · exact mul_le_mul (hD x).1 ((p1 x hx).1 n) (norm_nonneg _) ((norm_nonneg _).trans (hD x).1)
    --> ⊢ ‖G n x‖ * ‖fderiv ℝ χ x‖ ≤ C * D
    · exact mul_le_mul ((p0 x hx).1 n) (hD x).2 (norm_nonneg _) ((norm_nonneg _).trans (fC x).1)
  --> x : X5  ⊢ Tendsto (fun x_1 => χ x * G x_1 x) atTop (nhds (χ x * F x))
  · by_cases hx : ‖x‖ ≤ R + 1 + 1
    --> hx : ‖x‖ ≤ R + 1 + 1
    · exact (p0 x hx).2.const_mul _
    --> hx : ¬‖x‖ ≤ R + 1 + 1
    · simp [c3 x (not_le.1 hx)]
  --> x : X5
  --> ⊢ Tendsto (fun n => fderiv ℝ (fun x => χ x * G n x) x) atTop (nhds (fderiv ℝ (fun x => χ x * F x) x))
  · simp only [(gd' _ x).fderiv, ((cd x).fun_mul (s.differentiable (by simp) x).hasFDerivAt).fderiv]
    --> ⊢ Tendsto (fun n => χ x • G' n x + G n x • fderiv ℝ χ x) atTop (nhds (χ x • fderiv ℝ F x + F x • fderiv ℝ χ x))
    by_cases hx : ‖x‖ ≤ R + 1 + 1
    --> hx : ‖x‖ ≤ R + 1 + 1
    · exact ((p1 x hx).2.const_smul _).add ((p0 x hx).2.smul_const _)
    --> hx : ¬‖x‖ ≤ R + 1 + 1
    · have : χ =ᶠ[nhds x] fun _ => 0 := ((continuous_norm.tendsto x).eventually_const_lt (not_le.1 hx)).mono c3
      --> this : χ =ᶠ[nhds x] fun x => 0
      simp [this.fderiv_eq, c3 x (not_le.1 hx)]
  --> n : ℕ  ⊢ IsTens fun x => ↑(χ x * G n x)
  · convert sep_tens m n bs bc s.continuous c (z n) using 4 with x
    --> x : X5  ⊢ G n x = ∫ (y : X5), z n * (m - ∑ i, ‖(x - y) i‖ ^ 2) ^ n * F y
    have : (volume : Measure X5).IsNegInvariant := Measure.pi.isNegInvariant _
    simp only [G]; rw [← integral_sub_left_eq_self _ _ x]; simp only [sub_sub_cancel]; /-> ⊢ ∫ (x_1 : X5), K n (x - x_1) • F x_1 ∂volume = ∫ (y : X5), z n * (m - ∑ i, ‖(x - y) i‖ ^ 2) ^ n * F y -/ rfl
  --> n : ℕ;  i j : Fin 5;  u : i ≠ j;  v : ↑i < 3 ↔ ↑j < 3;  x : Fin 5 → Space
  --> ⊢ χ (x ∘ ⇑(Equiv.swap i j)) * G n (x ∘ ⇑(Equiv.swap i j)) = -(χ x * G n x)
  · have e1 : χ (x ∘ Equiv.swap i j) = χ x := Equiv.prod_comp (Equiv.swap i j) fun l => b (x l)
    simp only [e1, ← mul_neg, G, ← integral_neg]; congr 1
    --> ⊢ ∫ (y : X5), K n y • F (x ∘ ⇑(Equiv.swap i j) - y) = ∫ (a : X5), -(K n a • F (x - a))
    rw [← (volume_measurePreserving_piCongrLeft (fun _ => Space) (Equiv.swap i j)).symm.integral_comp']
    --> ⊢ ∫ (x_1 : Fin 5 → Space), K n ((MeasurableEquiv.piCongrLeft (fun x => Space) (Equiv.swap i j)).symm x_1) • F (x ∘ ⇑(Equiv.swap i j) - (MeasurableEquiv.piCongrLeft (fun x => Space) (Equiv.swap i j)).symm x_1) = ∫ (a : X5), -(K n a • F (x - a))
    congr 1; ext y
    --> y : Fin 5 → Space  ⊢ K n (… y) • F (x ∘ ⇑(Equiv.swap i j) - … y) = -(K n y • F (x - y))
    show K n (y ∘ Equiv.swap i j) • F ((x - y) ∘ Equiv.swap i j) = _
    --> ⊢ K n (y ∘ ⇑(Equiv.swap i j)) • F ((x - y) ∘ ⇑(Equiv.swap i j)) = -(K n y • F (x - y))
    rw [p i j u v, smul_neg]; /-> ⊢ -(K n (y ∘ ⇑(Equiv.swap i j)) • F (x - y)) = -(K n y • F (x - y)) -/ simp only [K, Function.comp, Equiv.sum_comp (Equiv.swap i j) fun l => ‖y l‖ ^ 2]
end

/-! ## Sectors and sorted sums -/
noncomputable section
set_option maxHeartbeats 1000000
open MeasureTheory Finset ComplexConjugate

abbrev R5 := T5 ℕ ℝ
abbrev KT := ℕ → ℕ → ℕ → K4 ℝ
def dot (N : ℕ) (f g : R5) : ℝ := S5 N fun a b c d e => f a b c d e * g a b c d e
lemma dot_comm (N f g) : dot N f g = dot N g f := by simp only [dot, mul_comm]
lemma dot_add (N f g h) : dot N f (g + h) = dot N f g + dot N f h := by simp only [dot, Pi.add_apply, mul_add, S5_add]
lemma add_dot (N f g h) : dot N (g + h) f = dot N g f + dot N h f := by simp only [dot_comm N _ f, dot_add]
lemma dot_smul (N f g) (t : ℝ) : dot N f (t • g) = t * dot N f g := by simp only [dot, Pi.smul_apply, smul_eq_mul, mul_left_comm _ t, S5_mul]
lemma smul_dot (N f g) (t : ℝ) : dot N (t • g) f = t * dot N g f := by simp only [dot_comm N _ f, dot_smul]
lemma dot_w (N) (f W g : R5) : dot N f (W * g) = dot N g (W * f) := S5_congr (by intros; simp; /-> a✝⁴ : a✝⁵ < N;  a✝³ : b✝ < N;  a✝² : c✝ < N;  a✝¹ : d✝ < N;  a✝ : e✝ < N  ⊢ f a✝⁵ b✝ c✝ d✝ e✝ * (W a✝⁵ b✝ c✝ d✝ e✝ * g a✝⁵ b✝ c✝ d✝ e✝) = g a✝⁵ b✝ c✝ d✝ e✝ * (W a✝⁵ b✝ c✝ d✝ e✝ * f a✝⁵ b✝ c✝ d✝ e✝) -/ ring)
lemma Hop_add (N K) (f g : R5) : Hop N K (f + g) = Hop N K f + Hop N K g := by
  ext; simp only [Hop, ten, ap2, Pi.add_apply, mul_add, sum_add_distrib]; ring
lemma Hop_smul (N K) (f : R5) (t : ℝ) : Hop N K (t • f) = t • Hop N K f := by
  ext; simp only [Hop, ten, ap2, Pi.smul_apply, smul_eq_mul, mul_left_comm _ t, ← mul_sum]; ring
lemma Anti.add {f g : R5} (a : Anti f) (b : Anti g) : Anti (f + g) := by
  constructor <;> intros <;> simp only [Pi.add_apply, neg_add]
  --> a✝ b✝ c✝ d✝ e✝ : ℕ  ⊢ f b✝ a✝ c✝ d✝ e✝ + g b✝ a✝ c✝ d✝ e✝ = -f a✝ b✝ c✝ d✝ e✝ + -g a✝ b✝ c✝ d✝ e✝
  exacts [by rw [a.s01, b.s01], by rw [a.s12, b.s12], by rw [a.s34, b.s34]]
lemma Anti.smul {f : R5} (a : Anti f) (t : ℝ) : Anti (t • f) := a.map (t * ·) (by simp)
def HQ (N : ℕ) (K : KT) (f : R5) : ℝ := dot N f (Hop N K f)
lemma HQ_eq (N K) {f} (h : Anti f) : HQ N K f = EE N (fun a b c u => bf2 N (K a b c) u u) f := Hop_form N K h f
lemma Hop_symm (N) {K : KT} (k : ∀ a b c p q r s, K a b c r s p q = K a b c p q r s) {f g} (a : Anti f) (b : Anti g) : dot N f (Hop N K g) = dot N g (Hop N K f) := by
  have this (a b c u v) : bf2 N (K a b c) u v = bf2 N (K a b c) v u := by
    simp only [bf2, ap2, ← sum_product', mul_sum]
    --> ⊢ ∑ x ∈ range N ×ˢ range N ×ˢ range N ×ˢ range N, u x.1 x.2.1 * (K a b c x.1 x.2.1 x.2.2.1 x.2.2.2 * v x.2.2.1 x.2.2.2) = ∑ x ∈ range N ×ˢ range N ×ˢ range N ×ˢ range N, v x.1 x.2.1 * (K a b c x.1 x.2.1 x.2.2.1 x.2.2.2 * u x.2.2.1 x.2.2.2)
    refine sum_nbij' (fun x => (x.2.2.1, x.2.2.2, x.1, x.2.1)) (fun x => (x.2.2.1, x.2.2.2, x.1, x.2.1)) ?_ ?_ ?_ ?_ ?_ <;> simp +contextual
    --> ⊢ ∀ (a_1 a_2 a_3 b_1 : ℕ), a_1 < N → a_2 < N → a_3 < N → b_1 < N → u a_1 a_2 * (K a b c a_1 a_2 a_3 b_1 * v a_3 b_1) = v a_3 b_1 * (K a b c a_3 b_1 a_1 a_2 * u a_1 a_2)
    intros; rw [k]; /-> a✝³ : a✝⁶ < N;  a✝² : a✝⁵ < N;  a✝¹ : a✝⁴ < N;  a✝ : b✝ < N  ⊢ u a✝⁶ a✝⁵ * (K a b c a✝⁴ b✝ a✝⁶ a✝⁵ * v a✝⁴ b✝) = v a✝⁴ b✝ * (K a b c a✝⁴ b✝ a✝⁶ a✝⁵ * u a✝⁶ a✝⁵) -/ ring
  rw [dot, dot, Hop_form _ _ a, Hop_form _ _ b]; exact sum_congr rfl fun _ _ => sum_congr rfl fun _ _ => sum_congr rfl fun _ _ => congrArg₂ _ (congrArg₂ _ (congrArg _ (this ..)) (congrArg _ (this ..))) (this ..)
structure Symm5 {X : Type} (f : T5 ℕ X) : Prop where
  s01 : ∀ a b c d e, f b a c d e = f a b c d e
  s12 : ∀ a b c d e, f a c b d e = f a b c d e
  s34 : ∀ a b c d e, f a b c e d = f a b c d e
def lab {X : Type} [AddCommMonoid X] (w : ℕ → X) : T5 ℕ X := fun a b c d e => w a + w b + w c + w d + w e
def msk {X : Type} [AddCommMonoid X] (w : ℕ → X) (φ : X → ℝ) : R5 := fun a b c d e => φ (lab w a b c d e)
lemma msk_sym {X : Type} [AddCommMonoid X] (w : ℕ → X) (φ) : Symm5 (msk w φ) := by constructor <;> intros <;> unfold msk lab <;> congr 1 <;> abel
lemma Anti.mul {f W : R5} (a : Anti f) (b : Symm5 W) : Anti (W * f) := by
  constructor <;> intros <;> simp only [Pi.mul_apply, ← mul_neg]
  --> a✝ b✝ c✝ d✝ e✝ : ℕ  ⊢ W b✝ a✝ c✝ d✝ e✝ * f b✝ a✝ c✝ d✝ e✝ = W a✝ b✝ c✝ d✝ e✝ * -f a✝ b✝ c✝ d✝ e✝
  exacts [by rw [a.s01, b.s01], by rw [a.s12, b.s12], by rw [a.s34, b.s34]]
def Cons {X : Type} [AddCommMonoid X] (w : ℕ → X) (K : KT) : Prop := ∀ a b c p q r s, K a b c p q r s ≠ 0 → w r + w s = w p + w q
lemma Hop_msk {X : Type} [AddCommMonoid X] {w : ℕ → X} {K} (k : Cons w K) (N φ f) : Hop N K (msk w φ * f) = msk w φ * Hop N K f := by
  ext a b c d e
  --> a b c d e : ℕ  ⊢ Hop N K (msk w φ * f) a b c d e = (msk w φ * Hop N K f) a b c d e
  have this (x y z p q : ℕ) (u : ℕ → ℕ → ℝ) (L : ℕ → ℕ → X) (h : ∀ r s, L r s = (w r + w s) + (w x + w y + w z)) (g : lab w a b c d e = (w p + w q) + (w x + w y + w z)) :
      ap2 N (K x y z) (fun r s => φ (L r s) * u r s) p q = φ (lab w a b c d e) * ap2 N (K x y z) u p q := by
    simp only [ap2, mul_sum]; congr! 2 with r _ s _
    --> r : ℕ;  a✝¹ : r ∈ range N;  s : ℕ;  a✝ : s ∈ range N
    --> ⊢ K x y z p q r s * (φ (L r s) * u r s) = φ (lab w a b c d e) * (K x y z p q r s * u r s)
    by_cases n : K x y z p q r s = 0
    --> n : K x y z p q r s = 0
    · simp [n]
    --> n : ¬K x y z p q r s = 0
    · rw [h, g, k _ _ _ _ _ _ _ n]; /-> ⊢ K x y z p q r s * (φ (w p + w q + (w x + w y + w z)) * u r s) = φ (w p + w q + (w x + w y + w z)) * (K x y z p q r s * u r s) -/ ring
  simp only [Hop, ten, Pi.mul_apply, msk, mul_add, mul_sub]
  repeat' first | refine congrArg₂ (fun x y : ℝ => x - y) ?_ ?_ | refine congrArg₂ (fun x y : ℝ => x + y) ?_ ?_
  --> ⊢ ap2 N (K c d e) (fun r s => φ (lab w r s c d e) * f r s c d e) a b = φ (lab w a b c d e) * ap2 N (K c d e) (fun r s => f r s c d e) a b
  all_goals apply this <;> intros <;> unfold lab <;> abel
lemma sectors {X : Type} [AddCommMonoid X] [DecidableEq X] {w : ℕ → X} {K} (k : Cons w K) {N} {W f : R5}
    (h : ∀ a < N, ∀ b < N, ∀ c < N, ∀ d < N, ∀ e < N, f a b c d e ≠ 0 → let g := msk w (fun x => if x = lab w a b c d e then 1 else 0) * f; dot N g (W * g) ≤ HQ N K g) :
    dot N f (W * f) ≤ HQ N K f := by
  let T := ((range N ×ˢ range N ×ˢ range N ×ˢ range N ×ˢ range N).filter fun x => f x.1 x.2.1 x.2.2.1 x.2.2.2.1 x.2.2.2.2 ≠ 0).image fun x => lab w x.1 x.2.1 x.2.2.1 x.2.2.2.1 x.2.2.2.2
  have this (g : R5) : dot N f g = ∑ i ∈ T, dot N (msk w (fun x => if x = i then 1 else 0) * f) (msk w (fun x => if x = i then 1 else 0) * g) := by
    simp only [dot, S5, sum_comm (s := T)]
    --> ⊢ ∑ x ∈ range N, ∑ x_1 ∈ range N, ∑ x_2 ∈ range N, ∑ x_3 ∈ range N, ∑ x_4 ∈ range N, f x x_1 x_2 x_3 x_4 * g x x_1 x_2 x_3 x_4 = ∑ x ∈ range N, ∑ x_1 ∈ range N, ∑ x_2 ∈ range N, ∑ x_3 ∈ range N, ∑ y ∈ range N, ∑ x_4 ∈ T, ((msk w fun x => if x = x_4 then 1 else 0) * f) x x_1 x_2 x_3 y * ((msk w fun x => if x = x_4 then 1 else 0) * g) x x_1 x_2 x_3 y
    refine S5_congr fun a ha b hb c hc d hd e he => ?_
    --> a : ℕ;  ha : a < N;  b : ℕ;  hb : b < N;  c : ℕ;  hc : c < N;  d : ℕ;  hd : d < N;  e : ℕ;  he : e < N
    --> ⊢ f a b c d e * g a b c d e = ∑ x ∈ T, ((msk w fun x_1 => if x_1 = x then 1 else 0) * f) a b c d e * ((msk w fun x_1 => if x_1 = x then 1 else 0) * g) a b c d e
    by_cases n : f a b c d e = 0
    --> n : f a b c d e = 0
    · simp [n]
    --> n : ¬f a b c d e = 0
    have : lab w a b c d e ∈ T := mem_image.2 ⟨(a, b, c, d, e), by simp [*], rfl⟩
    simp +contextual [msk, this]
  rw [HQ, this, this]; refine sum_le_sum fun i m' => ?_
  --> i : X;  m' : i ∈ T
  --> ⊢ dot N ((msk w fun x => if x = i then 1 else 0) * f) ((msk w fun x => if x = i then 1 else 0) * (W * f)) ≤ dot N ((msk w fun x => if x = i then 1 else 0) * f) ((msk w fun x => if x = i then 1 else 0) * Hop N K f)
  obtain ⟨⟨a, b, c, d, e⟩, m, rfl⟩ := mem_image.1 m'
  --> a b c d e : ℕ
  --> m : (a, b, c, d, e) ∈ {x ∈ range N ×ˢ range N ×ˢ range N ×ˢ range N ×ˢ range N | f x.1 x.2.1 x.2.2.1 x.2.2.2.1 x.2.2.2.2 ≠ 0}
  --> m' : lab w (a, b, c, d, e).1 (a, b, c, d, e).2.1 (a, b, c, d, e).2.2.1 (a, b, c, d, e).2.2.2.1 (a, b, c, d, e).2.2.2.2 ∈ T
  --> ⊢ (long)
  simp only [mem_filter, mem_product, mem_range] at m
  --> m : (a < N ∧ b < N ∧ c < N ∧ d < N ∧ e < N) ∧ f a b c d e ≠ 0  ⊢ (long)
  rw [← Hop_msk k, mul_left_comm]; exact h a m.1.1 b m.1.2.1 c m.1.2.2.1 d m.1.2.2.2.1 e m.1.2.2.2.2 m.2

lemma Hop_is_anti (N) {K : KT} (k : ∀ a b c p q r s, K a b c q p s r = K a b c p q r s) (k1 : ∀ a b c, K b a c = K a b c) (k2 : ∀ a b c, K a c b = K a b c) {f : R5} (h : Anti f) : Anti (Hop N K f) := by
  have n (K u p q) : ap2 N K (fun r s => -u r s) p q = -ap2 (R := ℝ) N K u p q := by simp [ap2]
  have x (a b c u p q) : ap2 N (K a b c) u q p = ap2 N (K a b c) (fun r s => u s r) p q := by
    rw [ap2, sum_comm]; simp only [k a b c p q]; /-> ⊢ ∑ x ∈ range N, ∑ x_1 ∈ range N, K a b c p q x x_1 * u x_1 x = ap2 N (K a b c) (fun r s => u s r) p q -/ rfl
  have this (A B C : R5) (a1 : ∀ a b c d e, A b a c d e = -A a b c d e) (a2 : ∀ d e a b c, A a b c e d = -A a b c d e) (b1 : ∀ b c a d e, B a c b d e = -B a b c d e) (c1 : Anti C) : Anti (ten A B C) := by
    constructor <;> intro a b c d e <;> simp only [ten, a1 a b, a1 a c, a1 b c, a2 d e, b1 a b, b1 a c, b1 b c, c1.all a b c d e] <;> ring
  refine this _ _ _ ?_ ?_ ?_ ⟨?_, ?_, ?_⟩ <;> intros <;> rw [← n]
  --> ⊢ ap2 N (K c✝ d✝ e✝) (fun r s => f r s c✝ d✝ e✝) b✝ a✝ = ap2 N (K c✝ d✝ e✝) (fun r s => -f r s c✝ d✝ e✝) a✝ b✝
  · rw [x]; congr 1; ext; /-> ⊢ f x✝ x✝¹ c✝ d✝ e✝ = -f x✝¹ x✝ c✝ d✝ e✝ -/ exact h.s01 ..
  --> ⊢ ap2 N (K c✝ e✝ d✝) (fun r s => f r s c✝ e✝ d✝) a✝ b✝ = ap2 N (K c✝ d✝ e✝) (fun r s => -f r s c✝ d✝ e✝) a✝ b✝
  · rw [k2]; congr 1; ext; /-> ⊢ f x✝¹ x✝ c✝ e✝ d✝ = -f x✝¹ x✝ c✝ d✝ e✝ -/ exact h.s34 ..
  --> ⊢ ap2 N (K c✝ b✝ e✝) (fun r s => f r c✝ b✝ s e✝) a✝ d✝ = ap2 N (K b✝ c✝ e✝) (fun r s => -f r b✝ c✝ s e✝) a✝ d✝
  · rw [k1]; congr 1; ext; /-> ⊢ f x✝¹ c✝ b✝ x✝ e✝ = -f x✝¹ b✝ c✝ x✝ e✝ -/ exact h.s12 ..
  --> ⊢ ap2 N (K b✝ a✝ c✝) (fun r s => f b✝ a✝ c✝ r s) d✝ e✝ = ap2 N (K a✝ b✝ c✝) (fun r s => -f a✝ b✝ c✝ r s) d✝ e✝
  · rw [k1]; congr 1; ext; /-> ⊢ f b✝ a✝ c✝ x✝¹ x✝ = -f a✝ b✝ c✝ x✝¹ x✝ -/ exact h.s01 ..
  --> ⊢ ap2 N (K a✝ c✝ b✝) (fun r s => f a✝ c✝ b✝ r s) d✝ e✝ = ap2 N (K a✝ b✝ c✝) (fun r s => -f a✝ b✝ c✝ r s) d✝ e✝
  · rw [k2]; congr 1; ext; /-> ⊢ f a✝ c✝ b✝ x✝¹ x✝ = -f a✝ b✝ c✝ x✝¹ x✝ -/ exact h.s12 ..
  --> ⊢ ap2 N (K a✝ b✝ c✝) (fun r s => f a✝ b✝ c✝ r s) e✝ d✝ = ap2 N (K a✝ b✝ c✝) (fun r s => -f a✝ b✝ c✝ r s) d✝ e✝
  · rw [x]; congr 1; ext; /-> ⊢ f a✝ b✝ c✝ x✝ x✝¹ = -f a✝ b✝ c✝ x✝¹ x✝ -/ exact h.s34 ..

def srt : R5 := fun a b c d e => (if b < a ∧ c < b then 1 else 0) * (if e < d then 1 else 0)
lemma dot_srt (N) {f : R5} (h : Anti f) (g) : dot N f g = dot N srt (f * anti12 g) := by
  have : f = anti12 (srt * f) := by
    ext a b c d e
    --> a b c d e : ℕ  ⊢ f a b c d e = anti12 (srt * f) a b c d e
    have := h.all a b c d e
    --> this : (∀ (x y z : ℕ), f x y z e d = -f x y z d e) ∧ f b a c d e = -f a b c d e ∧ f a c b d e = -f a b c d e ∧ f c a b d e = f a b c d e ∧ f b c a d e = f a b c d e ∧ f c b a d e = -f a b c d e
    by_cases z : a = b ∨ b = c ∨ a = c ∨ d = e
    --> z : a = b ∨ b = c ∨ a = c ∨ d = e
    · have z : f a b c d e = 0 := by rcases z with rfl | rfl | rfl | rfl <;> first | linarith [this.2.1, this.2.2.1, this.2.2.2.2.2] | linarith [this.1 a b c]
      simp [anti12, this, z]
    --> z : ¬(a = b ∨ b = c ∨ a = c ∨ d = e)
    simp only [anti12, Pi.mul_apply, this, srt, show b < a ↔ ¬ a < b by omega, show c < a ↔ ¬ a < c by omega, show c < b ↔ ¬ b < c by omega, show e < d ↔ ¬ d < e by omega]
    by_cases p : a < b <;> by_cases q : a < c <;> by_cases r : b < c <;> by_cases s : d < e <;> first | omega | simp [p, q, r, s]
  conv_lhs => rw [this]
  --> ⊢ dot N (anti12 (srt * f)) g = dot N srt (f * anti12 g)
  refine S5_eq fun a _ b _ c _ d _ e _ => ?_
  --> a : ℕ;  x✝⁴ : a < N;  b : ℕ;  x✝³ : b < N;  c : ℕ;  x✝² : c < N;  d : ℕ;  x✝¹ : d < N;  e : ℕ
  --> x✝ : e < N
  --> ⊢ sym12 (fun a b c d e => anti12 (srt * f) a b c d e * g a b c d e) a b c d e = sym12 (fun a b c d e => srt a b c d e * (f * anti12 g) a b c d e) a b c d e
  simp only [sym12, anti12, Pi.mul_apply]; ring
lemma dot_srt2 (N) {f g : R5} (h : Anti f) (k : Anti g) : dot N f g = 12 * dot N srt (f * g) := by
  rw [dot_srt N h, ← dot_smul]; congr 1; ext a b c d e; simp only [anti12, Pi.mul_apply, Pi.smul_apply, k.all a b c d e, smul_eq_mul]; /-> a b c d e : ℕ  ⊢ f a b c d e * (g a b c d e + g a b c d e + g a b c d e + - -g a b c d e + - -g a b c d e + - -g a b c d e - (-g a b c d e + -g a b c d e + -g a b c d e + -g a b c d e + -g a b c d e + -g a b c d e)) = 12 * (f a b c d e * g a b c d e) -/ ring

lemma sum_emb {n N : ℕ} {ρ : ℕ → ℕ} (i : Set.InjOn ρ (range n)) (s : (range n).image ρ ⊆ range N) {f : ℕ → ℝ} (h : ∀ p, p ∉ (range n).image ρ → f p = 0) :
    ∑ p ∈ range N, f p = ∑ p ∈ range n, f (ρ p) := by rw [← sum_image i, sum_subset s fun p _ => h p]
lemma S5_emb {n N : ℕ} {ρ : ℕ → ℕ} (i : Set.InjOn ρ (range n)) (s : (range n).image ρ ⊆ range N) {f : R5}
    (h : ∀ a b c d e, f a b c d e ≠ 0 → ∀ p ∈ [a, b, c, d, e], p ∈ (range n).image ρ) : S5 N f = S5 n fun a b c d e => f (ρ a) (ρ b) (ρ c) (ρ d) (ρ e) := by
  have z {p} (m : p ∉ (range n).image ρ) (a b c d e) (l : p ∈ [a, b, c, d, e]) : f a b c d e = 0 := by_contra fun n => m (h a b c d e n p l)
  unfold S5
  --> ⊢ ∑ a ∈ range N, ∑ b ∈ range N, ∑ c ∈ range N, ∑ d ∈ range N, ∑ e ∈ range N, f a b c d e = ∑ a ∈ range n, ∑ b ∈ range n, ∑ c ∈ range n, ∑ d ∈ range n, ∑ e ∈ range n, (fun a b c d e => f (ρ a) (ρ b) (ρ c) (ρ d) (ρ e)) a b c d e
  iterate 5 refine (sum_emb i s fun p m => by (repeat refine sum_eq_zero fun _ _ => ?_); exact z m _ _ _ _ _ (by simp)).trans (sum_congr rfl fun _ _ => ?_)
  --> x✝⁸ : x✝⁹ ∈ range n;  x✝⁶ : x✝⁷ ∈ range n;  x✝⁴ : x✝⁵ ∈ range n;  x✝² : x✝³ ∈ range n
  --> x✝ : x✝¹ ∈ range n  ⊢ f (ρ x✝⁹) (ρ x✝⁷) (ρ x✝⁵) (ρ x✝³) (ρ x✝¹) = … x✝⁹ x✝⁷ x✝⁵ x✝³ x✝¹
  rfl
end

/-! ## Symmetry, orbitals and two-electron integrals -/
noncomputable section
set_option maxHeartbeats 1000000
open MeasureTheory Finset ComplexConjugate
open scoped TensorProduct Real
open Numerics

lemma sumc {R : Type} [AddCommMonoid R] {n : ℕ} {f g : ℕ → R} (h : ∀ i < n, f i = g i) : ∑ i ∈ range n, f i = ∑ i ∈ range n, g i :=
  sum_congr rfl fun i hi => h i (mem_range.1 hi)
lemma suml {n : ℕ} {f g : ℕ → ℝ} (h : ∀ i < n, f i ≤ g i) : ∑ i ∈ range n, f i ≤ ∑ i ∈ range n, g i := sum_le_sum fun i hi => h i (mem_range.1 hi)
lemma sum_shift {R : Type} [AddCommGroup R] (n k : ℕ) (f : ℕ → R) (h : ∀ j, f (n + j) = f j) : ∑ j ∈ range n, f (k + j) = ∑ j ∈ range n, f j := by
  have := (sum_range_add f k n).symm.trans (add_comm k n ▸ sum_range_add f n k)
  --> this : ∑ x ∈ range k, f x + ∑ x ∈ range n, f (k + x) = ∑ x ∈ range n, f x + ∑ x ∈ range k, f (n + x)
  simp only [h] at this; rw [add_comm] at this; /-> this : ∑ x ∈ range n, f (k + x) + ∑ x ∈ range k, f x = ∑ x ∈ range n, f x + ∑ x ∈ range k, f x -/ exact add_right_cancel this
lemma sum_refl {R : Type} [AddCommGroup R] (n : ℕ) (f : ℕ → R) (h : f n = f 0) : ∑ j ∈ range n, f (n - j) = ∑ j ∈ range n, f j := by
  have := sum_flip (n := n) f
  --> this : ∑ r ∈ range (n + 1), f (n - r) = ∑ k ∈ range (n + 1), f k
  rw [sum_range_succ, sum_range_succ, Nat.sub_self, h] at this; /-> this : ∑ x ∈ range n, f (n - x) + f 0 = ∑ x ∈ range n, f x + f 0 -/ exact add_right_cancel this
lemma sum_dm {R : Type} [AddCommMonoid R] (n k : ℕ) (f : ℕ → ℕ → R) : ∑ z ∈ range (n * k), f (z / k) (z % k) = ∑ a ∈ range n, ∑ j ∈ range k, f a j := by
  induction n with
  | zero => simp
  | succ n ih =>
    rw [Nat.succ_mul, sum_range_add, ih, sum_range_succ]; congr 1
    refine sumc fun j h => ?_
    rw [mul_comm, Nat.mul_add_div (by omega), Nat.mul_add_mod, Nat.div_eq_of_lt h, Nat.mod_eq_of_lt h]; rfl
lemma sum_lt {R : Type} [AddCommMonoid R] {m n : ℕ} (h : m ≤ n) (f : ℕ → R) : ∑ i ∈ range n, (if i < m then f i else 0) = ∑ i ∈ range m, f i := by
  rw [← sum_filter]; congr 1; ext; simp; omega
lemma sum_bij2 {R : Type} [AddCommMonoid R] {N n : ℕ} {c a b : ℕ → ℕ} {o : ℕ → ℕ → ℕ} (h : ∀ p < N, a p < n ∧ b p < c (a p) ∧ o (a p) (b p) = p)
    (g : ∀ m < n, ∀ i < c m, o m i < N ∧ a (o m i) = m ∧ b (o m i) = i) (f : ℕ → ℕ → R) : ∑ p ∈ range N, f (a p) (b p) = ∑ m ∈ range n, ∑ i ∈ range (c m), f m i := by
  rw [sum_sigma']
  --> ⊢ ∑ p ∈ range N, f (a p) (b p) = ∑ x ∈ (range n).sigma fun m => range (c m), f x.fst x.snd
  refine sum_nbij' (fun p => ⟨a p, b p⟩) (fun x => o x.1 x.2) ?_ ?_ ?_ ?_ ?_ <;> simp_all

lemma ze_exp (n : ℕ) : ze n = Complex.exp (2 * π * Complex.I / (14 : ℕ)) ^ n := by
  rw [← Complex.exp_nat_mul, show n * (2 * π * Complex.I / (14 : ℕ)) = (2 * π * n / 14 : ℝ) * Complex.I by push_cast; /-> ⊢ ↑n * (2 * ↑π * Complex.I / 14) = 2 * ↑π * ↑n / 14 * Complex.I -/ ring]
  --> ⊢ ze n = Complex.exp (↑(2 * π * ↑n / 14) * Complex.I)
  exact Complex.ext (Complex.exp_ofReal_mul_I_re _).symm (Complex.exp_ofReal_mul_I_im _).symm
@[simp] lemma ze_re (n) : (ze n).re = cs n := rfl
@[simp] lemma ze_im (n) : (ze n).im = sn n := rfl
lemma ze_add (a b) : ze (a + b) = ze a * ze b := by simp only [ze_exp, pow_add]
@[simp] lemma ze_zero : ze 0 = 1 := by simp [ze_exp]
lemma ze_iff {a b} : ze a = ze b ↔ a % 14 = b % 14 := by
  have h := Complex.isPrimitiveRoot_exp 14 (by simp)
  --> h : IsPrimitiveRoot (Complex.exp (2 * ↑π * Complex.I / ↑14)) 14
  rw [ze_exp, ze_exp, (h.isOfFinOrder (by simp)).pow_inj_mod, ← h.eq_orderOf]
lemma ze_one {a} (h : a % 14 = 0) (j) : ze (a * j) = 1 := by rw [← ze_zero, ze_iff, Nat.mul_mod, h]; /-> ⊢ 0 * (j % 14) % 14 = 0 % 14 -/ simp
lemma cs_sn (n) : cs n ^ 2 + sn n ^ 2 = 1 := Real.cos_sq_add_sin_sq _
lemma ze_unit (n) : conj (ze n) * ze n = 1 := by apply Complex.ext <;> simp <;> linarith [cs_sn n]
lemma ze_unit' (n) : ze n * conj (ze n) = 1 := by rw [mul_comm, ze_unit]
lemma ze_conj {a b} (h : (a + b) % 14 = 0) (j) : conj (ze (a * j)) = ze (b * j) := by
  rw [← mul_one (conj _), ← ze_one h j, add_mul, ze_add, ← mul_assoc, ze_unit, one_mul]
lemma ze_ng (m j) : ze (ng m * j) = conj (ze (m * j)) := (ze_conj (by unfold ng; omega) j).symm

structure Cyc (V : Type) [AddCommGroup V] [Module ℂ V] where
  a : ℕ → V →ₗ[ℂ] V
  add : ∀ j k v, a j (a k v) = a (j + k) v
section
variable {V : Type} [AddCommGroup V] [Module ℂ V] (C : Cyc V)
def Cyc.Inv (F : Form V) : Prop := ∀ j f g, F (C.a j f) (C.a j g) = F f g
def Cyc.Has (m : ℕ) (v : V) : Prop := ∀ j, C.a j v = conj (ze (m * j)) • v
def Cyc.blo (l m : ℕ) (v : V) : V := ∑ j ∈ range l, ze (m * j) • C.a j v
variable {C}
lemma Cyc.has_blo {l m v} (h : C.a l v = v) (z : m * l % 14 = 0) : C.Has m (C.blo l m v) := fun k => by
  --> ⊢ (C.a k) (C.blo l m v) = (starRingEnd ℂ) (ze (m * k)) • C.blo l m v
  conv_rhs => rw [blo, ← sum_shift l k _ fun j => by rw [mul_add, ze_add, (ze_iff (b := 0)).2 z, add_comm l, ← C.add, h]; /-> j : ℕ  ⊢ (ze 0 * ze (m * j)) • (C.a j) v = ze (m * j) • (C.a j) v -/ simp]
  --> ⊢ (C.a k) (C.blo l m v) = (starRingEnd ℂ) (ze (m * k)) • ∑ j ∈ range l, ze (m * (k + j)) • (C.a (k + j)) v
  simp only [blo, map_sum, map_smul, C.add, smul_sum, smul_smul, mul_add, ze_add, ← mul_assoc, ze_unit, one_mul]
lemma Cyc.Has.smul {m v} (h : C.Has m v) (z : ℂ) : C.Has m (z • v) := fun j => by rw [map_smul, h j, smul_comm]
lemma Cyc.Has.add {m v w} (h : C.Has m v) (g : C.Has m w) : C.Has m (v + w) := fun j => by rw [map_add, h j, g j, smul_add]
lemma Cyc.Has.sum {m n} {v : ℕ → V} (h : ∀ i < n, C.Has m (v i)) : C.Has m (∑ i ∈ range n, v i) := fun j => by
  --> ⊢ (C.a j) (∑ i ∈ range n, v i) = (starRingEnd ℂ) (ze (m * j)) • ∑ i ∈ range n, v i
  rw [map_sum, smul_sum]; /-> ⊢ ∑ x ∈ range n, (C.a j) (v x) = ∑ x ∈ range n, (starRingEnd ℂ) (ze (m * j)) • v x -/ exact sumc fun i hi => h i hi j
lemma Cyc.Inv.right {F m u} (i : C.Inv F) (h : C.Has m u) (j v) : F u (C.a j v) = conj (ze (m * j)) * F u v := by
  rw [← i j u v, h j]; /-> ⊢ (F u) ((C.a j) v) = (starRingEnd ℂ) (ze (m * j)) * (F ((starRingEnd ℂ) (ze (m * j)) • u)) ((C.a j) v) -/ simp [← mul_assoc, ze_unit]
lemma Cyc.Inv.left {F m u} (i : C.Inv F) (h : C.Has m u) (j v) : F (C.a j v) u = ze (m * j) * F v u := by
  rw [← i j v u, h j, map_smul, smul_eq_mul, ← mul_assoc, ze_unit', one_mul]
lemma Cyc.Inv.rblo {F m u} (i : C.Inv F) (h : C.Has m u) (l v) : F u (C.blo l m v) = l * F u v := by
  simp [blo, i.right h, ← mul_assoc, ze_unit']
lemma Cyc.Inv.lblo {F m u} (i : C.Inv F) (h : C.Has m u) (l v) : F (C.blo l m v) u = l * F v u := by
  simp [blo, i.left h, ← mul_assoc, ze_unit]
lemma Cyc.Inv.orth {F m n u v} (i : C.Inv F) (h : C.Has m u) (g : C.Has n v) (e : m % 14 ≠ n % 14) : F u v = 0 := by
  have := i.right h 1 v
  --> this : (F u) ((C.a 1) v) = (starRingEnd ℂ) (ze (m * 1)) * (F u) v
  simp [g 1] at this
  --> this : (starRingEnd ℂ) (ze n) = (starRingEnd ℂ) (ze m) ∨ (F u) v = 0
  exact this.resolve_left fun a => e (ze_iff.1 (star_injective a)).symm
lemma fsl (F : Form V) (n) (c : ℕ → ℂ) (v : ℕ → V) (w) : F (∑ i ∈ range n, c i • v i) w = ∑ i ∈ range n, conj (c i) * F (v i) w := by simp
lemma fsr (F : Form V) (n) (c : ℕ → ℂ) (v : ℕ → V) (w) : F w (∑ i ∈ range n, c i • v i) = ∑ i ∈ range n, c i * F w (v i) := by simp
end

def rot (j : ℕ) : Space ≃ₗᵢ[ℝ] Space := LinearIsometry.toLinearIsometryEquiv
  ⟨⟨⟨fun x => !₂[cs (2 * j) * x 0 - sn (2 * j) * x 1, sn (2 * j) * x 0 + cs (2 * j) * x 1, (-1) ^ j * x 2], fun x y => by ext i; /-> i : Fin 3  ⊢ !₂[cs (2 * j) * (x + y).ofLp 0 - sn (2 * j) * (x + y).ofLp 1, sn (2 * j) * (x + y).ofLp 0 + cs (2 * j) * (x + y).ofLp 1, (-1) ^ j * (x + y).ofLp 2].ofLp i = (!₂[cs (2 * j) * x.ofLp 0 - sn (2 * j) * x.ofLp 1, sn (2 * j) * x.ofLp 0 + cs (2 * j) * x.ofLp 1, (-1) ^ j * x.ofLp 2] + !₂[cs (2 * j) * y.ofLp 0 - sn (2 * j) * y.ofLp 1, sn (2 * j) * y.ofLp 0 + cs (2 * j) * y.ofLp 1, (-1) ^ j * y.ofLp 2]).ofLp i -/ fin_cases i <;> simp <;> ring⟩,
    fun c x => by ext i; fin_cases i <;> simp <;> ring⟩, fun x => by
      --> ⊢ ‖{ toFun := fun x => !₂[cs (2 * j) * x.ofLp 0 - sn (2 * j) * x.ofLp 1, sn (2 * j) * x.ofLp 0 + cs (2 * j) * x.ofLp 1, (-1) ^ j * x.ofLp 2], map_add' := ⋯, map_smul' := ⋯ } x‖ = ‖x‖
      rw [← sq_eq_sq₀ (norm_nonneg _) (norm_nonneg _), nsq, nsq]; simp [mul_pow, show ((-1 : ℝ) ^ j) ^ 2 = 1 by rw [pow_right_comm]; /-> ⊢ ((-1) ^ 2) ^ j = 1 -/ simp]
      --> ⊢ (cs (2 * j) * x.ofLp 0 - sn (2 * j) * x.ofLp 1) ^ 2 + (sn (2 * j) * x.ofLp 0 + cs (2 * j) * x.ofLp 1) ^ 2 = x.ofLp 0 ^ 2 + x.ofLp 1 ^ 2
      linear_combination (x 0 ^ 2 + x 1 ^ 2) * cs_sn (2 * j)⟩ rfl
lemma rot_apply (j x) : rot j x = !₂[cs (2 * j) * x 0 - sn (2 * j) * x 1, sn (2 * j) * x 0 + cs (2 * j) * x 1, (-1) ^ j * x 2] := rfl
def mir : Space ≃ₗᵢ[ℝ] Space := LinearIsometry.toLinearIsometryEquiv
  ⟨⟨⟨fun x => !₂[x 0, -x 1, x 2], fun x y => by ext i; fin_cases i <;> simp <;> ring⟩, fun c x => by ext i; fin_cases i <;> simp⟩, fun x => by
      rw [← sq_eq_sq₀ (norm_nonneg _) (norm_nonneg _), nsq, nsq]; simp⟩ rfl
lemma mir_apply (x) : mir x = !₂[x 0, -x 1, x 2] := rfl
lemma rot_add (j k x) : rot j (rot k x) = rot (j + k) x := by
  have := Complex.ext_iff.1 (ze_add (2 * j) (2 * k)); simp at this
  --> this : cs (2 * j + 2 * k) = cs (2 * j) * cs (2 * k) - sn (2 * j) * sn (2 * k) ∧ sn (2 * j + 2 * k) = cs (2 * j) * sn (2 * k) + sn (2 * j) * cs (2 * k)
  ext i; /-> i : Fin 3  ⊢ ((rot j) ((rot k) x)).ofLp i = ((rot (j + k)) x).ofLp i -/ fin_cases i <;> simp [rot_apply, mul_add, this, pow_add] <;> ring
lemma cs_one {n} (h : n % 14 = 0) : cs n = 1 ∧ sn n = 0 := by simpa using Complex.ext_iff.1 (ze_one h 1)
lemma rot_id {j} {x : Space} (h : j % 14 = 0 ∨ j % 7 = 0 ∧ x 2 = 0) : rot j x = x := by
  ext i; fin_cases i <;> simp [rot_apply, cs_one (n := 2 * j) (by omega)]
  --> ⊢ (-1) ^ j * x.ofLp 2 = x.ofLp 2
  rcases h with h | h
  --> h : j % 14 = 0
  · rw [Even.neg_one_pow (Nat.even_iff.2 (by omega)), one_mul]
  --> h : j % 7 = 0 ∧ x.ofLp 2 = 0
  · simp [h]
lemma rot_mir (j x) : rot j (mir (rot j x)) = mir x := by
  ext i; fin_cases i <;> simp [rot_apply, mir_apply, ← mul_assoc, ← mul_pow]
  --> ⊢ cs (2 * j) * (cs (2 * j) * x.ofLp 0 - sn (2 * j) * x.ofLp 1) - sn (2 * j) * (-(cs (2 * j) * x.ofLp 1) + -(sn (2 * j) * x.ofLp 0)) = x.ofLp 0
  · linear_combination x 0 * cs_sn (2 * j)
  --> ⊢ sn (2 * j) * (cs (2 * j) * x.ofLp 0 - sn (2 * j) * x.ofLp 1) + cs (2 * j) * (-(cs (2 * j) * x.ofLp 1) + -(sn (2 * j) * x.ofLp 0)) = -x.ofLp 1
  · linear_combination -x 1 * cs_sn (2 * j)
lemma mir_rot {j l x} (h : j ≤ l) (e : rot l (mir x) = mir x) : mir (rot j x) = rot (l - j) (mir x) :=
  (rot j).injective (by rw [rot_mir, rot_add, Nat.add_sub_cancel' h, e])

def act (U : Space ≃ₗᵢ[ℝ] Space) : Sw →ₗ[ℂ] Sw := (SchwartzMap.compCLMOfContinuousLinearEquiv ℂ U.symm.toContinuousLinearEquiv).toLinearMap
@[simp] lemma act_apply (U f x) : act U f x = f (U.symm x) := rfl
lemma act_gau (U a c) : act U (gau a c) = gau a (U c) := by
  by_cases h : 0 < a
  --> h : 0 < a
  · ext x; simp only [act_apply, gau_apply h, gs]; rw [← U.norm_map]; /-> x : Space  ⊢ ↑(rexp (-a * ‖U (U.symm x - c)‖ ^ 2)) = ↑(rexp (-a * ‖x - U c‖ ^ 2)) -/ simp
  --> h : ¬0 < a
  · simp [gau, h]
lemma ip_act (U f g) : ip (act U f) (act U g) = ip f g := by
  simp only [ip_apply]; /-> ⊢ ∫ (x : Space), (starRingEnd ℂ) (((act U) f) x) * ((act U) g) x = ∫ (x : Space), (starRingEnd ℂ) (f x) * g x -/ exact U.symm.measurePreserving.integral_comp U.symm.toHomeomorph.measurableEmbedding fun x => conj (f x) * g x
lemma tinv_act (U f g) : tinv (act U f) (act U g) = tinv f g := by
  have e (f : Sw) (x) : ft (act U f) x = ft f (U.symm x) := Real.fourier_comp_linearIsometry U.symm f x
  simp only [tinv, LinearMap.smul_apply, pull_apply, wt_apply, e]; congr 1
  --> ⊢ ∫ (x : Space), ↑(kH.w (x - 0)) * ((starRingEnd ℂ) ((ft f) (U.symm x)) * (ft g) (U.symm x)) = ∫ (x : Space), ↑(kH.w (x - 0)) * ((starRingEnd ℂ) ((ft f) x) * (ft g) x)
  rw [← U.measurePreserving.integral_comp U.toHomeomorph.measurableEmbedding]; /-> ⊢ ∫ (x : Space), ↑(kH.w (U x - 0)) * ((starRingEnd ℂ) ((ft f) (U.symm (U x))) * (ft g) (U.symm (U x))) ∂volume = … -/ simp [kH]
lemma B4_act (U k f g h l) : B4 k (act U f) (act U g) (act U h) (act U l) = B4 k f g h l := by
  unfold B4
  --> ⊢ ∫ (x : Space × Space), ↑(k.w (x.1 - x.2)) * (((act U) f) x.1 * ((act U) g) x.1 * (((act U) h) x.2 * ((act U) l) x.2)) = ∫ (x : Space × Space), ↑(k.w (x.1 - x.2)) * (f x.1 * g x.1 * (h x.2 * l x.2))
  rw [Measure.volume_eq_prod, ← (U.measurePreserving.prod U.measurePreserving).integral_comp (U.toHomeomorph.prodCongr U.toHomeomorph).measurableEmbedding]
  --> ⊢ ∫ (x : Space × Space), ↑(k.w ((Prod.map (⇑U) (⇑U) x).1 - (Prod.map (⇑U) (⇑U) x).2)) * (((act U) f) (Prod.map (⇑U) (⇑U) x).1 * ((act U) g) (Prod.map (⇑U) (⇑U) x).1 * (((act U) h) (Prod.map (⇑U) (⇑U) x).2 * ((act U) l) (Prod.map (⇑U) (⇑U) x).2)) ∂volume.prod volume = ∫ (x : Space × Space), … ∂volume.prod volume
  congr 1; ext x; /-> x : Space × Space  ⊢ ↑(k.w ((Prod.map (⇑U) (⇑U) x).1 - (Prod.map (⇑U) (⇑U) x).2)) * (((act U) f) (Prod.map (⇑U) (⇑U) x).1 * ((act U) g) (Prod.map (⇑U) (⇑U) x).1 * (((act U) h) (Prod.map (⇑U) (⇑U) x).2 * ((act U) l) (Prod.map (⇑U) (⇑U) x).2)) = ↑(k.w (x.1 - x.2)) * (f x.1 * g x.1 * (h x.2 * l x.2)) -/ simp [k.rad (U x.1 - U x.2) (x.1 - x.2) (by rw [← map_sub, U.norm_map])]
def C1 : Cyc Sw := ⟨fun j => act (rot j), fun j k f => by
  --> ⊢ (act (rot j)) ((act (rot k)) f) = (act (rot (j + k))) f
  ext x; simp only [act_apply]; congr 1; apply (rot (j + k)).injective; rw [← rot_add]; /-> x : Space  ⊢ (rot j) ((rot k) ((rot k).symm ((rot j).symm x))) = (rot (j + k)) ((rot (j + k)).symm x) -/ simp⟩
def C2 : Cyc Tw := ⟨fun j => TensorProduct.map (C1.a j) (C1.a j), fun j k f => by
  --> ⊢ (TensorProduct.map (C1.a j) (C1.a j)) ((TensorProduct.map (C1.a k) (C1.a k)) f) = (TensorProduct.map (C1.a (j + k)) (C1.a (j + k))) f
  induction f using TensorProduct.induction_on <;> simp_all [C1.add]⟩
@[simp] lemma C2_tmul (j) (f g : Sw) : C2.a j (f ⊗ₜ g) = C1.a j f ⊗ₜ C1.a j g := rfl
lemma C1_14 (f) : C1.a 14 f = f := by
  ext x; show f ((rot 14).symm x) = _; congr 1; /-> x : Space  ⊢ (rot 14).symm x = x -/ rw [LinearIsometryEquiv.symm_apply_eq, rot_id (.inl rfl)]
lemma C2_14 (f) : C2.a 14 f = f := by induction f using TensorProduct.induction_on <;> simp_all [C1_14]
lemma ip_inv : C1.Inv ip := fun _ => ip_act _
lemma tinv_inv : C1.Inv tinv := fun _ => tinv_act _
lemma tw_ext {F G : Tw → Tw → ℂ} (a : ∀ s s' t, F (s + s') t = F s t + F s' t ∧ G (s + s') t = G s t + G s' t ∧ F t (s + s') = F t s + F t s' ∧ G t (s + s') = G t s + G t s')
    (h : ∀ f g h l : Sw, F (f ⊗ₜ g) (h ⊗ₜ l) = G (f ⊗ₜ g) (h ⊗ₜ l)) (s t) : F s t = G s t := by
  have (f g : Sw) : F (f ⊗ₜ g) t = G (f ⊗ₜ g) t := by
    induction t using TensorProduct.induction_on with
    --> ⊢ F (f ⊗ₜ[ℂ] g) 0 = G (f ⊗ₜ[ℂ] g) 0
    | zero => simpa using h f g 0 0
    --> ⊢ F (f ⊗ₜ[ℂ] g) (x✝ ⊗ₜ[ℂ] y✝) = G (f ⊗ₜ[ℂ] g) (x✝ ⊗ₜ[ℂ] y✝)
    | tmul => apply h
    --> x y : Sw ⊗[ℂ] Sw;  p : F (f ⊗ₜ[ℂ] g) x = G (f ⊗ₜ[ℂ] g) x;  q : F (f ⊗ₜ[ℂ] g) y = G (f ⊗ₜ[ℂ] g) y
    --> ⊢ F (f ⊗ₜ[ℂ] g) (x + y) = G (f ⊗ₜ[ℂ] g) (x + y)
    | add x y p q => simp only [a, p, q]
  induction s using TensorProduct.induction_on with
  --> ⊢ F 0 t = G 0 t
  | zero => simpa using this 0 0
  --> x✝ y✝ : Sw  ⊢ F (x✝ ⊗ₜ[ℂ] y✝) t = G (x✝ ⊗ₜ[ℂ] y✝) t
  | tmul => apply this
  --> x y : Sw ⊗[ℂ] Sw;  p : F x t = G x t;  q : F y t = G y t  ⊢ F (x + y) t = G (x + y) t
  | add x y p q => simp only [a, p, q]
lemma w2_inv (k) : C2.Inv (w2 k) := fun j => tw_ext (by simp) fun f g h l => by
  --> ⊢ ((w2 k) ((C2.a j) (f ⊗ₜ[ℂ] g))) ((C2.a j) (h ⊗ₜ[ℂ] l)) = ((w2 k) (f ⊗ₜ[ℂ] g)) (h ⊗ₜ[ℂ] l)
  simp only [C2_tmul, w2_tmul]; /-> ⊢ B4 k (cj ((C1.a j) f)) ((C1.a j) h) (cj ((C1.a j) g)) ((C1.a j) l) = B4 k (cj f) h (cj g) l -/ exact B4_act (rot j) k (cj f) h (cj g) l
lemma has_tmul {m n f g} (a : C1.Has m f) (b : C1.Has n g) : C2.Has ((m + n) % 14) (f ⊗ₜ g) := fun j => by
  --> ⊢ (C2.a j) (f ⊗ₜ[ℂ] g) = (starRingEnd ℂ) (ze ((m + n) % 14 * j)) • f ⊗ₜ[ℂ] g
  rw [C2_tmul, a j, b j, TensorProduct.smul_tmul_smul, ← map_mul, ← ze_add, ← add_mul]; congr 2; /-> ⊢ ze ((m + n) * j) = ze ((m + n) % 14 * j) -/ simp [ze_iff]

def pt (a j : ℕ) : Space := rot j !₂[gx a, gy a, gz a]
@[simp] lemma pt_co (a j) : pt a j 0 = px a j ∧ pt a j 1 = py a j ∧ pt a j 2 = pz a j := ⟨rfl, rfl, rfl⟩
def gg (a j : ℕ) : Sw := gau (ge a) (pt a j)
lemma gg_act (a j k) : C1.a j (gg a k) = gg a (j + k) := by simp only [gg, pt, C1, act_gau, rot_add]
def eo (a m : ℕ) : Sw := ∑ j ∈ range (gl a), ze (m * j) • gg a j
lemma eo_blo (a m) : eo a m = C1.blo (gl a) m (gg a 0) := by simp only [eo, Cyc.blo, gg_act, add_zero]
lemma cj_sum (n) (c : ℕ → ℂ) (f : ℕ → Sw) : cj (∑ i ∈ range n, c i • f i) = ∑ i ∈ range n, conj (c i) • cj (f i) := by ext; /-> x✝ : Space  ⊢ (cj (∑ i ∈ range n, c i • f i)) x✝ = (∑ i ∈ range n, (starRingEnd ℂ) (c i) • cj (f i)) x✝ -/ simp
lemma cj_gg (a j) : cj (gg a j) = gg a j := cj_gau _ _
lemma cj_eo (a m) : cj (eo a m) = eo a (ng m) := by simp only [eo, cj_sum, cj_gg, ze_ng]
lemma sq1_eq (x) : sq1 x = x ^ 2 := (pow_two x).symm
lemma sq3_eq (x : Space) : ‖x‖ ^ 2 = sq3 (x 0) (x 1) (x 2) := by rw [nsq, sq3]; ring
lemma bo_eq (x) : bo x = F0 x := by
  simp only [bo]; split_ifs with h
  --> h : 1e-12 < x  ⊢ hpi * erf √x / √x = F0 x
  · have p : 0 < x := by linarith
    have q := Real.sqrt_pos.2 p
    --> q : 0 < √x
    have := intervalIntegral.integral_comp_mul_left (a := 0) (b := 1) (fun t => Real.exp (-t ^ 2)) q.ne'
    --> this : ∫ (x_1 : ℝ) in 0..1, rexp (-(√x * x_1) ^ 2) = (√x)⁻¹ • ∫ (x : ℝ) in √x * 0..√x * 1, rexp (-x ^ 2)
    simp only [mul_pow, Real.sq_sqrt p.le, mul_zero, mul_one, smul_eq_mul] at this
    --> this : ∫ (x_1 : ℝ) in 0..1, rexp (-(x * x_1 ^ 2)) = (√x)⁻¹ * ∫ (x : ℝ) in 0..√x, rexp (-x ^ 2)
    simp only [F0, neg_mul, this, erf, hpi, rpi]; field_simp
  --> h : ¬1e-12 < x  ⊢ boys 0 x = F0 x
  · simp [boys, F0]
lemma kvf_eq : kvf = KV := by ext; simp only [kvf, KV, bo_eq, hpi, rpi]; /-> x✝¹ x✝ : ℝ  ⊢ √x✝¹ * F0 (x✝¹ * x✝) / (√π / 2) = 2 / √π * √x✝¹ * F0 (x✝¹ * x✝) -/ field_simp
lemma krf_eq : krf = KR := by ext; /-> x✝¹ x✝ : ℝ  ⊢ krf x✝¹ x✝ = KR x✝¹ x✝ -/ simp only [krf, KR, bo_eq, rpi]
lemma gmf_eq : gmf = gm := by ext; /-> x✝ : ℝ  ⊢ gmf x✝ = gm x✝ -/ simp only [gmf, gm_eq, rpi, div_pow]
lemma ovf_eq : ovf = ovl := by ext; /-> x✝² x✝¹ x✝ : ℝ  ⊢ ovf x✝² x✝¹ x✝ = ovl x✝² x✝¹ x✝ -/ simp only [ovf, ovl, gmf_eq]
def ker (k : ℕ) : Ker := if k = 0 then kV else kR
lemma ker_smear (k) : Smear (ker k) (kf k) := by
  unfold ker kf; split_ifs
  --> h✝ : k = 0  ⊢ Smear kV fun p d => kvf p d
  · rw [kvf_eq]; /-> ⊢ Smear kV fun p d => KV p d -/ exact smearV
  --> h✝ : ¬k = 0  ⊢ Smear kR fun p d => krf p d
  · rw [krf_eq]; /-> ⊢ Smear kR fun p d => KR p d -/ exact smearR
lemma dsq_eq (a i b j) : dsq a i b j = ‖pt a i - pt b j‖ ^ 2 := by simp [sq3_eq, dsq]
lemma pdat_eq (a i b j) : pdat a i b j 0 = ovl (ge a) (ge b) (‖pt a i - pt b j‖ ^ 2) ∧ pdat a i b j 4 = ge a + ge b ∧
    pdat a i b j 1 = mid (ge a) (ge b) (pt a i) (pt b j) 0 ∧ pdat a i b j 2 = mid (ge a) (ge b) (pt a i) (pt b j) 1 ∧ pdat a i b j 3 = mid (ge a) (ge b) (pt a i) (pt b j) 2 := by
  simp [pdat, ovf_eq, dsq_eq, mid]; /-> ⊢ (ge a * px a i + ge b * px b j) / (ge a + ge b) = ge a / (ge a + ge b) * px a i + ge b / (ge a + ge b) * px b j ∧ (ge a * py a i + ge b * py b j) / (ge a + ge b) = ge a / (ge a + ge b) * py a i + ge b / (ge a + ge b) * py b j ∧ (ge a * pz a i + ge b * pz b j) / (ge a + ge b) = ge a / (ge a + ge b) * pz a i + ge b / (ge a + ge b) * pz b j -/ refine ⟨?_, ?_, ?_⟩ <;> ring
lemma nuc_co {A} (h : A < 7) : nuc A 0 = nux A ∧ nuc A 1 = nuy A ∧ nuc A 2 = 0 := by
  interval_cases A <;> simp [nuc, nuclei, nux, nuy]

variable (H : Facts)
include H
lemma gpos {a} (h : a < nG) : 0 < ge a := (H.f_ge a h).1
lemma rot_gl {a} (h : a < nG) : rot (gl a) !₂[gx a, gy a, gz a] = !₂[gx a, gy a, gz a] := rot_id (by rcases (H.f_ge a h).2 with h | h <;> simp [h])
lemma eo_has {a m} (h : a < nG) (v : m % 2 = 0 ∨ gl a = 14) : C1.Has m (eo a m) := by
  rw [eo_blo]; refine Cyc.has_blo ?_ ?_
  --> ⊢ (C1.a (gl a)) (gg a 0) = gg a 0
  · rw [gg_act]; /-> ⊢ gg a (gl a + 0) = gg a 0 -/ simp only [gg, pt, add_zero, rot_gl H h, rot_id (j := 0) (.inl rfl)]
  --> ⊢ m * gl a % 14 = 0
  · rcases (H.f_ge a h).2 with h | ⟨h, _⟩ <;> rw [h] at v ⊢ <;> omega
lemma one0 {a b} (p : a < nG) (q : b < nG) (i j) : ip (gg a i) (gg b j) = one 0 a i b j := by
  simp [gg, ip_gau (gpos H p) (gpos H q), one, ovf_eq, dsq_eq]
lemma one1 {a b} (p : a < nG) (q : b < nG) (i j) : tinv (gg a i) (gg b j) = one 1 a i b j := by
  simp [gg, tinv_gau (gpos H p) (gpos H q), one, tif, tinf, gmf_eq, kvf_eq, dsq_eq]
lemma one2 {a b} (p : a < nG) (q : b < nG) (i j) : kin (gg a i) (gg b j) = one 2 a i b j := by
  simp [gg, kin_gau (gpos H p) (gpos H q), one, kinf, ovf_eq, dsq_eq]
lemma nuk_eq (k) {a b A} (r : A < 7) (p : a < nG) (q : b < nG) (i j) : wt (ker k) (nuc A) (gg a i) (gg b j) = nuk k A a i b j := by
  rw [gg, gg, wt_gau (ker_smear k) (gpos H p) (gpos H q), sq3_eq (_ - nuc A)]; /-> ⊢ ↑(ovl (ge a) (ge b) (‖pt a i - pt b j‖ ^ 2) * kf k (ge a + ge b) (sq3 ((mid (ge a) (ge b) (pt a i) (pt b j) - nuc A).ofLp 0) ((mid (ge a) (ge b) (pt a i) (pt b j) - nuc A).ofLp 1) ((mid (ge a) (ge b) (pt a i) (pt b j) - nuc A).ofLp 2))) = ↑(nuk k A a i b j) -/ simp [nuk, pdat_eq, nuc_co r]
lemma eri_eq (k) {a b c d} (p : a < nG) (q : b < nG) (r : c < nG) (s : d < nG) (i j u v) : B4 (ker k) (gg a i) (gg b j) (gg c u) (gg d v) =
    eri k (pdat a i b j 0) (pdat a i b j 1) (pdat a i b j 2) (pdat a i b j 3) (pdat a i b j 4) (pdat c u d v 0) (pdat c u d v 1) (pdat c u d v 2) (pdat c u d v 3) (pdat c u d v 4) := by
  simp only [gg]; rw [B4_gau (ker_smear k) (gpos H p) (gpos H q) (gpos H r) (gpos H s), sq3_eq (mid _ _ _ _ - _)]; simp only [eri, pdat_eq, PiLp.sub_apply]
lemma sh_ok {k m a} (K : k < 2) (h : a < ns k m) : sh k a < nG ∧ gy (sh k a) = 0 ∧ (m % 2 = 0 ∨ gl (sh k a) = 14) := H.f_sh k K (m % 2) (by omega) a h
lemma sh_has {k m a} (K : k < 2) (h : a < ns k m) : C1.Has m (eo (sh k a) m) := eo_has H (sh_ok H K h).1 (sh_ok H K h).2.2
lemma mir_gg {k m a j} (K : k < 2) (h : a < ns k m) (l : j ≤ gl (sh k a)) : act mir (gg (sh k a) j) = gg (sh k a) (gl (sh k a) - j) := by
  obtain ⟨p, q, -⟩ := sh_ok H K h
  --> p : sh k a < nG;  q : gy (sh k a) = 0
  have : mir !₂[gx (sh k a), gy (sh k a), gz (sh k a)] = !₂[gx (sh k a), gy (sh k a), gz (sh k a)] := by simp [mir_apply, q]
  rw [gg, act_gau, pt, mir_rot l (by rw [this, rot_gl H p]), this]; /-> ⊢ gau (ge (sh k a)) ((rot (gl (sh k a) - j)) !₂[gx (sh k a), gy (sh k a), gz (sh k a)]) = gg (sh k a) (gl (sh k a) - j) -/ rfl
lemma gg_gl {a} (h : a < nG) : gg a (gl a) = gg a 0 := by simp only [gg, pt, rot_gl H h, rot_id (j := 0) (.inl rfl)]
lemma mir_eo {k m a} (K : k < 2) (h : a < ns k m) : act mir (eo (sh k a) m) = cj (eo (sh k a) m) := by
  obtain ⟨p, -, v⟩ := sh_ok H K h
  --> p : sh k a < nG;  v : m % 2 = 0 ∨ gl (sh k a) = 14
  have z : ze (m * gl (sh k a)) = 1 := by
    rw [← ze_zero, ze_iff]; /-> ⊢ m * gl (sh k a) % 14 = 0 % 14 -/ rcases (H.f_ge _ p).2 with h | ⟨h, _⟩ <;> rw [h] at v ⊢ <;> omega
  rw [eo, cj_sum, map_sum]; symm
  --> ⊢ ∑ i ∈ range (gl (sh k a)), (starRingEnd ℂ) (ze (m * i)) • cj (gg (sh k a) i) = ∑ x ∈ range (gl (sh k a)), (act mir) (ze (m * x) • gg (sh k a) x)
  rw [← sum_refl _ _ (by simp [z, gg_gl H p])]
  --> ⊢ ∑ j ∈ range (gl (sh k a)), (starRingEnd ℂ) (ze (m * (gl (sh k a) - j))) • cj (gg (sh k a) (gl (sh k a) - j)) = …
  refine sumc fun j l => ?_
  --> j : ℕ;  l : j < gl (sh k a)  ⊢ … = (act mir) (ze (m * j) • gg (sh k a) j)
  rw [map_smul, mir_gg H K h l.le, cj_gg]; congr 1
  --> ⊢ (starRingEnd ℂ) (ze (m * (gl (sh k a) - j))) = ze (m * j)
  rw [← Nat.sub_add_cancel l.le, mul_add, ze_add] at z
  --> z : ze (m * (gl (sh k a) - j)) * ze (m * j) = 1
  rw [← mul_one (conj _), ← z, ← mul_assoc, ze_unit, one_mul]

omit H
def ob (k m i : ℕ) : Sw := ∑ a ∈ range (ns k m), (CC k m i a : ℂ) • eo (sh k a) m
def ph (k p : ℕ) : Sw := ob k (mom k p) (loc k p)
lemma ng_lt (m) : ng m < 14 := by unfold ng; omega
lemma ng_ng {m} (h : m < 14) : ng (ng m) = m := by unfold ng; /-> ⊢ (14 - (14 - m % 14) % 14 % 14) % 14 = m -/ omega
lemma ns_ng (k m) : ns k (ng m) = ns k m := by unfold ns ng; congr 1; /-> ⊢ (14 - m % 14) % 14 % 2 = m % 2 -/ omega
lemma am_ng {m} (h : m < 14) : am (ng m) = am m := by simp [am, ng_ng h, min_comm]
lemma cnt_ng (k) {m} (h : m < 14) : cnt k (ng m) = cnt k m := by simp only [cnt, am_ng h]
lemma cj_ob (k i) {m} (h : m < 14) : cj (ob k m i) = ob k (ng m) i := by
  simp only [ob, cj_sum, cj_eo, Complex.conj_ofReal, ns_ng, CC, am_ng h]
lemma ip_cj (f g) : ip (cj f) (cj g) = conj (ip f g) := by simp [ip_apply, ← integral_conj]
lemma B4_cj (k f g h l) : B4 k (cj f) (cj g) (cj h) (cj l) = conj (B4 k f g h l) := by simp [B4, ← integral_conj]
lemma B4_s2 (k f h l n) (c : ℕ → ℂ) (g : ℕ → Sw) : B4 k f (∑ i ∈ range n, c i • g i) h l = ∑ i ∈ range n, c i * B4 k f (g i) h l := by
  have e (f : Sw) : cj (cj f) = f := by ext; /-> x✝ : Space  ⊢ (cj (cj f)) x✝ = f x✝ -/ simp
  rw [← e f, ← e h]; /-> ⊢ B4 k (cj (cj f)) (∑ i ∈ range n, c i • g i) (cj (cj h)) l = ∑ i ∈ range n, c i * B4 k (cj (cj f)) (g i) (cj (cj h)) l -/ simp only [← w2_tmul, TensorProduct.sum_tmul, ← TensorProduct.smul_tmul', fsr]
lemma B4_s1 (k f h l n) (c : ℕ → ℂ) (g : ℕ → Sw) : B4 k (∑ i ∈ range n, c i • g i) f h l = ∑ i ∈ range n, c i * B4 k (g i) f h l := by
  simp only [B4_12 k _ f, B4_s2]
lemma B4_s3 (k f h l n) (c : ℕ → ℂ) (g : ℕ → Sw) : B4 k h l (∑ i ∈ range n, c i • g i) f = ∑ i ∈ range n, c i * B4 k h l (g i) f := by
  simp only [B4_sw k h l, B4_s1]
lemma B4_s4 (k f h l n) (c : ℕ → ℂ) (g : ℕ → Sw) : B4 k h l f (∑ i ∈ range n, c i • g i) = ∑ i ∈ range n, c i * B4 k h l f (g i) := by
  simp only [B4_sw k h l, B4_s2]

def Spec (K : Ker) (f : ℕ → ℕ → Sw) (n : ℕ → ℕ) (I : K4 (K4 ℝ)) : Prop := ∀ ⦃a b c d t u v w⦄, t < 14 ∧ u < 14 ∧ v < 14 ∧ w < 14 ∧ (t + u + v + w) % 14 = 0 →
  a < n t → b < n u → c < n v → d < n w → B4 K (f t a) (f u b) (f v c) (f w d) = I a b c d t u v w
section
variable {K : Ker} {f : ℕ → ℕ → Sw} {n : ℕ → ℕ} {I J : K4 (K4 ℝ)}
lemma Spec.ite {P : K4 (K4 Prop)} [∀ a b c d t u v w, Decidable (P a b c d t u v w)] (h : Spec K f n I) (g : Spec K f n J) :
    Spec K f n fun a b c d t u v w => if P a b c d t u v w then I a b c d t u v w else J a b c d t u v w := fun _ _ _ _ _ _ _ _ z p q r s => by
  --> ⊢ B4 K (f x✝³ x✝⁷) (f x✝² x✝⁶) (f x✝¹ x✝⁵) (f x✝ x✝⁴) = ↑((fun a b c d t u v w => if P a b c d t u v w then I a b c d t u v w else J a b c d t u v w) x✝⁷ x✝⁶ x✝⁵ x✝⁴ x✝³ x✝² x✝¹ x✝)
  dsimp only; split_ifs; /-> h✝ : P x✝⁷ x✝⁶ x✝⁵ x✝⁴ x✝³ x✝² x✝¹ x✝  ⊢ B4 K (f x✝³ x✝⁷) (f x✝² x✝⁶) (f x✝¹ x✝⁵) (f x✝ x✝⁴) = ↑(I x✝⁷ x✝⁶ x✝⁵ x✝⁴ x✝³ x✝² x✝¹ x✝) -/ exacts [h z p q r s, g z p q r s]
lemma Spec.s12 (h : Spec K f n I) : Spec K f n fun a b c d t u v w => I b a c d u t v w := fun _ _ _ _ _ _ _ _ z p q r s => by rw [B4_12]; /-> ⊢ B4 K (f x✝² x✝⁶) (f x✝³ x✝⁷) (f x✝¹ x✝⁵) (f x✝ x✝⁴) = ↑((fun a b c d t u v w => I b a c d u t v w) x✝⁷ x✝⁶ x✝⁵ x✝⁴ x✝³ x✝² x✝¹ x✝) -/ exact h (by omega) q p r s
lemma Spec.s34 (h : Spec K f n I) : Spec K f n fun a b c d t u v w => I a b d c t u w v := fun _ _ _ _ _ _ _ _ z p q r s => by rw [B4_34]; /-> ⊢ B4 K (f x✝³ x✝⁷) (f x✝² x✝⁶) (f x✝ x✝⁴) (f x✝¹ x✝⁵) = ↑((fun a b c d t u v w => I a b d c t u w v) x✝⁷ x✝⁶ x✝⁵ x✝⁴ x✝³ x✝² x✝¹ x✝) -/ exact h (by omega) p q s r
lemma Spec.sw (h : Spec K f n I) : Spec K f n fun a b c d t u v w => I c d a b v w t u := fun _ _ _ _ _ _ _ _ z p q r s => by rw [B4_sw]; /-> ⊢ B4 K (f x✝¹ x✝⁵) (f x✝ x✝⁴) (f x✝³ x✝⁷) (f x✝² x✝⁶) = ↑((fun a b c d t u v w => I c d a b v w t u) x✝⁷ x✝⁶ x✝⁵ x✝⁴ x✝³ x✝² x✝¹ x✝) -/ exact h (by omega) r s p q
lemma Spec.neg (h : Spec K f n I) (e : ∀ m < 14, n (ng m) = n m) (c : ∀ m < 14, ∀ a, f (ng m) a = cj (f m a)) :
    Spec K f n fun a b c d t u v w => I a b c d (ng t) (ng u) (ng v) (ng w) := by
  intro a b c' d t u v w ⟨z1, z2, z3, z4, z⟩ p q r s
  --> a b c' d t u v w : ℕ;  z1 : t < 14;  z2 : u < 14;  z3 : v < 14;  z4 : w < 14
  --> z : (t + u + v + w) % 14 = 0;  p : a < n t;  q : b < n u;  r : c' < n v;  s : d < n w
  --> ⊢ B4 K (f t a) (f u b) (f v c') (f w d) = ↑((fun a b c d t u v w => …) a b c' d t u v w)
  have := h (by unfold ng; omega) (e t z1 ▸ p) (e u z2 ▸ q) (e v z3 ▸ r) (e w z4 ▸ s)
  --> this : B4 K (f (ng t) a) (f (ng u) b) (f (ng v) c') (f (ng w) d) = ↑(I a b c' d (ng t) (ng u) (ng v) (ng w))
  rw [c t z1, c u z2, c v z3, c w z4, B4_cj] at this
  --> this : (starRingEnd ℂ) (B4 K (f t a) (f u b) (f v c') (f w d)) = ↑(I a b c' d (ng t) (ng u) (ng v) (ng w))
  simpa using congrArg conj this
end
include H

lemma ID_spec {k} (K : k < 2) : Spec (ker k) (fun m a => eo (sh k a) m) (ns k) fun a b c d _ u v w => ID k a b c d u v w := by
  intro a b c d t u v w z p q r s
  --> a b c d t u v w : ℕ;  z : t < 14 ∧ u < 14 ∧ v < 14 ∧ w < 14 ∧ (t + u + v + w) % 14 = 0
  --> p : a < ns k t;  q : b < ns k u;  r : c < ns k v;  s : d < ns k w
  --> ⊢ B4 (ker k) ((fun m a => eo (sh k a) m) t a) ((fun m a => eo (sh k a) m) u b) ((fun m a => eo (sh k a) m) v c) ((fun m a => eo (sh k a) m) w d) = ↑((fun a b c d x u v w => ID k a b c d u v w) a b c d t u v w)
  have A (i j l) : B4 (ker k) (gg (sh k a) 0) (gg (sh k b) i) (gg (sh k c) j) (gg (sh k d) l) = IA k a b c d i j l :=
    (eri_eq H k (sh_ok H K p).1 (sh_ok H K q).1 (sh_ok H K r).1 (sh_ok H K s).1 ..).trans (congrArg _ (by
      --> i j l : ℕ
      --> ⊢ eri k (pdat (sh k a) 0 (sh k b) i 0) (pdat (sh k a) 0 (sh k b) i 1) (pdat (sh k a) 0 (sh k b) i 2) (pdat (sh k a) 0 (sh k b) i 3) (pdat (sh k a) 0 (sh k b) i 4) (pdat (sh k c) j (sh k d) l 0) (pdat (sh k c) j (sh k d) l 1) (pdat (sh k c) j (sh k d) l 2) (pdat (sh k c) j (sh k d) l 3) (pdat (sh k c) j (sh k d) l 4) = IA k a b c d i j l
      simp only [IA, BO_pg, BO_raw, arg4, rker, pf4, mu4, PT, eri, kf, kvf, krf, sh, (pdat_eq _ _ _ _).2.1]; split_ifs <;> ring))
  set Z := B4 (ker k) (gg (sh k a) 0) with hZ
  have B (u j l) : IB k a b c d u j l = (Z (eo (sh k b) u) (gg (sh k c) j) (gg (sh k d) l)).re + (Z (eo (sh k b) u) (gg (sh k c) j) (gg (sh k d) l)).im := by
    rw [hZ, eo, B4_s2, ← hZ]; /-> ⊢ IB k a b c d u j l = (∑ i ∈ range (gl (sh k b)), ze (u * i) * Z (gg (sh k b) i) (gg (sh k c) j) (gg (sh k d) l)).re + (∑ i ∈ range (gl (sh k b)), ze (u * i) * Z (gg (sh k b) i) (gg (sh k c) j) (gg (sh k d) l)).im -/ simp [A, IB, ca, add_mul, sum_add_distrib]
  have N (f g h) : Z (cj f) (cj g) (cj h) = conj (Z f g h) := by rw [hZ, ← B4_cj, cj_gg]
  have M (f g h) : Z (act mir f) (act mir g) (act mir h) = Z f g h := by
    rw [hZ, ← B4_act mir _ _ f, mir_gg H K p (Nat.zero_le _), Nat.sub_zero, gg_gl H (sh_ok H K p).1]
  have C (u v l) : IC k a b c d u v l = (Z (eo (sh k b) u) (eo (sh k c) v) (gg (sh k d) l)).re + (Z (eo (sh k b) u) (eo (sh k c) v) (gg (sh k d) l)).im := by
    rw [eo.eq_1 (sh k c), hZ, B4_s3, ← hZ, Complex.re_sum, Complex.im_sum, ← sum_add_distrib]
    --> ⊢ IC k a b c d u v l = ∑ x ∈ range (gl (sh k c)), ((ze (v * x) * Z (eo (sh k b) u) (gg (sh k c) x) (gg (sh k d) l)).re + (ze (v * x) * Z (eo (sh k b) u) (gg (sh k c) x) (gg (sh k d) l)).im)
    refine sumc fun j _ => ?_
    --> j : ℕ;  x✝ : j < gl (sh k c)
    --> ⊢ cs (v * j) * IB k a b c d u j l + sn (v * j) * IB k a b c d (ng u) j l = (ze (v * j) * Z (eo (sh k b) u) (gg (sh k c) j) (gg (sh k d) l)).re + (ze (v * j) * Z (eo (sh k b) u) (gg (sh k c) j) (gg (sh k d) l)).im
    have := N (eo (sh k b) u) (gg (sh k c) j) (gg (sh k d) l)
    --> this : Z (cj (eo (sh k b) u)) (cj (gg (sh k c) j)) (cj (gg (sh k d) l)) = (starRingEnd ℂ) (Z (eo (sh k b) u) (gg (sh k c) j) (gg (sh k d) l))
    simp only [cj_eo, cj_gg] at this
    --> this : Z (eo (sh k b) (ng u)) (gg (sh k c) j) (gg (sh k d) l) = …
    simp [B, this]; ring
  set Y := Z (eo (sh k b) u) (eo (sh k c) v) with hY
  have R (w) (s : d < ns k w) : (Y (eo (sh k d) w)).im = 0 := by
    rw [← Complex.conj_eq_iff_im, hY, ← N, ← mir_eo H K q, ← mir_eo H K r, ← mir_eo H K s, M]
  have S (w) : Y (eo (sh k d) w) = ∑ j ∈ range (gl (sh k d)), ze (w * j) * Y (gg (sh k d) j) := B4_s4 ..
  have D : ID k a b c d u v w = gl (sh k a) * ((Y (eo (sh k d) w)).re + (Y (eo (sh k d) (ng w))).im) := by
    rw [ID, S, S, Complex.re_sum, Complex.im_sum, ← sum_add_distrib]; congr 1
    --> ⊢ (∑ j ∈ range (gl (sh k d)), ca (ng w * j) * if 2 * j ≤ gl (sh k d) then IC k a b c d u v j else IC k a b c d (ng u) (ng v) (gl (sh k d) - j)) = ∑ x ∈ range (gl (sh k d)), ((ze (w * x) * Y (gg (sh k d) x)).re + (ze (ng w * x) * Y (gg (sh k d) x)).im)
    refine sumc fun j l => ?_
    --> j : ℕ;  l : j < gl (sh k d)
    --> ⊢ (ca (ng w * j) * …) = (ze (w * j) * Y (gg (sh k d) j)).re + (ze (ng w * j) * Y (gg (sh k d) j)).im
    simp only [C, ← cj_eo, ← mir_eo H K q, ← mir_eo H K r, ← mir_gg H K s l.le, M, ite_self, ca, ← ze_re, ← ze_im, ze_ng, ← hY]
    --> ⊢ (((starRingEnd ℂ) (ze (w * j))).re + ((starRingEnd ℂ) (ze (w * j))).im) * ((Y (gg (sh k d) j)).re + (Y (gg (sh k d) j)).im) = (ze (w * j) * Y (gg (sh k d) j)).re + ((starRingEnd ℂ) (ze (w * j)) * Y (gg (sh k d) j)).im
    simp; /-> ⊢ (cs (w * j) + -sn (w * j)) * … = cs (w * j) * (Y (gg (sh k d) j)).re - sn (w * j) * (Y (gg (sh k d) j)).im + (cs (w * j) * (Y (gg (sh k d) j)).im + -(sn (w * j) * (Y (gg (sh k d) j)).re)) -/ ring
  have E (j) : ze (t * j) * B4 (ker k) (gg (sh k a) j) (eo (sh k b) u) (eo (sh k c) v) (eo (sh k d) w) = Y (eo (sh k d) w) := by
    rw [hY, hZ, ← B4_act (rot j) _ (gg _ 0)]
    --> ⊢ … = B4 (ker k) ((act (rot j)) (gg (sh k a) 0)) ((act (rot j)) (eo (sh k b) u)) ((act (rot j)) (eo (sh k c) v)) ((act (rot j)) (eo (sh k d) w))
    show _ = B4 _ (C1.a j _) (C1.a j _) (C1.a j _) (C1.a j _)
    --> ⊢ … = B4 (ker k) ((C1.a j) (gg (sh k a) 0)) ((C1.a j) (eo (sh k b) u)) ((C1.a j) (eo (sh k c) v)) ((C1.a j) (eo (sh k d) w))
    rw [gg_act, sh_has H K q j, sh_has H K r j, sh_has H K s j, ← ze_conj (a := u + v + w) (by omega), B4, B4, ← integral_const_mul]
    congr 1; ext x; simp only [add_mul, ze_add, map_mul, SchwartzMap.smul_apply, smul_eq_mul, add_zero]; /-> x : Space × Space  ⊢ (long) -/ ring
  dsimp only
  --> ⊢ B4 (ker k) (eo (sh k a) t) (eo (sh k b) u) (eo (sh k c) v) (eo (sh k d) w) = ↑(ID k a b c d u v w)
  rw [eo.eq_1 (sh k a), B4_s1, D, R _ (by rwa [ns_ng])]; simp only [E]
  --> ⊢ ∑ x ∈ range (gl (sh k a)), Y (eo (sh k d) w) = ↑(↑(gl (sh k a)) * ((Y (eo (sh k d) w)).re + 0))
  apply Complex.ext <;> simp [R w s]

lemma TI_spec {k} (K : k < 2) : Spec (ker k) (ob k) (cnt k) (TI k) := by
  have a1 : Spec (ker k) (fun m a => eo (sh k a) m) (ns k) (IE k) := by unfold IE; /-> ⊢ Spec (ker k) (fun m a => eo (sh k a) m) (ns k) fun a b c d t u v w => if w < 8 then ID k a b c d u v w else ID k a b c d (ng u) (ng v) (ng w) -/ exact Spec.ite (ID_spec H K) (Spec.neg (ID_spec H K) (fun m _ => ns_ng k m) fun m _ a => (cj_eo _ _).symm)
  have a2 : Spec (ker k) (fun m a => eo (sh k a) m) (ns k) (IF k) := by unfold IF; /-> ⊢ Spec (ker k) (fun m a => eo (sh k a) m) (ns k) fun a b c d t u v w => if a < c ∨ a = c ∧ b ≤ d then IE k a b c d t u v w else IE k c d a b v w t u -/ exact Spec.ite a1 (Spec.sw a1)
  have a3 : Spec (ker k) (fun m a => eo (sh k a) m) (ns k) (IG k) := by unfold IG; /-> ⊢ Spec (ker k) (fun m a => eo (sh k a) m) (ns k) fun a b c d t u v w => if c ≤ d then IF k a b c d t u v w else IF k a b d c t u w v -/ exact Spec.ite a2 (Spec.s34 a2)
  have a4 : Spec (ker k) (fun m a => eo (sh k a) m) (ns k) (IH k) := by unfold IH; /-> ⊢ Spec (ker k) (fun m a => eo (sh k a) m) (ns k) fun a b c d t u v w => if a ≤ b then IG k a b c d t u v w else IG k b a c d u t v w -/ exact Spec.ite a3 (Spec.s12 a3)
  have b0 : Spec (ker k) (ob k) (cnt k) fun a b c d _ u v w => TD k a b c d u v w := by
    intro a b c d t u v w z p q r s
    --> a b c d t u v w : ℕ;  z : t < 14 ∧ u < 14 ∧ v < 14 ∧ w < 14 ∧ (t + u + v + w) % 14 = 0
    --> p : a < cnt k t;  q : b < cnt k u;  r : c < cnt k v;  s : d < cnt k w
    --> ⊢ B4 (ker k) (ob k t a) (ob k u b) (ob k v c) (ob k w d) = ↑((fun a b c d x u v w => TD k a b c d u v w) a b c d t u v w)
    have e : ng (u + v + w) = t := by unfold ng; /-> ⊢ (14 - (u + v + w) % 14) % 14 = t -/ omega
    simp only [TD, TC, TB, e, p, q, r, s, and_self, if_true, Complex.ofReal_sum, Complex.ofReal_mul]
    --> ⊢ … = ∑ x ∈ range (ns k t), ↑(CC k t a x) * ∑ x_1 ∈ range (ns k u), ↑(CC k u b x_1) * ∑ x_2 ∈ range (ns k v), ↑(CC k v c x_2) * ↑(TA k x x_1 x_2 d u v w)
    refine (B4_s1 ..).trans (sumc fun a p => congrArg _ <| (B4_s2 ..).trans (sumc fun b q => congrArg _ <| (B4_s3 ..).trans (sumc fun c r => congrArg _ ?_)))
    --> p✝ : a✝ < cnt k t;  q✝ : b✝ < cnt k u;  r✝ : c✝ < cnt k v;  p : a < ns k t;  q : b < ns k u
    --> r : c < ns k v
    --> ⊢ B4 (ker k) (eo (sh k a) t) (eo (sh k b) u) (eo (sh k c) v) (ob k w d) = ↑(TA k a b c d u v w)
    simp only [TA, TO, e, p, q, r, s, and_self, if_true, Complex.ofReal_sum, Complex.ofReal_mul]
    --> ⊢ … = ∑ x ∈ range (ns k w), ↑(CC k w d x) * ↑(IH k a b c x t u v w)
    exact (B4_s4 ..).trans (sumc fun d s => congrArg _ (a4 z p q r s))
  --> b0 : Spec (ker k) (ob k) (cnt k) fun a b c d x u v w => TD k a b c d u v w
  have b1 : Spec (ker k) (ob k) (cnt k) (TF k) := by unfold TF; /-> ⊢ Spec (ker k) (ob k) (cnt k) fun a b c d t u v w => if 14 * t + u ≤ 14 * v + w then TD k a b c d u v w else TD k c d a b w t u -/ exact Spec.ite b0 (Spec.sw b0)
  have b2 : Spec (ker k) (ob k) (cnt k) (TG k) := by unfold TG; /-> ⊢ Spec (ker k) (ob k) (cnt k) fun a b c d t u v w => if v ≤ w then TF k a b c d t u v w else TF k a b d c t u w v -/ exact Spec.ite b1 (Spec.s34 b1)
  have b3 : Spec (ker k) (ob k) (cnt k) (TH k) := by unfold TH; /-> ⊢ Spec (ker k) (ob k) (cnt k) fun a b c d t u v w => if t ≤ u then TG k a b c d t u v w else TG k b a c d u t v w -/ exact Spec.ite b2 (Spec.s12 b2)
  unfold TI; /-> ⊢ Spec (ker k) (ob k) (cnt k) fun a b c d t u v w => if xi u v w = 0 then TH k a b c d t u v w else TH k a b c d (ng t) (ng u) (ng v) (ng w) -/ exact Spec.ite b3 (Spec.neg b3 (fun m h => cnt_ng k h) fun m h a => (cj_ob k a h).symm)

lemma ob_has {k} (K : k < 2) (m i) : C1.Has m (ob k m i) := .sum fun _ h => (sh_has H K h).smul _
lemma pair_has {k} (K : k < 2) (p q) : C2.Has (pm k p q) (ph k p ⊗ₜ ph k q) := has_tmul (ob_has H K _ _) (ob_has H K _ _)
lemma TE_spec {k p q r s} (K : k < 2) (P : p < MM k) (Q : q < MM k) (R : r < MM k) (S : s < MM k) :
    w2 (ker k) (ph k p ⊗ₜ ph k q) (ph k r ⊗ₜ ph k s) = if pm k p q = pm k r s then (TE k p q r s : ℂ) else 0 := by
  split_ifs with h
  --> h : pm k p q = pm k r s
  --> ⊢ ((w2 (ker k)) (ph k p ⊗ₜ[ℂ] ph k q)) (ph k r ⊗ₜ[ℂ] ph k s) = ↑(TE k p q r s)
  · obtain ⟨p1, p2, -⟩ := H.f_orb1 k K p P; obtain ⟨q1, q2, -⟩ := H.f_orb1 k K q Q
    --> p1 : mom k p < 14;  p2 : loc k p < cnt k (mom k p);  q1 : mom k q < 14
    --> q2 : loc k q < cnt k (mom k q)
    obtain ⟨r1, r2, -⟩ := H.f_orb1 k K r R; obtain ⟨s1, s2, -⟩ := H.f_orb1 k K s S
    --> r1 : mom k r < 14;  r2 : loc k r < cnt k (mom k r);  s1 : mom k s < 14
    --> s2 : loc k s < cnt k (mom k s)
    simp only [w2_tmul, ph, cj_ob _ _ p1, cj_ob _ _ q1]
    --> ⊢ B4 (ker k) (ob k (ng (mom k p)) (loc k p)) (ob k (mom k r) (loc k r)) (ob k (ng (mom k q)) (loc k q)) (ob k (mom k s) (loc k s)) = ↑(TE k p q r s)
    exact TI_spec H K (by unfold ng pm at *; omega) (by rwa [cnt_ng k p1]) r2 (by rwa [cnt_ng k q1]) s2
  --> h : ¬pm k p q = pm k r s  ⊢ ((w2 (ker k)) (ph k p ⊗ₜ[ℂ] ph k q)) (ph k r ⊗ₜ[ℂ] ph k s) = 0
  · exact (w2_inv _).orth (pair_has H K p q) (pair_has H K r s) (by unfold pm at *; /-> h : ¬(mom k p + mom k q) % 14 = (mom k r + mom k s) % 14  ⊢ (mom k p + mom k q) % 14 % 14 ≠ (mom k r + mom k s) % 14 % 14 -/ omega)

lemma ob_on8 {k m} (K : k < 2) (M : m < 8) : ON (cnt k m) (ob k m) := by
  have ea : am m = m := by unfold am ng; /-> ⊢ min m ((14 - m % 14) % 14) = m -/ omega
  have A (a) (p : a < ns k m) (b) (q : b < ns k m) : ip (eo (sh k a) m) (eo (sh k b) m) = SA k m a b := by
    refine Complex.ext ?_ ?_
    --> ⊢ ((ip (eo (sh k a) m)) (eo (sh k b) m)).re = (↑(SA k m a b)).re
    · rw [eo_blo, ip_inv.lblo (sh_has H K q)]
      --> ⊢ (↑(gl (sh k a)) * (ip (gg (sh k a) 0)) (eo (sh k b) m)).re = (↑(SA k m a b)).re
      simp [eo, one0 H (sh_ok H K p).1 (sh_ok H K q).1, SA, one, pdat]
    --> ⊢ ((ip (eo (sh k a) m)) (eo (sh k b) m)).im = (↑(SA k m a b)).im
    · rw [Complex.ofReal_im, ← Complex.conj_eq_iff_im, ← ip_cj, ← mir_eo H K p, ← mir_eo H K q, ip_act]
  let v (i) := ∑ a ∈ range (ns k m), (cd k m i a : ℂ) • eo (sh k a) m
  have G (i j) : ip (v i) (v j) = Gr k m i j := by
    rw [fsr, Gr]; push_cast; refine sumc fun b q => congrArg _ ?_
    --> b : ℕ;  q : b < ns k m
    --> ⊢ (ip (v i)) (eo (sh k b) m) = ∑ x ∈ range (ns k m), ↑(cd k m i x) * ↑(SA k m x b)
    rw [fsl]; /-> ⊢ ∑ i_1 ∈ range (ns k m), (starRingEnd ℂ) ↑(cd k m i i_1) * (ip (eo (sh k i_1) m)) (eo (sh k b) m) = … -/ exact sumc fun a p => by simp [A a p b q]
  have O (i) : ob k m i = ∑ j ∈ range (cn k m), (GU k m i j : ℂ) • v j := by
    simp only [ob, CC, ea, v, smul_sum, smul_smul]; push_cast; simp only [sum_smul]; /-> ⊢ ∑ x ∈ range (ns k m), ∑ i_1 ∈ range (cn k m), (↑(GU k m i i_1) * ↑(cd k m i_1 x)) • eo (sh k x) m = ∑ x ∈ range (cn k m), ∑ x_1 ∈ range (ns k m), (↑(GU k m i x) * ↑(cd k m x x_1)) • eo (sh k x_1) m -/ exact sum_comm
  let c (l i) := ∑ t ∈ range (cn k m), GU k m l t * Gr k m t i
  have C (l i) : ip (ob k m l) (v i) = c l i := by rw [O, fsl]; /-> ⊢ ∑ i_1 ∈ range (cn k m), (starRingEnd ℂ) ↑(GU k m l i_1) * (ip (v i_1)) (v i) = ↑(c l i) -/ simp [G, c]
  rw [cnt, ea]
  --> ⊢ ON (cn k m) (ob k m)
  suffices ∀ n ≤ cn k m, ON n (ob k m) from this _ le_rfl
  --> ⊢ ∀ n ≤ cn k m, ON n (ob k m)
  intro n
  --> n : ℕ  ⊢ n ≤ cn k m → ON n (ob k m)
  induction n with
  --> ⊢ 0 ≤ cn k m → ON 0 (ob k m)
  | zero => simp [ON]
  | succ n ih =>
    --> ih : n ≤ cn k m → ON n (ob k m)  ⊢ n + 1 ≤ cn k m → ON (n + 1) (ob k m)
    intro l
    --> l : n + 1 ≤ cn k m
    replace ih := ih (by omega)
    --> ih : ON n (ob k m)
    set t := Gr k m n n - ∑ l ∈ range n, sq1 (c l n) with et
    have tp : 0 < t := H.f_gs k K m M n l
    set w := v n - ∑ l ∈ range n, (c l n : ℂ) • ob k m l with ew
    have e : ob k m n = ((√t)⁻¹ : ℂ) • w := by
      have (j : ℕ) : (GU k m n j : ℂ) = (√t : ℂ)⁻¹ * ((if n = j then 1 else 0) - ∑ l ∈ range n, (c l n : ℂ) * GU k m l j) := by
        rw [show GU k m n j = ((if n = j then 1 else 0) - ∑ l ∈ range n, c l n * GU k m l j) / √t by rw [GU]]
        --> ⊢ ↑(((if n = j then 1 else 0) - ∑ l ∈ range n, c l n * GU k m l j) / √t) = …
        split_ifs <;> push_cast <;> ring
      rw [O]; simp only [this, mul_smul, ← smul_sum, sub_smul, sum_sub_distrib, sum_smul]
      --> ⊢ (↑√t)⁻¹ • (∑ x ∈ range (cn k m), (if n = x then 1 else 0) • v x - ∑ x ∈ range (cn k m), ∑ x_1 ∈ range n, ↑(c x_1 n) • ↑(GU k m x_1 x) • v x) = (↑√t)⁻¹ • w
      rw [sum_comm]; /-> ⊢ (↑√t)⁻¹ • (… - ∑ y ∈ range n, ∑ x ∈ range (cn k m), ↑(c y n) • ↑(GU k m y x) • v x) = (↑√t)⁻¹ • w -/ simp only [← smul_sum, ← O, ite_smul, one_smul, zero_smul, sum_ite_eq, mem_range.2 l, if_true, w]
    have o1 (p) (P : p < n) : ip (ob k m p) w = 0 := by rw [map_sub, ih.coef _ P, C, sub_self]
    have o2 (p) (P : p < n) : ip w (ob k m p) = 0 := by rw [← ip_herm, o1 p P, map_zero]
    have o3 : ip w w = t := by
      nth_rw 2 [ew]; rw [map_sub, fsr _ n, sum_eq_zero fun p P => by rw [o2 p (mem_range.1 P), mul_zero], ew, map_sub, LinearMap.sub_apply, fsl _ n, G]
      --> ⊢ ↑(Gr k m n n) - ∑ i ∈ range n, (starRingEnd ℂ) ↑(c i n) * (ip (ob k m i)) (v n) - 0 = ↑t
      simp [C, et, sq1]
    clear_value w t
    intro p P q Q
    --> p : ℕ;  P : p < n + 1;  q : ℕ;  Q : q < n + 1  ⊢ (ip (ob k m p)) (ob k m q) = if p = q then 1 else 0
    rcases Nat.lt_succ_iff_lt_or_eq.1 P with P | rfl <;> rcases Nat.lt_succ_iff_lt_or_eq.1 Q with Q | rfl
    --> P : p < n;  Q : q < n
    · exact ih p P q Q
    --> l : q + 1 ≤ cn k m;  ih : ON q (ob k m);  et : t = Gr k m q q - ∑ l ∈ range q, sq1 (c l q)
    --> ew : w = v q - ∑ l ∈ range q, ↑(c l q) • ob k m l;  e : ob k m q = (↑√t)⁻¹ • w
    --> o1 : ∀ p < q, (ip (ob k m p)) w = 0;  o2 : ∀ p < q, (ip w) (ob k m p) = 0;  P✝ : p < q + 1
    --> Q : q < q + 1;  P : p < q
    · simp [e, o1 p P, P.ne]
    --> l : p + 1 ≤ cn k m;  ih : ON p (ob k m);  et : t = Gr k m p p - ∑ l ∈ range p, sq1 (c l p)
    --> ew : w = v p - ∑ l ∈ range p, ↑(c l p) • ob k m l;  e : ob k m p = (↑√t)⁻¹ • w
    --> o1 : ∀ p_1 < p, (ip (ob k m p_1)) w = 0;  o2 : ∀ p_1 < p, (ip w) (ob k m p_1) = 0;  P : p < p + 1
    --> Q✝ : q < p + 1;  Q : q < p
    · simp [e, o2 q Q, Q.ne']
    --> l : q + 1 ≤ cn k m;  ih : ON q (ob k m);  et : t = Gr k m q q - ∑ l ∈ range q, sq1 (c l q)
    --> ew : w = v q - ∑ l ∈ range q, ↑(c l q) • ob k m l;  e : ob k m q = (↑√t)⁻¹ • w
    --> o1 : ∀ p < q, (ip (ob k m p)) w = 0;  o2 : ∀ p < q, (ip w) (ob k m p) = 0;  P Q : q < q + 1
    --> ⊢ (ip (ob k m q)) (ob k m q) = if q = q then 1 else 0
    · simp [e, o3]; norm_cast; field_simp; /-> ⊢ t = √t ^ 2 -/ exact (Real.sq_sqrt tp.le).symm

lemma ob_on {k m} (K : k < 2) (M : m < 14) : ON (cnt k m) (ob k m) := by
  by_cases h : m < 8
  --> h : m < 8
  · exact ob_on8 H K h
  --> h : ¬m < 8
  intro i I j J
  --> i : ℕ;  I : i < cnt k m;  j : ℕ;  J : j < cnt k m
  --> ⊢ (ip (ob k m i)) (ob k m j) = if i = j then 1 else 0
  have := ob_on8 H K (m := ng m) (by unfold ng; omega) i (by rwa [cnt_ng k M]) j (by rwa [cnt_ng k M])
  --> this : (ip (ob k (ng m) i)) (ob k (ng m) j) = if i = j then 1 else 0
  rw [← cj_ob _ _ M, ← cj_ob _ _ M, ip_cj] at this
  --> this : (starRingEnd ℂ) ((ip (ob k m i)) (ob k m j)) = if i = j then 1 else 0
  simpa using congrArg conj this

lemma ph_dual {k} (K : k < 2) {u : ℕ → ℕ → Sw} (U : ∀ m i, C1.Has m (u m i)) (D : ∀ m < 14, ∀ i < cnt k m, ∀ j < cnt k m, ip (ob k m i) (u m j) = if i = j then 1 else 0)
    (p) (P : p < MM k) (q) (Q : q < MM k) : ip (ph k p) (u (mom k q) (loc k q)) = if p = q then 1 else 0 := by
  obtain ⟨p1, p2, p3⟩ := H.f_orb1 k K p P; obtain ⟨q1, q2, q3⟩ := H.f_orb1 k K q Q
  --> p1 : mom k p < 14;  p2 : loc k p < cnt k (mom k p);  p3 : orb k (mom k p) (loc k p) = p
  --> q1 : mom k q < 14;  q2 : loc k q < cnt k (mom k q);  q3 : orb k (mom k q) (loc k q) = q
  by_cases h : mom k p = mom k q
  --> h : mom k p = mom k q
  · rw [ph, h, D _ q1 _ (h ▸ p2) _ q2]; /-> ⊢ (if loc k p = loc k q then 1 else 0) = if p = q then 1 else 0 -/ exact if_congr ⟨fun e => by rw [← p3, h, e, q3], fun e => by rw [e]⟩ rfl rfl
  --> h : ¬mom k p = mom k q
  · rw [if_neg fun e => h (by rw [e])]; /-> ⊢ (ip (ph k p)) (u (mom k q) (loc k q)) = 0 -/ exact ip_inv.orth (ob_has H K _ _) (U _ _) (by omega)
lemma ph_on {k} (K : k < 2) : ON (MM k) (ph k) := ph_dual H K (ob_has H K) fun _ => ob_on H K

lemma sum_orb {R : Type} [AddCommMonoid R] {k} (K : k < 2) (f : ℕ → ℕ → R) : ∑ p ∈ range (MM k), f (mom k p) (loc k p) = ∑ m ∈ range 14, ∑ i ∈ range (cnt k m), f m i :=
  sum_bij2 (H.f_orb1 k K) (H.f_orb2 k K) f
lemma sum_pair {R : Type} [AddCommMonoid R] {k} (K : k < 2) (f : ℕ → ℕ → R) : ∑ p ∈ range (MM k), ∑ q ∈ range (MM k), f p q = ∑ m ∈ range 14, ∑ e ∈ range (npr k m), f (pp k m e) (pq k m e) := by
  have a := H.f_pair1 k K; have b := H.f_pair2 k K
  --> a : ∀ p < MM k, ∀ q < MM k, idx k p q < npr k (pm k p q) ∧ pp k (pm k p q) (idx k p q) = p ∧ pq k (pm k p q) (idx k p q) = q
  --> b : ∀ m < 14, ∀ e < npr k m, pp k m e < MM k ∧ pq k m e < MM k ∧ pm k (pp k m e) (pq k m e) = m ∧ idx k (pp k m e) (pq k m e) = e
  have c (p q) : pm k p q < 14 := Nat.mod_lt _ (by simp)
  clear H
  rw [← sum_product', sum_sigma']
  --> ⊢ ∑ x ∈ range (MM k) ×ˢ range (MM k), f x.1 x.2 = ∑ x ∈ (range 14).sigma fun m => range (npr k m), f (pp k x.fst x.snd) (pq k x.fst x.snd)
  refine sum_nbij' (fun p => ⟨pm k p.1 p.2, idx k p.1 p.2⟩) (fun x => (pp k x.1 x.2, pq k x.1 x.2)) ?_ ?_ ?_ ?_ ?_ <;> simp +contextual [a, b, c]
end

/-! ## The pointwise cover of the nuclear attraction -/
noncomputable section
set_option maxHeartbeats 1000000
open MeasureTheory Finset ComplexConjugate
open scoped TensorProduct Real
open Numerics

lemma sum_list {n c : ℕ} {P : ℕ → Prop} [DecidablePred P] {l : ℕ → ℕ} (e : c = ∑ z ∈ range n, if P z then 1 else 0)
    (h : ∀ i < c, l i < n ∧ P (l i) ∧ (i = 0 ∨ l (i - 1) < l i)) (f : ℕ → ℝ) : ∑ i ∈ range c, f (l i) = ∑ z ∈ range n, if P z then f z else 0 := by
  have mono : StrictMonoOn l (range c) := fun i _ j hj ij => by
    --> i : ℕ;  x✝ : i ∈ ↑(range c);  j : ℕ;  hj : j ∈ ↑(range c);  ij : i < j  ⊢ l i < l j
    replace hj := mem_range.1 hj
    --> hj : j < c
    induction j with
    --> ij : i < 0;  hj : 0 < c  ⊢ l i < l 0
    | zero => omega
    | succ j ih =>
      --> ih : i < j → j < c → l i < l j;  ij : i < j + 1;  hj : j + 1 < c  ⊢ l i < l (j + 1)
      have := (h _ hj).2.2; simp at this
      --> this : l j < l (j + 1)
      rcases Nat.lt_succ_iff_lt_or_eq.1 ij with a | rfl
      --> a : i < j
      · exact (ih a (by omega)).trans this
      --> ih : i < i → i < c → l i < l i;  ij : i < i + 1;  hj : i + 1 < c;  this : l i < l (i + 1)
      --> ⊢ l i < l (i + 1)
      · exact this
  rw [← sum_filter, ← sum_image mono.injOn]; congr 1
  --> ⊢ image l (range c) = {a ∈ range n | P a}
  refine eq_of_subset_of_card_le (image_subset_iff.2 fun i hi => by simp [h i (mem_range.1 hi)]) ?_
  --> ⊢ #({a ∈ range n | P a}) ≤ #(image l (range c))
  rw [card_image_of_injOn mono.injOn, card_range, card_filter, e]

def Inv3 (f : Space → ℝ) : Prop := (∀ j x, f (rot j x) = f x) ∧ ∀ x, f (mir x) = f x
lemma mir_mir (x) : mir (mir x) = x := by ext i; /-> i : Fin 3  ⊢ (mir (mir x)).ofLp i = x.ofLp i -/ fin_cases i <;> simp [mir_apply]
lemma orb_rot {n c} (h : rot n c = c) (f : ℝ → ℝ) (k x) : ∑ j ∈ range n, f ‖rot k x - rot j c‖ = ∑ j ∈ range n, f ‖x - rot j c‖ := by
  rw [← sum_shift n k _ fun j => by rw [add_comm, ← rot_add, h]]
  --> ⊢ ∑ j ∈ range n, f ‖(rot k) x - (rot (k + j)) c‖ = ∑ j ∈ range n, f ‖x - (rot j) c‖
  simp only [← rot_add, ← map_sub, LinearIsometryEquiv.norm_map]
lemma orb_mir {n c} (h : rot n (mir c) = mir c) (f : ℝ → ℝ) (x) : ∑ j ∈ range n, f ‖mir x - rot j c‖ = ∑ j ∈ range n, f ‖x - rot j (mir c)‖ := by
  symm; rw [← sum_refl _ _ (by rw [h, rot_id (.inl rfl)])]
  --> ⊢ ∑ j ∈ range n, f ‖x - (rot (n - j)) (mir c)‖ = ∑ j ∈ range n, f ‖mir x - (rot j) c‖
  exact sumc fun j l => by rw [← mir_rot l.le h, ← mir.norm_map, map_sub, mir_mir]
def site (n : ℕ) : Space := rot n !₂[rad, 0, 0]
lemma site_inv (f : ℝ → ℝ) : Inv3 fun x => ∑ n ∈ range 7, f ‖x - site n‖ := by
  have a : rot 7 !₂[rad, 0, 0] = !₂[rad, 0, 0] := rot_id (by simp)
  have b : mir !₂[rad, 0, 0] = !₂[rad, 0, 0] := by simp [mir_apply]
  exact ⟨orb_rot a f, fun x => (orb_mir (by rw [b, a]) f x).trans (by rw [b]; /-> x : Space  ⊢ ∑ j ∈ range 7, f ‖x - (rot j) !₂[rad, 0, 0]‖ = (fun x => ∑ n ∈ range 7, f ‖x - site n‖) x -/ rfl)⟩
def fc (z : ℕ) : Space := pt (nR + z / 14) (z % 14)
def SS (c : ℝ → ℝ) (x : Space) : ℝ := ∑ z ∈ range (2 * nH * 14), fb z * (c (fe z) * gs (fe z) (fc z) x)
def fr (r : ℝ) : ℝ := (1 - Real.exp (-25 * r ^ 2)) / r + Real.exp (-25 * r ^ 2) * (25 * r + 11 / 2)
def Hs (d : ℝ) : ℝ := sSup (fr '' {r | 0 ≤ r ∧ |r - d| ≤ 0.0006})
def Ws (d : ℝ) : ℝ := Real.exp (-25 * max (d - 0.0006) 0 ^ 2)
lemma fr_le {l r h : ℝ} (a : 0 ≤ l) (b : l ≤ r) (c : r ≤ h) : fr r ≤ hb l h := by
  have r0 := a.trans b
  --> r0 : 0 ≤ r
  simp only [fr, hb, sq1_eq, neg_mul]
  --> ⊢ (1 - rexp (-(25 * r ^ 2))) / r + rexp (-(25 * r ^ 2)) * (25 * r + 11 / 2) ≤ (if 0.1 < l then (1 - rexp (-(25 * h ^ 2))) / l else 25 * h) + rexp (-(25 * l ^ 2)) * (25 * h + 11 / 2)
  refine add_le_add ?_ (by gcongr)
  --> ⊢ (1 - rexp (-(25 * r ^ 2))) / r ≤ if 0.1 < l then (1 - rexp (-(25 * h ^ 2))) / l else 25 * h
  split_ifs with p
  --> p : 0.1 < l  ⊢ (1 - rexp (-(25 * r ^ 2))) / r ≤ (1 - rexp (-(25 * h ^ 2))) / l
  · have : 0 < l := by linarith
    have : 0 ≤ 1 - Real.exp (-(25 * h ^ 2)) := by simp [sq_nonneg]
    gcongr
  --> p : ¬0.1 < l  ⊢ (1 - rexp (-(25 * r ^ 2))) / r ≤ 25 * h
  · exact div_le_of_le_mul₀ r0 (by linarith) (by nlinarith [Real.add_one_le_exp (-(25 * r ^ 2))])
lemma Hs_bd {d n e r : ℝ} (h : |d - n| ≤ e) (g : 0 ≤ r ∧ |r - d| ≤ 0.0006) : fr r ≤ hb (max (n - (e + 0.0006)) 0) (n + (e + 0.0006)) := by
  rw [abs_le] at h g
  --> h : -e ≤ d - n ∧ d - n ≤ e;  g : 0 ≤ r ∧ -6e-4 ≤ r - d ∧ r - d ≤ 6e-4
  exact fr_le (le_max_right _ _) (max_le (by linarith) g.1) (by linarith)
lemma Hs_le {d b : ℝ} (p : 0 ≤ d) (h : ∀ r, 0 ≤ r ∧ |r - d| ≤ 0.0006 → fr r ≤ b) : Hs d ≤ b :=
  csSup_le ⟨_, d, ⟨p, by norm_num⟩, rfl⟩ (Set.forall_mem_image.2 h)
def PP (x : Space) : Prop := lam + (1 + eta) * ∑ n ∈ range 7, Hs ‖x - site n‖ ≤ SS (fun _ => 1) x ∧ (1 + eta) / 11 * ∑ n ∈ range 7, Ws ‖x - site n‖ + SS (1 / ·) x ≤ aloc
def InB (p : Space) (x y z h : ℝ) : Prop := |p 0 - x| ≤ h ∧ |p 1 - y| ≤ h ∧ |p 2 - z| ≤ h
lemma InB.sq {p x y z h} (b : InB p x y z h) : (p 0 - x) ^ 2 + (p 1 - y) ^ 2 + (p 2 - z) ^ 2 ≤ 3 * h ^ 2 := by
  have (t : ℝ) (a : |t| ≤ h) : t ^ 2 ≤ h ^ 2 := by rw [← sq_abs]; /-> ⊢ |t| ^ 2 ≤ h ^ 2 -/ gcongr
  linarith [this _ b.1, this _ b.2.1, this _ b.2.2]
lemma InB.dist {p x y z h} (b : InB p x y z h) (c : Space) : |‖p - c‖ - √(sq3 (x - c 0) (y - c 1) (z - c 2))| ≤ 1.733 * h := by
  have h0 := (abs_nonneg _).trans b.1
  --> h0 : 0 ≤ h
  rw [show sq3 (x - c 0) (y - c 1) (z - c 2) = ‖!₂[x, y, z] - c‖ ^ 2 by simp [sq3_eq], Real.sqrt_sq (norm_nonneg _)]
  --> ⊢ |‖p - c‖ - ‖!₂[x, y, z] - c‖| ≤ 1.733 * h
  refine (abs_norm_sub_norm_le _ _).trans (le_of_sq_le_sq ?_ (by positivity))
  --> ⊢ ‖p - c - (!₂[x, y, z] - c)‖ ^ 2 ≤ (1.733 * h) ^ 2
  rw [nsq]; simp; /-> ⊢ (p.ofLp 0 - x) ^ 2 + (p.ofLp 1 - y) ^ 2 + (p.ofLp 2 - z) ^ 2 ≤ (1.733 * h) ^ 2 -/ nlinarith [b.sq]
lemma InB.lin {p x y z h} (b : InB p x y z h) (u v w : ℝ) : |(p 0 - x) * u + (p 1 - y) * v + (p 2 - z) * w| ≤ h * (|u| + |v| + |w|) := by
  obtain ⟨_, _, _⟩ := b
  --> left✝¹ : |p.ofLp 0 - x| ≤ h;  left✝ : |p.ofLp 1 - y| ≤ h;  right✝ : |p.ofLp 2 - z| ≤ h
  refine (abs_add_three _ _ _).trans ?_
  --> ⊢ |(p.ofLp 0 - x) * u| + |(p.ofLp 1 - y) * v| + |(p.ofLp 2 - z) * w| ≤ h * (|u| + |v| + |w|)
  simp only [abs_mul, mul_add]; /-> ⊢ |p.ofLp 0 - x| * |u| + |p.ofLp 1 - y| * |v| + |p.ofLp 2 - z| * |w| ≤ h * |u| + h * |v| + h * |w| -/ gcongr
lemma ex1_le {t s : ℝ} (h : |t| ≤ s) : Real.exp t ≤ ex1 s + t := by
  have a : Real.exp t - t ≤ Real.exp |t| - |t| := by
    rcases abs_cases t with ⟨e, p⟩ | ⟨e, p⟩ <;> rw [e]
    have := Real.sinh_le_self_iff.2 p.le; rw [Real.sinh_eq] at this; linarith
  have b := mul_le_mul_of_nonneg_right (Real.add_one_le_exp (s - |t|)) (Real.exp_pos |t|).le
  rw [← Real.exp_add, sub_add_cancel] at b
  unfold ex1; nlinarith [Real.one_le_exp (abs_nonneg t)]

variable (H : Facts)
include H
lemma fpos {z} (h : z < 2 * nH * 14) : 0 < fe z ∧ 0 < fb z := ⟨gpos H (by have := H.f_sizes.1; omega), (H.f_mirror _ (by omega)).1⟩
lemma SS_inv (c) : Inv3 (SS c) := by
  let T (a : ℕ) (x : Space) := ∑ j ∈ range 14, fbd (a / 2) * (c (ge (nR + a)) * gs (ge (nR + a)) (pt (nR + a) j) x)
  have e (x) : SS c x = ∑ a ∈ range (2 * nH), T a x := sum_dm _ _ fun a j => fbd (a / 2) * (c (ge (nR + a)) * gs (ge (nR + a)) (pt (nR + a) j) x)
  let f (a : ℕ) (r : ℝ) := fbd (a / 2) * (c (ge (nR + a)) * Real.exp (-ge (nR + a) * r ^ 2))
  refine ⟨fun j x => ?_, fun x => ?_⟩ <;> rw [e, e]
  --> j : ℕ;  x : Space  ⊢ ∑ a ∈ range (2 * nH), T a ((rot j) x) = ∑ a ∈ range (2 * nH), T a x
  · exact sumc fun a _ => orb_rot (rot_id (.inl rfl)) (f a) j x
  --> x : Space  ⊢ ∑ a ∈ range (2 * nH), T a (mir x) = ∑ a ∈ range (2 * nH), T a x
  · have e2 (x) := sum_dm nH 2 fun a j => T (2 * a + j) x
    --> e2 : ∀ (x : Space), ∑ z ∈ range (nH * 2), T (2 * (z / 2) + z % 2) x = ∑ a ∈ range nH, ∑ j ∈ range 2, T (2 * a + j) x
    simp only [Nat.div_add_mod, sum_range_succ, sum_range_zero, zero_add, add_zero] at e2
    --> e2 : ∀ (x : Space), ∑ x_1 ∈ range (nH * 2), T x_1 x = ∑ x_1 ∈ range nH, (T (2 * x_1) x + T (2 * x_1 + 1) x)
    rw [mul_comm, e2, e2]; refine sumc fun a l => ?_
    --> a : ℕ;  l : a < nH  ⊢ T (2 * a) (mir x) + T (2 * a + 1) (mir x) = T (2 * a) x + T (2 * a + 1) x
    have (x : Space) : T (2 * a) (mir x) = T (2 * a + 1) x := by
      refine (orb_mir (rot_id (.inl rfl)) (f (2 * a)) x).trans ?_
      --> ⊢ ∑ j ∈ range 14, f (2 * a) ‖x - (rot j) (mir !₂[gx (nR + 2 * a), gy (nR + 2 * a), gz (nR + 2 * a)])‖ = T (2 * a + 1) x
      simp [T, f, pt, gs, H.f_mirror a l, mir_apply, show (2 * a + 1) / 2 = a by omega]
    rw [this, ← this (mir x), mir_mir, add_comm]

lemma far_le {z x} (h : z < 2 * nH * 14) (f : frad z ≤ ‖x - fc z‖) : fb z * (1 / fe z * gs (fe z) (fc z) x) ≤ 0.000001 := by
  obtain ⟨a, b⟩ := fpos H h
  --> a : 0 < fe z;  b : 0 < fb z
  refine le_trans ?_ (H.f_frad z h).1
  --> ⊢ fb z * (1 / fe z * gs (fe z) (fc z) x) ≤ fb z / fe z * rexp (-fe z * sq1 (frad z))
  have : 0 ≤ frad z := Real.sqrt_nonneg _
  simp only [← mul_assoc, mul_one_div, gs, sq1_eq, neg_mul]; /-> ⊢ fb z / fe z * rexp (-(fe z * ‖x - fc z‖ ^ 2)) ≤ fb z / fe z * rexp (-(fe z * frad z ^ 2)) -/ gcongr

lemma box_ok {a b c p x y z h} (A : a < 32) (B : b < 16) (C : c < 32) (w : 2 * b ≤ a + 1) (I : InB p (ctr a) (ctr b) (ctr c) (1 / 4)) (J : InB p x y z h)
    (t : Numerics.box a b c x y z h ≠ 0) : PP p := by
  have L := sum_list (P := fun z => near a b c z ≠ 0) (show ncn a b c = _ from if_pos w) (H.f_nli a A b B c C)
  --> L : ∀ (f : ℕ → ℝ), ∑ i ∈ range (ncn a b c), f (nli a b c i) = ∑ z ∈ range (2 * nH * 14), if near a b c z ≠ 0 then f z else 0
  have lt (i) (hi : i < ncn a b c) := fpos H (H.f_nli a A b B c C i hi).1
  --> lt : ∀ i < ncn a b c, 0 < fe (nli a b c i) ∧ 0 < fb (nli a b c i)
  obtain ⟨⟨t1, t2⟩, -⟩ := ite_ne_right_iff.1 t
  dsimp only at t1 t2
  have e0 := H.f_par.1
  --> e0 : 0 < eta
  have nd (n) : |‖p - site n‖ - nud n x y z| ≤ 1.733 * h := by simpa [nud, site, rot_apply] using J.dist (site n)
  have ex (k) : gs (fe k) (fc k) p = Real.exp (-fe k * sq3 (x - fx k) (y - fy k) (z - fz k)) * Real.exp (-2 * fe k * ((p 0 - x) * (x - fx k) + (p 1 - y) * (y - fy k) + (p 2 - z) * (z - fz k)) - fe k * ((p 0 - x) ^ 2 + (p 1 - y) ^ 2 + (p 2 - z) ^ 2)) := by
    simp only [gs, ← Real.exp_add, nsq, sq3, PiLp.sub_apply, fc, pt_co, fx, fy, fz]; congr 1; ring
  constructor
  --> ⊢ lam + (1 + eta) * ∑ n ∈ range 7, Hs ‖p - site n‖ ≤ SS (fun x => 1) p
  · refine le_trans ?_ (t1.trans ?_)
    --> ⊢ … ≤ lam + (1 + eta) * ∑ i ∈ range 7, hb (max (nud i x y z - (1.733 * h + 6e-4)) 0) (nud i x y z + (1.733 * h + 6e-4))
    · gcongr with n; /-> n : ℕ;  a✝ : n ∈ range 7  ⊢ Hs ‖p - site n‖ ≤ hb (max (nud n x y z - (1.733 * h + 6e-4)) 0) (nud n x y z + (1.733 * h + 6e-4)) -/ exact Hs_le (norm_nonneg _) fun r => Hs_bd (nd n)
    refine le_trans ?_ ((L fun z => fb z * (1 * gs (fe z) (fc z) p)).le.trans (suml fun z l => by have := (fpos H l).2; split_ifs; rfl; unfold gs; positivity))
    rw [mul_assoc 2 h]
    refine (sub_le_sub_left (mul_le_mul_of_nonneg_left (abs_le.1 (J.lin _ _ _)).2 zero_le_two) _).trans ?_
    simp only [mul_sum, ← sum_add_distrib, ← sum_sub_distrib]
    refine suml fun i l => ?_
    --> i : ℕ;  l : i < ncn a b c  ⊢ (long)
    obtain ⟨u, v⟩ := lt i l
    --> u : 0 < fe (nli a b c i);  v : 0 < fb (nli a b c i)  ⊢ (long)
    generalize nli a b c i = k at u v
    --> k : ℕ;  u : 0 < fe k;  v : 0 < fb k  ⊢ (long)
    rw [ex]; grw [← Real.add_one_le_exp (-2 * fe k * _ - _), J.sq]
    apply le_of_eq; ring
  --> ⊢ (1 + eta) / 11 * ∑ n ∈ range 7, Ws ‖p - site n‖ + SS (fun x => 1 / x) p ≤ aloc
  · refine le_trans ?_ t2
    rw [add_assoc (_ * _)]; refine add_le_add ?_ ?_
    --> ⊢ … ≤ (1 + eta) / 11 * ∑ i ∈ range 7, rexp (-25 * sq1 (max (nud i x y z - (1.733 * h + 6e-4)) 0))
    · simp only [Ws, sq1_eq, neg_mul]; gcongr 7 with n; /-> n : ℕ;  a✝ : n ∈ range 7  ⊢ nud n x y z - (1.733 * h + 6e-4) ≤ ‖p - site n‖ - 6e-4 -/ linarith [(abs_le.1 (nd n)).1]
    have : SS (1 / ·) p ≤ ∑ z ∈ range (2 * nH * 14), ((if near a b c z ≠ 0 then fb z * (1 / fe z * gs (fe z) (fc z) p) else 0) + 0.000001) := suml fun z l => by
      --> J : InB p x y z✝ h;  t : Numerics.box a b c x y z✝ h ≠ 0
      --> nd : ∀ (n : ℕ), |‖p - site n‖ - nud n x y z✝| ≤ 1.733 * h
      --> ex : ∀ (k : ℕ), gs (fe k) (fc k) p = rexp (-fe k * sq3 (x - fx k) (y - fy k) (z✝ - fz k)) * rexp (-2 * fe k * (… + (p.ofLp 2 - z✝) * (z✝ - fz k)) - fe k * (… + (p.ofLp 2 - z✝) ^ 2))
      --> z : ℕ;  l : z < 2 * nH * 14
      --> ⊢ fb z * ((fun x => 1 / x) (fe z) * gs (fe z) (fc z) p) ≤ (if near a b c z ≠ 0 then fb z * (1 / fe z * gs (fe z) (fc z) p) else 0) + 1e-6
      split_ifs with n
      --> n : near a b c z ≠ 0
      --> ⊢ fb z * ((fun x => 1 / x) (fe z) * gs (fe z) (fc z) p) ≤ fb z * (1 / fe z * gs (fe z) (fc z) p) + 1e-6
      · norm_num
      --> n : ¬near a b c z ≠ 0  ⊢ fb z * ((fun x => 1 / x) (fe z) * gs (fe z) (fc z) p) ≤ 0 + 1e-6
      rw [zero_add]; refine far_le H l ?_
      --> ⊢ frad z ≤ ‖p - fc z‖
      simp only [near, ne_eq, ite_eq_right_iff, one_ne_zero, imp_false, not_lt, not_not, sq1_eq] at n
      --> n : (frad z + 0.434) ^ 2 ≤ sq3 (ctr a - fx z) (ctr b - fy z) (ctr c - fz z)
      have h1 := Real.le_sqrt_of_sq_le n
      --> h1 : frad z + 0.434 ≤ √(sq3 (ctr a - fx z) (ctr b - fy z) (ctr c - fz z))
      have h2 := (abs_le.1 (I.dist (fc z))).1
      --> h2 : -(1.733 * (1 / 4)) ≤ ‖p - fc z‖ - √(sq3 (ctr a - (fc z).ofLp 0) (ctr b - (fc z).ofLp 1) (ctr c - (fc z).ofLp 2))
      simp only [fc, pt_co, fx, fy, fz] at h1 h2 ⊢; /-> h1 : frad z + 0.434 ≤ √(sq3 (ctr a - px (nR + z / 14) (z % 14)) (ctr b - py (nR + z / 14) (z % 14)) (ctr c - pz (nR + z / 14) (z % 14)));  h2 : -(1.733 * (1 / 4)) ≤ ‖p - pt (nR + z / 14) (z % 14)‖ - √(sq3 (ctr a - px (nR + z / 14) (z % 14)) (ctr b - py (nR + z / 14) (z % 14)) (ctr c - pz (nR + z / 14) (z % 14)))  ⊢ frad z ≤ ‖p - pt (nR + z / 14) (z % 14)‖ -/ linarith
    rw [sum_add_distrib, ← L, sum_const, card_range, nsmul_eq_mul] at this
    --> this : SS (fun x => 1 / x) p ≤ ∑ i ∈ range (ncn a b c), fb (nli a b c i) * (1 / fe (nli a b c i) * gs (fe (nli a b c i)) (fc (nli a b c i)) p) + ↑(2 * nH * 14) * 1e-6
    --> ⊢ (long)
    refine this.trans (add_le_add ?_ le_rfl)
    rw [mul_assoc 2 h (_ + _)]
    refine le_trans ?_ (add_le_add le_rfl (mul_le_mul_of_nonneg_left ((neg_le_abs _).trans (J.lin _ _ _)) zero_le_two))
    simp only [mul_sum, ← sum_add_distrib, ← sum_neg_distrib]
    refine suml fun i l => ?_
    --> i : ℕ;  l : i < ncn a b c  ⊢ (long)
    obtain ⟨u, v⟩ := lt i l
    --> u : 0 < fe (nli a b c i);  v : 0 < fb (nli a b c i)  ⊢ (long)
    generalize nli a b c i = k at u v
    --> k : ℕ;  u : 0 < fe k;  v : 0 < fb k  ⊢ (long)
    have := ex1_le (t := -2 * fe k * ((p 0 - x) * (x - fx k) + (p 1 - y) * (y - fy k) + (p 2 - z) * (z - fz k))) (s := 2 * h * fe k * (|x - fx k| + |y - fy k| + |z - fz k|)) (by
      --> ⊢ |-2 * fe k * ((p.ofLp 0 - x) * (x - fx k) + (p.ofLp 1 - y) * (y - fy k) + (p.ofLp 2 - z) * (z - fz k))| ≤ 2 * h * fe k * (|x - fx k| + |y - fy k| + |z - fz k|)
      rw [abs_mul, abs_of_neg (by linarith)]; /-> ⊢ -(-2 * fe k) * |… + (p.ofLp 2 - z) * (z - fz k)| ≤ … -/ nlinarith [J.lin (x - fx k) (y - fy k) (z - fz k)])
    --> this : rexp (-2 * fe k * ((p.ofLp 0 - x) * (x - fx k) + (p.ofLp 1 - y) * (y - fy k) + (p.ofLp 2 - z) * (z - fz k))) ≤ ex1 (2 * h * fe k * (|x - fx k| + |y - fy k| + |z - fz k|)) + -2 * fe k * ((p.ofLp 0 - x) * (x - fx k) + (p.ofLp 1 - y) * (y - fy k) + (p.ofLp 2 - z) * (z - fz k))
    --> ⊢ (long)
    rw [ex]; grw [sub_le_self _ (by positivity : 0 ≤ fe k * ((p 0 - x) ^ 2 + (p 1 - y) ^ 2 + (p 2 - z) ^ 2)), this]
    apply le_of_eq; field_simp

lemma PP_wedge (p : Space) (x0 : 0 ≤ p 0) (y0 : 0 ≤ p 1) (z0 : 0 ≤ p 2) (w : p 1 ≤ 0.4821 * p 0) : PP p := by
  by_cases n : ‖p‖ < 16
  --> n : ‖p‖ < 16
  · have cell (i) (h : 0 ≤ p i) : ∃ a < 32, |p i - ctr a| ≤ 1 / 4 := by
      refine ⟨⌊2 * p i⌋₊, (Nat.floor_lt (by positivity)).2 ?_, ?_⟩
      --> ⊢ 2 * p.ofLp i < ↑32
      · have := (le_abs_self _).trans (PiLp.norm_apply_le p i); push_cast; /-> this : p.ofLp i ≤ ‖p‖  ⊢ 2 * p.ofLp i < 32 -/ linarith
      --> ⊢ |p.ofLp i - ctr ⌊2 * p.ofLp i⌋₊| ≤ 1 / 4
      · rw [ctr, abs_le]; /-> ⊢ -(1 / 4) ≤ p.ofLp i - (↑⌊2 * p.ofLp i⌋₊ / 2 + 1 / 4) ∧ p.ofLp i - (↑⌊2 * p.ofLp i⌋₊ / 2 + 1 / 4) ≤ 1 / 4 -/ constructor <;> linarith [Nat.floor_le (by positivity : 0 ≤ 2 * p i), Nat.lt_floor_add_one (2 * p i)]
    obtain ⟨a, A, a'⟩ := cell 0 x0; obtain ⟨b, -, b'⟩ := cell 1 y0; obtain ⟨c, C, c'⟩ := cell 2 z0
    --> a : ℕ;  A : a < 32;  a' : |p.ofLp 0 - ctr a| ≤ 1 / 4;  b : ℕ;  b' : |p.ofLp 1 - ctr b| ≤ 1 / 4;  c : ℕ
    --> C : c < 32;  c' : |p.ofLp 2 - ctr c| ≤ 1 / 4
    have ab : 2 * b < a + 1 := by rw [ctr, abs_le] at a' b'; rify; have := (Nat.cast_nonneg a : (0:ℝ) ≤ a); /-> a' : -(1 / 4) ≤ p.ofLp 0 - (↑a / 2 + 1 / 4) ∧ p.ofLp 0 - (↑a / 2 + 1 / 4) ≤ 1 / 4;  b' : -(1 / 4) ≤ p.ofLp 1 - (↑b / 2 + 1 / 4) ∧ p.ofLp 1 - (↑b / 2 + 1 / 4) ≤ 1 / 4;  this : 0 ≤ ↑a  ⊢ 2 * ↑b < ↑a + 1 -/ linarith
    have (f : ℕ) : ∀ x y z h, InB p x y z h → tree f a b c x y z h ≠ 0 → PP p := by
      induction f with
      --> ⊢ ∀ (x y z h : ℝ), InB p x y z h → tree 0 a b c x y z h ≠ 0 → PP p
      | zero => intro x y z h _ t; rw [tree] at t; /-> x y z h : ℝ;  a✝ : InB p x y z h;  t : (if 0 = 0 then 0 else if 0.4821 * (x + h) < y - h then 1 else if Numerics.box a b c x y z h ≠ 0 then 1 else ∏ i ∈ range 2, ∏ j ∈ range 2, ∏ l ∈ range 2, tree (0 - 1) a b c (x + (↑i - 1 / 2) * h) (y + (↑j - 1 / 2) * h) (z + (↑l - 1 / 2) * h) (h / 2)) ≠ 0 -/ simp at t
      | succ f ih =>
        --> ih : ∀ (x y z h : ℝ), InB p x y z h → tree f a b c x y z h ≠ 0 → PP p
        --> ⊢ ∀ (x y z h : ℝ), InB p x y z h → tree (f + 1) a b c x y z h ≠ 0 → PP p
        intro x y z h J t
        --> x y z h : ℝ;  J : InB p x y z h;  t : tree (f + 1) a b c x y z h ≠ 0
        rw [tree, if_neg (by simp)] at t
        --> t : (if 0.4821 * (x + h) < y - h then 1 else if Numerics.box a b c x y z h ≠ 0 then 1 else ∏ i ∈ range 2, ∏ j ∈ range 2, ∏ l ∈ range 2, tree (f + 1 - 1) a b c (x + (↑i - 1 / 2) * h) (y + (↑j - 1 / 2) * h) (z + (↑l - 1 / 2) * h) (h / 2)) ≠ 0
        split_ifs at t with u v
        --> u : 0.4821 * (x + h) < y - h;  t : 1 ≠ 0
        · linarith [(abs_le.1 J.1).2, (abs_le.1 J.2.1).1]
        --> u : ¬0.4821 * (x + h) < y - h;  v : Numerics.box a b c x y z h ≠ 0;  t : 1 ≠ 0
        · exact box_ok H A (by omega) C ab.le ⟨a', b', c'⟩ J v
        --> u : ¬0.4821 * (x + h) < y - h;  v : ¬Numerics.box a b c x y z h ≠ 0
        --> t : ∏ i ∈ range 2, ∏ j ∈ range 2, ∏ l ∈ range 2, tree (f + 1 - 1) a b c (x + (↑i - 1 / 2) * h) (y + (↑j - 1 / 2) * h) (z + (↑l - 1 / 2) * h) (h / 2) ≠ 0
        have s {p x : ℝ} (a : |p - x| ≤ h) : ∃ i ∈ range 2, |p - (x + ((i : ℕ) - 1 / 2) * h)| ≤ h / 2 := by
          simp only [abs_le] at a ⊢
          --> a : -h ≤ p - x ∧ p - x ≤ h
          --> ⊢ ∃ i ∈ range 2, -(h / 2) ≤ p - (x + (↑i - 1 / 2) * h) ∧ p - (x + (↑i - 1 / 2) * h) ≤ h / 2
          rcases le_total p x with l | l
          --> l : p ≤ x
          · exact ⟨0, by simp, by push_cast; /-> ⊢ -(h / 2) ≤ p - (x + (0 - 1 / 2) * h) ∧ p - (x + (0 - 1 / 2) * h) ≤ h / 2 -/ constructor <;> linarith⟩
          --> l : x ≤ p
          · exact ⟨1, by simp, by push_cast; /-> ⊢ -(h / 2) ≤ p - (x + (1 - 1 / 2) * h) ∧ p - (x + (1 - 1 / 2) * h) ≤ h / 2 -/ constructor <;> linarith⟩
        obtain ⟨i, i1, i2⟩ := s J.1; obtain ⟨j, j1, j2⟩ := s J.2.1; obtain ⟨k, k1, k2⟩ := s J.2.2
        --> i : ℕ;  i1 : i ∈ range 2;  i2 : |p.ofLp 0 - (x + (↑i - 1 / 2) * h)| ≤ h / 2;  j : ℕ;  j1 : j ∈ range 2
        --> j2 : |p.ofLp 1 - (y + (↑j - 1 / 2) * h)| ≤ h / 2;  k : ℕ;  k1 : k ∈ range 2
        --> k2 : |p.ofLp 2 - (z + (↑k - 1 / 2) * h)| ≤ h / 2
        simp only [prod_ne_zero_iff] at t
        --> t : ∀ a_1 ∈ range 2, ∀ a_3 ∈ range 2, ∀ a_5 ∈ range 2, tree (f + 1 - 1) a b c (x + (↑a_1 - 1 / 2) * h) (y + (↑a_3 - 1 / 2) * h) (z + (↑a_5 - 1 / 2) * h) (h / 2) ≠ 0
        exact ih _ _ _ _ ⟨i2, j2, k2⟩ (t i i1 j j1 k k1)
    exact this 9 _ _ _ _ ⟨a', b', c'⟩ ((H.f_tree a A b (by omega) c C).resolve_left (by omega))
  --> n : ¬‖p‖ < 16
  have d (i) : 13.9 ≤ ‖p - site i‖ := by
    have : ‖site i‖ = rad := by rw [site, LinearIsometryEquiv.norm_map, ← sq_eq_sq₀ (norm_nonneg _) H.f_rad.1, nsq]; /-> ⊢ !₂[rad, 0, 0].ofLp 0 ^ 2 + !₂[rad, 0, 0].ofLp 1 ^ 2 + !₂[rad, 0, 0].ofLp 2 ^ 2 = rad ^ 2 -/ simp
    linarith [norm_sub_norm_le p (site i), H.f_rad.2.1]
  have ex (r : ℝ) (h : 13 ≤ r) : Real.exp (-25 * r ^ 2) * r ≤ 0.0001 := by
    have a := Real.quadratic_le_exp_of_nonneg (by positivity : 0 ≤ 25 * r ^ 2)
    --> a : 1 + 25 * r ^ 2 + (25 * r ^ 2) ^ 2 / 2 ≤ rexp (25 * r ^ 2)
    have b : (13 : ℝ) ^ 3 * r ≤ r ^ 3 * r := by gcongr
    rw [neg_mul, Real.exp_neg, inv_mul_le_iff₀ (by positivity)]; /-> ⊢ r ≤ rexp (25 * r ^ 2) * 1e-4 -/ linarith [sq_nonneg r]
  obtain ⟨e0, -, -, -, e1, e2, e3⟩ := H.f_par
  --> e0 : 0 < eta;  e1 : 1 + eta + 1.02 * lam ≤ 2e-2;  e2 : 0.1 ≤ aloc;  e3 : eta ≤ 1
  constructor
  --> ⊢ lam + (1 + eta) * ∑ n ∈ range 7, Hs ‖p - site n‖ ≤ SS (fun x => 1) p
  · have a := suml (n := 7) fun i _ => Hs_le (b := 0.1) (norm_nonneg (p - site i)) fun r h => by
      --> i : ℕ;  x✝ : i < 7;  r : ℝ;  h : 0 ≤ r ∧ |r - ‖p - site i‖| ≤ 6e-4  ⊢ fr r ≤ 0.1
      have : 13 ≤ r := by linarith [(abs_le.1 h.2).1, d i]
      have e := Real.exp_pos (-25 * r ^ 2)
      --> e : 0 < rexp (-25 * r ^ 2)
      have b : (1 - Real.exp (-25 * r ^ 2)) / r ≤ 0.08 := by rw [div_le_iff₀] <;> linarith
      unfold fr; /-> ⊢ (1 - rexp (-25 * r ^ 2)) / r + rexp (-25 * r ^ 2) * (25 * r + 11 / 2) ≤ 0.1 -/ nlinarith [ex r this]
    --> a : ∑ i ∈ range 7, Hs ‖p - site i‖ ≤ ∑ i ∈ range 7, 0.1
    have b : 0 ≤ SS (fun _ => 1) p := sum_nonneg fun z l => by have := (fpos H (mem_range.1 l)).2; unfold gs; /-> z : ℕ;  l : z ∈ range (2 * nH * 14);  this : 0 < fb z  ⊢ 0 ≤ fb z * ((fun x => 1) (fe z) * rexp (-fe z * ‖p - fc z‖ ^ 2)) -/ positivity
    --> b : 0 ≤ SS (fun x => 1) p
    norm_num at a; /-> a : ∑ i ∈ range 7, Hs ‖p - site i‖ ≤ 7 / 10 -/ nlinarith
  --> ⊢ (1 + eta) / 11 * ∑ n ∈ range 7, Ws ‖p - site n‖ + SS (fun x => 1 / x) p ≤ aloc
  · have a := suml (n := 7) (f := fun i => Ws ‖p - site i‖) (g := fun _ => 0.0001) fun i _ => by
      --> i : ℕ;  x✝ : i < 7  ⊢ Ws ‖p - site i‖ ≤ 1e-4
      have : 13 ≤ max (‖p - site i‖ - 0.0006) 0 := le_max_of_le_left (by linarith [d i])
      exact le_trans (le_mul_of_one_le_right (Real.exp_pos _).le (by linarith)) (ex _ this)
    --> a : ∑ i ∈ range 7, Ws ‖p - site i‖ ≤ ∑ i ∈ range 7, 1e-4
    have b : SS (1 / ·) p ≤ ∑ z ∈ range (2 * nH * 14), 0.000001 := suml fun z l => far_le H l (by
      --> z : ℕ;  l : z < 2 * nH * 14  ⊢ frad z ≤ ‖p - fc z‖
      have := (H.f_frad z l).2
      --> this : √(sq3 (fx z) (fy z) (fz z)) + frad z ≤ 16
      rw [show sq3 (fx z) (fy z) (fz z) = _ from (sq3_eq (fc z)).symm, Real.sqrt_sq (norm_nonneg _)] at this
      --> this : ‖fc z‖ + frad z ≤ 16
      linarith [norm_sub_norm_le p (fc z)])
    have c : (nH : ℝ) ≤ 1000 := by exact_mod_cast H.f_sizes.2.2.2.1
    simp only [sum_const, card_range, nsmul_eq_mul] at a b; push_cast at a b; /-> a : ∑ i ∈ range 7, Ws ‖p - site i‖ ≤ 7 * 1e-4;  b : SS (fun x => 1 / x) p ≤ 2 * ↑nH * 14 * 1e-6 -/ nlinarith

lemma PP_all (p) : PP p := by
  have r (j x) : PP (rot j x) ↔ PP x := by simp only [PP, (SS_inv H _).1, (site_inv _).1 j x]
  have m (x) : PP (mir x) ↔ PP x := by simp only [PP, (SS_inv H _).2, (site_inv _).2 x]
  have a (p : Space) (x0 : 0 ≤ p 0) (z0 : 0 ≤ p 2) (w : |p 1| ≤ 0.4821 * p 0) : PP p := by
    rcases abs_cases (p 1) with ⟨e, l⟩ | ⟨e, l⟩ <;> rw [e] at w
    --> w : p.ofLp 1 ≤ 0.4821 * p.ofLp 0;  e : |p.ofLp 1| = p.ofLp 1;  l : 0 ≤ p.ofLp 1
    · exact PP_wedge H p x0 l z0 w
    --> w : -p.ofLp 1 ≤ 0.4821 * p.ofLp 0;  e : |p.ofLp 1| = -p.ofLp 1;  l : p.ofLp 1 < 0
    · exact (m p).1 (PP_wedge H _ x0 (neg_nonneg.2 l.le) z0 w)
  have b (p : Space) (x0 : 0 ≤ p 0) (w : |p 1| ≤ 0.4821 * p 0) : PP p := by
    rcases le_total 0 (p 2) with l | l
    --> l : 0 ≤ p.ofLp 2
    · exact a p x0 l w
    --> l : p.ofLp 2 ≤ 0
    · refine (r 7 p).1 (a _ ?_ ?_ ?_) <;> simpa [rot_apply, cs_one (n := 14) rfl, show (-1 : ℝ) ^ 7 = -1 by norm_num]
  obtain ⟨j, -, h⟩ := exists_max_image (range 14) (fun j => rot j p 0) ⟨0, by simp⟩
  --> j : ℕ;  h : ∀ x' ∈ range 14, ((rot x') p).ofLp 0 ≤ ((rot j) p).ofLp 0
  have c (k) : rot k (rot j p) 0 ≤ rot j p 0 := by
    rw [rot_add, ← Nat.mod_add_div (k + j) 14, ← rot_add, rot_id (j := 14 * _) (by simp)]
    --> ⊢ ((rot ((k + j) % 14)) p).ofLp 0 ≤ ((rot j) p).ofLp 0
    exact h _ (mem_range.2 (by omega))
  rw [← r j]; generalize rot j p = q at c
  --> q : Space;  c : ∀ (k : ℕ), ((rot k) q).ofLp 0 ≤ q.ofLp 0  ⊢ PP q
  have c1 := c 1; have c6 := c 6
  --> c1 : ((rot 1) q).ofLp 0 ≤ q.ofLp 0;  c6 : ((rot 6) q).ofLp 0 ≤ q.ofLp 0
  have e := Complex.ext_iff.1 (ze_conj (a := 2) (b := 12) rfl 1).symm
  --> e : (ze (12 * 1)).re = ((starRingEnd ℂ) (ze (2 * 1))).re ∧ (ze (12 * 1)).im = ((starRingEnd ℂ) (ze (2 * 1))).im
  simp at e; simp [rot_apply, e] at c1 c6
  --> e : cs 12 = cs 2 ∧ sn 12 = -sn 2;  c1 : cs 2 * q.ofLp 0 ≤ q.ofLp 0 + sn 2 * q.ofLp 1
  --> c6 : cs 2 * q.ofLp 0 + sn 2 * q.ofLp 1 ≤ q.ofLp 0
  obtain ⟨s1, s2, s3⟩ := H.f_wedge
  --> s1 : 0 < sn 2;  s2 : 1 - cs 2 ≤ 0.4821 * sn 2;  s3 : cs 2 < 1
  have x0 : 0 ≤ q 0 := by nlinarith
  have := mul_le_mul_of_nonneg_right s2 x0
  --> this : (1 - cs 2) * q.ofLp 0 ≤ 0.4821 * sn 2 * q.ofLp 0
  exact b q x0 (abs_le.2 ⟨by nlinarith, by nlinarith⟩)

lemma loc_ineq (w : Sw) : (1 + eta) * ∑ A ∈ range 7, (wt kV (nuc A) w w).re + lam * (ip w w).re ≤
    aloc * (kin w w).re + ∑ a ∈ range (2 * nH), ∑ j ∈ range 14, fbd (a / 2) * (‖ip (gg (nR + a) j) w‖ ^ 2 / gm (ge (nR + a))) := by
  have e0 := H.f_par.1
  --> e0 : 0 < eta
  have L := ((Loc.sum (range 7) fun A _ => loc_hyd (b := 25) (κ := 11) (by norm_num) (by norm_num) (nuc A) w).smul (c := 1 + eta) (by positivity)).add
    (Loc.sum (range (2 * nH * 14)) fun z l => (loc_poin (fpos H (mem_range.1 l)).1 (fc z) w).smul (fpos H (mem_range.1 l)).2.le)
  have d (x) (A) (l : A < 7) : |‖x - nuc A‖ - ‖x - site (1 + A)‖| ≤ 0.0006 := by
    refine (abs_norm_sub_norm_le _ _).trans (le_of_sq_le_sq (le_trans (le_of_eq ?_) ((H.f_rad.2.2 A l).trans (by norm_num))) (by norm_num))
    --> ⊢ ‖x - nuc A - (x - site (1 + A))‖ ^ 2 = sq3 (nux A - cs (2 * (A + 1)) * rad) (nuy A - sn (2 * (A + 1)) * rad) 0
    simp [nsq, sq3, nuc_co l, site, rot_apply, add_comm 1 A]; /-> ⊢ (cs (2 * (A + 1)) * rad - nux A) ^ 2 + (sn (2 * (A + 1)) * rad - nuy A) ^ 2 = (nux A - cs (2 * (A + 1)) * rad) * (nux A - cs (2 * (A + 1)) * rad) + (nuy A - sn (2 * (A + 1)) * rad) * (nuy A - sn (2 * (A + 1)) * rad) -/ ring
  have s (f : ℝ → ℝ) (x) := sum_shift 7 1 (fun n => f ‖x - site n‖) fun j => by simp only [site]; /-> f : ℝ → ℝ;  x : Space;  j : ℕ  ⊢ f ‖x - (rot (7 + j)) !₂[rad, 0, 0]‖ = f ‖x - (rot j) !₂[rad, 0, 0]‖ -/ rw [add_comm, ← rot_add, rot_id (j := 7) (by simp)]
  --> s : ∀ (f : ℝ → ℝ) (x : Space), ∑ j ∈ range 7, f ‖x - site (1 + j)‖ = ∑ j ∈ range 7, f ‖x - site j‖
  refine (L.final 7 nuc (1 + eta) lam aloc (fun x => ?_) fun x => ?_).trans_eq ?_
  --> x : Space
  --> ⊢ (1 + eta) * ∑ A ∈ range 7, 1 / ‖x - nuc A‖ + lam ≤ (1 + eta) * ∑ i ∈ range 7, (gs 25 (nuc i) x / ‖x - nuc i‖ - gs 25 (nuc i) x * (25 * ‖x - nuc i‖ + 11 / 2)) + ∑ i ∈ range (2 * nH * 14), fb i * gs (fe i) (fc i) x
  · have a := (PP_all H x).1
    --> a : lam + (1 + eta) * ∑ n ∈ range 7, Hs ‖x - site n‖ ≤ SS (fun x => 1) x
    have b := suml fun A l => (le_csSup ⟨_, Set.forall_mem_image.2 fun r => Hs_bd (n := 0) le_rfl⟩ ⟨_, ⟨norm_nonneg _, d x A l⟩, rfl⟩ : fr ‖x - nuc A‖ ≤ Hs ‖x - site (1 + A)‖)
    --> b : ∑ i ∈ range 7, fr ‖x - nuc i‖ ≤ ∑ i ∈ range 7, sSup (fr '' {r | 0 ≤ r ∧ |r - ‖x - site (1 + i)‖| ≤ 6e-4})
    replace b := b.trans_eq (s Hs x)
    --> b : ∑ i ∈ range 7, fr ‖x - nuc i‖ ≤ ∑ j ∈ range 7, Hs ‖x - site j‖
    simp only [SS, one_mul, fr, gs, sub_div, sum_sub_distrib, sum_add_distrib] at a b ⊢; nlinarith
  --> x : Space
  --> ⊢ (1 + eta) * ∑ i ∈ range 7, 1 / 11 * gs 25 (nuc i) x + ∑ i ∈ range (2 * nH * 14), fb i * (1 / fe i * gs (fe i) (fc i) x) ≤ aloc
  · refine le_trans (add_le_add ?_ le_rfl) (PP_all H x).2
    --> ⊢ (1 + eta) * ∑ i ∈ range 7, 1 / 11 * gs 25 (nuc i) x ≤ (1 + eta) / 11 * ∑ n ∈ range 7, Ws ‖x - site n‖
    rw [← mul_sum, ← mul_assoc, mul_one_div, ← s]; simp only [gs, Ws, neg_mul]; gcongr with A l
    --> A : ℕ;  l : A ∈ range 7  ⊢ max (‖x - site (1 + A)‖ - 6e-4) 0 ≤ ‖x - nuc A‖
    exact max_le (by linarith [(abs_le.1 (d x A (mem_range.1 l))).1]) (norm_nonneg _)
  --> ⊢ aloc * ((kin w) w).re + ((1 + eta) * ∑ i ∈ range 7, 0 + ∑ i ∈ range (2 * nH * 14), fb i * (‖(ip (gau (fe i) (fc i))) w‖ ^ 2 / gm (fe i))) = …
  · rw [← sum_dm]; simp only [sum_const_zero, mul_zero, zero_add]; /-> ⊢ aloc * ((kin w) w).re + … = aloc * ((kin w) w).re + ∑ z ∈ range (2 * nH * 14), fbd (z / 14 / 2) * (‖(ip (gg (nR + z / 14) (z % 14))) w‖ ^ 2 / gm (ge (nR + z / 14))) -/ rfl
end

/-! ## The one-electron lower bound -/
noncomputable section
set_option maxHeartbeats 1000000
open MeasureTheory Finset ComplexConjugate
open scoped TensorProduct Real
open Numerics

def qf (n : ℕ) (A : ℕ → ℕ → ℂ) (z : ℕ → ℂ) : ℝ := ∑ i ∈ range n, ∑ j ∈ range n, (conj (z i) * (A i j * z j)).re
lemma qf_congr {n A B} (h : ∀ i < n, ∀ j < n, A i j = B i j) (z) : qf n A z = qf n B z := sumc fun i a => sumc fun j b => by rw [h i a j b]
lemma qf_add (n) (A B : ℕ → ℕ → ℂ) (z) : qf n (fun i j => A i j + B i j) z = qf n A z + qf n B z := by simp only [qf, add_mul, mul_add, Complex.add_re, sum_add_distrib]
lemma qf_sub (n) (A B : ℕ → ℕ → ℂ) (z) : qf n (fun i j => A i j - B i j) z = qf n A z - qf n B z := by simp only [qf, sub_mul, mul_sub, Complex.sub_re, sum_sub_distrib]
lemma qf_mul (n) (r : ℝ) (A : ℕ → ℕ → ℂ) (z) : qf n (fun i j => r * A i j) z = r * qf n A z := by
  simp only [qf, mul_assoc, mul_left_comm _ (r : ℂ), Complex.re_ofReal_mul, mul_sum]
lemma cmul_re (z : ℂ) : (conj z * z).re = ‖z‖ ^ 2 := by rw [Complex.conj_mul']; norm_cast
lemma qf_diag (n) (r : ℕ → ℝ) (z) : qf n (fun i j => ((if i = j then r i else 0 : ℝ) : ℂ)) z = ∑ i ∈ range n, r i * ‖z i‖ ^ 2 := sumc fun i a => by
  --> ⊢ ∑ j ∈ range n, ((starRingEnd ℂ) (z i) * ((fun i j => ↑(if i = j then r i else 0)) i j * z j)).re = r i * ‖z i‖ ^ 2
  rw [sum_eq_single_of_mem i (mem_range.2 a) fun j _ h => by simp [h.symm]]; dsimp only; /-> ⊢ ((starRingEnd ℂ) (z i) * (↑(if i = i then r i else 0) * z i)).re = r i * ‖z i‖ ^ 2 -/ rw [if_pos rfl, mul_left_comm, Complex.re_ofReal_mul, cmul_re]
lemma qf_emb {n} {A : ℕ → ℕ → ℂ} (h : psd (n * 2) fun i j => emb i j (A (i / 2) (j / 2)).re (A (i / 2) (j / 2)).im) (z) : 0 ≤ qf n A z := by
  let x (a s : ℕ) := if s = 0 then (z a).re else (z a).im
  let f (a s b t : ℕ) := x a s * (if s = t then (A a b).re else if t = 0 then (A a b).im else -(A a b).im) * x b t
  refine (h fun i => x (i / 2) (i % 2)).trans_eq ((sumc fun i _ => sum_dm n 2 (f (i / 2) (i % 2))).trans ?_)
  --> ⊢ ∑ i ∈ range (n * 2), ∑ a ∈ range n, ∑ j ∈ range 2, f (i / 2) (i % 2) a j = qf n A z
  rw [sum_dm n 2 fun a s => ∑ b ∈ range n, ∑ t ∈ range 2, f a s b t]
  --> ⊢ ∑ a ∈ range n, ∑ j ∈ range 2, ∑ b ∈ range n, ∑ t ∈ range 2, f a j b t = qf n A z
  refine sumc fun a _ => sum_comm.trans (sumc fun b _ => ?_)
  --> a : ℕ;  x✝¹ : a < n;  b : ℕ;  x✝ : b < n
  --> ⊢ ∑ x ∈ range 2, ∑ t ∈ range 2, f a x b t = ((starRingEnd ℂ) (z a) * (A a b * z b)).re
  simp [sum_range_succ, f, x]; /-> ⊢ (z a).re * (A a b).re * (z b).re + -((z a).re * (A a b).im * (z b).im) + ((z a).im * (A a b).im * (z b).re + (z a).im * (A a b).re * (z b).im) = (z a).re * ((A a b).re * (z b).re - (A a b).im * (z b).im) + (z a).im * ((A a b).re * (z b).im + (A a b).im * (z b).re) -/ ring
section
variable {V : Type} [AddCommGroup V] [Module ℂ V]
lemma fss (F : Form V) (n) (z y : ℕ → ℂ) (v w : ℕ → V) : F (∑ i ∈ range n, z i • v i) (∑ i ∈ range n, y i • w i) = ∑ i ∈ range n, ∑ j ∈ range n, conj (z i) * (F (v i) (w j) * y j) := by
  rw [fsl]; /-> ⊢ ∑ i ∈ range n, (starRingEnd ℂ) (z i) * (F (v i)) (∑ i ∈ range n, y i • w i) = … -/ simp only [fsr, mul_sum, mul_comm (y _)]
lemma fqf (F : Form V) (n) (z : ℕ → ℂ) (v w : ℕ → V) : qf n (fun i j => F (v i) (w j)) z = (F (∑ i ∈ range n, z i • v i) (∑ i ∈ range n, z i • w i)).re := by
  simp only [fss, qf, Complex.re_sum]
lemma Cyc.Inv.osum {C : Cyc V} {F} (i : C.Inv F) {v : ℕ → V} (h : ∀ m < 14, C.Has m (v m)) : F (∑ m ∈ range 14, v m) (∑ m ∈ range 14, v m) = ∑ m ∈ range 14, F (v m) (v m) := by
  rw [map_sum F, LinearMap.sum_apply]; refine sumc fun m a => ?_
  --> m : ℕ;  a : m < 14  ⊢ (F (v m)) (∑ m ∈ range 14, v m) = (F (v m)) (v m)
  rw [map_sum]; /-> ⊢ ∑ x ∈ range 14, (F (v m)) (v x) = (F (v m)) (v m) -/ exact sum_eq_single_of_mem m (mem_range.2 a) fun n b e => i.orth (h m a) (h n (mem_range.1 b)) (by have := mem_range.1 b; /-> n : ℕ;  b : n ∈ range 14;  e : n ≠ m;  this : n < 14  ⊢ m % 14 ≠ n % 14 -/ omega)
end
def rk1 (F : Form Sw) (t : Sw) : Form Sw := LinearMap.mk₂'ₛₗ _ _ (fun f g => conj (F t f) * F t g)
  (by intros; simp; ring) (by intros; simp; ring) (by intros; simp; ring) (by intros; simp; /-> c✝ : ℂ  ⊢ (starRingEnd ℂ) ((F t) m✝) * (c✝ * (F t) n✝) = c✝ * ((starRingEnd ℂ) ((F t) m✝) * (F t) n✝) -/ ring)

lemma parseval (x : ℕ → ℂ) : ∑ m ∈ range 14, ‖∑ j ∈ range 14, conj (ze (m * j)) * x j‖ ^ 2 = 14 * ∑ j ∈ range 14, ‖x j‖ ^ 2 := by
  have o (j) (a : j < 14) (k) (b : k < 14) : ∑ m ∈ range 14, ze (m * j) * conj (ze (m * k)) = ((if j = k then 14 else 0 : ℝ) : ℂ) := by
    split_ifs with e
    --> e : j = k  ⊢ ∑ m ∈ range 14, ze (m * j) * (starRingEnd ℂ) (ze (m * k)) = ↑14
    · simp [e, ze_unit']
    --> e : ¬j = k  ⊢ ∑ m ∈ range 14, ze (m * j) * (starRingEnd ℂ) (ze (m * k)) = ↑0
    have := sum_shift 14 1 (fun m => ze (m * j) * conj (ze (m * k))) fun m => by simp [add_mul, ze_add, ze_one]
    --> this : ∑ j_1 ∈ range 14, ze ((1 + j_1) * j) * (starRingEnd ℂ) (ze ((1 + j_1) * k)) = ∑ j_1 ∈ range 14, ze (j_1 * j) * (starRingEnd ℂ) (ze (j_1 * k))
    simp only [add_mul, ze_add, one_mul, map_mul] at this
    --> this : ∑ x ∈ range 14, ze j * ze (x * j) * ((starRingEnd ℂ) (ze k) * (starRingEnd ℂ) (ze (x * k))) = …
    rw [sumc fun m _ => mul_mul_mul_comm (ze j) (ze (m * j)) (conj (ze k)) (conj (ze (m * k))), ← mul_sum] at this
    --> this : ze j * (starRingEnd ℂ) (ze k) * ∑ i ∈ range 14, ze (i * j) * (starRingEnd ℂ) (ze (i * k)) = …
    refine (mul_left_eq_self₀.1 this).resolve_left fun h => ?_
    --> h : ze j * (starRingEnd ℂ) (ze k) = 1  ⊢ False
    have := ze_iff.1 (left_inv_eq_right_inv h (ze_unit k)); /-> this : j % 14 = k % 14 -/ omega
  rw [mul_sum, ← qf_diag, ← qf_congr o]
  --> ⊢ … = qf 14 (fun i j => ∑ m ∈ range 14, ze (m * i) * (starRingEnd ℂ) (ze (m * j))) x
  simp only [← cmul_re, qf, ← Complex.re_sum, map_sum, sum_mul_sum]; congr 1
  --> ⊢ ∑ i ∈ range 14, ∑ i_1 ∈ range 14, ∑ j ∈ range 14, (starRingEnd ℂ) ((starRingEnd ℂ) (ze (i * i_1)) * x i_1) * ((starRingEnd ℂ) (ze (i * j)) * x j) = ∑ i ∈ range 14, ∑ i_1 ∈ range 14, (starRingEnd ℂ) (x i) * ((∑ m ∈ range 14, ze (m * i) * (starRingEnd ℂ) (ze (m * i_1))) * x i_1)
  refine sum_comm.trans (sumc fun j _ => sum_comm.trans (sumc fun k _ => ?_))
  --> j : ℕ;  x✝¹ : j < 14;  k : ℕ;  x✝ : k < 14
  --> ⊢ ∑ x_1 ∈ range 14, (starRingEnd ℂ) ((starRingEnd ℂ) (ze (x_1 * j)) * x j) * ((starRingEnd ℂ) (ze (x_1 * k)) * x k) = (starRingEnd ℂ) (x j) * ((∑ m ∈ range 14, ze (m * j) * (starRingEnd ℂ) (ze (m * k))) * x k)
  rw [sum_mul, mul_sum]; /-> ⊢ … = ∑ i ∈ range 14, (starRingEnd ℂ) (x j) * (ze (i * j) * (starRingEnd ℂ) (ze (i * k)) * x k) -/ exact sumc fun m _ => by simp; /-> m : ℕ;  x✝ : m < 14  ⊢ ze (m * j) * (starRingEnd ℂ) (x j) * ((starRingEnd ℂ) (ze (m * k)) * x k) = (starRingEnd ℂ) (x j) * (ze (m * j) * (starRingEnd ℂ) (ze (m * k)) * x k) -/ ring

def gf (n m : ℕ) (y : ℕ → ℂ) : Sw := ∑ a ∈ range n, y a • eo a m
def uo (m i : ℕ) : Sw := gf nR m (yu m i)
def uu (p : ℕ) : Sw := uo (mom 1 p) (loc 1 p)
def tt (m i : ℕ) : Sw := gf nB m (yt m i)
def Perp (w : Sw) : Prop := ∀ m < 14, ∀ i < cnt 1 m, ip (ob 1 m i) w = 0
def k0 (w : ℕ) (f : Sw) : ℝ := fal w * (kin f f).re - ∑ m ∈ range 14, ∑ i ∈ range (tc m), fdk w m i * ‖ip (tt m i) f‖ ^ 2
def bF (w : ℕ) : Form Sw := if w = 2 then ip else tinv
def fam (w m i : ℕ) : Sw := if w = 2 then (if i % 2 = 0 then ob 1 m (i / 2) else (1 / 2 : ℂ) • (ob 1 m (i / 2) + uo m (i / 2))) else tt m i
def GF (w : ℕ) : Form Sw := (1 / fal w : ℂ) • bF w + ∑ m ∈ range 14, ∑ i ∈ range (fnn w m), (fw w m i : ℂ) • rk1 (bF w) (fam w m i)
lemma GF_apply (w f g) : GF w f g = 1 / fal w * bF w f g + ∑ m ∈ range 14, ∑ i ∈ range (fnn w m), fw w m i * (conj (bF w (fam w m i) f) * bF w (fam w m i) g) := by
  simp [GF, rk1]
def Qp : Sw →ₗ[ℂ] Sw := LinearMap.id - ∑ p ∈ range (MM 1), (ip (ph 1 p)).smulRight (uu p)
lemma Qp_apply (f) : Qp f = f - ∑ p ∈ range (MM 1), ip (ph 1 p) f • uu p := by simp [Qp]
lemma bF_inv (w) : C1.Inv (bF w) := by unfold bF; split_ifs; /-> h✝ : w = 2  ⊢ C1.Inv ip -/ exacts [ip_inv, tinv_inv]
lemma bF_herm (w) : Herm (bF w) := by unfold bF; split_ifs; /-> h✝ : w = 2  ⊢ Herm ip -/ exacts [ip_herm, tinv_herm]
lemma GF_herm (w) : Herm (GF w) := fun f g => by
  --> ⊢ (starRingEnd ℂ) (((GF w) f) g) = ((GF w) g) f
  simp only [GF_apply, map_add, map_mul, map_sum, map_div₀, map_one, Complex.conj_ofReal, Complex.conj_conj, bF_herm w f g, mul_comm (conj _)]
lemma ob_gf (m i) : ob 1 m i = gf (ns 1 m) m fun a => CC 1 m i a := rfl
lemma gf_ob {n m} (h : ns 1 m ≤ n) (z : ℕ → ℂ) : gf n m (fun a => if a < ns 1 m then ∑ l ∈ range (cnt 1 m), z l * CC 1 m l a else 0) = ∑ l ∈ range (cnt 1 m), z l • ob 1 m l := by
  simp only [ob_gf, gf, ite_smul, zero_smul, sum_lt h, sum_smul, smul_sum, smul_smul]; /-> ⊢ ∑ i ∈ range (ns 1 m), ∑ i_1 ∈ range (cnt 1 m), (z i_1 * ↑(CC 1 m i_1 i)) • eo i m = ∑ x ∈ range (cnt 1 m), ∑ x_1 ∈ range (ns 1 m), (z x * ↑(CC 1 m x x_1)) • eo x_1 m -/ exact sum_comm
lemma gf_r {F m u} (i : C1.Inv F) (h : C1.Has m u) (n y) : F u (gf n m y) = ∑ c ∈ range n, y c * (((gl c : ℝ) : ℂ) * F u (gg c 0)) := by
  simp only [gf, fsr, eo_blo, i.rblo h, Complex.ofReal_natCast]
lemma Perp.comb {w m} (h : Perp w) (l : m < 14) (z : ℕ → ℂ) : ip (∑ l ∈ range (cnt 1 m), z l • ob 1 m l) w = 0 := by
  rw [fsl]; /-> ⊢ ∑ i ∈ range (cnt 1 m), (starRingEnd ℂ) (z i) * (ip (ob 1 m i)) w = 0 -/ exact sum_eq_zero fun i a => by rw [h m l i (mem_range.1 a), mul_zero]

lemma oP_ng {m} (l : m < 14) (i c) : oP (ng m) i c = conj (oP m i c) := by simp [oP_eq, MA_eq, ze_ng, CC, am_ng l, ns_ng]
lemma oU_ng {m} (l : m < 14) (n : m % 7 ≠ 0) (i c) : oU (ng m) i c = conj (oU m i c) ∧ oS (ng m) c i = conj (oS m c i) := by
  have a : ng m % 2 = m % 2 := by unfold ng; omega
  have b : ng m < 8 ↔ ¬ m < 8 := by unfold ng; /-> ⊢ (14 - m % 14) % 14 < 8 ↔ ¬m < 8 -/ omega
  have C (i a) : CC 1 (ng m) i a = CC 1 m i a := by simp only [CC, am_ng l]
  have M (t a c) : MA t a c (ng m) = conj (MA t a c m) := by simp [MA_eq, ze_ng]
  have v (i c) : yv (ng m) i c = conj (yv m i c) := by simp only [yv_eq, a, b, am_ng l]; /-> ⊢ (if m % 2 = 0 ∨ gl c = 14 then { re := vr (orb 1 (am m) i) c, im := if ¬m < 8 then vi (orb 1 (am m) i) c else -vi (orb 1 (am m) i) c } else 0) = (starRingEnd ℂ) (if m % 2 = 0 ∨ gl c = 14 then { re := vr (orb 1 (am m) i) c, im := if m < 8 then vi (orb 1 (am m) i) c else -vi (orb 1 (am m) i) c } else 0) -/ split_ifs <;> simp [Complex.ext_iff]
  have t (i c) : yt (ng m) i c = conj (yt m i c) := by simp only [yt_eq, a, b, am_ng l, cnt_ng _ l, ns_ng, C]; split_ifs <;> simp [Complex.ext_iff]
  have p (i c) : pv (ng m) i c = conj (pv m i c) := by simp [pv_eq, v, oP_ng l]
  have u (i c) : yu (ng m) i c = conj (yu m i c) := by simp only [yu_eq, cnt_ng _ l, ns_ng, C, v, p]; /-> ⊢ ((starRingEnd ℂ) (yv m i c) + if c < ns 1 m then ↑(CC 1 m i c) - ∑ x ∈ range (cnt 1 m), (starRingEnd ℂ) (pv m x i) * ↑(CC 1 m x c) else 0) = (starRingEnd ℂ) (yv m i c + if c < ns 1 m then ↑(CC 1 m i c) - ∑ l ∈ range (cnt 1 m), pv m l i * ↑(CC 1 m l c) else 0) -/ split_ifs <;> simp
  refine ⟨by simp [oU_eq, u, M], ?_⟩
  --> ⊢ oS (ng m) c i = (starRingEnd ℂ) (oS m c i)
  simp only [oS_eq, t, M, show tc (ng m) = tc m from congrArg tc0 (am_ng l), cnt_ng _ l, ns_ng]; /-> ⊢ (if i < tc m then ∑ x ∈ range (if i < cnt 1 m then ns 1 m else nB), (starRingEnd ℂ) ((starRingEnd ℂ) (yt m i x)) * (starRingEnd ℂ) (MA 1 c x m) else 0) = (starRingEnd ℂ) (if i < tc m then ∑ a ∈ range (if i < cnt 1 m then ns 1 m else nB), (starRingEnd ℂ) (yt m i a) * MA 1 c a m else 0) -/ split_ifs <;> simp
lemma oT_oS (m i c) : oT m i c = oS m c i := by
  rw [oT_eq]; split_ifs with h
  --> h : 7 < m ∧ m < 14  ⊢ (starRingEnd ℂ) (oS (ng m) c i) = oS m c i
  · rw [(oU_ng h.2 (by omega) i c).2, Complex.conj_conj]
  --> h : ¬(7 < m ∧ m < 14)  ⊢ oS m c i = oS m c i
  · rfl

variable (H : Facts)
include H
lemma ns_le (m) : ns 1 m ≤ nR := by
  have := H.f_sizes; unfold ns; /-> this : nR + 2 * nH ≤ nG ∧ nR ≤ nB ∧ nB ≤ nG ∧ nH ≤ 1000 ∧ nsh 1 0 ≤ nR ∧ nsh 1 1 ≤ nR  ⊢ nsh 1 (m % 2) ≤ nR -/ rcases Nat.mod_two_eq_zero_or_one m with h | h <;> rw [h] <;> omega
lemma nR_le : nR ≤ nG := by have := H.f_sizes; /-> this : nR + 2 * nH ≤ nG ∧ nR ≤ nB ∧ nB ≤ nG ∧ nH ≤ 1000 ∧ nsh 1 0 ≤ nR ∧ nsh 1 1 ≤ nR -/ omega
lemma gg_mir {a} (p : a < nG) (n : gmi a ≠ a) : gmi a < nG ∧ ∀ j, act mir (gg a j) = gg (gmi a) (ng j) := by
  have h := (H.f_gmi a p).resolve_left n
  --> h : gmi a < nG ∧ ge (gmi a) = ge a ∧ gx (gmi a) = gx a ∧ gy (gmi a) = -gy a ∧ gz (gmi a) = gz a
  refine ⟨h.1, fun j => ?_⟩
  --> j : ℕ
  simp only [gg, act_gau, pt, h]; congr 1
  --> ⊢ mir ((rot j) !₂[gx a, gy a, gz a]) = (rot (ng j)) !₂[gx a, -gy a, gz a]
  apply (rot j).injective; rw [rot_mir, rot_add, rot_id (.inl (by unfold ng; omega))]; /-> ⊢ mir !₂[gx a, gy a, gz a] = !₂[gx a, -gy a, gz a] -/ rfl
lemma PM_eq (w) {a c} (p : a < nG) (q : c < nG) (j) : bF w (gg a 0) (gg c j) = PM (if w = 2 then 0 else 1) a c j := by
  have e {a c} (p : a < nG) (q : c < nG) (j) : bF w (gg a 0) (gg c j) = PN (if w = 2 then 0 else 1) a c j := by
    rw [PN_pg, bF]; split_ifs; /-> h✝ : w = 2  ⊢ (ip (gg a 0)) (gg c j) = ↑(PN_raw 0 a c j) -/ exacts [one0 H p q 0 j, one1 H p q 0 j]
  rw [PM_pg, PM_raw]
  --> ⊢ ((bF w) (gg a 0)) (gg c j) = ↑(if gmi a < a ∧ gmi c ≠ c then PN (if w = 2 then 0 else 1) (gmi a) (gmi c) (ng j) else PN (if w = 2 then 0 else 1) a c j)
  by_cases h : gmi a < a ∧ gmi c ≠ c
  --> h : gmi a < a ∧ gmi c ≠ c
  · have x := gg_mir H p h.1.ne; have y := gg_mir H q h.2
    --> x : gmi a < nG ∧ ∀ (j : ℕ), (act mir) (gg a j) = gg (gmi a) (ng j)
    --> y : gmi c < nG ∧ ∀ (j : ℕ), (act mir) (gg c j) = gg (gmi c) (ng j)
    rw [if_pos h, ← e x.1 y.1, ← y.2, show gg (gmi a) 0 = _ from (x.2 0).symm, bF]; symm
    --> ⊢ ((if w = 2 then ip else tinv) ((act mir) (gg a 0))) ((act mir) (gg c j)) = ((if w = 2 then ip else tinv) (gg a 0)) (gg c j)
    split_ifs; /-> h✝ : w = 2  ⊢ (ip ((act mir) (gg a 0))) ((act mir) (gg c j)) = (ip (gg a 0)) (gg c j) -/ exacts [ip_act .., tinv_act ..]
  --> h : ¬(gmi a < a ∧ gmi c ≠ c)
  · rw [if_neg h, e p q]
lemma gf_l (w) {n c} (l : n ≤ nG) (q : c < nG) (m y) : bF w (gf n m y) (gg c 0) = ∑ a ∈ range n, conj (y a) * MA (if w = 2 then 0 else 1) c a m := by
  rw [gf, fsl]; refine sumc fun a p => congrArg _ ?_
  --> a : ℕ;  p : a < n  ⊢ ((bF w) (eo a m)) (gg c 0) = MA (if w = 2 then 0 else 1) c a m
  rw [eo, fsl, MA_eq]; /-> ⊢ ∑ i ∈ range (gl a), (starRingEnd ℂ) (ze (m * i)) * ((bF w) (gg a i)) (gg c 0) = ∑ j ∈ range (gl a), (starRingEnd ℂ) (ze (m * j)) * ↑(PM (if w = 2 then 0 else 1) c a j) -/ exact sumc fun j _ => by rw [← bF_herm, PM_eq H w q (p.trans_le l), Complex.conj_ofReal]
lemma oP_sp {c} (q : c < nG) (m i) : ip (ob 1 m i) (gg c 0) = oP m i c := (gf_l H 2 ((ns_le H m).trans (nR_le H)) q m _).trans (by simp [oP_eq])
lemma oU_sp {c} (q : c < nG) (m i) : ip (uo m i) (gg c 0) = oU m i c := (gf_l H 2 (nR_le H) q m _).trans (oU_eq ..).symm
lemma oT_sp {c m i} (q : c < nG) (l : i < tc m) : tinv (tt m i) (gg c 0) = oT m i c := (gf_l H 0 H.f_sizes.2.2.1 q m _).trans (by
  --> ⊢ ∑ a ∈ range nB, (starRingEnd ℂ) (yt m i a) * MA (if 0 = 2 then 0 else 1) c a m = oT m i c
  rw [oT_oS, oS_eq, if_pos l]; by_cases x : i < cnt 1 m
  --> x : i < cnt 1 m
  --> ⊢ … = ∑ a ∈ range (if i < cnt 1 m then ns 1 m else nB), (starRingEnd ℂ) (yt m i a) * MA 1 c a m
  · rw [if_pos x, ← sum_lt ((ns_le H m).trans H.f_sizes.2.1)]; /-> ⊢ … = ∑ i_1 ∈ range nB, if i_1 < ns 1 m then (starRingEnd ℂ) (yt m i i_1) * MA 1 c i_1 m else 0 -/ exact sumc fun a _ => by by_cases y : a < ns 1 m <;> simp [y, yt_eq, x]
  --> x : ¬i < cnt 1 m
  --> ⊢ … = ∑ a ∈ range (if i < cnt 1 m then ns 1 m else nB), (starRingEnd ℂ) (yt m i a) * MA 1 c a m
  · simp [x])
lemma gf_has {n} (l : n ≤ nG) (m) (y : ℕ → ℂ) : C1.Has m (gf n m fun a => if m % 2 = 0 ∨ gl a = 14 then y a else 0) := .sum fun a p => by
  --> ⊢ C1.Has m ((fun a => if m % 2 = 0 ∨ gl a = 14 then y a else 0) a • eo a m)
  dsimp only; split_ifs with v
  --> v : m % 2 = 0 ∨ gl a = 14  ⊢ C1.Has m (y a • eo a m)
  · exact (eo_has H (p.trans_le l) v).smul _
  --> v : ¬(m % 2 = 0 ∨ gl a = 14)  ⊢ C1.Has m (0 • eo a m)
  · simp [Cyc.Has]
lemma uo_eq (m i) : uo m i = gf nR m (yv m i) + (ob 1 m i + ∑ l ∈ range (cnt 1 m), (-pv m l i) • ob 1 m l) := by
  rw [← gf_ob (ns_le H m), ob_gf, gf.eq_1 (ns 1 m), ← sum_lt (ns_le H m)]
  --> ⊢ uo m i = gf nR m (yv m i) + ((∑ i_1 ∈ range nR, if i_1 < ns 1 m then ↑(CC 1 m i i_1) • eo i_1 m else 0) + gf nR m fun a => if a < ns 1 m then ∑ l ∈ range (cnt 1 m), -pv m l i * ↑(CC 1 m l a) else 0)
  simp only [uo, gf, ← sum_add_distrib]; refine sumc fun a _ => ?_
  --> a : ℕ;  x✝ : a < nR
  --> ⊢ yu m i a • eo a m = yv m i a • eo a m + ((if a < ns 1 m then ↑(CC 1 m i a) • eo a m else 0) + (if a < ns 1 m then … else 0) • eo a m)
  rw [yu_eq]; /-> ⊢ (yv m i a + if a < ns 1 m then ↑(CC 1 m i a) - ∑ l ∈ range (cnt 1 m), pv m l i * ↑(CC 1 m l a) else 0) • eo a m = … -/ split_ifs <;> simp [add_smul, sub_eq_add_neg]
lemma uo_has (m i) : C1.Has m (uo m i) := by
  rw [uo_eq H, funext (yv_eq m i)]
  --> ⊢ C1.Has m ((gf nR m fun x => if m % 2 = 0 ∨ gl x = 14 then { re := vr (orb 1 (am m) i) x, im := if m < 8 then vi (orb 1 (am m) i) x else -vi (orb 1 (am m) i) x } else 0) + (ob 1 m i + ∑ l ∈ range (cnt 1 m), -pv m l i • ob 1 m l))
  exact (gf_has H (nR_le H) _ _).add ((ob_has H one_lt_two _ _).add (.sum fun _ _ => (ob_has H one_lt_two _ _).smul _))
lemma Qp_perp (f) : Perp (Qp f) := fun m l i a => by
  --> ⊢ (ip (ob 1 m i)) (Qp f) = 0
  have D := ph_dual H one_lt_two (uo_has H) fun m l i a j b => by
    --> l✝ : m✝ < 14;  a✝ : i✝ < cnt 1 m✝;  j : ℕ;  b : j < cnt 1 m
    --> ⊢ (ip (ob 1 m i)) (uo m j) = if i = j then 1 else 0
    rw [uo_eq H, map_add, map_add, (ob_on H one_lt_two l).coef _ a, ob_on H one_lt_two l i a j b, gf_r ip_inv (ob_has H one_lt_two _ _), pv_eq,
      sumc fun c q => by rw [oP_sp H (q.trans_le (nR_le H))]]; /-> ⊢ ∑ i_1 ∈ range nR, yv m j i_1 * (↑↑(gl i_1) * oP m i i_1) + ((if i = j then 1 else 0) + -∑ c ∈ range nR, yv m j c * (↑↑(gl c) * oP m i c)) = if i = j then 1 else 0 -/ ring
  --> D : ∀ p < MM 1, ∀ q < MM 1, (ip (ph 1 p)) (uo (mom 1 q) (loc 1 q)) = if p = q then 1 else 0
  obtain ⟨p, q, r⟩ := H.f_orb2 1 one_lt_two m l i a
  --> p : orb 1 m i < MM 1;  q : mom 1 (orb 1 m i) = m;  r : loc 1 (orb 1 m i) = i
  rw [show ob 1 m i = ph 1 (orb 1 m i) by rw [ph, q, r], Qp_apply, map_sub, fsr, sumc fun j b => by rw [uu, D _ p j b]]; /-> ⊢ ((ip (ph 1 (orb 1 m i))) f - ∑ i_1 ∈ range (MM 1), (ip (ph 1 i_1)) f * if orb 1 m i = i_1 then 1 else 0) = 0 -/ simp [p]
lemma tt_lo {m i} (l : i < cnt 1 m) : tt m i = ∑ l ∈ range (cnt 1 m), (Ld (am m) i l : ℂ) • ob 1 m l := by
  rw [← gf_ob ((ns_le H m).trans H.f_sizes.2.1), tt]; congr 1; ext a; rw [yt_eq, if_pos l]; /-> a : ℕ  ⊢ ↑(if a < ns 1 m then ∑ l ∈ range (cnt 1 m), Ld (am m) i l * CC 1 m l a else 0) = if a < ns 1 m then ∑ l ∈ range (cnt 1 m), ↑(Ld (am m) i l) * ↑(CC 1 m l a) else 0 -/ split_ifs <;> simp
lemma tt_has (m i) : C1.Has m (tt m i) := by
  by_cases l : i < cnt 1 m
  --> l : i < cnt 1 m
  · rw [tt_lo H l]; /-> ⊢ C1.Has m (∑ l ∈ range (cnt 1 m), ↑(Ld (am m) i l) • ob 1 m l) -/ exact .sum fun _ _ => (ob_has H one_lt_two _ _).smul _
  --> l : ¬i < cnt 1 m
  · rw [tt, funext (yt_eq m i)]; simp only [if_neg l]; /-> ⊢ C1.Has m (gf nB m fun x => if m % 2 = 0 ∨ gl x = 14 then { re := tr (am m) i x, im := if m < 8 then ti (am m) i x else -ti (am m) i x } else 0) -/ exact gf_has H H.f_sizes.2.2.1 _ _
lemma fam_has (w m i) : C1.Has m (fam w m i) := by
  unfold fam; split_ifs; /-> h✝¹ : w = 2;  h✝ : i % 2 = 0  ⊢ C1.Has m (ob 1 m (i / 2)) -/ exacts [ob_has H one_lt_two _ _, ((ob_has H one_lt_two _ _).add (uo_has H _ _)).smul _, tt_has H _ _]
lemma GF_inv (w) : C1.Inv (GF w) := fun j f g => by
  --> ⊢ ((GF w) ((C1.a j) f)) ((C1.a j) g) = ((GF w) f) g
  simp only [GF_apply, bF_inv w j f g, (bF_inv w).right (fam_has H w _ _), map_mul, Complex.conj_conj, mul_mul_mul_comm (ze _), ze_unit', one_mul]
lemma GJ_sp (w) {a c} (p : a < nG) (q : c < nG) (j) : GF w (gg a 0) (gg c j) = GJ w a c j := by
  have o {c m i} (q : c < nG) (l : i < fnn w m) : bF w (fam w m i) (gg c 0) = fo w c m i := by
    rw [fo_eq, if_pos l]; unfold fam bF; split_ifs with e
    --> e : w = 2;  h✝ : i % 2 = 0  ⊢ (ip (ob 1 m (i / 2))) (gg c 0) = oP m (i / 2) c
    · exact oP_sp H q _ _
    --> e : w = 2;  h✝ : ¬i % 2 = 0
    --> ⊢ (ip ((1 / 2) • (ob 1 m (i / 2) + uo m (i / 2)))) (gg c 0) = ↑(1 / 2) * (oP m (i / 2) c + oU m (i / 2) c)
    · simp [oP_sp H q, oU_sp H q, map_ofNat]; /-> ⊢ 2⁻¹ * oP m (i / 2) c + 2⁻¹ * oU m (i / 2) c = 2⁻¹ * (oP m (i / 2) c + oU m (i / 2) c) -/ ring
    --> e : ¬w = 2  ⊢ (tinv (tt m i)) (gg c 0) = oT m i c
    · exact oT_sp H q (by rwa [fnn, if_neg e] at l)
  rw [GF_apply, GJ_eq, PM_eq H w p q]; congr 1
  --> ⊢ 1 / ↑(fal w) * ↑(PM (if w = 2 then 0 else 1) a c j) = ↑(PM (if w = 2 then 0 else 1) a c j / fal w)
  · push_cast; /-> ⊢ 1 / ↑(fal w) * ↑(PM (if w = 2 then 0 else 1) a c j) = ↑(PM (if w = 2 then 0 else 1) a c j) / ↑(fal w) -/ ring
  --> ⊢ ∑ m ∈ range 14, ∑ i ∈ range (fnn w m), ↑(fw w m i) * ((starRingEnd ℂ) (((bF w) (fam w m i)) (gg a 0)) * ((bF w) (fam w m i)) (gg c j)) = LR w a c 0 + (starRingEnd ℂ) (ze (7 * j)) * LR w a c 7 + ↑(2 * ∑ m ∈ range 6, (cs ((m + 1) * j) * LR_r w a c (m + 1) + sn ((m + 1) * j) * LR_i w a c (m + 1)))
  trans ∑ m ∈ range 14, conj (ze (m * j)) * LR w a c m
  swap
  --> ⊢ ∑ m ∈ range 14, (starRingEnd ℂ) (ze (m * j)) * LR w a c m = …
  · have e (m n : ℕ) (h : m < 14 ∧ m % 7 ≠ 0 ∧ ng m = n) : conj (ze (n * j)) * LR w a c n = conj (conj (ze (m * j)) * LR w a c m) := by
      obtain ⟨l, z, rfl⟩ := h
      --> l : m < 14;  z : m % 7 ≠ 0  ⊢ (starRingEnd ℂ) (ze (ng m * j)) * LR w a c (ng m) = …
      have N : fnn w (ng m) = fnn w m := by simp only [fnn, cnt_ng _ l, tc, am_ng l]
      have F (c i) : fo w c (ng m) i = conj (fo w c m i) := by simp only [fo_eq, N, oT_oS, oP_ng l, oU_ng l z]; /-> ⊢ (if i < fnn w m then if w = 2 then if i % 2 = 0 then (starRingEnd ℂ) (oP m (i / 2) c) else ↑(1 / 2) * ((starRingEnd ℂ) (oP m (i / 2) c) + (starRingEnd ℂ) (oU m (i / 2) c)) else (starRingEnd ℂ) (oS m c i) else 0) = (starRingEnd ℂ) (if i < fnn w m then if w = 2 then if i % 2 = 0 then oP m (i / 2) c else ↑(1 / 2) * (oP m (i / 2) c + oU m (i / 2) c) else oS m c i else 0) -/ split_ifs <;> simp [map_ofNat]
      rw [ze_ng, map_mul, LR_eq, LR_eq, N, map_sum]; refine congrArg _ (sumc fun i x => ?_)
      --> i : ℕ;  x : i < fnn w m
      --> ⊢ fow w a (ng m) i * fo w c (ng m) i = (starRingEnd ℂ) (fow w a m i * fo w c m i)
      have W : fw w (ng m) i = fw w m i := by
        by_cases e : w = 2
        --> e : w = 2
        · subst e; /-> o : ∀ {c m i : ℕ}, c < nG → i < fnn 2 m → ((bF 2) (fam 2 m i)) (gg c 0) = fo 2 c m i;  N : fnn 2 (ng m) = fnn 2 m;  F : ∀ (c i : ℕ), fo 2 c (ng m) i = (starRingEnd ℂ) (fo 2 c m i);  x : i < fnn 2 m  ⊢ fw 2 (ng m) i = fw 2 m i -/ exact H.f_fw m l i x
        --> e : ¬w = 2
        · simp only [fw, if_neg e, cnt_ng _ l, fdk, td, am_ng l]
      simp [fow_eq, F, W]
    simp only [sum_range_succ, sum_range_zero, e 1 13 (by decide), e 2 12 (by decide), e 3 11 (by decide), e 4 10 (by decide), e 5 9 (by decide), e 6 8 (by decide), zero_mul, ze_zero]
    apply Complex.ext <;> simp [LR] <;> ring
  --> ⊢ … = ∑ m ∈ range 14, (starRingEnd ℂ) (ze (m * j)) * LR w a c m
  refine sumc fun m _ => ?_
  --> m : ℕ;  x✝ : m < 14
  --> ⊢ ∑ i ∈ range (fnn w m), ↑(fw w m i) * ((starRingEnd ℂ) (((bF w) (fam w m i)) (gg a 0)) * ((bF w) (fam w m i)) (gg c j)) = (starRingEnd ℂ) (ze (m * j)) * LR w a c m
  rw [LR_eq, mul_sum]; refine sumc fun i l => ?_
  --> i : ℕ;  l : i < fnn w m  ⊢ … = (starRingEnd ℂ) (ze (m * j)) * (fow w a m i * fo w c m i)
  rw [← add_zero j, ← gg_act, (bF_inv w).right (fam_has H w _ _), o p l, o q l, fow_eq, add_zero]; /-> ⊢ ↑(fw w m i) * ((starRingEnd ℂ) (fo w a m i) * ((starRingEnd ℂ) (ze (m * j)) * fo w c m i)) = (starRingEnd ℂ) (ze (m * j)) * (↑(fw w m i) * (starRingEnd ℂ) (fo w a m i) * fo w c m i) -/ ring

lemma dual {w} (W : w ≠ 2) {u} (P : Perp u) (f) : 2 * (ip f u).re ≤ k0 w u + (GF w f f).re := by
  obtain ⟨-, -, p1, p2, -⟩ := H.f_par
  --> p1 : 0 < alow;  p2 : 0 < alp
  have ap : 0 < fal w := by unfold fal; /-> ⊢ 0 < if w = 2 then 4 else if w = 0 then alp else alow -/ split_ifs <;> linarith
  let s (m i) := fal w * ip (tt m i) u - tinv (tt m i) f
  set g := ∑ m ∈ range 14, ∑ i ∈ range (tc m), s m i • tt m i with eg
  have g1 : (tinv g g).re ≤ ∑ m ∈ range 14, ∑ i ∈ range (tc m), 1 * ‖s m i‖ ^ 2 := by
    rw [eg, tinv_inv.osum fun m _ => .sum fun _ _ => (tt_has H _ _).smul _, Complex.re_sum]
    --> ⊢ ∑ i ∈ range 14, ((tinv (∑ i_1 ∈ range (tc i), s i i_1 • tt i i_1)) (∑ i_1 ∈ range (tc i), s i i_1 • tt i i_1)).re ≤ …
    refine suml fun m l => ?_
    --> m : ℕ;  l : m < 14
    --> ⊢ ((tinv (∑ i ∈ range (tc m), s m i • tt m i)) (∑ i ∈ range (tc m), s m i • tt m i)).re ≤ ∑ i ∈ range (tc m), 1 * ‖s m i‖ ^ 2
    rw [← fqf, ← qf_diag, ← sub_nonneg, ← qf_sub]
    --> ⊢ 0 ≤ qf (tc m) (fun i j => ↑(if i = j then 1 else 0) - (tinv (tt m i)) (tt m j)) (s m)
    refine (qf_emb (A := GT m) (H.f_GT m l) (s m)).trans_eq (qf_congr (fun i a j b => ?_) _)
    --> i : ℕ;  a : i < tc m;  j : ℕ;  b : j < tc m
    --> ⊢ GT m i j = ↑(if i = j then 1 else 0) - (tinv (tt m i)) (tt m j)
    rw [GT_eq, tt.eq_1 m j, gf_r tinv_inv (tt_has H _ _)]; congr 1
    --> ⊢ ∑ c ∈ range nB, yt m j c * (↑↑(gl c) * oT m i c) = ∑ c ∈ range nB, yt m j c * (↑↑(gl c) * (tinv (tt m i)) (gg c 0))
    exact sumc fun c q => by rw [oT_sp H (q.trans_le H.f_sizes.2.2.1) a]
  have g2 (F : Form Sw) (v) : (F g v).re = ∑ m ∈ range 14, ∑ i ∈ range (tc m), (conj (s m i) * F (tt m i) v).re := by
    rw [eg, map_sum F, LinearMap.sum_apply]; /-> ⊢ (∑ d ∈ range 14, (F (∑ i ∈ range (tc d), s d i • tt d i)) v).re = … -/ simp only [fsl, Complex.re_sum]
  clear_value g
  have b := bazT ((fal w : ℂ) • u) (f + g)
  --> b : 2 * ((ip (f + g)) (↑(fal w) • u)).re ≤ ((kin (↑(fal w) • u)) (↑(fal w) • u)).re + ((tinv (f + g)) (f + g)).re
  simp only [map_add, map_smul, map_smulₛₗ, LinearMap.add_apply, LinearMap.smul_apply, smul_eq_mul, Complex.conj_ofReal, Complex.re_ofReal_mul, Complex.add_re, tinv_herm.re f g, g2 _ u, g2 _ f] at b
  --> b : 2 * (fal w * (((ip f) u).re + ∑ m ∈ range 14, ∑ i ∈ range (tc m), ((starRingEnd ℂ) (s m i) * (ip (tt m i)) u).re)) ≤ fal w * (fal w * ((kin u) u).re) + (((tinv f) f).re + ∑ m ∈ range 14, ∑ i ∈ range (tc m), ((starRingEnd ℂ) (s m i) * (tinv (tt m i)) f).re + (∑ m ∈ range 14, ∑ i ∈ range (tc m), ((starRingEnd ℂ) (s m i) * (tinv (tt m i)) f).re + ((tinv g) g).re))
  have t := suml (n := 14) fun m l => suml (n := tc m) fun i a => show
      1 * ‖s m i‖ ^ 2 + 2 * (conj (s m i) * tinv (tt m i) f).re + fal w * (fdk w m i * ‖ip (tt m i) u‖ ^ 2) ≤ 2 * fal w * (conj (s m i) * ip (tt m i) u).re + fal w * (fw w m i * ‖tinv (tt m i) f‖ ^ 2) by
    simp only [s, fw, if_neg W]; split_ifs with c
    --> c : i < cnt 1 m
    --> ⊢ 1 * ‖↑(fal w) * (ip (tt m i)) u - (tinv (tt m i)) f‖ ^ 2 + 2 * ((starRingEnd ℂ) (↑(fal w) * (ip (tt m i)) u - (tinv (tt m i)) f) * (tinv (tt m i)) f).re + … ≤ 2 * fal w * ((starRingEnd ℂ) (↑(fal w) * (ip (tt m i)) u - (tinv (tt m i)) f) * (ip (tt m i)) u).re + fal w * (-1 / fal w * ‖(tinv (tt m i)) f‖ ^ 2)
    · rw [show ip (tt m i) u = 0 by rw [tt_lo H c, P.comb l]]
      --> ⊢ 1 * ‖↑(fal w) * 0 - (tinv (tt m i)) f‖ ^ 2 + 2 * ((starRingEnd ℂ) (↑(fal w) * 0 - (tinv (tt m i)) f) * (tinv (tt m i)) f).re + fal w * (fdk w m i * ‖0‖ ^ 2) ≤ 2 * fal w * ((starRingEnd ℂ) (↑(fal w) * 0 - (tinv (tt m i)) f) * 0).re + …
      simp [Complex.sq_norm, Complex.normSq_apply]; field_simp; /-> ⊢ ((tinv (tt m i)) f).re ^ 2 + ((tinv (tt m i)) f).im ^ 2 + 2 * (-((tinv (tt m i)) f).im ^ 2 + -((tinv (tt m i)) f).re ^ 2) ≤ -(((tinv (tt m i)) f).re ^ 2 + ((tinv (tt m i)) f).im ^ 2) -/ linarith
    --> c : ¬i < cnt 1 m
    --> ⊢ 1 * ‖↑(fal w) * (ip (tt m i)) u - (tinv (tt m i)) f‖ ^ 2 + 2 * ((starRingEnd ℂ) (↑(fal w) * (ip (tt m i)) u - (tinv (tt m i)) f) * (tinv (tt m i)) f).re + … ≤ 2 * fal w * ((starRingEnd ℂ) (↑(fal w) * (ip (tt m i)) u - (tinv (tt m i)) f) * (ip (tt m i)) u).re + fal w * (fdk w m i / (fal w * (fal w - fdk w m i)) * ‖(tinv (tt m i)) f‖ ^ 2)
    have dp : 0 < fal w - fdk w m i := by have := H.f_td m l i a; simp only [fal, fdk, if_neg W]; /-> this : 0 ≤ td m i ∧ td m i < alp  ⊢ 0 < (if w = 0 then alp else alow) - if w = 0 then td m i else -td m i -/ split_ifs <;> linarith
    generalize ip (tt m i) u = z; generalize tinv (tt m i) f = b
    --> z b : ℂ
    --> ⊢ 1 * ‖↑(fal w) * z - b‖ ^ 2 + 2 * ((starRingEnd ℂ) (↑(fal w) * z - b) * b).re + fal w * (fdk w m i * ‖z‖ ^ 2) ≤ 2 * fal w * ((starRingEnd ℂ) (↑(fal w) * z - b) * z).re + fal w * (… * ‖b‖ ^ 2)
    have : 0 ≤ fal w / (fal w - fdk w m i) * (((fal w - fdk w m i) * z.re - b.re) ^ 2 + ((fal w - fdk w m i) * z.im - b.im) ^ 2) := by positivity
    rw [← sub_nonneg]; refine this.trans_eq ?_
    --> ⊢ fal w / (fal w - fdk w m i) * (((fal w - fdk w m i) * z.re - b.re) ^ 2 + ((fal w - fdk w m i) * z.im - b.im) ^ 2) = … - (1 * ‖↑(fal w) * z - b‖ ^ 2 + 2 * ((starRingEnd ℂ) (↑(fal w) * z - b) * b).re + fal w * (fdk w m i * ‖z‖ ^ 2))
    simp [Complex.sq_norm, Complex.normSq_apply]; field_simp; /-> ⊢ fal w * … = fal w * (fal w - fdk w m i) * 2 * (z.re * (fal w * z.re - b.re) - z.im * (-(fal w * z.im) + b.im)) + fdk w m i * (b.re ^ 2 + b.im ^ 2) - (fal w - fdk w m i) * ((fal w * z.re - b.re) ^ 2 + (fal w * z.im - b.im) ^ 2 + 2 * (b.re * (fal w * z.re - b.re) - b.im * (-(fal w * z.im) + b.im)) + fal w * fdk w m i * (z.re ^ 2 + z.im ^ 2)) -/ ring
  --> t : ∑ i ∈ range 14, ∑ i_1 ∈ range (tc i), (1 * ‖s i i_1‖ ^ 2 + 2 * ((starRingEnd ℂ) (s i i_1) * (tinv (tt i i_1)) f).re + fal w * (fdk w i i_1 * ‖(ip (tt i i_1)) u‖ ^ 2)) ≤ ∑ i ∈ range 14, ∑ i_1 ∈ range (tc i), (2 * fal w * ((starRingEnd ℂ) (s i i_1) * (ip (tt i i_1)) u).re + fal w * (fw w i i_1 * ‖(tinv (tt i i_1)) f‖ ^ 2))
  simp only [sum_add_distrib, ← mul_sum] at t g1
  --> t : 1 * ∑ i ∈ range 14, ∑ i_1 ∈ range (tc i), ‖s i i_1‖ ^ 2 + 2 * ∑ i ∈ range 14, ∑ i_1 ∈ range (tc i), … + fal w * ∑ i ∈ range 14, ∑ i_1 ∈ range (tc i), fdk w i i_1 * ‖(ip (tt i i_1)) u‖ ^ 2 ≤ 2 * fal w * ∑ i ∈ range 14, ∑ i_1 ∈ range (tc i), … + fal w * ∑ i ∈ range 14, ∑ i_1 ∈ range (tc i), fw w i i_1 * ‖(tinv (tt i i_1)) f‖ ^ 2
  --> g1 : ((tinv g) g).re ≤ 1 * ∑ i ∈ range 14, ∑ i_1 ∈ range (tc i), ‖s i i_1‖ ^ 2
  rw [GF_apply, show (1 / fal w : ℂ) = (1 / fal w : ℝ) by simp]
  --> ⊢ 2 * ((ip f) u).re ≤ k0 w u + (↑(1 / fal w) * ((bF w) f) f + ∑ m ∈ range 14, ∑ i ∈ range (fnn w m), ↑(fw w m i) * ((starRingEnd ℂ) (((bF w) (fam w m i)) f) * ((bF w) (fam w m i)) f)).re
  simp only [k0, bF, fam, fnn, if_neg W, Complex.add_re, Complex.re_sum, Complex.re_ofReal_mul, cmul_re]
  --> ⊢ 2 * ((ip f) u).re ≤ fal w * ((kin u) u).re - ∑ m ∈ range 14, ∑ i ∈ range (tc m), fdk w m i * ‖(ip (tt m i)) u‖ ^ 2 + (1 / fal w * ((tinv f) f).re + ∑ x ∈ range 14, ∑ x_1 ∈ range (tc x), fw w x x_1 * ‖(tinv (tt x x_1)) f‖ ^ 2)
  refine le_of_mul_le_mul_left ?_ ap
  --> ⊢ fal w * (2 * ((ip f) u).re) ≤ fal w * (… + …)
  linear_combination b + t + g1 - (tinv f f).re * mul_one_div_cancel ap.ne'

lemma k0_nn {u} (P : Perp u) : 0 ≤ k0 0 u := by simpa using dual H (w := 0) (by simp) P 0

lemma crude1 {u} (P : Perp u) : (1 + eta) * ∑ A ∈ range 7, (wt kV (nuc A) u u).re + lam * (ip u u).re + eps * (kin u u).re + k0 0 u ≤ (kin u u).re := by
  let e (m a) := C1.blo 14 m (gg (nR + a) 0)
  have eh (m a) : C1.Has m (e m a) := Cyc.has_blo (C1_14 _) (by omega)
  let r (a) := fbd (a / 2) / gm (ge (nR + a)) / 14
  let y (m a) := (r a : ℂ) * ip (e m a) u
  have d := dual H (w := 1) (by simp) P (∑ m ∈ range 14, ∑ a ∈ range (2 * nH), y m a • e m a)
  --> d : 2 * ((ip (∑ m ∈ range 14, ∑ a ∈ range (2 * nH), y m a • e m a)) u).re ≤ k0 1 u + (((GF 1) (∑ m ∈ range 14, ∑ a ∈ range (2 * nH), y m a • e m a)) (∑ m ∈ range 14, ∑ a ∈ range (2 * nH), y m a • e m a)).re
  rw [(GF_inv H 1).osum fun m _ => .sum fun _ _ => (eh _ _).smul _, map_sum ip, LinearMap.sum_apply, Complex.re_sum, Complex.re_sum] at d
  --> d : 2 * ∑ i ∈ range 14, ((ip (∑ a ∈ range (2 * nH), y i a • e i a)) u).re ≤ k0 1 u + ∑ i ∈ range 14, (((GF 1) (∑ i_1 ∈ range (2 * nH), y i i_1 • e i i_1)) (∑ i_1 ∈ range (2 * nH), y i i_1 • e i i_1)).re
  have a1 (m) : (ip (∑ a ∈ range (2 * nH), y m a • e m a) u).re = ∑ a ∈ range (2 * nH), r a * ‖ip (e m a) u‖ ^ 2 := by
    simp only [fsl, y, map_mul, Complex.conj_ofReal, mul_assoc, Complex.re_sum, Complex.re_ofReal_mul, cmul_re]
  have a2 (m) (l : m < 14) : qf (2 * nH) (fun a c => GF 1 (e m a) (e m c)) (y m) ≤ ∑ a ∈ range (2 * nH), r a * ‖ip (e m a) u‖ ^ 2 := by
    have sz := H.f_sizes.1
    --> sz : nR + 2 * nH ≤ nG
    have := qf_emb (A := FH m) (H.f_FH m l) (y m)
    --> this : 0 ≤ qf (2 * nH) (FH m) (y m)
    rw [qf_congr (B := fun a c => ((if a = c then gm (ge (nR + a)) / fbd (a / 2) else 0 : ℝ) : ℂ) - (1 / 14 : ℝ) * GF 1 (e m a) (e m c)) fun a p c q => by
      --> a : ℕ;  p : a < 2 * nH;  c : ℕ;  q : c < 2 * nH
      --> ⊢ FH m a c = ↑(if a = c then gm (ge (nR + a)) / fbd (a / 2) else 0) - ↑(1 / 14) * ((GF 1) (e m a)) (e m c)
      rw [FH_eq, gmf_eq, (GF_inv H 1).lblo (eh m c)]
      --> ⊢ … - ∑ j ∈ range 14, ze (m * j) * GJ 1 (nR + a) (nR + c) j = ↑(if a = c then gm (ge (nR + a)) / fbd (a / 2) else 0) - ↑(1 / 14) * (↑14 * ((GF 1) (gg (nR + a) 0)) (e m c))
      simp [e, Cyc.blo, gg_act, GJ_sp H 1 (by omega : nR + a < nG) (by omega : nR + c < nG)], qf_sub, qf_mul, qf_diag] at this
    --> this : 0 ≤ ∑ i ∈ range (2 * nH), gm (ge (nR + i)) / fbd (i / 2) * ‖y m i‖ ^ 2 - 1 / 14 * qf (2 * nH) (fun a c => ((GF 1) (e m a)) (e m c)) (y m)
    refine le_trans (b := 14 * ∑ a ∈ range (2 * nH), gm (ge (nR + a)) / fbd (a / 2) * ‖y m a‖ ^ 2) (by linarith) (le_of_eq ?_)
    --> ⊢ 14 * ∑ a ∈ range (2 * nH), gm (ge (nR + a)) / fbd (a / 2) * ‖y m a‖ ^ 2 = …
    rw [mul_sum]; refine sumc fun a p => ?_
    --> a : ℕ;  p : a < 2 * nH
    --> ⊢ 14 * (gm (ge (nR + a)) / fbd (a / 2) * ‖y m a‖ ^ 2) = r a * ‖(ip (e m a)) u‖ ^ 2
    have := gm_pos (gpos H (by omega : nR + a < nG)); have := (H.f_mirror (a / 2) (by omega)).1
    --> this✝ : 0 < gm (ge (nR + a));  this : 0 < fbd (a / 2)
    simp only [y, norm_mul, mul_pow, Complex.norm_real, Real.norm_eq_abs, sq_abs, r]; /-> ⊢ 14 * (gm (ge (nR + a)) / fbd (a / 2) * ((fbd (a / 2) / gm (ge (nR + a)) / 14) ^ 2 * ‖(ip (e m a)) u‖ ^ 2)) = fbd (a / 2) / gm (ge (nR + a)) / 14 * ‖(ip (e m a)) u‖ ^ 2 -/ field_simp
  have a3 : ∑ m ∈ range 14, ∑ a ∈ range (2 * nH), r a * ‖ip (e m a) u‖ ^ 2 = ∑ a ∈ range (2 * nH), ∑ j ∈ range 14, fbd (a / 2) * (‖ip (gg (nR + a) j) u‖ ^ 2 / gm (ge (nR + a))) := by
    refine sum_comm.trans (sumc fun a _ => ?_)
    --> a : ℕ;  x✝ : a < 2 * nH  ⊢ ∑ x ∈ range 14, r a * ‖(ip (e x a)) u‖ ^ 2 = …
    simp only [← mul_sum, e, Cyc.blo, fsl, parseval, gg_act, add_zero, ← sum_div, r]; /-> ⊢ fbd (a / 2) / gm (ge (nR + a)) / 14 * (14 * ∑ j ∈ range 14, ‖(ip (gg (nR + a) j)) u‖ ^ 2) = fbd (a / 2) * ((∑ j ∈ range 14, ‖(ip (gg (nR + a) j)) u‖ ^ 2) / gm (ge (nR + a))) -/ ring
  simp only [a1, ← fqf] at d
  --> d : 2 * ∑ x ∈ range 14, ∑ a ∈ range (2 * nH), r a * ‖(ip (e x a)) u‖ ^ 2 ≤ k0 1 u + ∑ x ∈ range 14, qf (2 * nH) (fun i j => ((GF 1) (e x i)) (e x j)) (y x)
  have k : k0 1 u + k0 0 u = (1 - aloc - eps) * (kin u u).re := by simp [k0, fal, fdk, alp]; /-> ⊢ alow * ((kin u) u).re + (1 - aloc - eps - alow) * ((kin u) u).re = (1 - aloc - eps) * ((kin u) u).re -/ ring
  linarith [suml a2, loc_ineq H u]

omit H
def fv (c : ℕ → ℂ) : Sw := ∑ n ∈ range nV, c n • gg (fa n) (fj n)
def VV : Form Sw := ∑ A ∈ range 7, wt kV (nuc A)
lemma VV_apply (f g) : VV f g = ∑ A ∈ range 7, wt kV (nuc A) f g := by simp [VV]
lemma VV_herm : Herm VV := fun f g => by simp [VV_apply, wt_herm _ _ f g]
lemma slack {F : Form Sw} (h : Herm F) {g c} (b : ∀ v, 2 * (ip g v).re ≤ (F v v).re + c) {e : ℝ} (p : 0 < e) (u w) :
    2 / e * (ip g u).re + 2 * (ip g w).re ≤ 1 / e * (F u u).re + 2 * (F u w).re + e * (F w w).re + 1 / e * c := by
  have := b (u + (e : ℂ) • w)
  --> this : 2 * ((ip g) (u + ↑e • w)).re ≤ ((F (u + ↑e • w)) (u + ↑e • w)).re + c
  simp [h.re w u, -Complex.coe_smul] at this
  --> this : 2 * (((ip g) u).re + e * ((ip g) w).re) ≤ ((F u) u).re + e * ((F u) w).re + e * (((F u) w).re + e * ((F w) w).re) + c
  field_simp; /-> ⊢ 2 * (((ip g) u).re + e * ((ip g) w).re) ≤ ((F u) u).re + 2 * e * ((F u) w).re + e ^ 2 * ((F w) w).re + c -/ linarith
include H
lemma fv_form {F : Form Sw} (h : Herm F) {t} (e : ∀ n l, fa n < nG → fa l < nG → F (gg (fa n) (fj n)) (gg (fa l) (fj l)) = ML_raw t n l) (c d) :
    F (fv c) (fv d) = ∑ n ∈ range nV, conj (c n) * ∑ l ∈ range nV, d l * MS t n l := by
  refine (fsl ..).trans (sumc fun n a => congrArg _ ((fsr ..).trans (sumc fun l b => congrArg _ ?_)))
  --> n : ℕ;  a : n < nV;  l : ℕ;  b : l < nV  ⊢ (F (gg (fa n) (fj n))) (gg (fa l) (fj l)) = ↑(MS t n l)
  rw [MS, ML_pg, ML_pg]; split_ifs
  --> h✝ : l ≤ n  ⊢ (F (gg (fa n) (fj n))) (gg (fa l) (fj l)) = ↑(ML_raw t n l)
  · exact e n l (H.f_flat0.2 n a) (H.f_flat0.2 l b)
  --> h✝ : ¬l ≤ n  ⊢ (F (gg (fa n) (fj n))) (gg (fa l) (fj l)) = ↑(ML_raw t l n)
  · rw [← h, e l n (H.f_flat0.2 l b) (H.f_flat0.2 n a), Complex.conj_ofReal]
lemma fv_gf (m) (y : ℕ → ℂ) : fv (fun n => if n < nU then y (fa n) * ze (m * fj n) else 0) = gf nR m y := by
  simp only [fv, ite_smul, zero_smul, sum_lt H.f_flat0.1, gf, eo, smul_sum, smul_smul]
  --> ⊢ ∑ i ∈ range nU, (y (fa i) * ze (m * fj i)) • gg (fa i) (fj i) = ∑ a ∈ range nR, ∑ x ∈ range (gl a), (y a * ze (m * x)) • gg a x
  exact sum_bij2 H.f_flat1 H.f_flat2 fun a j => (y a * ze (m * j)) • gg a j

lemma one_body (u : Sw) : lam * (ip u u).re + qf (MM 1) (fun p q => (ht p q - if p = q then lam else 0 : ℝ)) (fun p => ip (ph 1 p) u) + k0 0 (Qp u) ≤ (h1 u u).re := by
  have P := Qp_perp H u
  --> P : Perp (Qp u)
  have eu := (sub_eq_iff_eq_add'.1 (Qp_apply u).symm)
  --> eu : u = ∑ p ∈ range (MM 1), (ip (ph 1 p)) u • uu p + Qp u
  generalize Qp u = w at P eu
  --> w : Sw;  P : Perp w;  eu : u = ∑ p ∈ range (MM 1), (ip (ph 1 p)) u • uu p + w
  --> ⊢ … + k0 0 w ≤ ((h1 u) u).re
  set c := fun p => ip (ph 1 p) u
  --> ⊢ lam * ((ip u) u).re + qf (MM 1) (fun p q => ↑(ht p q - if p = q then lam else 0)) c + k0 0 w ≤ ((h1 u) u).re
  change u = ∑ p ∈ range (MM 1), c p • uu p + w at eu
  clear_value c
  have u1 (p) : uu p = fv (cu p) := by rw [funext (cu_eq p), fv_gf H]; /-> ⊢ uu p = gf nR (mom 1 p) (yu (mom 1 p) (loc 1 p)) -/ rfl
  let fA (A p) := ∑ s ∈ range 2, hy s • fv fun n => fd A (hp s p) n
  have f1 (p) : fv (cf p) = ∑ A ∈ range 7, fA A p := by
    simp only [fA, fv, cf_eq, sum_smul, smul_sum, smul_smul]; /-> ⊢ ∑ x ∈ range nV, ∑ x_1 ∈ range 7, ∑ i ∈ range 2, (hy i * ↑(fd x_1 (hp i p) x)) • gg (fa x) (fj x) = ∑ x ∈ range 7, ∑ x_1 ∈ range 2, ∑ x_2 ∈ range nV, (hy x_1 * ↑(fd x (hp x_1 p) x_2)) • gg (fa x_2) (fj x_2) -/ exact sum_comm.trans (sumc fun _ _ => sum_comm)
  have g1 (p) (l : p < MM 1) : ip (fv (cg p)) w = ip (fv (cf p)) w + lam * ip (uu p) w := by
    have : fv (cg p) = fv (cf p) + (lam : ℂ) • uu p + ∑ l ∈ range (cnt 1 (mom 1 p)), (pd p l : ℂ) • ob 1 (mom 1 p) l := by
      rw [← gf_ob (ns_le H _), ← fv_gf H, u1]; simp only [fv, smul_sum, smul_smul, ← sum_add_distrib, ← add_smul]
      --> ⊢ ∑ n ∈ range nV, cg p n • gg (fa n) (fj n) = ∑ x ∈ range nV, (cf p x + ↑lam * cu p x + if x < nU then (if fa x < ns 1 (mom 1 p) then ∑ l ∈ range (cnt 1 (mom 1 p)), ↑(pd p l) * ↑(CC 1 (mom 1 p) l (fa x)) else 0) * ze (mom 1 p * fj x) else 0) • gg (fa x) (fj x)
      refine sumc fun n _ => ?_
      --> n : ℕ;  x✝ : n < nV
      --> ⊢ cg p n • gg (fa n) (fj n) = (cf p n + ↑lam * cu p n + if n < nU then (if fa n < ns 1 (mom 1 p) then ∑ l ∈ range (cnt 1 (mom 1 p)), ↑(pd p l) * ↑(CC 1 (mom 1 p) l (fa n)) else 0) * ze (mom 1 p * fj n) else 0) • gg (fa n) (fj n)
      rw [cg_eq]; congr 2; /-> ⊢ (if n < nU then ↑(if fa n < ns 1 (mom 1 p) then ∑ l ∈ range (cnt 1 (mom 1 p)), pd p l * CC 1 (mom 1 p) l (fa n) else 0) * ze (mom 1 p * fj n) else 0) = … -/ split_ifs <;> simp
    rw [this, map_add, LinearMap.add_apply, P.comb (H.f_orb1 1 one_lt_two p l).1]; /-> ⊢ (ip (fv (cf p) + ↑lam • uu p)) w + 0 = (ip (fv (cf p))) w + ↑lam * (ip (uu p)) w -/ simp [-Complex.coe_smul]
  have m1 (t n q) : ∑ l ∈ range nV, cu q l * MS (if t = 0 then 0 else t + 1) n l = MU t n q := by
    rw [MU_eq, ← sum_lt H.f_flat0.1]; /-> ⊢ … = ∑ i ∈ range nV, if i < nU then cu q i * ↑(MS (if t = 0 then 0 else t + 1) n i) else 0 -/ exact sumc fun l _ => by by_cases h : l < nU <;> simp [h, cu_eq]
  have s0 (d q) : ip (fv d) (uu q) = ∑ n ∈ range nV, conj (d n) * MU 0 n q := by
    simp only [← m1, u1]; /-> ⊢ (ip (fv d)) (fv (cu q)) = ∑ x ∈ range nV, (starRingEnd ℂ) (d x) * ∑ x_1 ∈ range nV, cu q x_1 * ↑(MS (if True then 0 else 0 + 1) x x_1) -/ exact fv_form H ip_herm (t := 0) (fun n l a b => one0 H a b _ _) _ _
  have s1 (d q) : kin (fv d) (uu q) = ∑ n ∈ range nV, conj (d n) * MU 1 n q := by
    simp only [← m1, u1]; /-> ⊢ (kin (fv d)) (fv (cu q)) = ∑ x ∈ range nV, (starRingEnd ℂ) (d x) * ∑ l ∈ range nV, cu q l * ↑(MS (if 1 = 0 then 0 else 1 + 1) x l) -/ exact fv_form H kin_herm (t := 2) (fun n l a b => one2 H a b _ _) _ _
  have s2 (d q) : VV (fv d) (uu q) = ∑ n ∈ range nV, conj (d n) * MU 2 n q := by
    simp only [← m1, u1]; refine fv_form H VV_herm (t := 3) (fun n l a b => ?_) _ _
    --> n l : ℕ;  a : fa n < nG;  b : fa l < nG
    --> ⊢ (VV (gg (fa n) (fj n))) (gg (fa l) (fj l)) = ↑(ML_raw 3 n l)
    simp [VV_apply, ML_raw]; /-> ⊢ ∑ A ∈ range 7, ((wt kV (nuc A)) (gg (fa n) (fj n))) (gg (fa l) (fj l)) = ∑ i ∈ range 7, ↑(nuk 0 i (fa n) (fj n) (fa l) (fj l)) -/ exact sumc fun A r => nuk_eq H 0 r a b _ _
  have s3 (p q) : tinv (fv (cg p)) (fv (cg q)) = ∑ n ∈ range nV, conj (cg p n) * MG n q := by
    simp only [MG_eq]; /-> ⊢ (tinv (fv (cg p))) (fv (cg q)) = ∑ x ∈ range nV, (starRingEnd ℂ) (cg p x) * ∑ l ∈ range nV, cg q l * ↑(MS 1 x l) -/ exact fv_form H tinv_herm (t := 1) (fun n l a b => one1 H a b _ _) _ _
  have s4 (p q) : (RF p q : ℂ) = ∑ A ∈ range 7, wt kR (nuc A) (fv fun n => fd A p n) (fv fun n => fd A q n) := by
    rw [RF, Complex.ofReal_sum]; refine sumc fun A r => ?_
    --> A : ℕ;  r : A < 7
    --> ⊢ ↑(∑ n ∈ range nV, fd A p n * MF A n q) = ((wt kR (nuc A)) (fv fun n => ↑(fd A p n))) (fv fun n => ↑(fd A q n))
    rw [fv_form H (wt_herm _ _) (t := A + 4) fun n l a b => by rw [ML_raw, if_neg (by omega), if_neg (by omega)]; exact nuk_eq H 1 r a b _ _]; /-> ⊢ … = ∑ n ∈ range nV, (starRingEnd ℂ) ↑(fd A p n) * ∑ l ∈ range nV, ↑(fd A q l) * ↑(MS (A + 4) n l) -/ simp [MF]
  have s5 (p q) : ∑ A ∈ range 7, wt kR (nuc A) (fA A p) (fA A q) = ∑ t ∈ range 2, ∑ s ∈ range 2, hy t * (conj (hy s) * RF (hp s p) (hp t q)) := by
    simp only [fA, fsr]; simp only [fsl, s4, mul_sum]; /-> ⊢ ∑ x ∈ range 7, ∑ x_1 ∈ range 2, ∑ i ∈ range 2, hy x_1 * ((starRingEnd ℂ) (hy i) * ((wt kR (nuc x)) (fv fun n => ↑(fd x (hp i p) n))) (fv fun n => ↑(fd x (hp x_1 q) n))) = ∑ x ∈ range 2, ∑ x_1 ∈ range 2, ∑ i ∈ range 7, hy x * ((starRingEnd ℂ) (hy x_1) * ((wt kR (nuc i)) (fv fun n => ↑(fd i (hp x_1 p) n))) (fv fun n => ↑(fd i (hp x q) n))) -/ exact sum_comm.trans (sumc fun _ _ => sum_comm)
  have Q := qf_emb (A := HM) H.f_HM c
  --> Q : 0 ≤ qf (MM 1) HM c
  rw [qf_congr (B := fun p q => ((1 - 1 / eps : ℝ) * kin (uu p) (uu q) - (1 + 1 / eta : ℝ) * VV (uu p) (uu q) - lam * ip (uu p) (uu q)) +
      ((2 / eps : ℝ) * ip (fv (cg p)) (uu q) + (2 / eta : ℝ) * ip (fv (cf p)) (uu q)) - (1 / eps : ℝ) * tinv (fv (cg p)) (fv (cg q)) -
      (1 / eta : ℝ) * ∑ A ∈ range 7, wt kR (nuc A) (fA A p) (fA A q) - (ht p q - if p = q then lam else 0 : ℝ)) fun p _ q _ => by
    --> p : ℕ;  x✝¹ : p < MM 1;  q : ℕ;  x✝ : q < MM 1
    --> ⊢ HM p q = ↑(1 - 1 / eps) * (kin (uu p)) (uu q) - ↑(1 + 1 / eta) * (VV (uu p)) (uu q) - ↑lam * (ip (uu p)) (uu q) + (↑(2 / eps) * (ip (fv (cg p))) (uu q) + ↑(2 / eta) * (ip (fv (cf p))) (uu q)) - ↑(1 / eps) * (tinv (fv (cg p))) (fv (cg q)) - ↑(1 / eta) * ∑ A ∈ range 7, ((wt kR (nuc A)) (fA A p)) (fA A q) - …
    rw [HM_eq, s5, s3, u1 p, s0, s0, s0, s1, s2]; congr 4
    --> ⊢ ∑ n ∈ range nV, (starRingEnd ℂ) (cu p n) * MH q n = ↑(1 - 1 / eps) * ∑ n ∈ range nV, (starRingEnd ℂ) (cu p n) * MU 1 n q - ↑(1 + 1 / eta) * ∑ n ∈ range nV, (starRingEnd ℂ) (cu p n) * MU 2 n q - ↑lam * ∑ n ∈ range nV, (starRingEnd ℂ) (cu p n) * MU 0 n q
    · simp only [mul_sum, ← sum_sub_distrib]; /-> ⊢ … = ∑ x ∈ range nV, (↑(1 - 1 / eps) * ((starRingEnd ℂ) (cu p x) * MU 1 x q) - ↑(1 + 1 / eta) * ((starRingEnd ℂ) (cu p x) * MU 2 x q) - ↑lam * ((starRingEnd ℂ) (cu p x) * MU 0 x q)) -/ exact sumc fun n _ => by rw [MH_eq]; /-> n : ℕ;  x✝ : n < nV  ⊢ (starRingEnd ℂ) (cu p n) * (↑(1 - 1 / eps) * MU 1 n q - ↑(1 + 1 / eta) * MU 2 n q - ↑lam * MU 0 n q) = ↑(1 - 1 / eps) * ((starRingEnd ℂ) (cu p n) * MU 1 n q) - ↑(1 + 1 / eta) * ((starRingEnd ℂ) (cu p n) * MU 2 n q) - ↑lam * ((starRingEnd ℂ) (cu p n) * MU 0 n q) -/ ring
    --> ⊢ ∑ n ∈ range nV, (starRingEnd ℂ) (ch p n) * MU 0 n q = ↑(2 / eps) * ∑ n ∈ range nV, (starRingEnd ℂ) (cg p n) * MU 0 n q + ↑(2 / eta) * ∑ n ∈ range nV, (starRingEnd ℂ) (cf p n) * MU 0 n q
    · simp only [mul_sum, ← sum_add_distrib]; exact sumc fun n _ => by simp only [ch_eq, map_add, map_mul, Complex.conj_ofReal]; ring] at Q
  --> Q : 0 ≤ qf (MM 1) (fun p q => ↑(1 - 1 / eps) * (kin (uu p)) (uu q) - ↑(1 + 1 / eta) * (VV (uu p)) (uu q) - ↑lam * (ip (uu p)) (uu q) + (↑(2 / eps) * (ip (fv (cg p))) (uu q) + ↑(2 / eta) * (ip (fv (cf p))) (uu q)) - ↑(1 / eps) * (tinv (fv (cg p))) (fv (cg q)) - ↑(1 / eta) * ∑ A ∈ range 7, ((wt kR (nuc A)) (fA A p)) (fA A q) - ↑(ht p q - if p = q then lam else 0)) c
  have s6 : qf (MM 1) (fun p q => ∑ A ∈ range 7, wt kR (nuc A) (fA A p) (fA A q)) c = ∑ A ∈ range 7, qf (MM 1) (fun p q => wt kR (nuc A) (fA A p) (fA A q)) c := by
    simp only [sum_range_succ, sum_range_zero, zero_add, qf_add]
  simp only [qf_sub, qf_add, qf_mul, s6, fqf] at Q
  have f2 : ∑ p ∈ range (MM 1), c p • fv (cf p) = ∑ A ∈ range 7, ∑ p ∈ range (MM 1), c p • fA A p := by simp only [f1, smul_sum]; /-> ⊢ ∑ x ∈ range (MM 1), ∑ x_1 ∈ range 7, c x • fA x_1 x = ∑ A ∈ range 7, ∑ p ∈ range (MM 1), c p • fA A p -/ exact sum_comm
  have g2 : ip (∑ p ∈ range (MM 1), c p • fv (cg p)) w = ip (∑ p ∈ range (MM 1), c p • fv (cf p)) w + lam * ip (∑ p ∈ range (MM 1), c p • uu p) w := by
    simp only [fsl, mul_sum, ← sum_add_distrib]; /-> ⊢ ∑ i ∈ range (MM 1), (starRingEnd ℂ) (c i) * (ip (fv (cg i))) w = ∑ x ∈ range (MM 1), ((starRingEnd ℂ) (c x) * (ip (fv (cf x))) w + ↑lam * ((starRingEnd ℂ) (c x) * (ip (uu x)) w)) -/ exact sumc fun p l => by rw [g1 p l]; /-> p : ℕ;  l : p < MM 1  ⊢ (starRingEnd ℂ) (c p) * ((ip (fv (cf p))) w + ↑lam * (ip (uu p)) w) = (starRingEnd ℂ) (c p) * (ip (fv (cf p))) w + ↑lam * ((starRingEnd ℂ) (c p) * (ip (uu p)) w) -/ ring
  generalize ∑ p ∈ range (MM 1), c p • uu p = U at Q g2 eu
  --> U : Sw
  --> g2 : (ip (∑ p ∈ range (MM 1), c p • fv (cg p))) w = (ip (∑ p ∈ range (MM 1), c p • fv (cf p))) w + ↑lam * (ip U) w
  --> eu : u = U + w
  generalize ∑ p ∈ range (MM 1), c p • fv (cg p) = g at Q g2
  --> g : Sw
  --> Q : 0 ≤ (1 - 1 / eps) * ((kin U) U).re - (1 + 1 / eta) * ((VV U) U).re - lam * ((ip U) U).re + (2 / eps * ((ip g) U).re + 2 / eta * ((ip (∑ i ∈ range (MM 1), c i • fv (cf i))) U).re) - 1 / eps * ((tinv g) g).re - 1 / eta * ∑ x ∈ range 7, (((wt kR (nuc x)) (∑ i ∈ range (MM 1), c i • fA x i)) (∑ i ∈ range (MM 1), c i • fA x i)).re - qf (MM 1) (fun i j => ↑(ht i j - if i = j then lam else 0)) c
  --> g2 : (ip g) w = (ip (∑ p ∈ range (MM 1), c p • fv (cf p))) w + ↑lam * (ip U) w
  generalize ∑ p ∈ range (MM 1), c p • fv (cf p) = f at Q g2 f2
  --> f : Sw
  --> Q : 0 ≤ … + (2 / eps * ((ip g) U).re + 2 / eta * ((ip f) U).re) - 1 / eps * ((tinv g) g).re - … - …
  --> g2 : (ip g) w = (ip f) w + ↑lam * (ip U) w;  f2 : f = ∑ A ∈ range 7, ∑ p ∈ range (MM 1), c p • fA A p
  have f3 (v) : ∑ A ∈ range 7, ip (∑ p ∈ range (MM 1), c p • fA A p) v = ip f v := by rw [f2, map_sum ip, LinearMap.sum_apply]
  have a1 := slack kin_herm (fun v => bazT v g) H.f_par.2.1 U w
  --> a1 : 2 / eps * ((ip g) U).re + 2 * ((ip g) w).re ≤ 1 / eps * ((kin U) U).re + 2 * ((kin U) w).re + eps * ((kin w) w).re + 1 / eps * ((tinv g) g).re
  have a2 := suml (n := 7) fun A _ => slack (wt_herm kV (nuc A)) (fun v => baz1 _ v (∑ p ∈ range (MM 1), c p • fA A p)) H.f_par.1 U (-w)
  --> a2 : ∑ i ∈ range 7, (2 / eta * ((ip (∑ p ∈ range (MM 1), c p • fA i p)) U).re + 2 * ((ip (∑ p ∈ range (MM 1), c p • fA i p)) (-w)).re) ≤ ∑ i ∈ range 7, (1 / eta * (((wt kV (nuc i)) U) U).re + 2 * (((wt kV (nuc i)) U) (-w)).re + eta * (((wt kV (nuc i)) (-w)) (-w)).re + 1 / eta * (((wt kR (nuc i)) (∑ p ∈ range (MM 1), c p • fA i p)) (∑ p ∈ range (MM 1), c p • fA i p)).re)
  have a3 := crude1 H P
  --> a3 : (1 + eta) * ∑ A ∈ range 7, (((wt kV (nuc A)) w) w).re + lam * ((ip w) w).re + eps * ((kin w) w).re + k0 0 w ≤ ((kin w) w).re
  simp only [sum_add_distrib, ← mul_sum, ← Complex.re_sum, ← VV_apply, f3] at a2 a3 Q
  --> a2 : 2 / eta * ((ip f) U).re + 2 * ((ip f) (-w)).re ≤ 1 / eta * ((VV U) U).re + 2 * ((VV U) (-w)).re + eta * ((VV (-w)) (-w)).re + 1 / eta * (∑ i ∈ range 7, … (∑ p ∈ range (MM 1), c p • fA i p)).re
  --> a3 : (1 + eta) * ((VV w) w).re + lam * ((ip w) w).re + eps * ((kin w) w).re + k0 0 w ≤ ((kin w) w).re
  --> Q : 0 ≤ … - 1 / eta * (∑ i ∈ range 7, ((wt kR (nuc i)) (∑ i_1 ∈ range (MM 1), c i_1 • fA i i_1)) (∑ i_1 ∈ range (MM 1), c i_1 • fA i i_1)).re - …
  simp only [map_neg, LinearMap.neg_apply, neg_neg, Complex.neg_re] at a2
  --> a2 : 2 / eta * ((ip f) U).re + 2 * -((ip f) w).re ≤ 1 / eta * ((VV U) U).re + 2 * -((VV U) w).re + eta * ((VV w) w).re + …
  have a4 := congrArg Complex.re g2
  --> a4 : ((ip g) w).re = ((ip f) w + ↑lam * (ip U) w).re
  rw [h1_apply, ← VV_apply, eu]
  --> ⊢ lam * ((ip (U + w)) (U + w)).re + … + k0 0 w ≤ ((kin (U + w)) (U + w) - (VV (U + w)) (U + w)).re
  simp only [map_add, LinearMap.add_apply, Complex.add_re, Complex.sub_re, Complex.re_ofReal_mul, ip_herm.re w U, kin_herm.re w U, VV_herm.re w U] at a4 ⊢
  --> a4 : ((ip g) w).re = ((ip f) w).re + lam * ((ip U) w).re
  --> ⊢ lam * (((ip U) U).re + ((ip U) w).re + (((ip U) w).re + ((ip w) w).re)) + … + k0 0 w ≤ ((kin U) U).re + ((kin U) w).re + (((kin U) w).re + ((kin w) w).re) - (((VV U) U).re + ((VV U) w).re + (((VV U) w).re + ((VV w) w).re))
  linarith
end

/-! ## The two-electron lower bound -/
noncomputable section
set_option maxHeartbeats 1000000
open MeasureTheory Finset ComplexConjugate
open scoped TensorProduct Real
open Numerics
attribute [-simp] Complex.coe_smul

def tform (F G : Form Sw) : Form Tw := (TensorProduct.lift <| TensorProduct.mapBilinear (.id ℂ) Sw Sw ℂ ℂ).compr₂ (LinearMap.mul' ℂ ℂ) ∘ₛₗ TensorProduct.map F G
@[simp] lemma tform_tmul (F G) (a b c d : Sw) : tform F G (a ⊗ₜ b) (c ⊗ₜ d) = F a c * G b d := rfl
def CF : Form Tw := tform (GF 0) (GF 2) + tform (GF 2) (GF 0)
def swp : Tw →ₗ[ℂ] Tw := (TensorProduct.comm ℂ Sw Sw).toLinearMap
@[simp] lemma swp_tmul (a b : Sw) : swp (a ⊗ₜ b) = b ⊗ₜ a := rfl
lemma w2_swp (k) : ∀ s t, w2 k (swp s) (swp t) = w2 k s t := tw_ext (by simp) fun _ _ _ _ => by simp only [swp_tmul, w2_tmul]; /-> ⊢ B4 k (cj x✝²) x✝ (cj x✝³) x✝¹ = B4 k (cj x✝³) x✝¹ (cj x✝²) x✝ -/ exact B4_sw ..
def zq (h : Sw) : Tw →ₗ[ℂ] Sw := TensorProduct.lift ((ip h).smulRight (LinearMap.id : Sw →ₗ[ℂ] Sw)).flip
@[simp] lemma zq_tmul (h a b : Sw) : zq h (a ⊗ₜ b) = ip h b • a := rfl
lemma zq_ip (h z w) : ip (zq h z) w = w2 kS z (w ⊗ₜ h) := by
  induction z using TensorProduct.induction_on <;> simp_all [w2S_tmul, ip_herm _ _, mul_comm]
def hh (f : Sw) : Sw := f - (1 / 2 : ℂ) • Qp f
def th (q : ℕ) : ℝ := if q < nL then 1 / 4 else 1
def kv (N : ℕ) (o : ℕ → Sw) (v : ℕ → ℂ) : ℝ := k0 0 (Qp (∑ p ∈ range N, v p • o p))
structure Extn (N : ℕ) (o : ℕ → Sw) : Prop where
  le : MM 1 ≤ N
  eq : ∀ p < MM 1, o p = ph 1 p
  on : ON N o
lemma Extn.Q {N o} (E : Extn N o) {p} (l : p < N) : Qp (o p) = o p - if p < MM 1 then uu p else 0 := by
  rw [Qp_apply, sumc fun q a => by rw [← E.eq q a, E.on q (a.trans_le E.le) p l]]; /-> ⊢ o p - ∑ i ∈ range (MM 1), (if i = p then 1 else 0) • uu i = o p - if p < MM 1 then uu p else 0 -/ simp
def PE (m e : ℕ) : Tw := ph 1 (pp 1 m e) ⊗ₜ ph 1 (pq 1 m e)
def UE (m e : ℕ) : Tw := uu (pp 1 m e) ⊗ₜ uu (pq 1 m e)
def tz (z : ℕ) : Tw := gg (ga z 0) 0 ⊗ₜ gg (ga z 1) 0 + (sg (zty z) : ℂ) • (gg (ga z 1) 0 ⊗ₜ gg (ga z 0) 0)
def z0 (m k : ℕ) : Tw := ∑ z ∈ range nZ, yy m k z • tz z
def zk (m k : ℕ) : Tw := C2.blo 14 m (z0 m k)
lemma blo_has (m v) : C2.Has m (C2.blo 14 m v) := Cyc.has_blo (C2_14 _) (by omega)
lemma yy_ite (m k z) (x : ℂ) : (if zty z = kty m k then yy m k z * x else 0) = yy m k z * x := by rw [yy_eq]; /-> ⊢ (if zty z = kty m k then (if zty z = kty m k then { re := yr (am m) k z, im := if m < 8 then yi (am m) k z else -yi (am m) k z } else 0) * x else 0) = (if zty z = kty m k then { re := yr (am m) k z, im := if m < 8 then yi (am m) k z else -yi (am m) k z } else 0) * x -/ split_ifs <;> simp
lemma yy_sg (m k z) : yy m k z * sg (zty z) = yy m k z * sg (kty m k) := by
  by_cases h : zty z = kty m k <;> simp [yy_eq, h]
lemma z0_swp (m k) : swp (z0 m k) = (sg (kty m k) : ℂ) • z0 m k := by
  simp only [z0, map_sum, smul_sum, map_smul, smul_smul]; refine sumc fun z _ => ?_
  --> z : ℕ;  x✝ : z < nZ  ⊢ yy m k z • swp (tz z) = (↑(sg (kty m k)) * yy m k z) • tz z
  rw [mul_comm, ← yy_sg, mul_smul]; congr 1
  --> ⊢ swp (tz z) = ↑(sg (zty z)) • tz z
  unfold tz sg; /-> ⊢ swp (gg (ga z 0) 0 ⊗ₜ[ℂ] gg (ga z 1) 0 + ↑(if zty z = 0 then 1 else -1) • gg (ga z 1) 0 ⊗ₜ[ℂ] gg (ga z 0) 0) = ↑(if zty z = 0 then 1 else -1) • (gg (ga z 0) 0 ⊗ₜ[ℂ] gg (ga z 1) 0 + ↑(if zty z = 0 then 1 else -1) • gg (ga z 1) 0 ⊗ₜ[ℂ] gg (ga z 0) 0) -/ split_ifs <;> simp <;> abel

lemma bl_le (n k : ℕ) (A : ℕ → ℕ → ℂ) (v s : ℕ → ℂ) : (∑ e ∈ range n, ∑ j ∈ range k, (conj (v e) * (A e j * s j)).re) ^ 2 ≤
    (∑ e ∈ range n, ∑ j ∈ range k, ‖A e j‖ ^ 2) * ((∑ e ∈ range n, ‖v e‖ ^ 2) * ∑ j ∈ range k, ‖s j‖ ^ 2) := by
  rw [sum_mul_sum]; simp only [← sum_product', ← mul_pow]
  --> ⊢ (∑ x ∈ range n ×ˢ range k, ((starRingEnd ℂ) (v x.1) * (A x.1 x.2 * s x.2)).re) ^ 2 ≤ (∑ x ∈ range n ×ˢ range k, ‖A x.1 x.2‖ ^ 2) * ∑ x ∈ range n ×ˢ range k, (‖v x.1‖ * ‖s x.2‖) ^ 2
  refine le_trans ?_ (sum_mul_sq_le_sq_mul_sq ..)
  --> ⊢ … ≤ (∑ i ∈ range n ×ˢ range k, ‖A i.1 i.2‖ * (‖v i.1‖ * ‖s i.2‖)) ^ 2
  rw [← sq_abs]; gcongr
  --> ⊢ |∑ x ∈ range n ×ˢ range k, …| ≤ ∑ i ∈ range n ×ˢ range k, ‖A i.1 i.2‖ * (‖v i.1‖ * ‖s i.2‖)
  refine (abs_sum_le_sum_abs _ _).trans (sum_le_sum fun x _ => (Complex.abs_re_le_norm _).trans_eq ?_)
  --> x : ℕ × ℕ;  x✝ : x ∈ range n ×ˢ range k
  --> ⊢ ‖(starRingEnd ℂ) (v x.1) * (A x.1 x.2 * s x.2)‖ = ‖A x.1 x.2‖ * (‖v x.1‖ * ‖s x.2‖)
  simp; /-> ⊢ ‖v x.1‖ * (‖A x.1 x.2‖ * ‖s x.2‖) = ‖A x.1 x.2‖ * (‖v x.1‖ * ‖s x.2‖) -/ ring
def rf (n : ℕ) (A : ℕ → ℕ → ℝ) (v : ℕ → ℂ) : ℝ := qf n (fun e f => A e f) v
lemma rf_add (n) (A B : ℕ → ℕ → ℝ) (v) : rf n (fun e f => A e f + B e f) v = rf n A v + rf n B v := by simp only [rf, Complex.ofReal_add, qf_add]
lemma rf_sub (n) (A B : ℕ → ℕ → ℝ) (v) : rf n (fun e f => A e f - B e f) v = rf n A v - rf n B v := by simp only [rf, Complex.ofReal_sub, qf_sub]
lemma rf_dg (n) (r : ℕ → ℝ) (v) : rf n (fun e f => dg e f (r e)) v = ∑ e ∈ range n, r e * ‖v e‖ ^ 2 := qf_diag ..
lemma rf_psd {n A} (h : psd n A) (v) : 0 ≤ rf n A v := by
  refine (add_nonneg (h fun i => (v i).re) (h fun i => (v i).im)).trans_eq ?_
  --> ⊢ ∑ i ∈ range n, ∑ j ∈ range n, (v i).re * A i j * (v j).re + ∑ i ∈ range n, ∑ j ∈ range n, (v i).im * A i j * (v j).im = rf n A v
  simp [rf, qf, sum_add_distrib, mul_assoc]
lemma frob {n} {A : ℕ → ℕ → ℝ} {d : ℝ} (h : ∑ e ∈ range n, ∑ f ∈ range n, sq1 (A e f - dg e f d) ≤ sq1 d) (p : 0 ≤ d) (v) : 0 ≤ rf n A v := by
  have a := bl_le n n (fun e f => (A e f - dg e f d : ℝ)) v v
  --> a : (∑ e ∈ range n, ∑ j ∈ range n, ((starRingEnd ℂ) (v e) * (↑(A e j - dg e j d) * v j)).re) ^ 2 ≤ (∑ e ∈ range n, ∑ j ∈ range n, ‖↑(A e j - dg e j d)‖ ^ 2) * ((∑ e ∈ range n, ‖v e‖ ^ 2) * ∑ j ∈ range n, ‖v j‖ ^ 2)
  simp only [Complex.norm_real, Real.norm_eq_abs, sq_abs, sq1_eq] at a h
  --> a : … ≤ (∑ x ∈ range n, ∑ x_1 ∈ range n, (A x x_1 - dg x x_1 d) ^ 2) * ((∑ e ∈ range n, ‖v e‖ ^ 2) * ∑ e ∈ range n, ‖v e‖ ^ 2)
  --> h : ∑ x ∈ range n, ∑ x_1 ∈ range n, (A x x_1 - dg x x_1 d) ^ 2 ≤ d ^ 2
  have b : rf n (fun e f => A e f - dg e f d) v ^ 2 ≤ (d * ∑ e ∈ range n, ‖v e‖ ^ 2) ^ 2 := a.trans (by rw [mul_pow, ← pow_two]; /-> ⊢ (∑ x ∈ range n, ∑ x_1 ∈ range n, (A x x_1 - dg x x_1 d) ^ 2) * (∑ e ∈ range n, ‖v e‖ ^ 2) ^ 2 ≤ d ^ 2 * (∑ e ∈ range n, ‖v e‖ ^ 2) ^ 2 -/ gcongr)
  have := (abs_le_of_sq_le_sq' b (by positivity)).1
  --> this : -(d * ∑ e ∈ range n, ‖v e‖ ^ 2) ≤ rf n (fun e f => A e f - dg e f d) v
  rw [rf_sub, rf_dg, ← mul_sum] at this; /-> this : -(d * ∑ e ∈ range n, ‖v e‖ ^ 2) ≤ rf n A v - d * ∑ i ∈ range n, ‖v i‖ ^ 2 -/ linarith
lemma qf_lin (n k : ℕ) (A : ℕ → ℕ → ℂ) (X : ℕ → ℕ → ℝ) (v : ℕ → ℂ) : qf k A (fun g => ∑ e ∈ range n, X e g * v e) =
    qf n (fun e f => ∑ g ∈ range k, ∑ h ∈ range k, X e g * (A g h * X f h)) v := by
  simp only [qf, ← Complex.re_sum]; congr 1
  --> ⊢ ∑ i ∈ range k, ∑ i_1 ∈ range k, (starRingEnd ℂ) (∑ e ∈ range n, ↑(X e i) * v e) * (A i i_1 * ∑ e ∈ range n, ↑(X e i_1) * v e) = ∑ i ∈ range n, ∑ i_1 ∈ range n, (starRingEnd ℂ) (v i) * ((∑ g ∈ range k, ∑ h ∈ range k, ↑(X i g) * (A g h * ↑(X i_1 h))) * v i_1)
  simp only [map_sum, sum_mul]; simp only [mul_sum, ← sum_product']
  --> ⊢ ∑ x ∈ range k ×ˢ range k ×ˢ range n ×ˢ range n, (starRingEnd ℂ) (↑(X x.2.2.1 x.1) * v x.2.2.1) * (A x.1 x.2.1 * (↑(X x.2.2.2 x.2.1) * v x.2.2.2)) = ∑ x ∈ range n ×ˢ range n ×ˢ range k ×ˢ range k, (starRingEnd ℂ) (v x.1) * (↑(X x.1 x.2.2.1) * (A x.2.2.1 x.2.2.2 * ↑(X x.2.1 x.2.2.2)) * v x.2.1)
  refine sum_nbij' (fun x => (x.2.2.1, x.2.2.2, x.1, x.2.1)) (fun x => (x.2.2.1, x.2.2.2, x.1, x.2.1)) ?_ ?_ ?_ ?_ ?_ <;> simp +contextual
  --> ⊢ ∀ (a a_1 a_2 b : ℕ), a < k → a_1 < k → a_2 < n → b < n → ↑(X a_2 a) * (starRingEnd ℂ) (v a_2) * (A a a_1 * (↑(X b a_1) * v b)) = (starRingEnd ℂ) (v a_2) * (↑(X a_2 a) * (A a a_1 * ↑(X b a_1)) * v b)
  intros; /-> a✝³ : a✝⁶ < k;  a✝² : a✝⁵ < k;  a✝¹ : a✝⁴ < n;  a✝ : b✝ < n  ⊢ ↑(X a✝⁴ a✝⁶) * (starRingEnd ℂ) (v a✝⁴) * (A a✝⁶ a✝⁵ * (↑(X b✝ a✝⁵) * v b✝)) = (starRingEnd ℂ) (v a✝⁴) * (↑(X a✝⁴ a✝⁶) * (A a✝⁶ a✝⁵ * ↑(X b✝ a✝⁵)) * v b✝) -/ ring
def XS (m e f : ℕ) : ℝ := ∑ g ∈ range (npr 1 m), ∑ h ∈ range (npr 1 m), Xt m e g * (Rt m g h * Xt m f h)
lemma XR0_eq (H : Facts) {m e f} (M : m < 14) (b : f < npr 1 m) (w : f ≤ swe m f) : XR0 m f e = XS m e f := by
  have R {g} (c : g < npr 1 m) : RX m f g = ∑ h ∈ range (npr 1 m), Rn m g h * Xn m f h := by
    have P := H.f_inv.1 m M
    --> P : npr 1 m ≤ nP
    have d (x) {y} (h : y < npr 1 m) : (x * nP + y) / nP = x ∧ (x * nP + y) % nP = y := (Nat.div_mod_unique (by omega)).2 ⟨by ring, by omega⟩
    simp only [RX, RXf, row.eq_1 m f, d _ b, d _ c, RXg, w, b, c, and_self, if_true]; /-> ⊢ dotR (row m g) ((m * nP + f) * nP) (npr 1 m) = ∑ h ∈ range (npr 1 m), Rn m g h * Xn m f h -/ rfl
  simp only [XR0, XS, dotX, ← Xn.eq_1, ← RX.eq_1, sXR, sRX]
  --> ⊢ (↑(∑ x ∈ range (npr 1 m), Xn m e x * (RX m f x / 1073741824)) * 1073741824 + ↑(∑ x ∈ range (npr 1 m), Xn m e x * (RX m f x % 1073741824)) - 131072 * (∑ g ∈ range (npr 1 m), (↑(Xn m e g) - 131072) * sR m g + ∑ g ∈ range (npr 1 m), ↑(RX m f g)) - 2147483648 * sX m e * sX m f) / 1152921504606846976 = ∑ g ∈ range (npr 1 m), ∑ h ∈ range (npr 1 m), Xt m e g * (Rt m g h * Xt m f h)
  rw [sX.eq_1 m e]; push_cast
  --> ⊢ ((∑ x ∈ range (npr 1 m), ↑(Xn m e x) * ↑(RX m f x / 1073741824)) * 1073741824 + ∑ x ∈ range (npr 1 m), ↑(Xn m e x) * ↑(RX m f x % 1073741824) - … - (2147483648 * ∑ g ∈ range (npr 1 m), (↑(Xn m e g) - 131072)) * sX m f) / 1152921504606846976 = …
  simp only [← sum_add_distrib, sum_mul, mul_sum, ← sum_sub_distrib, sum_div]
  --> ⊢ ∑ i ∈ range (npr 1 m), (↑(Xn m e i) * ↑(RX m f i / 1073741824) * 1073741824 + ↑(Xn m e i) * ↑(RX m f i % 1073741824) - 131072 * ((↑(Xn m e i) - 131072) * sR m i + ↑(RX m f i)) - 2147483648 * (↑(Xn m e i) - 131072) * sX m f) / 1152921504606846976 = …
  refine sumc fun g c => ?_
  --> g : ℕ;  c : g < npr 1 m
  --> ⊢ (↑(Xn m e g) * ↑(RX m f g / 1073741824) * 1073741824 + ↑(Xn m e g) * ↑(RX m f g % 1073741824) - 131072 * ((↑(Xn m e g) - 131072) * sR m g + ↑(RX m f g)) - 2147483648 * (↑(Xn m e g) - 131072) * sX m f) / 1152921504606846976 = …
  have : ((RX m f g % 1073741824 : ℕ) : ℝ) = RX m f g - 1073741824 * (RX m f g / 1073741824 : ℕ) := eq_sub_of_add_eq (by exact_mod_cast Nat.mod_add_div _ _)
  rw [this]
  --> ⊢ (… + ↑(Xn m e g) * (↑(RX m f g) - 1073741824 * ↑(RX m f g / 1073741824)) - … - …) / 1152921504606846976 = …
  trans ((Xn m e g : ℝ) - 131072) * (RX m f g - 131072 * sR m g - 2147483648 * sX m f) / 1152921504606846976
  --> ⊢ … = (↑(Xn m e g) - 131072) * (↑(RX m f g) - 131072 * sR m g - 2147483648 * sX m f) / 1152921504606846976
  · ring
  --> ⊢ (↑(Xn m e g) - 131072) * (↑(RX m f g) - 131072 * sR m g - 2147483648 * sX m f) / 1152921504606846976 = …
  simp only [R c, sR, sX]; push_cast
  --> ⊢ (↑(Xn m e g) - 131072) * (∑ x ∈ range (npr 1 m), ↑(Rn m g x) * ↑(Xn m f x) - 131072 * ∑ x ∈ range (npr 1 m), ↑(Rn m g x) - 2147483648 * ∑ g ∈ range (npr 1 m), (↑(Xn m f g) - 131072)) / 1152921504606846976 = …
  simp only [mul_sum, ← sum_sub_distrib, sum_div]; /-> ⊢ ∑ i ∈ range (npr 1 m), (↑(Xn m e g) - 131072) * (↑(Rn m g i) * ↑(Xn m f i) - 131072 * ↑(Rn m g i) - 2147483648 * (↑(Xn m f i) - 131072)) / 1152921504606846976 = … -/ exact sumc fun h _ => by simp only [Xt, Rt]; /-> h : ℕ;  x✝ : h < npr 1 m  ⊢ (↑(Xn m e g) - 131072) * (↑(Rn m g h) * ↑(Xn m f h) - 131072 * ↑(Rn m g h) - 2147483648 * (↑(Xn m f h) - 131072)) / 1152921504606846976 = (↑(Xn m e g) - 131072) / 65536 * ((↑(Rn m g h) - 2147483648) / 268435456 * ((↑(Xn m f h) - 131072) / 65536)) -/ ring

variable (H : Facts)
include H
lemma XRX_eq {m e f} (M : m < 14) (a : e < npr 1 m) (b : f < npr 1 m) : XRX m e f = XS m e f := by
  have gen {m n} (u v : ℕ → ℕ) (i : ∀ e < npr 1 m, u e < npr 1 n ∧ v (u e) = e) (j : ∀ e < npr 1 n, v e < npr 1 m ∧ u (v e) = e)
      (r : ∀ e < npr 1 m, ∀ f < npr 1 m, Rn n (u e) (u f) = Rn m e f ∧ Xn n (u e) (u f) = Xn m e f) {e f} (a : e < npr 1 m) (b : f < npr 1 m) : XS n (u e) (u f) = XS m e f := by
    have s (F : ℕ → ℝ) : ∑ g ∈ range (npr 1 n), F g = ∑ g ∈ range (npr 1 m), F (u g) := by
      refine sum_nbij' v u ?_ ?_ ?_ ?_ ?_ <;> simp +contextual [i, j]
    exact (s _).trans (sumc fun g c => (s _).trans (sumc fun h d => by simp only [Xt, Rt, r e a g c, r g c h d, r f b h d]))
  have x2 {m e f} (M : m < 14) (a : e < npr 1 m) (b : f < npr 1 m) (l : min e (swe m e) ≤ min f (swe m f)) : XR2 m e f = XS m e f := by
    have I := H.f_inv.2 m M
    --> I : ∀ e < npr 1 m, swe m e < npr 1 m ∧ fle m e < npr 1 (ng m) ∧ swe m (swe m e) = e ∧ fle (ng m) (fle m e) = e
    have p := I e a; have q := I f b
    --> p : swe m e < npr 1 m ∧ fle m e < npr 1 (ng m) ∧ swe m (swe m e) = e ∧ fle (ng m) (fle m e) = e
    --> q : swe m f < npr 1 m ∧ fle m f < npr 1 (ng m) ∧ swe m (swe m f) = f ∧ fle (ng m) (fle m f) = f
    rw [XR2]; split_ifs with w <;> rw [XR1, if_pos (by omega), XR0_eq H M (by omega) (by omega)]
    --> w : ¬f ≤ swe m f  ⊢ XS m (swe m e) (swe m f) = XS m e f
    exact gen _ (swe m) (by simp +contextual [I]) (by simp +contextual [I]) (fun e a f b => have h := H.f_RX m M e a f b; ⟨h.2.1, h.2.2.2.1⟩) a b
  have x3 {m e f} (M : m < 14) (a : e < npr 1 m) (b : f < npr 1 m) : XR3 m e f = XS m e f := by
    rw [XR3]; split_ifs with w
    --> w : min e (swe m e) ≤ min f (swe m f)  ⊢ XR2 m e f = XS m e f
    · exact x2 M a b w
    --> w : ¬min e (swe m e) ≤ min f (swe m f)  ⊢ XR2 m f e = XS m e f
    rw [x2 M b a (by omega)]
    --> ⊢ XS m f e = XS m e f
    exact sum_comm.trans (sumc fun g c => sumc fun h d => by rw [Rt, Rt, (H.f_RX m M g c h d).1]; /-> g : ℕ;  c : g < npr 1 m;  h : ℕ;  d : h < npr 1 m  ⊢ Xt m f h * ((↑(Rn m g h) - 2147483648) / 268435456 * Xt m e g) = Xt m e g * ((↑(Rn m g h) - 2147483648) / 268435456 * Xt m f h) -/ ring)
  rw [XRX]; split_ifs
  --> h✝ : m < 8  ⊢ XR3 m e f = XS m e f
  · exact x3 M a b
  --> h✝ : ¬m < 8  ⊢ XR3 (ng m) (fle m e) (fle m f) = XS m e f
  have I := H.f_inv.2 m M; have J := H.f_inv.2 _ (ng_lt m)
  --> I : ∀ e < npr 1 m, swe m e < npr 1 m ∧ fle m e < npr 1 (ng m) ∧ swe m (swe m e) = e ∧ fle (ng m) (fle m e) = e
  --> J : ∀ e < npr 1 (ng m), swe (ng m) e < npr 1 (ng m) ∧ fle (ng m) e < npr 1 (ng (ng m)) ∧ swe (ng m) (swe (ng m) e) = e ∧ fle (ng (ng m)) (fle (ng m) e) = e
  rw [ng_ng M] at J
  --> J : ∀ e < npr 1 (ng m), swe (ng m) e < npr 1 (ng m) ∧ fle (ng m) e < npr 1 m ∧ swe (ng m) (swe (ng m) e) = e ∧ fle m (fle (ng m) e) = e
  rw [x3 (ng_lt m) (I e a).2.1 (I f b).2.1]
  --> ⊢ XS (ng m) (fle m e) (fle m f) = XS m e f
  exact gen _ (fle (ng m)) (by simp +contextual [I]) (by simp +contextual [J]) (fun e a f b => have h := H.f_RX m M e a f b; ⟨h.2.2.1, h.2.2.2.2⟩) a b
lemma CF_inv : C2.Inv CF := fun j => tw_ext (by simp) (by simp [CF, GF_inv H _ j])
lemma om_eq {N o} (E : Extn N o) (a) {b} (s : Spans N o b) : GF 2 a b = ∑ q ∈ range N, (1 / th q : ℝ) * (conj (ip (hh (o q)) a) * ip (hh (o q)) b) := by
  have e : ip a b = ∑ q ∈ range N, conj (ip (o q) a) * ip (o q) b := by
    obtain ⟨v, rfl⟩ := s; rw [fsr]; /-> v : ℕ → ℂ  ⊢ ∑ i ∈ range N, v i * (ip a) (o i) = ∑ q ∈ range N, (starRingEnd ℂ) ((ip (o q)) a) * (ip (o q)) (∑ p ∈ range N, v p • o p) -/ exact sumc fun q l => by rw [E.on.coef v l, ip_herm, mul_comm]
  let F (m i s : ℕ) : ℂ := if s = 0 then -1 / 4 * (conj (ip (ob 1 m i) a) * ip (ob 1 m i) b) else (1 / th (orb 1 m i) : ℝ) *
    (conj (ip ((1 / 2 : ℂ) • (ob 1 m i + uo m i)) a) * ip ((1 / 2 : ℂ) • (ob 1 m i + uo m i)) b)
  have : GF 2 a b = 1 / 4 * ip a b + ∑ m ∈ range 14, ∑ i ∈ range (cnt 1 m * 2), F m (i / 2) (i % 2) := by
    rw [GF_apply]; refine congrArg₂ _ (by simp [fal, bF]) (sumc fun m _ => sumc fun i _ => ?_)
    --> m : ℕ;  x✝¹ : m < 14;  i : ℕ;  x✝ : i < fnn 2 m
    --> ⊢ ↑(fw 2 m i) * ((starRingEnd ℂ) (((bF 2) (fam 2 m i)) a) * ((bF 2) (fam 2 m i)) b) = F m (i / 2) (i % 2)
    simp only [fw, fam, bF, if_true, F, th]; split_ifs <;> congr 1 <;> norm_num
  simp only [this, sum_dm]
  --> ⊢ 1 / 4 * (ip a) b + ∑ x ∈ range 14, ∑ a ∈ range (cnt 1 x), ∑ j ∈ range 2, F x a j = …
  rw [← sum_orb H one_lt_two, ← sum_lt E.le, e, mul_sum, ← sum_add_distrib]
  --> ⊢ ∑ x ∈ range N, (1 / 4 * ((starRingEnd ℂ) ((ip (o x)) a) * (ip (o x)) b) + if x < MM 1 then ∑ j ∈ range 2, F (mom 1 x) (loc 1 x) j else 0) = …
  refine sumc fun q l => ?_
  --> q : ℕ;  l : q < N
  --> ⊢ (1 / 4 * ((starRingEnd ℂ) ((ip (o q)) a) * (ip (o q)) b) + if q < MM 1 then ∑ j ∈ range 2, F (mom 1 q) (loc 1 q) j else 0) = …
  rw [hh, E.Q l]; split_ifs with c
  --> c : q < MM 1
  --> ⊢ … + … = ↑(1 / th q) * ((starRingEnd ℂ) ((ip (o q - (1 / 2) • (o q - uu q))) a) * (ip (o q - (1 / 2) • (o q - uu q))) b)
  · simp only [E.eq q c, sum_range_succ, F, (H.f_orb1 1 one_lt_two q c).2.2, ph, uu]; simp [map_ofNat]; ring
  --> c : ¬q < MM 1
  --> ⊢ … + 0 = ↑(1 / th q) * ((starRingEnd ℂ) ((ip (o q - (1 / 2) • (o q - 0))) a) * (ip (o q - (1 / 2) • (o q - 0))) b)
  · have : ¬ q < nL := by have := H.f_low.1; /-> this : nL ≤ MM 1 -/ omega
    simp [th, this, map_ofNat]; /-> ⊢ 4⁻¹ * … = ((starRingEnd ℂ) ((ip (o q)) a) - 2⁻¹ * (starRingEnd ℂ) ((ip (o q)) a)) * ((ip (o q)) b - 2⁻¹ * (ip (o q)) b) -/ ring

lemma half {N o} (E : Extn N o) (z : Tw) (w : ℕ → Sw) : 0 ≤ 2 * (w2 kS z (∑ q ∈ range N, Qp (w q) ⊗ₜ hh (o q))).re + ∑ q ∈ range N, th q * k0 0 (Qp (w q)) + (tform (GF 0) (GF 2) z z).re := by
  have tp (q) : 0 < th q := by unfold th; /-> ⊢ 0 < if q < nL then 1 / 4 else 1 -/ positivity
  have a : ∑ q ∈ range N, 1 / th q * (GF 0 (zq (hh (o q)) z) (zq (hh (o q)) z)).re ≤ (tform (GF 0) (GF 2) z z).re := by
    obtain ⟨S, hS⟩ := TensorProduct.exists_finset z
    --> S : Finset (Sw × Sw);  hS : z = ∑ i ∈ S, i.1 ⊗ₜ[ℂ] i.2
    obtain ⟨N', o', a, b, c, d⟩ := E.on.extend (S.toList.map Prod.snd)
    --> N' : ℕ;  o' : ℕ → Sw;  a : N ≤ N';  b : ∀ p < N, o' p = o p;  c : ON N' o'
    --> d : ∀ g ∈ List.map Prod.snd S.toList, Spans N' o' g
    have E' : Extn N' o' := ⟨E.le.trans a, fun p l => (b p (l.trans_le E.le)).trans (E.eq p l), c⟩
    have this (y : Tw) : tform (GF 0) (GF 2) y z = ∑ q ∈ range N', (1 / th q : ℝ) * GF 0 (zq (hh (o' q)) y) (zq (hh (o' q)) z) := by
      induction y using TensorProduct.induction_on with
      --> ⊢ ((tform (GF 0) (GF 2)) 0) z = ∑ q ∈ range N', ↑(1 / th q) * ((GF 0) ((zq (hh (o' q))) 0)) ((zq (hh (o' q))) z)
      | zero => simp
      --> x y : Sw ⊗[ℂ] Sw
      --> p : ((tform (GF 0) (GF 2)) x) z = ∑ q ∈ range N', ↑(1 / th q) * ((GF 0) ((zq (hh (o' q))) x)) ((zq (hh (o' q))) z)
      --> q : ((tform (GF 0) (GF 2)) y) z = ∑ q ∈ range N', ↑(1 / th q) * ((GF 0) ((zq (hh (o' q))) y)) ((zq (hh (o' q))) z)
      --> ⊢ ((tform (GF 0) (GF 2)) (x + y)) z = ∑ q ∈ range N', ↑(1 / th q) * ((GF 0) ((zq (hh (o' q))) (x + y))) ((zq (hh (o' q))) z)
      | add x y p q => simp only [map_add, LinearMap.add_apply, p, q, mul_add, sum_add_distrib]
      | tmul f g =>
        --> f g : Sw
        --> ⊢ ((tform (GF 0) (GF 2)) (f ⊗ₜ[ℂ] g)) z = ∑ q ∈ range N', ↑(1 / th q) * ((GF 0) ((zq (hh (o' q))) (f ⊗ₜ[ℂ] g))) ((zq (hh (o' q))) z)
        simp only [hS, map_sum, mul_sum]; rw [sum_comm]; refine sum_congr rfl fun x l => ?_
        --> x : Sw × Sw;  l : x ∈ S
        --> ⊢ ((tform (GF 0) (GF 2)) (f ⊗ₜ[ℂ] g)) (x.1 ⊗ₜ[ℂ] x.2) = ∑ x_1 ∈ range N', ↑(1 / th x_1) * ((GF 0) ((zq (hh (o' x_1))) (f ⊗ₜ[ℂ] g))) ((zq (hh (o' x_1))) (x.1 ⊗ₜ[ℂ] x.2))
        rw [tform_tmul, om_eq H E' g (d _ (List.mem_map_of_mem (mem_toList.2 l))), mul_sum]
        --> ⊢ ∑ i ∈ range N', ((GF 0) f) x.1 * (↑(1 / th i) * ((starRingEnd ℂ) ((ip (hh (o' i))) g) * (ip (hh (o' i))) x.2)) = …
        exact sumc fun q _ => by simp; /-> q : ℕ;  x✝ : q < N'  ⊢ ((GF 0) f) x.1 * ((↑(th q))⁻¹ * ((starRingEnd ℂ) ((ip (hh (o' q))) g) * (ip (hh (o' q))) x.2)) = (↑(th q))⁻¹ * ((ip (hh (o' q))) x.2 * ((starRingEnd ℂ) ((ip (hh (o' q))) g) * ((GF 0) f) x.1)) -/ ring
    rw [this, Complex.re_sum, ← sum_lt a]; refine suml fun q _ => ?_
    --> q : ℕ;  x✝ : q < N'
    --> ⊢ (if q < N then … else 0) ≤ (↑(1 / th q) * ((GF 0) ((zq (hh (o' q))) z)) ((zq (hh (o' q))) z)).re
    rw [Complex.re_ofReal_mul]; split_ifs with l
    --> l : q < N  ⊢ … ≤ 1 / th q * (((GF 0) ((zq (hh (o' q))) z)) ((zq (hh (o' q))) z)).re
    · rw [b q l]
    --> l : ¬q < N  ⊢ 0 ≤ 1 / th q * (((GF 0) ((zq (hh (o' q))) z)) ((zq (hh (o' q))) z)).re
    · exact mul_nonneg (one_div_pos.2 (tp q)).le (by simpa [k0] using dual H (w := 0) (by simp) (u := 0) (by simp [Perp]) _)
  refine le_trans ?_ (add_le_add le_rfl a)
  --> ⊢ 0 ≤ … + ∑ q ∈ range N, 1 / th q * (((GF 0) ((zq (hh (o q))) z)) ((zq (hh (o q))) z)).re
  simp only [map_sum, Complex.re_sum, mul_sum, ← sum_add_distrib, ← zq_ip]
  --> ⊢ 0 ≤ ∑ x ∈ range N, (2 * ((ip ((zq (hh (o x))) z)) (Qp (w x))).re + th x * k0 0 (Qp (w x)) + 1 / th x * (((GF 0) ((zq (hh (o x))) z)) ((zq (hh (o x))) z)).re)
  refine sum_nonneg fun q _ => ?_
  --> q : ℕ;  x✝ : q ∈ range N
  --> ⊢ 0 ≤ 2 * ((ip ((zq (hh (o q))) z)) (Qp (w q))).re + th q * k0 0 (Qp (w q)) + 1 / th q * (((GF 0) ((zq (hh (o q))) z)) ((zq (hh (o q))) z)).re
  have := dual H (w := 0) (by simp) (Qp_perp H (w q)) (((-(1 / th q) : ℝ) : ℂ) • zq (hh (o q)) z)
  --> this : 2 * ((ip (↑(-(1 / th q)) • (zq (hh (o q))) z)) (Qp (w q))).re ≤ k0 0 (Qp (w q)) + (((GF 0) (↑(-(1 / th q)) • (zq (hh (o q))) z)) (↑(-(1 / th q)) • (zq (hh (o q))) z)).re
  simp only [map_smul, map_smulₛₗ, LinearMap.smul_apply, smul_eq_mul, Complex.conj_ofReal, Complex.re_ofReal_mul] at this
  --> this : 2 * (-(1 / th q) * ((ip ((zq (hh (o q))) z)) (Qp (w q))).re) ≤ k0 0 (Qp (w q)) + -(1 / th q) * (-(1 / th q) * (((GF 0) ((zq (hh (o q))) z)) ((zq (hh (o q))) z)).re)
  refine (mul_nonneg (tp q).le (sub_nonneg.2 this)).trans_eq ?_
  --> ⊢ th q * (k0 0 (Qp (w q)) + -(1 / th q) * (-(1 / th q) * …) - 2 * (-(1 / th q) * ((ip ((zq (hh (o q))) z)) (Qp (w q))).re)) = 2 * ((ip ((zq (hh (o q))) z)) (Qp (w q))).re + th q * k0 0 (Qp (w q)) + 1 / th q * (((GF 0) ((zq (hh (o q))) z)) ((zq (hh (o q))) z)).re
  have := tp q; field_simp; /-> this : 0 < th q  ⊢ th q ^ 2 * k0 0 (Qp (w q)) + … - -(th q * 2 * …) = th q * (… + th q * k0 0 (Qp (w q))) + … -/ ring

lemma two_gen {N o} (E : Extn N o) (u : ℕ → ℕ → ℂ) (X z : Tw) : let U := ∑ p ∈ range N, ∑ q ∈ range N, u p q • (o p ⊗ₜ[ℂ] o q)
    2 * ((w2 kS X U).re + (∑ p ∈ range (MM 1), ∑ q ∈ range (MM 1), u p q * w2 kS z (uu p ⊗ₜ uu q)).re) - (w2 kR (X + z) (X + z)).re - (CF z z).re ≤
    (w2 kV U U).re + shr N (kv N o) th u := by
  intro U
  --> U : Sw ⊗[ℂ] Sw
  --> ⊢ 2 * ((((w2 kS) X) U).re + (∑ p ∈ range (MM 1), ∑ q ∈ range (MM 1), u p q * ((w2 kS) z) (uu p ⊗ₜ[ℂ] uu q)).re) - (((w2 kR) (X + z)) (X + z)).re - ((CF z) z).re ≤ (((w2 kV) U) U).re + shr N (kv N o) th u
  have a := half H E z fun q => ∑ p ∈ range N, u p q • o p
  --> a : 0 ≤ 2 * (((w2 kS) z) (∑ q ∈ range N, Qp (∑ p ∈ range N, u p q • o p) ⊗ₜ[ℂ] hh (o q))).re + ∑ q ∈ range N, th q * k0 0 (Qp (∑ p ∈ range N, u p q • o p)) + (((tform (GF 0) (GF 2)) z) z).re
  have b := half H E (swp z) fun q => ∑ p ∈ range N, u q p • o p
  --> b : 0 ≤ 2 * (((w2 kS) (swp z)) (∑ q ∈ range N, Qp (∑ p ∈ range N, u q p • o p) ⊗ₜ[ℂ] hh (o q))).re + ∑ q ∈ range N, th q * k0 0 (Qp (∑ p ∈ range N, u q p • o p)) + (((tform (GF 0) (GF 2)) (swp z)) (swp z)).re
  have c := baz2 U (X + z)
  --> c : 2 * (((w2 kS) (X + z)) U).re ≤ (((w2 kV) U) U).re + (((w2 kR) (X + z)) (X + z)).re
  rw [tw_ext (F := fun s t => tform (GF 0) (GF 2) (swp s) (swp t)) (G := fun s t => tform (GF 2) (GF 0) s t) (by simp) (by simp [mul_comm])] at b
  --> b : 0 ≤ … + (((tform (GF 2) (GF 0)) z) z).re
  have e : w2 kS z U = w2 kS z (∑ q ∈ range N, Qp (∑ p ∈ range N, u p q • o p) ⊗ₜ hh (o q)) + w2 kS (swp z) (∑ q ∈ range N, Qp (∑ p ∈ range N, u q p • o p) ⊗ₜ hh (o q)) +
      ∑ p ∈ range (MM 1), ∑ q ∈ range (MM 1), u p q * w2 kS z (uu p ⊗ₜ uu q) := by
    have s (f g : Sw) : w2 kS (swp z) (f ⊗ₜ g) = w2 kS z (g ⊗ₜ f) := w2_swp kS z (g ⊗ₜ f)
    simp only [U, map_sum, map_smul, TensorProduct.sum_tmul, ← TensorProduct.smul_tmul', s, smul_eq_mul]
    --> ⊢ ∑ x ∈ range N, ∑ x_1 ∈ range N, u x x_1 * ((w2 kS) z) (o x ⊗ₜ[ℂ] o x_1) = ∑ x ∈ range N, ∑ x_1 ∈ range N, u x_1 x * ((w2 kS) z) (Qp (o x_1) ⊗ₜ[ℂ] hh (o x)) + ∑ x ∈ range N, ∑ x_1 ∈ range N, u x x_1 * ((w2 kS) z) (hh (o x) ⊗ₜ[ℂ] Qp (o x_1)) + …
    rw [sum_comm (f := fun q p => u p q * w2 kS z (Qp (o p) ⊗ₜ hh (o q)))]
    --> ⊢ … = ∑ y ∈ range N, ∑ x ∈ range N, u y x * ((w2 kS) z) (Qp (o y) ⊗ₜ[ℂ] hh (o x)) + … + …
    simp only [← sum_lt E.le, ite_sum_zero, ← sum_add_distrib]
    --> ⊢ … = ∑ x ∈ range N, ∑ x_1 ∈ range N, (u x x_1 * ((w2 kS) z) (Qp (o x) ⊗ₜ[ℂ] hh (o x_1)) + … + if x < MM 1 then if x_1 < MM 1 then u x x_1 * ((w2 kS) z) (uu x ⊗ₜ[ℂ] uu x_1) else 0 else 0)
    refine sumc fun p l => sumc fun q k => ?_
    --> p : ℕ;  l : p < N;  q : ℕ;  k : q < N
    --> ⊢ u p q * ((w2 kS) z) (o p ⊗ₜ[ℂ] o q) = u p q * ((w2 kS) z) (Qp (o p) ⊗ₜ[ℂ] hh (o q)) + u p q * ((w2 kS) z) (hh (o p) ⊗ₜ[ℂ] Qp (o q)) + if p < MM 1 then if q < MM 1 then u p q * ((w2 kS) z) (uu p ⊗ₜ[ℂ] uu q) else 0 else 0
    simp only [hh, E.Q l, E.Q k]
    --> ⊢ u p q * ((w2 kS) z) (o p ⊗ₜ[ℂ] o q) = u p q * ((w2 kS) z) ((o p - if p < MM 1 then uu p else 0) ⊗ₜ[ℂ] (o q - (1 / 2) • (o q - if q < MM 1 then uu q else 0))) + u p q * ((w2 kS) z) ((o p - (1 / 2) • (o p - if p < MM 1 then uu p else 0)) ⊗ₜ[ℂ] (o q - if q < MM 1 then uu q else 0)) + …
    split_ifs <;> simp only [TensorProduct.sub_tmul, TensorProduct.tmul_sub, TensorProduct.tmul_smul, ← TensorProduct.smul_tmul', map_sub, map_smul, smul_eq_mul, sub_zero] <;> ring
  rw [map_add (w2 kS), LinearMap.add_apply, e] at c
  --> c : 2 * (((w2 kS) X) U + (((w2 kS) z) (∑ q ∈ range N, Qp (∑ p ∈ range N, u p q • o p) ⊗ₜ[ℂ] hh (o q)) + ((w2 kS) (swp z)) (∑ q ∈ range N, Qp (∑ p ∈ range N, u q p • o p) ⊗ₜ[ℂ] hh (o q)) + ∑ p ∈ range (MM 1), ∑ q ∈ range (MM 1), u p q * ((w2 kS) z) (uu p ⊗ₜ[ℂ] uu q))).re ≤ …
  simp only [Complex.add_re] at c
  --> c : 2 * ((((w2 kS) X) U).re + ((((w2 kS) z) …).re + (((w2 kS) (swp z)) …).re + (∑ p ∈ range (MM 1), …).re)) ≤ …
  simp only [shr, kv, mul_add, sum_add_distrib, CF, LinearMap.add_apply, Complex.add_re]; /-> ⊢ 2 * (((w2 kS) X) U).re + 2 * … - (((w2 kR) (X + z)) (X + z)).re - ((((tform (GF 0) (GF 2)) z) z).re + (((tform (GF 2) (GF 0)) z) z).re) ≤ (((w2 kV) U) U).re + (∑ x ∈ range N, th x * k0 0 (Qp (∑ x_1 ∈ range N, u x_1 x • o x_1)) + ∑ x ∈ range N, th x * k0 0 (Qp (∑ x_1 ∈ range N, u x x_1 • o x_1))) -/ linarith

lemma G5_sp {m k l} (K : k < kk m) (L : l < kk m) : w2 kR (zk m k) (zk m l) + CF (zk m k) (zk m l) = G5 m k l + conj (G5 m l k) := by
  let F := w2 kR + CF
  have i : C2.Inv F := fun j f g => by simp [F, w2_inv kR j, CF_inv H j]
  have h : Herm F := fun f g => by
    --> f g : Tw  ⊢ (starRingEnd ℂ) ((F f) g) = (F g) f
    simp [F, w2_herm kR f g]; /-> ⊢ (starRingEnd ℂ) ((CF f) g) = (CF g) f -/ exact tw_ext (F := fun s t => conj (CF s t)) (G := fun s t => CF t s) (by simp) (by simp [CF, GF_herm _ _ _]) f g
  have g0 {a b c d} (p : a < nG) (q : b < nG) (r : c < nG) (s : d < nG) (j) : F (gg a 0 ⊗ₜ gg b 0) (gg c j ⊗ₜ gg d j) = G0 a b c d j := by
    rw [G0_eq]; simp only [F, LinearMap.add_apply]; refine congrArg₂ (· + ·) ?_ (by simp [CF, GJ_sp H _ p r, GJ_sp H _ q s])
    --> ⊢ ((w2 kR) (gg a 0 ⊗ₜ[ℂ] gg b 0)) (gg c j ⊗ₜ[ℂ] gg d j) = ↑(if a = b ∧ c = d then sq1 (PM 0 a c j) * kr0 a c else q4 a b c d j)
    rw [w2_tmul, cj_gg, cj_gg]; refine (eri_eq H 1 p r q s ..).trans (congrArg _ ?_)
    --> ⊢ eri 1 (pdat a 0 c j 0) (pdat a 0 c j 1) (pdat a 0 c j 2) (pdat a 0 c j 3) (pdat a 0 c j 4) (pdat b 0 d j 0) (pdat b 0 d j 1) (pdat b 0 d j 2) (pdat b 0 d j 3) (pdat b 0 d j 4) = if a = b ∧ c = d then sq1 (PM 0 a c j) * kr0 a c else q4 a b c d j
    split_ifs with e
    --> e : a = b ∧ c = d  ⊢ … = sq1 (PM 0 a c j) * kr0 a c
    · obtain ⟨rfl, rfl⟩ := e
      --> q : a < nG;  s : c < nG
      --> ⊢ eri 1 (pdat a 0 c j 0) (pdat a 0 c j 1) (pdat a 0 c j 2) (pdat a 0 c j 3) (pdat a 0 c j 4) (pdat a 0 c j 0) (pdat a 0 c j 1) (pdat a 0 c j 2) (pdat a 0 c j 3) (pdat a 0 c j 4) = sq1 (PM 0 a c j) * kr0 a c
      have : PM 0 a c j = one 0 a 0 c j := Complex.ofReal_injective ((PM_eq H 2 p r j).symm.trans (one0 H p r 0 j))
      simp [eri, sq3, this, one, pdat, kr0, kf, sq1]
    --> e : ¬(a = b ∧ c = d)  ⊢ … = q4 a b c d j
    · rfl
  have g3 (z) (a : z < nZ) (y) (b : y < nZ) : F (C2.blo 14 m (tz z)) (C2.blo 14 m (tz y)) = G3 z y m := by
    rw [i.lblo (blo_has _ _), Cyc.blo, fsr, G3_eq]; refine congrArg₂ _ (by simp) (sumc fun j _ => congrArg _ ?_)
    --> j : ℕ;  x✝ : j < 14  ⊢ (F (tz z)) ((C2.a j) (tz y)) = G2 z y j
    have a0 := H.f_ga z a 0 (by simp); have a1 := H.f_ga z a 1 (by simp); have b0 := H.f_ga y b 0 (by simp); have b1 := H.f_ga y b 1 (by simp)
    --> a0 : ga z 0 < nG;  a1 : ga z 1 < nG;  b0 : ga y 0 < nG;  b1 : ga y 1 < nG
    simp only [tz, map_add, map_smul, map_smulₛₗ, LinearMap.add_apply, LinearMap.smul_apply, C2_tmul, gg_act, add_zero, g0, a0, a1, b0, b1, G2_eq, G1_eq]
    by_cases e : ga z 1 = ga z 0 <;> by_cases f : ga y 1 = ga y 0 <;> simp [e, f] <;> ring
  have e (k) : zk m k = ∑ z ∈ range nZ, yy m k z • C2.blo 14 m (tz z) := by
    simp only [zk, z0, Cyc.blo, map_sum, map_smul, smul_sum, smul_comm (ze _)]; /-> ⊢ ∑ x ∈ range 14, ∑ x_1 ∈ range nZ, yy m k x_1 • ze (m * x) • (C2.a x) (tz x_1) = ∑ z ∈ range nZ, ∑ x ∈ range 14, yy m k z • ze (m * x) • (C2.a x) (tz z) -/ exact sum_comm
  show F _ _ = _
  --> ⊢ (F (zk m k)) (zk m l) = G5 m k l + (starRingEnd ℂ) (G5 m l k)
  clear_value F
  rw [e, e, fss]; simp only [G5_eq, G4_eq, K, L, if_true]
  --> ⊢ ∑ i ∈ range nZ, ∑ j ∈ range nZ, (starRingEnd ℂ) (yy m k i) * ((F (C2.blo 14 m (tz i))) (C2.blo 14 m (tz j)) * yy m l j) = ∑ x ∈ range nZ, (starRingEnd ℂ) (yy m k x) * (∑ y ∈ range x, yy m l y * G3 x y m + ↑(1 / 2) * (yy m l x * G3 x x m)) + (starRingEnd ℂ) (∑ x ∈ range nZ, (starRingEnd ℂ) (yy m l x) * (∑ y ∈ range x, yy m k y * G3 x y m + ↑(1 / 2) * (yy m k x * G3 x x m)))
  generalize nZ = n at g3
  --> n : ℕ;  g3 : ∀ z < n, ∀ y < n, (F (C2.blo 14 m (tz z))) (C2.blo 14 m (tz y)) = G3 z y m
  --> ⊢ ∑ i ∈ range n, ∑ j ∈ range n, … = ∑ x ∈ range n, … + (starRingEnd ℂ) (∑ x ∈ range n, …)
  induction n with
  --> g3 : ∀ z < 0, ∀ y < 0, (F (C2.blo 14 m (tz z))) (C2.blo 14 m (tz y)) = G3 z y m
  --> ⊢ ∑ i ∈ range 0, ∑ j ∈ range 0, … = ∑ x ∈ range 0, … + (starRingEnd ℂ) (∑ x ∈ range 0, …)
  | zero => simp
  | succ n ih =>
    --> g3 : ∀ z < n + 1, ∀ y < n + 1, (F (C2.blo 14 m (tz z))) (C2.blo 14 m (tz y)) = G3 z y m
    --> ⊢ ∑ i ∈ range (n + 1), ∑ j ∈ range (n + 1), … = ∑ x ∈ range (n + 1), … + (starRingEnd ℂ) (∑ x ∈ range (n + 1), …)
    simp only [sum_range_succ, sum_add_distrib, ih fun z a y b => g3 z (by omega) y (by omega), map_add, g3 n (by omega) n (by omega)]
    have r (y) (a : y ≤ n) : conj (G3 n y m) = F (C2.blo 14 m (tz y)) (C2.blo 14 m (tz n)) := by rw [← g3 n (by omega) y (by omega), h]
    have a : ∑ x ∈ range n, conj (yy m k x) * (F (C2.blo 14 m (tz x)) (C2.blo 14 m (tz n)) * yy m l n) = yy m l n * conj (∑ y ∈ range n, yy m k y * G3 n y m) := by
      rw [map_sum, mul_sum]; /-> ⊢ … = ∑ i ∈ range n, yy m l n * (starRingEnd ℂ) (yy m k i * G3 n i m) -/ exact sumc fun y a => by rw [map_mul, r y a.le]; /-> y : ℕ;  a : y < n  ⊢ (starRingEnd ℂ) (yy m k y) * ((F (C2.blo 14 m (tz y))) (C2.blo 14 m (tz n)) * yy m l n) = yy m l n * ((starRingEnd ℂ) (yy m k y) * (F (C2.blo 14 m (tz y))) (C2.blo 14 m (tz n))) -/ ring
    have b : ∑ x ∈ range n, conj (yy m k n) * (F (C2.blo 14 m (tz n)) (C2.blo 14 m (tz x)) * yy m l x) = conj (yy m k n) * ∑ y ∈ range n, yy m l y * G3 n y m := by
      rw [mul_sum]; /-> ⊢ … = ∑ i ∈ range n, (starRingEnd ℂ) (yy m k n) * (yy m l i * G3 n i m) -/ exact sumc fun y a => by rw [g3 n (by omega) y (by omega)]; /-> y : ℕ;  a : y < n  ⊢ (starRingEnd ℂ) (yy m k n) * (G3 n y m * yy m l y) = (starRingEnd ℂ) (yy m k n) * (yy m l y * G3 n y m) -/ ring
    simp only [a, b, map_mul, map_add, Complex.conj_conj, Complex.conj_ofReal, r n le_rfl, g3 n (by omega) n (by omega)]; push_cast; ring

lemma PE_has {m e} (a : m < 14) (b : e < npr 1 m) : C2.Has m (PE m e) ∧ C2.Has m (UE m e) := by
  have p := pair_has H one_lt_two (pp 1 m e) (pq 1 m e)
  --> p : C2.Has (pm 1 (pp 1 m e) (pq 1 m e)) (ph 1 (pp 1 m e) ⊗ₜ[ℂ] ph 1 (pq 1 m e))
  have q : C2.Has (pm 1 (pp 1 m e) (pq 1 m e)) (UE m e) := has_tmul (uo_has H _ _) (uo_has H _ _)
  rw [(H.f_pair2 1 one_lt_two m a e b).2.2.1] at p q; /-> p : C2.Has m (ph 1 (pp 1 m e) ⊗ₜ[ℂ] ph 1 (pq 1 m e));  q : C2.Has m (UE m e) -/ exact ⟨p, q⟩

lemma BB_sp {m e k} (M : m < 14) (E : e < npr 1 m) (K : k < kk m) : w2 kR (PE m e) (zk m k) = BB m k e := by
  have b2 {a b u v i j} (A : a < ns 1 u) (B : b < ns 1 v) (I : i < gl a) (J : j < gl b) : w2 kR (gg a i ⊗ₜ gg b j) (z0 m k) = B2f m k a i b j := by
    have p : a < nG := (sh_ok H one_lt_two A).1; have q : b < nG := (sh_ok H one_lt_two B).1
    have b1 {z} (l : z < nZ) (i j) : w2 kR (gg a i ⊗ₜ gg b j) (tz z) = B1 a i b j z := by
      have this (s t : ℕ) (S : s < 2) (T : t < 2) : w2 kR (gg a i ⊗ₜ gg b j) (gg (ga z s) 0 ⊗ₜ gg (ga z t) 0) = B0 a i b j z s t := by
        rw [w2_tmul, cj_gg, cj_gg]; /-> ⊢ B4 kR (gg a i) (gg (ga z s) 0) (gg b j) (gg (ga z t) 0) = ↑(B0 a i b j z s t) -/ exact eri_eq H 1 p (H.f_ga z l s S) q (H.f_ga z l t T) ..
      rw [B1_pg, B1_raw, tz]; split_ifs with e
      --> E : e✝ < npr 1 m;  e : ga z 1 = ga z 0
      --> ⊢ ((w2 kR) (gg a i ⊗ₜ[ℂ] gg b j)) (gg (ga z 0) 0 ⊗ₜ[ℂ] gg (ga z 1) 0 + ↑(sg (zty z)) • gg (ga z 1) 0 ⊗ₜ[ℂ] gg (ga z 0) 0) = ↑((1 + sg (zty z)) * B0 a i b j z 0 0)
      · simp [e, this]; /-> ⊢ ↑(B0 a i b j z 0 0) + ↑(sg (zty z)) * ↑(B0 a i b j z 0 0) = (1 + ↑(sg (zty z))) * ↑(B0 a i b j z 0 0) -/ ring
      --> E : e✝ < npr 1 m;  e : ¬ga z 1 = ga z 0
      --> ⊢ ((w2 kR) (gg a i ⊗ₜ[ℂ] gg b j)) (gg (ga z 0) 0 ⊗ₜ[ℂ] gg (ga z 1) 0 + ↑(sg (zty z)) • gg (ga z 1) 0 ⊗ₜ[ℂ] gg (ga z 0) 0) = ↑(B0 a i b j z 0 1 + sg (zty z) * B0 a i b j z 1 0)
      · simp [this]
    trans B2 m k a i b j
    --> ⊢ ((w2 kR) (gg a i ⊗ₜ[ℂ] gg b j)) (z0 m k) = B2 m k a i b j
    · rw [z0, fsr, B2_eq]; refine sumc fun z l => ?_
      --> z : ℕ;  l : z < nZ
      --> ⊢ yy m k z * ((w2 kR) (gg a i ⊗ₜ[ℂ] gg b j)) (tz z) = if zty z = kty m k then yy m k z * ↑(B1f a i b j z) else 0
      rw [yy_ite, B1f]; refine congrArg _ ?_; split_ifs with c
      --> c : z ≤ zmi z  ⊢ ((w2 kR) (gg a i ⊗ₜ[ℂ] gg b j)) (tz z) = ↑(B1 a i b j z)
      · exact b1 l _ _
      --> c : ¬z ≤ zmi z;  h✝¹ : i = 0;  h✝ : j = 0
      --> ⊢ ((w2 kR) (gg a i ⊗ₜ[ℂ] gg b j)) (tz z) = ↑(B1 a 0 b 0 (zmi z))
      all_goals
        obtain ⟨t, g⟩ := (H.f_zmi z l).resolve_left c
        have G (s) (S : s < 2) : gg (ga (zmi z) s) 0 = act mir (gg (ga z s) 0) := by rw [(g s S).2]; exact ((gg_mir H (H.f_ga z l s S) (g s S).1).2 0).symm
        have x := mir_gg H one_lt_two A I.le; have y := mir_gg H one_lt_two B J.le
        simp only [sh] at x y
        rw [← b1 (by omega)]
        simp only [tz, map_add, map_smul, w2_tmul, cj_gg, t, G 0 (by simp), G 1 (by simp)]
        rw [← B4_act mir kR (gg a i) (gg (ga z 0) 0), ← B4_act mir kR (gg a i) (gg (ga z 1) 0), x, y]
        all_goals subst_vars; simp only [sh, Nat.sub_zero, gg_gl H p, gg_gl H q]
    --> ⊢ B2 m k a i b j = B2f m k a i b j
    rw [B2f_eq]; split_ifs with c
    --> c : 7 < m ∧ kty (14 - m) k = kty m k  ⊢ B2 m k a i b j = (starRingEnd ℂ) (B2 (14 - m) k a i b j)
    · simp only [B2_eq, yy_ite, map_sum, map_mul, Complex.conj_ofReal]; refine sumc fun z _ => congrArg (· * _) ?_
      --> z : ℕ;  x✝ : z < nZ  ⊢ yy m k z = (starRingEnd ℂ) (yy (14 - m) k z)
      have : am (14 - m) = am m := by unfold am ng; /-> ⊢ min (14 - m) ((14 - (14 - m) % 14) % 14) = min m ((14 - m % 14) % 14) -/ omega
      simp only [yy_eq, this, c.2, show ¬ m < 8 by omega, show 14 - m < 8 by omega, if_true, if_false]
      --> ⊢ (if zty z = kty m k then { re := yr (am m) k z, im := -yi (am m) k z } else 0) = (starRingEnd ℂ) (if zty z = kty m k then { re := yr (am m) k z, im := yi (am m) k z } else 0)
      split_ifs <;> simp [Complex.ext_iff]
    --> c : ¬(7 < m ∧ kty (14 - m) k = kty m k)  ⊢ B2 m k a i b j = B2 m k a i b j
    · rfl
  have b3 {a b u v} (p : a < ns 1 u) (q : b < ns 1 v) : w2 kR (eo a u ⊗ₜ eo b v) (z0 m k) = B3 m k a u b v := by
    rw [eo.eq_1 a]; simp only [TensorProduct.sum_tmul, ← TensorProduct.smul_tmul', fsl]
    --> ⊢ ∑ i ∈ range (gl a), (starRingEnd ℂ) (ze (u * i)) * ((w2 kR) (gg a i ⊗ₜ[ℂ] eo b v)) (z0 m k) = B3 m k a u b v
    simp only [eo, TensorProduct.tmul_sum, TensorProduct.tmul_smul, fsl, B3_eq, mul_sum, ze_add, map_mul, mul_assoc]
    --> ⊢ ∑ x ∈ range (gl a), ∑ i ∈ range (gl b), (starRingEnd ℂ) (ze (u * x)) * ((starRingEnd ℂ) (ze (v * i)) * ((w2 kR) (gg a x ⊗ₜ[ℂ] gg b i)) (z0 m k)) = ∑ x ∈ range (gl a), ∑ x_1 ∈ range (gl b), (starRingEnd ℂ) (ze (u * x)) * ((starRingEnd ℂ) (ze (v * x_1)) * B2f m k a x b x_1)
    exact sumc fun i I => sumc fun j J => by rw [b2 p q I J]
  obtain ⟨P, Q, S, -⟩ := H.f_pair2 1 one_lt_two m M e E
  --> P : pp 1 m e < MM 1;  Q : pq 1 m e < MM 1;  S : pm 1 (pp 1 m e) (pq 1 m e) = m
  rw [zk, (w2_inv _).rblo (PE_has H M E).1, BB_eq, if_pos K, B6_eq, PE]
  --> ⊢ ↑14 * ((w2 kR) (ph 1 (pp 1 m e) ⊗ₜ[ℂ] ph 1 (pq 1 m e))) (z0 m k) = ↑14 * ∑ a ∈ range (ns 1 (mom 1 (pp 1 m e))), ↑(CC 1 (mom 1 (pp 1 m e)) (loc 1 (pp 1 m e)) a) * ∑ b ∈ range (ns 1 (mom 1 (pq 1 m e))), ↑(CC 1 (mom 1 (pq 1 m e)) (loc 1 (pq 1 m e)) b) * B5 m k (mom 1 (pp 1 m e)) a b
  generalize pp 1 m e = p at P S; generalize pq 1 m e = q at Q S
  --> p : ℕ;  P : p < MM 1;  q : ℕ;  Q : q < MM 1;  S : pm 1 p q = m
  --> ⊢ ↑14 * ((w2 kR) (ph 1 p ⊗ₜ[ℂ] ph 1 q)) (z0 m k) = ↑14 * ∑ a ∈ range (ns 1 (mom 1 p)), ↑(CC 1 (mom 1 p) (loc 1 p) a) * ∑ b ∈ range (ns 1 (mom 1 q)), ↑(CC 1 (mom 1 q) (loc 1 q) b) * B5 m k (mom 1 p) a b
  have v : (m + 14 - mom 1 p) % 14 = mom 1 q := by have := (H.f_orb1 1 one_lt_two p P).1; have := (H.f_orb1 1 one_lt_two q Q).1; unfold pm at S; /-> S : (mom 1 p + mom 1 q) % 14 = m;  this✝ : mom 1 p < 14;  this : mom 1 q < 14 -/ omega
  refine congrArg₂ _ (by simp) ?_
  --> ⊢ ((w2 kR) (ph 1 p ⊗ₜ[ℂ] ph 1 q)) (z0 m k) = ∑ a ∈ range (ns 1 (mom 1 p)), ↑(CC 1 (mom 1 p) (loc 1 p) a) * ∑ b ∈ range (ns 1 (mom 1 q)), ↑(CC 1 (mom 1 q) (loc 1 q) b) * B5 m k (mom 1 p) a b
  rw [ph.eq_1 1 p, ob_gf, gf]; simp only [TensorProduct.sum_tmul, ← TensorProduct.smul_tmul', fsl]
  --> ⊢ ∑ i ∈ range (ns 1 (mom 1 p)), (starRingEnd ℂ) ↑(CC 1 (mom 1 p) (loc 1 p) i) * ((w2 kR) (eo i (mom 1 p) ⊗ₜ[ℂ] ph 1 q)) (z0 m k) = …
  simp only [ph, ob_gf, gf, TensorProduct.tmul_sum, TensorProduct.tmul_smul, fsl, Complex.conj_ofReal]
  --> ⊢ ∑ x ∈ range (ns 1 (mom 1 p)), ↑(CC 1 (mom 1 p) (loc 1 p) x) * ∑ x_1 ∈ range (ns 1 (mom 1 q)), ↑(CC 1 (mom 1 q) (loc 1 q) x_1) * ((w2 kR) (eo x (mom 1 p) ⊗ₜ[ℂ] eo x_1 (mom 1 q))) (z0 m k) = …
  refine sumc fun a A => congrArg _ (sumc fun b B => congrArg _ ?_)
  --> a : ℕ;  A : a < ns 1 (mom 1 p);  b : ℕ;  B : b < ns 1 (mom 1 q)
  --> ⊢ ((w2 kR) (eo a (mom 1 p) ⊗ₜ[ℂ] eo b (mom 1 q))) (z0 m k) = B5 m k (mom 1 p) a b
  have A' : a < nG := (sh_ok H one_lt_two A).1; have B' : b < nG := (sh_ok H one_lt_two B).1
  rw [B5_eq, v, if_pos ⟨K, A, B⟩, ← b3 A B, ← b3 B A]; split_ifs
  --> h✝ : b ≤ a  ⊢ … = ((w2 kR) (eo a (mom 1 p) ⊗ₜ[ℂ] eo b (mom 1 q))) (z0 m k)
  · rfl
  --> h✝ : ¬b ≤ a  ⊢ … = ↑(sg (kty m k)) * ((w2 kR) (eo b (mom 1 q) ⊗ₜ[ℂ] eo a (mom 1 p))) (z0 m k)
  · rw [← w2_swp, z0_swp]; /-> ⊢ ((w2 kR) (swp …)) (↑(sg (kty m k)) • z0 m k) = … -/ simp

lemma OO_sp {m e k} (M : m < 14) (E : e < npr 1 m) (K : k < kk m) : w2 kS (UE m e) (zk m k) = OO e m k + sg (kty m k) * OO (swe m e) m k := by
  obtain ⟨P, Q, S, -⟩ := H.f_pair2 1 one_lt_two m M e E
  --> P : pp 1 m e < MM 1;  Q : pq 1 m e < MM 1;  S : pm 1 (pp 1 m e) (pq 1 m e) = m
  have s := (H.f_pair1 1 one_lt_two _ Q _ P).2
  --> s : pp 1 (pm 1 (pq 1 m e) (pp 1 m e)) (idx 1 (pq 1 m e) (pp 1 m e)) = pq 1 m e ∧ pq 1 (pm 1 (pq 1 m e) (pp 1 m e)) (idx 1 (pq 1 m e) (pp 1 m e)) = pp 1 m e
  rw [pm, add_comm, ← pm, S] at s
  --> s : pp 1 m (idx 1 (pq 1 m e) (pp 1 m e)) = pq 1 m e ∧ pq 1 m (idx 1 (pq 1 m e) (pp 1 m e)) = pp 1 m e
  rw [zk, (w2_inv _).rblo (PE_has H M E).2, z0, fsr]
  --> ⊢ ↑14 * ∑ i ∈ range nZ, yy m k i * ((w2 kS) (UE m e)) (tz i) = OO e m k + ↑(sg (kty m k)) * OO (swe m e) m k
  simp only [OO_eq, K, if_true, yy_ite, swe, s, mul_sum, ← sum_add_distrib]
  --> ⊢ ∑ i ∈ range nZ, ↑14 * (yy m k i * ((w2 kS) (UE m e)) (tz i)) = ∑ x ∈ range nZ, (↑14 * (yy m k x * (oZ (pp 1 m e) x 0 * oZ (pq 1 m e) x 1)) + ↑(sg (kty m k)) * (↑14 * (yy m k x * (oZ (pq 1 m e) x 0 * oZ (pp 1 m e) x 1))))
  refine sumc fun z l => ?_
  --> z : ℕ;  l : z < nZ
  --> ⊢ ↑14 * (yy m k z * ((w2 kS) (UE m e)) (tz z)) = ↑14 * (yy m k z * (oZ (pp 1 m e) z 0 * oZ (pq 1 m e) z 1)) + ↑(sg (kty m k)) * (↑14 * (yy m k z * (oZ (pq 1 m e) z 0 * oZ (pp 1 m e) z 1)))
  simp only [tz, UE, map_add, map_smul, w2S_tmul, uu, oU_sp H (H.f_ga z l 0 (by simp)), oU_sp H (H.f_ga z l 1 (by simp)), ← oZ_eq, smul_eq_mul]
  --> ⊢ ↑14 * (yy m k z * (oZ (pp 1 m e) z 0 * oZ (pq 1 m e) z 1 + ↑(sg (zty z)) * (oZ (pp 1 m e) z 1 * oZ (pq 1 m e) z 0))) = …
  push_cast; /-> ⊢ 14 * … = 14 * … + ↑(sg (kty m k)) * (14 * …) -/ linear_combination 14 * oZ (pp 1 m e) z 1 * oZ (pq 1 m e) z 0 * yy_sg m k z

lemma zz_eq (m v) : rf (npr 1 m) (zz m) v = ∑ k ∈ range (kk m), ‖∑ e ∈ range (npr 1 m), zt m k e * v e‖ ^ 2 := by
  have := qf_diag (kk m) (fun _ => 1) fun k => ∑ e ∈ range (npr 1 m), zt m k e * v e
  --> this : (qf (kk m) (fun i j => ↑(if i = j then 1 else 0)) fun k => ∑ e ∈ range (npr 1 m), ↑(zt m k e) * v e) = ∑ i ∈ range (kk m), 1 * ‖∑ e ∈ range (npr 1 m), ↑(zt m i e) * v e‖ ^ 2
  simp only [one_mul] at this
  --> this : … = ∑ x ∈ range (kk m), ‖∑ e ∈ range (npr 1 m), ↑(zt m x e) * v e‖ ^ 2
  rw [← this, qf_lin]; refine qf_congr (fun e _ f _ => ?_) _
  --> e : ℕ;  x✝¹ : e < npr 1 m;  f : ℕ;  x✝ : f < npr 1 m
  --> ⊢ ↑(zz m e f) = ∑ g ∈ range (kk m), ∑ h ∈ range (kk m), ↑(zt m g e) * (↑(if g = h then 1 else 0) * ↑(zt m h f))
  rw [zz, Complex.ofReal_sum]; /-> ⊢ ∑ i ∈ range (kk m), ↑(zt m i e * zt m i f) = … -/ exact sumc fun k l => by simp [apply_ite Complex.ofReal, l]

lemma block {m t} (T : t < 2) (M : m < 14) (v : ℕ → ℂ) : ∃ (x : ℕ → ℂ) (z : Tw), C2.Has m z ∧ (t = 0 → z = 0) ∧ let X := ∑ e ∈ range (npr 1 m), x e • PE m e + z
    rf (npr 1 m) (Kt t m) v ≤ 2 * ((∑ e ∈ range (npr 1 m), conj (x e) * v e).re + (∑ e ∈ range (npr 1 m), v e * w2 kS z (UE m e)).re) - (w2 kR X X).re - (CF z z).re +
      rf (npr 1 m) (fun e f => h2 (pp 1 m e) (pq 1 m e) (pp 1 m f) (pq 1 m f)) v := by
  have R (e) (a : e < npr 1 m) (f) (b : f < npr 1 m) : w2 kR (PE m e) (PE m f) = RR m e f := by
    obtain ⟨p, q, s, -⟩ := H.f_pair2 1 one_lt_two m M e a; obtain ⟨p', q', s', -⟩ := H.f_pair2 1 one_lt_two m M f b
    --> p : pp 1 m e < MM 1;  q : pq 1 m e < MM 1;  s : pm 1 (pp 1 m e) (pq 1 m e) = m;  p' : pp 1 m f < MM 1
    --> q' : pq 1 m f < MM 1;  s' : pm 1 (pp 1 m f) (pq 1 m f) = m
    rw [RR, TE1_eq]; /-> ⊢ ((w2 kR) (PE m e)) (PE m f) = ↑(TE 1 (pp 1 m e) (pq 1 m e) (pp 1 m f) (pq 1 m f)) -/ exact (TE_spec H one_lt_two p q p' q').trans (if_pos (s.trans s'.symm))
  obtain ⟨y, ey⟩ : ∃ y : ℕ → ℂ, ∀ g, y g = ∑ e ∈ range (npr 1 m), Xt m e g * v e := ⟨_, fun _ => rfl⟩
  obtain ⟨s, es⟩ : ∃ s : ℕ → ℂ, ∀ k, s k = ∑ e ∈ range (npr 1 m), zt m k e * v e := ⟨_, fun _ => rfl⟩
  obtain ⟨ξ, eξ⟩ : ∃ ξ : ℕ → Tw, ∀ k, ξ k = ∑ e ∈ range (npr 1 m), (x2 m k e : ℂ) • PE m e + zk m k := ⟨_, fun _ => rfl⟩
  have r1 (e) (a : e < npr 1 m) (k) (b : k < kk m) : w2 kR (PE m e) (ξ k) = Rx m k e := by
    rw [eξ, map_add, fsr, BB_sp H M a b, Rx_eq, if_pos b]; push_cast; congr 1; /-> ⊢ ∑ i ∈ range (npr 1 m), ↑(x2 m k i) * ((w2 kR) (PE m e)) (PE m i) = ∑ x ∈ range (npr 1 m), ↑(x2 m k x) * ↑(RR m e x) -/ exact sumc fun f c => by rw [R e a f c]
  have r2 : qf (kk m) (NN m) s = qf (kk m) (fun k l => w2 kR (ξ k) (ξ l) + CF (zk m k) (zk m l)) s := qf_congr (fun k a l b => by
    --> k : ℕ;  a : k < kk m;  l : ℕ;  b : l < kk m
    --> ⊢ NN m k l = ((w2 kR) (ξ k)) (ξ l) + (CF (zk m k)) (zk m l)
    rw [NN_eq, ← G5_sp H a b, eξ k, map_add (w2 kR), LinearMap.add_apply, fsl, sum_add_distrib]
    --> ⊢ ∑ x ∈ range (npr 1 m), ↑(x2 m k x) * Rx m l x + ∑ x ∈ range (npr 1 m), ↑(x2 m l x) * (starRingEnd ℂ) (BB m k x) + (((w2 kR) (zk m k)) (zk m l) + (CF (zk m k)) (zk m l)) = ∑ i ∈ range (npr 1 m), (starRingEnd ℂ) ↑(x2 m k i) * ((w2 kR) (PE m i)) (ξ l) + ((w2 kR) (zk m k)) (ξ l) + (CF (zk m k)) (zk m l)
    simp only [add_assoc]; congr 1
    --> ⊢ ∑ x ∈ range (npr 1 m), ↑(x2 m k x) * Rx m l x = ∑ i ∈ range (npr 1 m), (starRingEnd ℂ) ↑(x2 m k i) * ((w2 kR) (PE m i)) (ξ l)
    · exact sumc fun e c => by rw [r1 e c l b, Complex.conj_ofReal]
    --> ⊢ … + … = ((w2 kR) (zk m k)) (ξ l) + (CF (zk m k)) (zk m l)
    rw [eξ, map_add, fsr, add_assoc]; congr 1
    --> ⊢ … = ∑ i ∈ range (npr 1 m), ↑(x2 m l i) * ((w2 kR) (zk m k)) (PE m i)
    exact sumc fun e c => by rw [← BB_sp H M c a, w2_herm]) _
  rw [qf_add, fqf, fqf] at r2
  --> r2 : qf (kk m) (NN m) s = (((w2 kR) (∑ i ∈ range (kk m), s i • ξ i)) (∑ i ∈ range (kk m), s i • ξ i)).re + ((CF (∑ i ∈ range (kk m), s i • zk m i)) (∑ i ∈ range (kk m), s i • zk m i)).re
  have r3 := frob (H.f_Rt m M) (by norm_num) y
  --> r3 : 0 ≤ rf (npr 1 m) (fun e f => Rt m e f - RR m e f) y
  rw [rf_sub, rf.eq_1 _ (RR m), ← qf_congr R, fqf] at r3
  --> r3 : 0 ≤ rf (npr 1 m) (Rt m) y - (((w2 kR) (∑ i ∈ range (npr 1 m), y i • PE m i)) (∑ i ∈ range (npr 1 m), y i • PE m i)).re
  have r4 : rf (npr 1 m) (Rt m) y = rf (npr 1 m) (XRX m) v := by
    rw [funext ey, rf, qf_lin]; /-> ⊢ qf (npr 1 m) (fun e f => ∑ g ∈ range (npr 1 m), ∑ h ∈ range (npr 1 m), ↑(Xt m e g) * (↑(Rt m g h) * ↑(Xt m f h))) v = rf (npr 1 m) (XRX m) v -/ exact qf_congr (fun e a f b => by rw [XRX_eq H M a b, XS]; push_cast; rfl) _
  have r5 : rf (npr 1 m) (Xt m) v = (∑ e ∈ range (npr 1 m), conj (y e) * v e).re := by
    simp only [rf, qf, ey, map_sum, sum_mul, Complex.re_sum]; /-> ⊢ ∑ x ∈ range (npr 1 m), ∑ x_1 ∈ range (npr 1 m), ((starRingEnd ℂ) (v x) * (↑(Xt m x x_1) * v x_1)).re = ∑ x ∈ range (npr 1 m), ∑ i ∈ range (npr 1 m), ((starRingEnd ℂ) (↑(Xt m i x) * v i) * v x).re -/ exact sum_comm.trans (sumc fun _ _ => sumc fun _ _ => by simp; /-> x✝² : x✝³ < npr 1 m;  x✝ : x✝¹ < npr 1 m  ⊢ (v x✝¹).re * (Xt m x✝¹ x✝³ * (v x✝³).re) + (v x✝¹).im * (Xt m x✝¹ x✝³ * (v x✝³).im) = Xt m x✝¹ x✝³ * (v x✝¹).re * (v x✝³).re + Xt m x✝¹ x✝³ * (v x✝¹).im * (v x✝³).im -/ ring)
  have r6 : rf (npr 1 m) (fun e f => Xt m f e) v = rf (npr 1 m) (Xt m) v := sum_comm.trans (sumc fun _ _ => sumc fun _ _ => by simp; /-> x✝² : x✝³ < npr 1 m;  x✝ : x✝¹ < npr 1 m  ⊢ (v x✝¹).re * (Xt m x✝³ x✝¹ * (v x✝³).re) + (v x✝¹).im * (Xt m x✝³ x✝¹ * (v x✝³).im) = (v x✝³).re * (Xt m x✝³ x✝¹ * (v x✝¹).re) + (v x✝³).im * (Xt m x✝³ x✝¹ * (v x✝¹).im) -/ ring)
  have r7 := frob (H.f_Ks m M) (by norm_num) v
  --> r7 : 0 ≤ rf (npr 1 m) (fun e f => Kr m e f + zz m e f - dg e f 1e-6 - Kt 1 m e f) v
  have z1 := zz_eq H m v
  --> z1 : rf (npr 1 m) (zz m) v = ∑ k ∈ range (kk m), ‖∑ e ∈ range (npr 1 m), ↑(zt m k e) * v e‖ ^ 2
  simp only [← es] at z1
  --> z1 : rf (npr 1 m) (zz m) v = ∑ x ∈ range (kk m), ‖s x‖ ^ 2
  simp only [Kr, rf_sub, rf_add, rf_dg, ← mul_sum] at r7
  --> r7 : 0 ≤ rf (npr 1 m) (Xt m) v + rf (npr 1 m) (fun e f => Xt m f e) v - rf (npr 1 m) (XRX m) v + rf (npr 1 m) (fun e f => h2 (pp 1 m e) (pq 1 m e) (pp 1 m f) (pq 1 m f)) v + rf (npr 1 m) (zz m) v - 1e-6 * ∑ i ∈ range (npr 1 m), ‖v i‖ ^ 2 - rf (npr 1 m) (Kt 1 m) v
  obtain rfl | rfl : t = 0 ∨ t = 1 := by omega
  --> ⊢ ∃ x z, C2.Has m z ∧ (0 = 0 → z = 0) ∧ let X := …; rf (npr 1 m) (Kt 0 m) v ≤ …
  · refine ⟨y, 0, by simp [Cyc.Has], by simp, ?_⟩
    --> ⊢ let X := ∑ e ∈ range (npr 1 m), y e • PE m e + 0; rf (npr 1 m) (Kt 0 m) v ≤ 2 * ((∑ e ∈ range (npr 1 m), (starRingEnd ℂ) (y e) * v e).re + (∑ e ∈ range (npr 1 m), v e * ((w2 kS) 0) (UE m e)).re) - (((w2 kR) X) X).re - ((CF 0) 0).re + …
    have := frob (H.f_Kw m M) (by norm_num) v
    --> this : 0 ≤ rf (npr 1 m) (fun e f => Kt 1 m e f - (Kt 0 m e f + zz m e f)) v
    simp only [rf_sub, rf_add] at this
    --> this : 0 ≤ rf (npr 1 m) (Kt 1 m) v - (rf (npr 1 m) (Kt 0 m) v + rf (npr 1 m) (zz m) v)
    simp only [map_zero, LinearMap.zero_apply, mul_zero, sum_const_zero, add_zero, Complex.zero_re]
    --> ⊢ rf (npr 1 m) (Kt 0 m) v ≤ 2 * … - (((w2 kR) (∑ e ∈ range (npr 1 m), y e • PE m e)) (∑ e ∈ range (npr 1 m), y e • PE m e)).re - 0 + …
    linarith [show 0 ≤ ∑ e ∈ range (npr 1 m), ‖v e‖ ^ 2 by positivity]
  --> ⊢ ∃ x z, C2.Has m z ∧ (1 = 0 → z = 0) ∧ let X := …; rf (npr 1 m) (Kt 1 m) v ≤ …
  refine ⟨fun e => y e + ∑ k ∈ range (kk m), s k * x2 m k e, ∑ k ∈ range (kk m), s k • zk m k, .sum fun _ _ => (blo_has _ _).smul _, by simp, ?_⟩
  intro X
  --> X : Tw
  --> ⊢ rf (npr 1 m) (Kt 1 m) v ≤ 2 * ((∑ e ∈ range (npr 1 m), (starRingEnd ℂ) ((fun e => y e + ∑ k ∈ range (kk m), s k * ↑(x2 m k e)) e) * v e).re + (∑ e ∈ range (npr 1 m), v e * ((w2 kS) (∑ k ∈ range (kk m), s k • zk m k)) (UE m e)).re) - (((w2 kR) X) X).re - ((CF (∑ k ∈ range (kk m), s k • zk m k)) (∑ k ∈ range (kk m), s k • zk m k)).re + …
  have eX : X = ∑ e ∈ range (npr 1 m), y e • PE m e + ∑ k ∈ range (kk m), s k • ξ k := by
    simp only [X, eξ, add_smul, smul_add, sum_add_distrib, sum_smul, smul_sum, smul_smul, add_assoc]; /-> ⊢ ∑ x ∈ range (npr 1 m), y x • PE m x + (∑ x ∈ range (npr 1 m), ∑ i ∈ range (kk m), (s i * ↑(x2 m i x)) • PE m x + ∑ k ∈ range (kk m), s k • zk m k) = ∑ e ∈ range (npr 1 m), y e • PE m e + (∑ x ∈ range (kk m), ∑ x_1 ∈ range (npr 1 m), (s x * ↑(x2 m x x_1)) • PE m x_1 + ∑ x ∈ range (kk m), s x • zk m x) -/ rw [sum_comm]
  have z2 : ∑ k ∈ range (kk m), ‖s k‖ ^ 2 ≤ (∑ k ∈ range (kk m), ∑ e ∈ range (npr 1 m), sq1 (zt m k e)) * ∑ e ∈ range (npr 1 m), ‖v e‖ ^ 2 := by
    rw [sum_mul]; refine suml fun k _ => ?_
    --> k : ℕ;  x✝ : k < kk m
    --> ⊢ ‖s k‖ ^ 2 ≤ (∑ e ∈ range (npr 1 m), sq1 (zt m k e)) * ∑ e ∈ range (npr 1 m), ‖v e‖ ^ 2
    simp only [sq1_eq, ← sq_abs (zt _ _ _)]; refine le_trans ?_ (sum_mul_sq_le_sq_mul_sq ..)
    --> ⊢ ‖s k‖ ^ 2 ≤ (∑ i ∈ range (npr 1 m), |zt m k i| * ‖v i‖) ^ 2
    gcongr; rw [es]; /-> ⊢ ‖∑ e ∈ range (npr 1 m), ↑(zt m k e) * v e‖ ≤ ∑ i ∈ range (npr 1 m), |zt m k i| * ‖v i‖ -/ exact (norm_sum_le _ _).trans (by simp)
  have z3 := bl_le (npr 1 m) (kk m) (fun e k => ZZ m k e) v s
  --> z3 : (∑ e ∈ range (npr 1 m), ∑ j ∈ range (kk m), ((starRingEnd ℂ) (v e) * (ZZ m j e * s j)).re) ^ 2 ≤ (∑ e ∈ range (npr 1 m), ∑ j ∈ range (kk m), ‖ZZ m j e‖ ^ 2) * ((∑ e ∈ range (npr 1 m), ‖v e‖ ^ 2) * ∑ j ∈ range (kk m), ‖s j‖ ^ 2)
  have z4 := H.f_ZZ m M
  --> z4 : (∑ k ∈ range (kk m), ∑ e ∈ range (npr 1 m), (sq1 (ZZ_r m k e) + sq1 (ZZ_i m k e))) * ∑ k ∈ range (kk m), ∑ e ∈ range (npr 1 m), sq1 (zt m k e) ≤ sq1 1e-6
  rw [sum_comm] at z4
  --> z4 : (∑ y ∈ range (npr 1 m), ∑ x ∈ range (kk m), (sq1 (ZZ_r m x y) + sq1 (ZZ_i m x y))) * … ≤ sq1 1e-6
  simp only [show ∀ k e, sq1 (ZZ_r m k e) + sq1 (ZZ_i m k e) = ‖ZZ m k e‖ ^ 2 from fun k e => (Complex.sq_norm (ZZ m k e)).symm] at z4
  --> z4 : (∑ x ∈ range (npr 1 m), ∑ x_1 ∈ range (kk m), ‖ZZ m x_1 x‖ ^ 2) * … ≤ sq1 1e-6
  have z5 := (abs_le_of_sq_le_sq' (b := 0.000001 * ∑ e ∈ range (npr 1 m), ‖v e‖ ^ 2) (z3.trans (by
    --> ⊢ (∑ e ∈ range (npr 1 m), ∑ j ∈ range (kk m), ‖ZZ m j e‖ ^ 2) * ((∑ e ∈ range (npr 1 m), ‖v e‖ ^ 2) * ∑ j ∈ range (kk m), ‖s j‖ ^ 2) ≤ (1e-6 * ∑ e ∈ range (npr 1 m), ‖v e‖ ^ 2) ^ 2
    grw [z2]; rw [mul_pow, ← sq1_eq 0.000001]; grw [← z4]; apply le_of_eq; ring)) (by positivity)).1
  --> z5 : -(1e-6 * ∑ e ∈ range (npr 1 m), ‖v e‖ ^ 2) ≤ ∑ e ∈ range (npr 1 m), ∑ j ∈ range (kk m), ((starRingEnd ℂ) (v e) * (ZZ m j e * s j)).re
  have z6 : ∑ e ∈ range (npr 1 m), ∑ k ∈ range (kk m), conj (v e) * (ZZ m k e * s k) =
      2 * conj (∑ e ∈ range (npr 1 m), conj (∑ k ∈ range (kk m), s k * x2 m k e) * v e + ∑ e ∈ range (npr 1 m), v e * w2 kS (∑ k ∈ range (kk m), s k • zk m k) (UE m e)) -
      2 * w2 kR (∑ e ∈ range (npr 1 m), y e • PE m e) (∑ k ∈ range (kk m), s k • ξ k) - ∑ k ∈ range (kk m), ∑ l ∈ range (kk m), conj (s l) * (NN m l k * s k) - ∑ k ∈ range (kk m), conj (s k) * s k := by
    rw [fsr]; simp only [fsl]; simp only [map_add, map_sum, map_mul, Complex.conj_conj, w2_herm kS _ _, sum_mul, mul_sum, ← sum_add_distrib]
    --> ⊢ … = ∑ x ∈ range (npr 1 m), ∑ i ∈ range (kk m), 2 * (s i * ↑(x2 m i x) * (starRingEnd ℂ) (v x) + (starRingEnd ℂ) (v x) * (s i * ((w2 kS) (UE m x)) (zk m i))) - ∑ x ∈ range (kk m), ∑ i ∈ range (npr 1 m), 2 * (s x * ((starRingEnd ℂ) (y i) * ((w2 kR) (PE m i)) (ξ x))) - … - …
    rw [sum_comm, sum_comm (s := range (npr 1 m)) (t := range (kk m))]; simp only [← sum_sub_distrib]; refine sumc fun k a => ?_
    --> k : ℕ;  a : k < kk m
    --> ⊢ ∑ x ∈ range (npr 1 m), (starRingEnd ℂ) (v x) * (ZZ m k x * s k) = ∑ x ∈ range (npr 1 m), (2 * (s k * ↑(x2 m k x) * (starRingEnd ℂ) (v x) + (starRingEnd ℂ) (v x) * (s k * ((w2 kS) (UE m x)) (zk m k))) - 2 * (s k * ((starRingEnd ℂ) (y x) * ((w2 kR) (PE m x)) (ξ k)))) - … - (starRingEnd ℂ) (s k) * s k
    have t1 : ∑ f ∈ range (npr 1 m), 2 * (s k * (conj (y f) * w2 kR (PE m f) (ξ k))) = ∑ e ∈ range (npr 1 m), 2 * s k * conj (v e) * ∑ f ∈ range (npr 1 m), Xt m e f * Rx m k f := by
      simp only [ey, map_sum, sum_mul, mul_sum]; /-> ⊢ ∑ x ∈ range (npr 1 m), ∑ i ∈ range (npr 1 m), 2 * (s k * ((starRingEnd ℂ) (↑(Xt m i x) * v i) * ((w2 kR) (PE m x)) (ξ k))) = ∑ x ∈ range (npr 1 m), ∑ i ∈ range (npr 1 m), 2 * s k * (starRingEnd ℂ) (v x) * (↑(Xt m x i) * Rx m k i) -/ exact sum_comm.trans (sumc fun e _ => sumc fun f b => by rw [r1 f b k a]; simp; /-> e : ℕ;  x✝ : e < npr 1 m;  f : ℕ;  b : f < npr 1 m  ⊢ 2 * (s k * (↑(Xt m e f) * (starRingEnd ℂ) (v e) * Rx m k f)) = 2 * s k * (starRingEnd ℂ) (v e) * (↑(Xt m e f) * Rx m k f) -/ ring)
    have t2 : ∑ l ∈ range (kk m), conj (s l) * (NN m l k * s k) = ∑ e ∈ range (npr 1 m), s k * conj (v e) * ∑ l ∈ range (kk m), zt m l e * NN m l k := by
      generalize s k = t
      --> t : ℂ
      --> ⊢ ∑ l ∈ range (kk m), (starRingEnd ℂ) (s l) * (NN m l k * t) = ∑ e ∈ range (npr 1 m), t * (starRingEnd ℂ) (v e) * …
      simp only [es, map_sum, sum_mul, mul_sum]; /-> ⊢ ∑ x ∈ range (kk m), ∑ i ∈ range (npr 1 m), (starRingEnd ℂ) (↑(zt m x i) * v i) * (NN m x k * t) = ∑ x ∈ range (npr 1 m), ∑ i ∈ range (kk m), t * (starRingEnd ℂ) (v x) * (↑(zt m i x) * NN m i k) -/ exact sum_comm.trans (sumc fun e _ => sumc fun f b => by simp; /-> e : ℕ;  x✝ : e < npr 1 m;  f : ℕ;  b : f < kk m  ⊢ ↑(zt m f e) * (starRingEnd ℂ) (v e) * (NN m f k * t) = t * (starRingEnd ℂ) (v e) * (↑(zt m f e) * NN m f k) -/ ring)
    have t3 : conj (s k) = ∑ e ∈ range (npr 1 m), zt m k e * conj (v e) := by simp [es]
    rw [sum_sub_distrib, t1, t2, t3, sum_mul]; simp only [← sum_sub_distrib]; refine sumc fun e b => ?_
    --> e : ℕ;  b : e < npr 1 m
    --> ⊢ (starRingEnd ℂ) (v e) * (ZZ m k e * s k) = 2 * (s k * ↑(x2 m k e) * (starRingEnd ℂ) (v e) + (starRingEnd ℂ) (v e) * (s k * ((w2 kS) (UE m e)) (zk m k))) - 2 * s k * (starRingEnd ℂ) (v e) * ∑ f ∈ range (npr 1 m), ↑(Xt m e f) * Rx m k f - s k * (starRingEnd ℂ) (v e) * ∑ l ∈ range (kk m), ↑(zt m l e) * NN m l k - ↑(zt m k e) * (starRingEnd ℂ) (v e) * s k
    rw [ZZ_eq, if_pos a, OO_sp H M b a]; push_cast; /-> ⊢ (starRingEnd ℂ) (v e) * ((2 * (↑(x2 m k e) + (OO e m k + ↑(sg (kty m k)) * OO (swe m e) m k) - …) - … - ↑(zt m k e)) * s k) = 2 * (s k * ↑(x2 m k e) * (starRingEnd ℂ) (v e) + (starRingEnd ℂ) (v e) * (s k * (OO e m k + ↑(sg (kty m k)) * OO (swe m e) m k))) - 2 * s k * (starRingEnd ℂ) (v e) * ∑ f ∈ range (npr 1 m), ↑(Xt m e f) * Rx m k f - s k * (starRingEnd ℂ) (v e) * ∑ l ∈ range (kk m), ↑(zt m l e) * NN m l k - … -/ ring
  simp only [← Complex.re_sum] at z5
  --> z5 : … ≤ (∑ i ∈ range (npr 1 m), ∑ i_1 ∈ range (kk m), (starRingEnd ℂ) (v i) * (ZZ m i_1 i * s i_1)).re
  rw [z6, sum_comm (s := range (kk m)) (t := range (kk m)), show (2 : ℂ) = (2 : ℝ) from rfl] at z5
  simp only [Complex.sub_re, Complex.re_ofReal_mul, Complex.conj_re, Complex.add_re] at z5
  simp only [qf, ← Complex.re_sum] at r2
  --> r2 : (∑ i ∈ range (kk m), ∑ i_1 ∈ range (kk m), (starRingEnd ℂ) (s i) * (NN m i i_1 * s i_1)).re = …
  simp only [← cmul_re (s _), ← Complex.re_sum] at z1
  --> z1 : rf (npr 1 m) (zz m) v = (∑ i ∈ range (kk m), (starRingEnd ℂ) (s i) * s i).re
  rw [eX]; simp only [map_add, LinearMap.add_apply, Complex.add_re, add_mul, sum_add_distrib, (w2_herm kR).re (∑ k ∈ range (kk m), s k • ξ k) (∑ e ∈ range (npr 1 m), y e • PE m e)]
  linarith

omit H
def rq (N : ℕ) (K : K4 ℝ) (u : ℕ → ℕ → ℂ) : ℝ := cq N (fun p q r s => K p q r s) u
lemma cq_eq (N K u) : cq N K u = ∑ p ∈ range N, ∑ q ∈ range N, ∑ r ∈ range N, ∑ s ∈ range N, (conj (u p q) * (K p q r s * u r s)).re := by
  simp only [cq, bf2, ap2, mul_sum, Complex.re_sum]
lemma cq_add (N) (K L : K4 ℂ) (u) : cq N (fun p q r s => K p q r s + L p q r s) u = cq N K u + cq N L u := by
  simp only [cq_eq, add_mul, mul_add, Complex.add_re, sum_add_distrib]
lemma rq_add (N) (K L : K4 ℝ) (u) : rq N (K + L) u = rq N K u + rq N L u := by simp only [rq, Pi.add_apply, Complex.ofReal_add, cq_add]
def blk (k : ℕ) (A : ℕ → ℕ → ℕ → ℝ) : K4 ℝ := fun p q r s =>
  if p < MM k ∧ q < MM k ∧ r < MM k ∧ s < MM k ∧ pm k p q = pm k r s then A (pm k p q) (idx k p q) (idx k r s) else 0
def lif (A : ℕ → ℕ → ℝ) : K4 ℝ := fun p q r s => ((if q = s then A p r else 0) + (if p = r then A q s else 0)) / 4
def dia2 (A : ℕ → ℕ → ℝ) : K4 ℝ := fun p q r s => if p = r ∧ q = s then A p q else 0
lemma cq_lift {N K} {A : ℕ → ℕ → ℂ} (h : ∀ p < N, ∀ q < N, ∀ r < N, ∀ s < N, K p q r s = ((if q = s then A p r else 0) + (if p = r then A q s else 0)) / 4) (u) :
    cq N K u = shr N (qf N A) (fun _ => 1 / 4) u := by
  rw [cq_eq]
  --> ⊢ ∑ p ∈ range N, ∑ q ∈ range N, ∑ r ∈ range N, ∑ s ∈ range N, ((starRingEnd ℂ) (u p q) * (K p q r s * u r s)).re = shr N (qf N A) (fun x => 1 / 4) u
  trans ∑ p ∈ range N, ∑ q ∈ range N, ∑ r ∈ range N, ∑ s ∈ range N, ((if q = s then 1 / 4 * (conj (u p q) * (A p r * u r s)).re else 0) + (if p = r then 1 / 4 * (conj (u p q) * (A q s * u r s)).re else 0))
  --> ⊢ … = ∑ p ∈ range N, ∑ q ∈ range N, ∑ r ∈ range N, ∑ s ∈ range N, ((if q = s then 1 / 4 * ((starRingEnd ℂ) (u p q) * (A p r * u r s)).re else 0) + if p = r then 1 / 4 * ((starRingEnd ℂ) (u p q) * (A q s * u r s)).re else 0)
  · exact sumc fun p a => sumc fun q b => sumc fun r c => sumc fun s d => by rw [h p a q b r c s d]; /-> p : ℕ;  a : p < N;  q : ℕ;  b : q < N;  r : ℕ;  c : r < N;  s : ℕ;  d : s < N  ⊢ ((starRingEnd ℂ) (u p q) * (((if q = s then A p r else 0) + if p = r then A q s else 0) / 4 * u r s)).re = … + … -/ split_ifs <;> simp <;> ring
  --> ⊢ ∑ p ∈ range N, ∑ q ∈ range N, ∑ r ∈ range N, ∑ s ∈ range N, ((if q = s then 1 / 4 * ((starRingEnd ℂ) (u p q) * (A p r * u r s)).re else 0) + if p = r then 1 / 4 * ((starRingEnd ℂ) (u p q) * (A q s * u r s)).re else 0) = shr N (qf N A) (fun x => 1 / 4) u
  simp +contextual only [sum_add_distrib, sum_ite_irrel, sum_const_zero, sum_ite_eq, if_true, shr, qf, mul_add, mul_sum]
  rw [sum_comm]
lemma ap2_dia {R : Type} [Field R] {N p q} (a : p < N) (b : q < N) (A u : ℕ → ℕ → R) : ap2 N (fun p q r s => if p = r ∧ q = s then A p q else 0) u p q = A p q * u p q := by
  simp [ap2, ite_and, a, b]
lemma rq_dia (N A u) : rq N (dia2 A) u = ∑ p ∈ range N, ∑ q ∈ range N, A p q * ‖u p q‖ ^ 2 := by
  simp only [rq, cq, bf2, dia2, apply_ite Complex.ofReal, Complex.ofReal_zero, Complex.re_sum]
  --> ⊢ ∑ x ∈ range N, ∑ i ∈ range N, ((starRingEnd ℂ) (u x i) * ap2 N (fun p q r s => if p = r ∧ q = s then ↑(A p q) else 0) u x i).re = …
  exact sumc fun p a => sumc fun q b => by rw [ap2_dia a b fun p q => (A p q : ℂ), mul_left_comm, Complex.re_ofReal_mul, cmul_re]
def KF (s : ℕ) : K4 ℝ := blk 1 (Kt s) + dia2 fun p q => if p < MM 1 ∧ q < MM 1 then 0 else kap (cls p) (cls q)
def dmx (p q : ℕ) : ℝ := if p < MM 1 then if q < MM 1 then dm p q else 0 else 0
def hx (a b : ℝ) (p q : ℕ) : ℝ := a * dw p q + b * dmx p q
lemma hx_eq {N} (l : MM 1 ≤ N) (a b v) : rf N (hx a b) v = rf (MM 1) (fun p q => a * dw p q + b * dm p q) v + ∑ p ∈ range N, (if p < MM 1 then 0 else a * (dn (cls p) / 10000)) * ‖v p‖ ^ 2 := by
  have e (p q) : a * dw p q = dg p q (a * (dn (cls p) / 10000)) := by simp [dw, dg]
  unfold hx; simp only [rf_add, e, rf_dg]; rw [add_right_comm]; congr 1
  --> ⊢ ∑ e ∈ range N, a * (↑(dn (cls e)) / 10000) * ‖v e‖ ^ 2 = ∑ e ∈ range (MM 1), a * (↑(dn (cls e)) / 10000) * ‖v e‖ ^ 2 + …
  · rw [← sum_lt l, ← sum_add_distrib]; /-> ⊢ … = ∑ x ∈ range N, ((if x < MM 1 then a * (↑(dn (cls x)) / 10000) * ‖v x‖ ^ 2 else 0) + (if x < MM 1 then 0 else a * (↑(dn (cls x)) / 10000)) * ‖v x‖ ^ 2) -/ exact sumc fun p _ => by split_ifs <;> simp
  --> ⊢ rf N (fun e f => b * dmx e f) v = rf (MM 1) (fun e f => b * dm e f) v
  · simp only [rf, qf, ← sum_lt l, ite_sum_zero, dmx]; /-> ⊢ ∑ i ∈ range N, ∑ j ∈ range N, ((starRingEnd ℂ) (v i) * (↑(b * if i < MM 1 then if j < MM 1 then dm i j else 0 else 0) * v j)).re = ∑ x ∈ range N, ∑ x_1 ∈ range N, if x < MM 1 then if x_1 < MM 1 then ((starRingEnd ℂ) (v x) * (↑(b * dm x x_1) * v x_1)).re else 0 else 0 -/ exact sumc fun p _ => sumc fun q _ => by split_ifs <;> simp
include H
lemma rq_blk {k N} (K : k < 2) (l : MM k ≤ N) (A u) : rq N (blk k A) u = ∑ m ∈ range 14, rf (npr k m) (A m) fun e => u (pp k m e) (pq k m e) := by
  trans ∑ p ∈ range (MM k), ∑ q ∈ range (MM k), ∑ r ∈ range (MM k), ∑ s ∈ range (MM k), if pm k p q = pm k r s then (conj (u p q) * (A (pm k p q) (idx k p q) (idx k r s) * u r s)).re else 0
  --> ⊢ rq N (blk k A) u = ∑ p ∈ range (MM k), ∑ q ∈ range (MM k), ∑ r ∈ range (MM k), ∑ s ∈ range (MM k), if pm k p q = pm k r s then ((starRingEnd ℂ) (u p q) * (↑(A (pm k p q) (idx k p q) (idx k r s)) * u r s)).re else 0
  · simp only [rq, cq_eq, ← sum_lt l, ite_sum_zero, blk, ← ite_and]
    exact sumc fun p a => sumc fun q b => sumc fun r c => sumc fun s d => by split_ifs <;> simp
  --> ⊢ (∑ p ∈ range (MM k), ∑ q ∈ range (MM k), ∑ r ∈ range (MM k), ∑ s ∈ range (MM k), if pm k p q = pm k r s then ((starRingEnd ℂ) (u p q) * (↑(A (pm k p q) (idx k p q) (idx k r s)) * u r s)).re else 0) = …
  rw [sum_pair H K]; refine sumc fun m a => sumc fun e b => ?_
  --> m : ℕ;  a : m < 14;  e : ℕ;  b : e < npr k m
  --> ⊢ (∑ r ∈ range (MM k), ∑ s ∈ range (MM k), if pm k (pp k m e) (pq k m e) = pm k r s then ((starRingEnd ℂ) (u (pp k m e) (pq k m e)) * (↑(A (pm k (pp k m e) (pq k m e)) (idx k (pp k m e) (pq k m e)) (idx k r s)) * u r s)).re else 0) = ∑ j ∈ range (npr k m), ((starRingEnd ℂ) ((fun e => u (pp k m e) (pq k m e)) e) * ((fun e f => ↑(A m e f)) e j * (fun e => u (pp k m e) (pq k m e)) j)).re
  rw [sum_pair H K, sum_eq_single_of_mem m (mem_range.2 a) fun n c h => sum_eq_zero fun f d => by simp [H.f_pair2 k K m a e b, H.f_pair2 k K n (mem_range.1 c) f (mem_range.1 d), h.symm]]
  --> ⊢ (∑ x ∈ range (npr k m), if pm k (pp k m e) (pq k m e) = pm k (pp k m x) (pq k m x) then (… * (↑(A (pm k (pp k m e) (pq k m e)) (idx k (pp k m e) (pq k m e)) (idx k (pp k m x) (pq k m x))) * u (pp k m x) (pq k m x))).re else 0) = …
  exact sumc fun f c => by simp only [H.f_pair2 k K m a e b, H.f_pair2 k K m a f c, if_true]
lemma blk_of {k p q r s} (K : k < 2) (a : p < MM k) (b : q < MM k) (c : r < MM k) (d : s < MM k) (L : K4 ℝ) :
    blk k (fun m e f => L (pp k m e) (pq k m e) (pp k m f) (pq k m f)) p q r s = if pm k p q = pm k r s then L p q r s else 0 := by
  simp only [blk, a, b, c, d, true_and, H.f_pair1 k K p a q b]; split_ifs with e
  --> e : pm k p q = pm k r s
  --> ⊢ L p q (pp k (pm k p q) (idx k r s)) (pq k (pm k p q) (idx k r s)) = L p q r s
  · simp only [e, H.f_pair1 k K r c s d]
  --> e : ¬pm k p q = pm k r s  ⊢ 0 = 0
  · rfl
lemma cls_X {p} (h : ¬ p < MM 1) : cls p = nA + 1 := by have := H.f_low.2.1; unfold cls; /-> this : nA ≤ MM 1  ⊢ (if p < nA then p else if p < MM 1 then nA else nA + 1) = nA + 1 -/ split_ifs <;> omega
omit H in
lemma cls_lt (p) : cls p < nA + 2 := by unfold cls; /-> ⊢ (if p < nA then p else if p < MM 1 then nA else nA + 1) < nA + 2 -/ split_ifs <;> omega

lemma two_body {N o t} (T : t < 2) (E : Extn N o) (u) : rq N (blk 1 (Kt t)) u ≤
    cq N (fun p q r s => w2 kV (o p ⊗ₜ o q) (o r ⊗ₜ o s)) u + (if t = 0 then 0 else shr N (kv N o) th u) + shr (MM 1) (rf (MM 1) hm) (fun _ => 1 / 4) u := by
  choose! x z hz z0 b using fun m (l : m < 14) => block H T l fun e => u (pp 1 m e) (pq 1 m e)
  --> x : ℕ → ℕ → ℂ;  z : ℕ → Tw;  hz : ∀ m < 14, C2.Has m (z m);  z0 : ∀ m < 14, t = 0 → z m = 0
  have a := two_gen H E u (∑ m ∈ range 14, ∑ e ∈ range (npr 1 m), x m e • PE m e) (∑ m ∈ range 14, z m)
  set U := ∑ p ∈ range N, ∑ q ∈ range N, u p q • (o p ⊗ₜ[ℂ] o q) with eU
  have c := baz2 U (∑ m ∈ range 14, ∑ e ∈ range (npr 1 m), x m e • PE m e)
  --> c : 2 * (((w2 kS) (∑ m ∈ range 14, ∑ e ∈ range (npr 1 m), x m e • PE m e)) U).re ≤ (((w2 kV) U) U).re + (((w2 kR) (∑ m ∈ range 14, ∑ e ∈ range (npr 1 m), x m e • PE m e)) (∑ m ∈ range 14, ∑ e ∈ range (npr 1 m), x m e • PE m e)).re
  replace b := suml b
  simp only [sum_add_distrib, sum_sub_distrib, ← mul_sum, ← Complex.re_sum, ← rq_blk H one_lt_two E.le (Kt t)] at b
  rw [← (CF_inv H).osum hz, ← (w2_inv kR).osum fun m l => (Cyc.Has.sum fun e k => (PE_has H l k).1.smul (x m e)).add (hz m l), sum_add_distrib,
    ← rq_blk H one_lt_two le_rfl fun m e f => h2 (pp 1 m e) (pq 1 m e) (pp 1 m f) (pq 1 m f), rq.eq_1 (MM 1), cq_lift (A := fun p q => hm p q) fun p a q b r c s d => by
      --> p : ℕ;  a : p < MM 1;  q : ℕ;  b : q < MM 1;  r : ℕ;  c : r < MM 1;  s : ℕ;  d : s < MM 1
      --> ⊢ ↑(blk 1 (fun m e f => h2 (pp 1 m e) (pq 1 m e) (pp 1 m f) (pq 1 m f)) p q r s) = ((if q = s then ↑(hm p r) else 0) + if p = r then ↑(hm q s) else 0) / 4
      have := (H.f_orb1 1 one_lt_two p a).1; have := (H.f_orb1 1 one_lt_two q b).1; have := (H.f_orb1 1 one_lt_two r c).1; have := (H.f_orb1 1 one_lt_two s d).1
      --> this✝² : mom 1 p < 14;  this✝¹ : mom 1 q < 14;  this✝ : mom 1 r < 14;  this : mom 1 s < 14
      rw [blk_of H one_lt_two a b c d]; unfold h2 hm pm; split_ifs <;> first | (subst_vars; omega) | simp] at b
  have e1 : w2 kS (∑ m ∈ range 14, ∑ e ∈ range (npr 1 m), x m e • PE m e) U = ∑ m ∈ range 14, ∑ e ∈ range (npr 1 m), conj (x m e) * u (pp 1 m e) (pq 1 m e) := by
    rw [map_sum (w2 kS), LinearMap.sum_apply]; refine sumc fun m l => (fsl ..).trans (sumc fun e k => congrArg _ ?_)
    --> m : ℕ;  l : m < 14;  e : ℕ;  k : e < npr 1 m  ⊢ ((w2 kS) (PE m e)) U = u (pp 1 m e) (pq 1 m e)
    obtain ⟨P, Q, -⟩ := H.f_pair2 1 one_lt_two m l e k
    --> P : pp 1 m e < MM 1;  Q : pq 1 m e < MM 1
    simp only [eU, map_sum, map_smul, PE, w2S_tmul, ← E.eq _ P, ← E.eq _ Q]
    --> ⊢ ∑ x ∈ range N, ∑ x_1 ∈ range N, u x x_1 • ((ip (o (pp 1 m e))) (o x) * (ip (o (pq 1 m e))) (o x_1)) = u (pp 1 m e) (pq 1 m e)
    rw [sumc fun p a => sumc fun q b => by rw [E.on _ (P.trans_le E.le) p a, E.on _ (Q.trans_le E.le) q b]]; /-> ⊢ ∑ i ∈ range N, ∑ i_1 ∈ range N, u i i_1 • ((if pp 1 m e = i then 1 else 0) * if pq 1 m e = i_1 then 1 else 0) = u (pp 1 m e) (pq 1 m e) -/ simp [P.trans_le E.le, Q.trans_le E.le]
  have e2 : ∑ p ∈ range (MM 1), ∑ q ∈ range (MM 1), u p q * w2 kS (∑ m ∈ range 14, z m) (uu p ⊗ₜ uu q) = ∑ m ∈ range 14, ∑ e ∈ range (npr 1 m), u (pp 1 m e) (pq 1 m e) * w2 kS (z m) (UE m e) := by
    rw [sum_pair H one_lt_two]; refine sumc fun m l => sumc fun e k => congrArg _ ?_
    --> m : ℕ;  l : m < 14;  e : ℕ;  k : e < npr 1 m
    --> ⊢ ((w2 kS) (∑ m ∈ range 14, z m)) (uu (pp 1 m e) ⊗ₜ[ℂ] uu (pq 1 m e)) = ((w2 kS) (z m)) (UE m e)
    rw [map_sum (w2 kS), LinearMap.sum_apply]
    --> ⊢ ∑ d ∈ range 14, ((w2 kS) (z d)) (uu (pp 1 m e) ⊗ₜ[ℂ] uu (pq 1 m e)) = ((w2 kS) (z m)) (UE m e)
    exact sum_eq_single_of_mem m (mem_range.2 l) fun n c h => (w2_inv _).orth (hz n (mem_range.1 c)) (PE_has H l k).2 (by have := mem_range.1 c; /-> n : ℕ;  c : n ∈ range 14;  h : n ≠ m;  this : n < 14  ⊢ n % 14 ≠ m % 14 -/ omega)
  have e3 : cq N (fun p q r s => w2 kV (o p ⊗ₜ o q) (o r ⊗ₜ o s)) u = (w2 kV U U).re := by
    rw [eU, map_sum (w2 kV), LinearMap.sum_apply]; simp only [fsl]; /-> ⊢ … = (∑ x ∈ range N, ∑ i ∈ range N, (starRingEnd ℂ) (u x i) * ((w2 kV) (o x ⊗ₜ[ℂ] o i)) (∑ p ∈ range N, ∑ q ∈ range N, u p q • o p ⊗ₜ[ℂ] o q)).re -/ simp only [map_sum, map_smul, cq, bf2, ap2, smul_eq_mul, mul_comm (u _ _)]
  rw [← e1, ← e2] at b
  rw [e3]; unfold rf; split_ifs with h
  --> h : t = 0
  --> ⊢ rq N (blk 1 (Kt t)) u ≤ (((w2 kV) U) U).re + 0 + shr (MM 1) (fun v => qf (MM 1) (fun e f => ↑(hm e f)) v) (fun x => 1 / 4) u
  · simp only [sum_eq_zero fun m l => z0 m (mem_range.1 l) h, map_zero, LinearMap.zero_apply, mul_zero, sum_const_zero, add_zero, Complex.zero_re] at b; /-> b : rq N (blk 1 (Kt t)) u ≤ 2 * (((w2 kS) (∑ m ∈ range 14, ∑ e ∈ range (npr 1 m), x m e • PE m e)) U).re - (((w2 kR) (∑ x_1 ∈ range 14, ∑ i ∈ range (npr 1 x_1), x x_1 i • PE x_1 i)) (∑ x_1 ∈ range 14, ∑ i ∈ range (npr 1 x_1), x x_1 i • PE x_1 i)).re - 0 + shr (MM 1) (qf (MM 1) fun p q => ↑(hm p q)) (fun x => 1 / 4) u -/ linarith
  --> h : ¬t = 0
  --> ⊢ rq N (blk 1 (Kt t)) u ≤ (((w2 kV) U) U).re + shr N (kv N o) th u + shr (MM 1) (fun v => qf (MM 1) (fun e f => ↑(hm e f)) v) (fun x => 1 / 4) u
  · dsimp only at a; linarith

lemma pair_ineq {N o t} (T : t < 2) (E : Extn N o) (u) : rq N (KF t) u + rq N (lif (hx (tau * tau) 1)) u + shr N (kv N o) (fun _ => 1 / 4) u ≤
    cq N (fun p q r s => k2 (o p) (o q) (o r) (o s)) u + if t = 0 then 0 else shr N (kv N o) th u := by
  have a := two_body H T E u
  --> a : rq N (blk 1 (Kt t)) u ≤ (cq N (fun p q r s => ((w2 kV) (o p ⊗ₜ[ℂ] o q)) (o r ⊗ₜ[ℂ] o s)) u + if t = 0 then 0 else shr N (kv N o) th u) + shr (MM 1) (rf (MM 1) hm) (fun x => 1 / 4) u
  let c (p q : ℕ) := if p < MM 1 ∧ q < MM 1 then 0 else hd (cls p)
  have b (q : ℕ) (v : ℕ → ℂ) : (if q < MM 1 then rf (MM 1) hm v else 0) + ∑ p ∈ range N, c p q * ‖v p‖ ^ 2 + rf N (hx (tau * tau) 1) v + kv N o v ≤ qf N (fun p q => h1 (o p) (o q)) v := by
    have a := one_body H (∑ p ∈ range N, v p • o p)
    --> a : (lam * ((ip (∑ p ∈ range N, v p • o p)) (∑ p ∈ range N, v p • o p)).re + qf (MM 1) (fun p q => ↑(ht p q - if p = q then lam else 0)) fun p => (ip (ph 1 p)) (∑ p ∈ range N, v p • o p)) + k0 0 (Qp (∑ p ∈ range N, v p • o p)) ≤ ((h1 (∑ p ∈ range N, v p • o p)) (∑ p ∈ range N, v p • o p)).re
    have e (A) : qf (MM 1) A (fun p => ip (ph 1 p) (∑ p ∈ range N, v p • o p)) = qf (MM 1) A v := sumc fun p a => sumc fun q b => by
      --> A : ℕ → ℕ → ℂ;  p : ℕ;  a : p < MM 1;  b : q < MM 1
      --> ⊢ ((starRingEnd ℂ) ((fun p => (ip (ph 1 p)) (∑ p ∈ range N, v p • o p)) p) * (A p q * (fun p => (ip (ph 1 p)) (∑ p ∈ range N, v p • o p)) q)).re = ((starRingEnd ℂ) (v p) * (A p q * v q)).re
      simp only [← E.eq p a, ← E.eq q b, E.on.coef v (a.trans_le E.le), E.on.coef v (b.trans_le E.le)]
    rw [e, ← fqf, ← fqf, qf_congr (B := fun i j => ((if i = j then 1 else 0 : ℝ) : ℂ)) fun p a q b => by rw [E.on p a q b]; split_ifs <;> simp, qf_diag] at a
    --> a : lam * ∑ i ∈ range N, 1 * ‖v i‖ ^ 2 + qf (MM 1) … v + … ≤ qf N (fun i j => (h1 (o i)) (o j)) v
    change _ + rf (MM 1) (fun p q => ht p q - dg p q lam) v + kv N o v ≤ _ at a
    --> a : lam * ∑ i ∈ range N, 1 * ‖v i‖ ^ 2 + rf (MM 1) (fun p q => ht p q - dg p q lam) v + kv N o v ≤ …
    have d := rf_psd H.f_hd v
    --> d : 0 ≤ rf (MM 1) (fun p q => hm p q - dg p q (hd (cls p))) v
    have x := suml (n := N) (f := fun p => c p q * ‖v p‖ ^ 2 + (if p < MM 1 then 0 else tau * tau * (dn (cls p) / 10000)) * ‖v p‖ ^ 2 + if p < MM 1 then lam * ‖v p‖ ^ 2 else 0)
      (g := fun p => lam * ‖v p‖ ^ 2 + if p < MM 1 then (if q < MM 1 then 0 else hd (cls p) * ‖v p‖ ^ 2) else 0) fun p _ => by
        --> p : ℕ;  x✝ : p < N
        --> ⊢ (c p q * ‖v p‖ ^ 2 + (if p < MM 1 then 0 else tau * tau * (↑(dn (cls p)) / 10000)) * ‖v p‖ ^ 2 + if p < MM 1 then lam * ‖v p‖ ^ 2 else 0) ≤ lam * ‖v p‖ ^ 2 + if p < MM 1 then if q < MM 1 then 0 else hd (cls p) * ‖v p‖ ^ 2 else 0
        by_cases l : p < MM 1
        --> l : p < MM 1
        · simp [c, l, add_comm]
        --> l : ¬p < MM 1
        · simp [c, l, cls_X H l]; /-> ⊢ hd (nA + 1) * ‖v p‖ ^ 2 + tau * tau * (↑(dn (nA + 1)) / 10000) * ‖v p‖ ^ 2 ≤ lam * ‖v p‖ ^ 2 -/ nlinarith [H.f_kapX.1, sq_nonneg ‖v p‖]
    --> x : ∑ i ∈ range N, (c i q * ‖v i‖ ^ 2 + (if i < MM 1 then 0 else tau * tau * (↑(dn (cls i)) / 10000)) * ‖v i‖ ^ 2 + if i < MM 1 then lam * ‖v i‖ ^ 2 else 0) ≤ ∑ i ∈ range N, (lam * ‖v i‖ ^ 2 + if i < MM 1 then if q < MM 1 then 0 else hd (cls i) * ‖v i‖ ^ 2 else 0)
    simp only [sum_add_distrib, sum_lt E.le] at x
    --> x : ∑ x ∈ range N, c x q * ‖v x‖ ^ 2 + ∑ x ∈ range N, (if x < MM 1 then 0 else tau * tau * (↑(dn (cls x)) / 10000)) * ‖v x‖ ^ 2 + ∑ i ∈ range (MM 1), lam * ‖v i‖ ^ 2 ≤ ∑ i ∈ range N, lam * ‖v i‖ ^ 2 + ∑ i ∈ range (MM 1), …
    simp only [hx_eq E.le, ht, rf_sub, rf_add, rf_dg, one_mul, mul_sum] at a d ⊢
    --> a : ∑ i ∈ range N, lam * ‖v i‖ ^ 2 + (rf (MM 1) hm v + rf (MM 1) dm v + rf (MM 1) (fun e f => tau * tau * dw e f) v - ∑ e ∈ range (MM 1), lam * ‖v e‖ ^ 2) + kv N o v ≤ …
    --> d : 0 ≤ rf (MM 1) hm v - ∑ e ∈ range (MM 1), hd (cls e) * ‖v e‖ ^ 2
    --> ⊢ … + (rf (MM 1) (fun e f => tau * tau * dw e f) v + rf (MM 1) dm v + ∑ p ∈ range N, (if p < MM 1 then 0 else tau * tau * (↑(dn (cls p)) / 10000)) * ‖v p‖ ^ 2) + kv N o v ≤ …
    by_cases l : q < MM 1 <;> simp only [l, if_true, if_false, sum_const_zero] at x ⊢ <;> linarith
  replace b := suml (n := N) fun q _ => add_le_add (b q fun p => u p q) (b q fun p => u q p)
  have x := suml (n := N) fun p _ => suml (n := N) fun q _ => show 4 * ((if p < MM 1 ∧ q < MM 1 then 0 else kap (cls p) (cls q)) * ‖u p q‖ ^ 2) ≤ c p q * ‖u p q‖ ^ 2 + c q p * ‖u p q‖ ^ 2 by
    have a := (H.f_kapX.2 _ (cls_lt p)).2.1; have b := (H.f_kapX.2 _ (cls_lt q)).2.2
    --> a : kap (cls p) (nA + 1) ≤ (hd (cls p) + hd (nA + 1)) / 4
    --> b : kap (nA + 1) (cls q) ≤ (hd (nA + 1) + hd (cls q)) / 4
    simp only [c, and_comm (a := q < MM 1)]; split_ifs with l
    --> l : p < MM 1 ∧ q < MM 1  ⊢ 4 * (0 * ‖u p q‖ ^ 2) ≤ 0 * ‖u p q‖ ^ 2 + 0 * ‖u p q‖ ^ 2
    · simp
    --> l : ¬(p < MM 1 ∧ q < MM 1)
    --> ⊢ 4 * (kap (cls p) (cls q) * ‖u p q‖ ^ 2) ≤ hd (cls p) * ‖u p q‖ ^ 2 + hd (cls q) * ‖u p q‖ ^ 2
    rcases not_and_or.1 l with l | l <;> rw [cls_X H l] <;> nlinarith [sq_nonneg ‖u p q‖]
  --> x : ∑ i ∈ range N, ∑ i_1 ∈ range N, 4 * ((if i < MM 1 ∧ i_1 < MM 1 then 0 else kap (cls i) (cls i_1)) * ‖u i i_1‖ ^ 2) ≤ ∑ i ∈ range N, ∑ i_1 ∈ range N, (c i i_1 * ‖u i i_1‖ ^ 2 + c i_1 i * ‖u i i_1‖ ^ 2)
  simp only [k2, cq_add, KF, rq_add, rq_dia]
  --> ⊢ rq N (blk 1 (Kt t)) u + ∑ p ∈ range N, ∑ q ∈ range N, (if p < MM 1 ∧ q < MM 1 then 0 else kap (cls p) (cls q)) * ‖u p q‖ ^ 2 + rq N (lif (hx (tau * tau) 1)) u + shr N (kv N o) (fun x => 1 / 4) u ≤ cq N (fun p q r s => ((w2 kV) (o p ⊗ₜ[ℂ] o q)) (o r ⊗ₜ[ℂ] o s)) u + cq N (fun p q r s => ((h1 (o p)) (o r) * (ip (o q)) (o s) + (ip (o p)) (o r) * (h1 (o q)) (o s)) / 4) u + …
  rw [rq.eq_1 N (lif _), cq_lift (K := fun p q r s => (lif (hx (tau * tau) 1) p q r s : ℂ)) (A := fun p q => hx (tau * tau) 1 p q) (by intros; unfold lif; /-> a✝³ : p✝ < N;  a✝² : q✝ < N;  a✝¹ : r✝ < N;  a✝ : s✝ < N  ⊢ ↑(((if q✝ = s✝ then hx (tau * tau) 1 p✝ r✝ else 0) + if p✝ = r✝ then hx (tau * tau) 1 q✝ s✝ else 0) / 4) = ((if q✝ = s✝ then ↑(hx (tau * tau) 1 p✝ r✝) else 0) + if p✝ = r✝ then ↑(hx (tau * tau) 1 q✝ s✝) else 0) / 4 -/ split_ifs <;> simp),
    cq_lift (K := fun p q r s => (h1 (o p) (o r) * ip (o q) (o s) + ip (o p) (o r) * h1 (o q) (o s)) / 4) (A := fun p q => h1 (o p) (o q)) fun p a q b r c s d => by simp [E.on p a r c, E.on q b s d]]
  --> ⊢ … + shr N (qf N fun p q => ↑(hx (tau * tau) 1 p q)) (fun x => 1 / 4) u + shr N (kv N o) (fun x => 1 / 4) u ≤ … + shr N (qf N fun p q => (h1 (o p)) (o q)) (fun x => 1 / 4) u + …
  simp only [shr, sum_add_distrib, ← mul_sum, sum_lt E.le, rf] at a b x ⊢
  --> a : rq N (blk 1 (Kt t)) u ≤ (… + if t = 0 then 0 else ∑ q ∈ range N, th q * ((kv N o fun p => u p q) + kv N o fun p => u q p)) + 1 / 4 * ((∑ x ∈ range (MM 1), qf (MM 1) (fun e f => ↑(hm e f)) fun p => u p x) + ∑ x ∈ range (MM 1), qf (MM 1) (fun e f => ↑(hm e f)) fun p => u x p)
  --> x : 4 * ∑ i ∈ range N, ∑ i_1 ∈ range N, … * ‖u i i_1‖ ^ 2 ≤ ∑ x ∈ range N, ∑ x_1 ∈ range N, c x x_1 * ‖u x x_1‖ ^ 2 + ∑ x ∈ range N, ∑ x_1 ∈ range N, c x_1 x * ‖u x x_1‖ ^ 2
  --> ⊢ (long)
  rw [sum_comm (f := fun p q => c p q * ‖u p q‖ ^ 2)] at x
  --> x : … ≤ ∑ y ∈ range N, ∑ x ∈ range N, c x y * ‖u x y‖ ^ 2 + …  ⊢ (long)
  linarith
end

/-! ## The spectral gap -/
noncomputable section
set_option maxHeartbeats 1000000
open MeasureTheory Finset ComplexConjugate
open scoped TensorProduct Real
open Numerics

lemma rq_eq (N K u) : rq N K u = bf2 N K (fun p q => (u p q).re) (fun p q => (u p q).re) + bf2 N K (fun p q => (u p q).im) (fun p q => (u p q).im) := by
  simp [rq, cq, bf2, ap2, sum_add_distrib]
lemma rq_real (N K) (u : ℕ → ℕ → ℝ) : rq N K (fun p q => u p q) = bf2 N K u u := by simp [rq_eq, bf2]
lemma HQ_le {N} {K L : KT} (h : ∀ a b c u, rq N (K a b c) u ≤ rq N (L a b c) u) {f} (a : Anti f) : HQ N K f ≤ HQ N L f := by
  rw [HQ_eq _ _ a, HQ_eq _ _ a]; /-> ⊢ EE N (fun a b c u => bf2 N (K a b c) u u) f ≤ EE N (fun a b c u => bf2 N (L a b c) u u) f -/ exact EE_le (fun a b c u => by simp only [← rq_real, h]) f
lemma HQ_add (N) (K L : K4 ℝ) (f) : HQ N (fun _ _ _ => K + L) f = HQ N (fun _ _ _ => K) f + HQ N (fun _ _ _ => L) f := by
  simp only [HQ, ← dot_add]; congr 1; ext; simp only [Hop, ten, ap2, Pi.add_apply, add_mul, sum_add_distrib]; ring
lemma HQ_dia (N) (A : ℕ → ℕ → ℝ) {f} (h : Anti f) : HQ N (fun _ _ _ => dia2 A) f =
    dot N f ((fun a b c d e => A a b + A a c + A b c + A a d + A b d + A c d + A a e + A b e + A c e + A d e) * f) := S5_congr fun a p b q c r d s e t => by
  --> ⊢ f a b c d e * Hop N (fun x x_1 x_2 => dia2 A) f a b c d e = f a b c d e * ((fun a b c d e => A a b + A a c + A b c + A a d + A b d + A c d + A a e + A b e + A c e + A d e) * f) a b c d e
  rw [Hop_anti _ _ h]; unfold dia2; simp only [ap2_dia, p, q, r, s, t, Pi.mul_apply]; /-> ⊢ f a b c d e * (A a b * f a b c d e + A a c * f a b c d e + A b c * f a b c d e + A a d * f a b c d e + A b d * f a b c d e + A c d * f a b c d e + A a e * f a b c d e + A b e * f a b c d e + A c e * f a b c d e + A d e * f a b c d e) = f a b c d e * ((… + A d e) * f a b c d e) -/ ring

lemma Hop_hk {n a b c d e} (f : R5) (p : a < n) (q : b < n) (r : c < n) (s : d < n) (t : e < n) : Hop n (fun _ _ _ => KA) f a b c d e = dot n f (hk a b c d e) := by
  simp only [dot, hk, mul_comm (f _ _ _ _ _), add_mul, sub_mul, S5_add, S5_sub]
  simp only [S5, Hop, ten, ap2, hk0, ite_and, ite_mul, zero_mul, sum_ite_irrel, sum_const_zero, sum_ite_eq, mem_range, p, q, r, s, t, if_true]
def atc (n m : ℕ) (f : R5) (i : ℕ) : ℝ := f (cl5 n m i 0) (cl5 n m i 1) (cl5 n m i 2) (cl5 n m i 3) (cl5 n m i 4)
def ell (f : R5) : ℝ := ∑ i ∈ range (cc 0 2), cv i * atc 0 2 f i
def DD : R5 := msk (fun p => dn (cls p)) fun x => (x : ℕ) / 10000
def KS : KT := fun a b c => KF (st a b c)
lemma st_lt (a b c) : st a b c < 2 := by unfold st; /-> ⊢ (if a < nL ∧ b < nL ∧ c < nL then 1 else 0) < 2 -/ split_ifs <;> simp
def mo (p : ℕ) : ZMod 14 := if p < MM 1 then mom 1 p else 0
def fx1 (p : ℕ) : ℕ := if p < MM 1 then fl p else p
lemma pm_iff (k p q r s) : pm k p q = pm k r s ↔ (mom k r : ZMod 14) + mom k s = mom k p + mom k q := by
  rw [pm, pm, ← ZMod.natCast_eq_natCast_iff', eq_comm]; push_cast; /-> ⊢ ↑(mom k r) + ↑(mom k s) = ↑(mom k p) + ↑(mom k q) ↔ ↑(mom k r) + ↑(mom k s) = ↑(mom k p) + ↑(mom k q) -/ rfl
lemma KS_cons {X : Type} [AddCommMonoid X] {w : ℕ → X} (h : ∀ p < MM 1, ∀ q < MM 1, ∀ r < MM 1, ∀ s < MM 1, pm 1 p q = pm 1 r s → w r + w s = w p + w q) : Cons w KS := fun a b c p q r s n => by
  --> ⊢ w r + w s = w p + w q
  by_contra e
  --> e : ¬w r + w s = w p + w q  ⊢ False
  refine n ?_
  --> ⊢ KS a b c p q r s = 0
  simp only [KS, KF, Pi.add_apply, blk, dia2]
  --> ⊢ ((if p < MM 1 ∧ q < MM 1 ∧ r < MM 1 ∧ s < MM 1 ∧ pm 1 p q = pm 1 r s then Kt (st a b c) (pm 1 p q) (idx 1 p q) (idx 1 r s) else 0) + if p = r ∧ q = s then if p < MM 1 ∧ q < MM 1 then 0 else kap (cls p) (cls q) else 0) = 0
  rw [if_neg fun ⟨a, b, c, d, f⟩ => e (h p a q b r c s d f), if_neg fun ⟨a, b⟩ => e (by rw [a, b]), add_zero]
lemma mo_cons : Cons mo KS := KS_cons fun p a q b r c s d e => by simpa [mo, a, b, c, d] using (pm_iff ..).1 e

variable (H : Facts)
include H
lemma srt_list {n m} {F : R5} (h : ∀ a < nA + n, ∀ b < nA + n, ∀ c < nA + n, ∀ d < nA + n, ∀ e < nA + n, F a b c d e ≠ 0 → has n a b c d e ≠ 0 ∧ am5 a b c d e = m) (N : n < 6) (M : m < 14) :
    dot (nA + n) srt F = ∑ i ∈ range (cc n m), atc n m F i := by
  have c2 (i) (l : i ∈ range (cc n m)) := (ite_ne_right_iff.1 (H.f_cas2 n N m M i (mem_range.1 l))).1
  --> c2 : ∀ i ∈ range (cc n m), cl5 n m i 0 < nA + n ∧ cl5 n m i 1 < cl5 n m i 0 ∧ cl5 n m i 2 < cl5 n m i 1 ∧ cl5 n m i 3 < nA + n ∧ cl5 n m i 4 < cl5 n m i 3 ∧ i < cc n m ∧ crk n (cl5 n m i 0) (cl5 n m i 1) (cl5 n m i 2) (cl5 n m i 3) (cl5 n m i 4) = i ∧ cl5 n m i 0 = cl5 n m i 0 ∧ cl5 n m i 1 = cl5 n m i 1 ∧ cl5 n m i 2 = cl5 n m i 2 ∧ cl5 n m i 3 = cl5 n m i 3 ∧ cl5 n m i 4 = cl5 n m i 4
  simp only [dot, S5, ← sum_product']; symm
  --> ⊢ ∑ i ∈ range (cc n m), atc n m F i = ∑ x ∈ range (nA + n) ×ˢ range (nA + n) ×ˢ range (nA + n) ×ˢ range (nA + n) ×ˢ range (nA + n), srt x.1 x.2.1 x.2.2.1 x.2.2.2.1 x.2.2.2.2 * F x.1 x.2.1 x.2.2.1 x.2.2.2.1 x.2.2.2.2
  refine sum_of_injOn (fun i => (cl5 n m i 0, cl5 n m i 1, cl5 n m i 2, cl5 n m i 3, cl5 n m i 4)) (fun i a j b e => ?_) (fun i a => ?_) ?_ fun i a => by simp [srt, c2 i a, atc]
  --> i : ℕ;  a : i ∈ ↑(range (cc n m));  j : ℕ;  b : j ∈ ↑(range (cc n m))
  --> e : (fun i => (cl5 n m i 0, cl5 n m i 1, cl5 n m i 2, cl5 n m i 3, cl5 n m i 4)) i = (fun i => (cl5 n m i 0, cl5 n m i 1, cl5 n m i 2, cl5 n m i 3, cl5 n m i 4)) j
  --> ⊢ i = j
  · simp only [Prod.mk.injEq] at e; rw [← (c2 i a).2.2.2.2.2.2.1]; /-> e : cl5 n m i 0 = cl5 n m j 0 ∧ cl5 n m i 1 = cl5 n m j 1 ∧ cl5 n m i 2 = cl5 n m j 2 ∧ cl5 n m i 3 = cl5 n m j 3 ∧ cl5 n m i 4 = cl5 n m j 4  ⊢ crk n (cl5 n m i 0) (cl5 n m i 1) (cl5 n m i 2) (cl5 n m i 3) (cl5 n m i 4) = j -/ simp only [e, c2 j b]
  --> i : ℕ;  a : i ∈ ↑(range (cc n m))
  --> ⊢ (fun i => (cl5 n m i 0, cl5 n m i 1, cl5 n m i 2, cl5 n m i 3, cl5 n m i 4)) i ∈ ↑(range (nA + n) ×ˢ …)
  · have := c2 i a; simp; omega
  --> ⊢ ∀ i ∈ …, i ∉ (fun i => (cl5 n m i 0, cl5 n m i 1, cl5 n m i 2, cl5 n m i 3, cl5 n m i 4)) '' ↑(range (cc n m)) → srt i.1 i.2.1 i.2.2.1 i.2.2.2.1 i.2.2.2.2 * F i.1 i.2.1 i.2.2.1 i.2.2.2.1 i.2.2.2.2 = 0
  rintro ⟨a, b, c, d, e⟩ l x
  --> a b c d e : ℕ
  --> l : (a, b, c, d, e) ∈ range (nA + n) ×ˢ range (nA + n) ×ˢ range (nA + n) ×ˢ range (nA + n) ×ˢ range (nA + n)
  --> x : (a, b, c, d, e) ∉ (fun i => (cl5 n m i 0, cl5 n m i 1, cl5 n m i 2, cl5 n m i 3, cl5 n m i 4)) '' ↑(range (cc n m))
  --> ⊢ srt (a, b, c, d, e).1 (a, b, c, d, e).2.1 (a, b, c, d, e).2.2.1 (a, b, c, d, e).2.2.2.1 (a, b, c, d, e).2.2.2.2 * F (a, b, c, d, e).1 (a, b, c, d, e).2.1 (a, b, c, d, e).2.2.1 (a, b, c, d, e).2.2.2.1 (a, b, c, d, e).2.2.2.2 = 0
  simp only [mem_product, mem_range] at l
  --> l : a < nA + n ∧ b < nA + n ∧ c < nA + n ∧ d < nA + n ∧ e < nA + n
  by_contra z
  --> z : ¬srt (a, b, c, d, e).1 (a, b, c, d, e).2.1 (a, b, c, d, e).2.2.1 (a, b, c, d, e).2.2.2.1 (a, b, c, d, e).2.2.2.2 * F (a, b, c, d, e).1 (a, b, c, d, e).2.1 (a, b, c, d, e).2.2.1 (a, b, c, d, e).2.2.2.1 (a, b, c, d, e).2.2.2.2 = 0
  --> ⊢ False
  simp [srt] at z
  --> z : e < d ∧ b < a ∧ c < b ∧ ¬F a b c d e = 0
  obtain ⟨u, v⟩ := h a l.1 b l.2.1 c l.2.2.1 d l.2.2.2.1 e l.2.2.2.2 (by tauto)
  --> u : has n a b c d e ≠ 0;  v : am5 a b c d e = m
  have := (ite_ne_right_iff.1 ((H.f_cas1 n N a l.1 b (by tauto) c (by tauto) d l.2.2.2.1 e (by tauto)).resolve_left u)).1
  --> this : a < nA + n ∧ b < a ∧ c < b ∧ d < nA + n ∧ e < d ∧ crk n a b c d e < cc n (am5 a b c d e) ∧ crk n a b c d e = crk n a b c d e ∧ cl5 n (am5 a b c d e) (crk n a b c d e) 0 = a ∧ cl5 n (am5 a b c d e) (crk n a b c d e) 1 = b ∧ cl5 n (am5 a b c d e) (crk n a b c d e) 2 = c ∧ cl5 n (am5 a b c d e) (crk n a b c d e) 3 = d ∧ cl5 n (am5 a b c d e) (crk n a b c d e) 4 = e
  rw [v] at this
  --> this : a < nA + n ∧ b < a ∧ c < b ∧ d < nA + n ∧ e < d ∧ crk n a b c d e < cc n m ∧ crk n a b c d e = crk n a b c d e ∧ cl5 n m (crk n a b c d e) 0 = a ∧ cl5 n m (crk n a b c d e) 1 = b ∧ cl5 n m (crk n a b c d e) 2 = c ∧ cl5 n m (crk n a b c d e) 3 = d ∧ cl5 n m (crk n a b c d e) 4 = e
  exact x ⟨crk n a b c d e, by simp [this], by simp [this]⟩

lemma cas_ok {n k m} {f : R5} (A : Anti f) (h : ∀ a < nA + n, ∀ b < nA + n, ∀ c < nA + n, ∀ d < nA + n, ∀ e < nA + n, f a b c d e ≠ 0 → has n a b c d e ≠ 0 ∧ am5 a b c d e = m)
    (N : n < 6) (M : m < 14) (K : k ≤ n) (z : n = 0 → m ≤ 7 ∧ (m = 2 → ell f = 0)) :
    0 ≤ HQ (nA + n) (fun _ _ _ => KA) f + dot (nA + n) f ((fun a b c d e => dia (cld k a) (cld k b) (cld k c) (cld k d) (cld k e)) * f) := by
  have B := Hop_is_anti (nA + n) (K := fun _ _ _ => KA) (fun _ _ _ p q r s => by
    --> p q r s : ℕ  ⊢ KA q p s r = KA p q r s
    refine if_ctx_congr (by unfold pm; omega) (fun ⟨a, b, c, d, _⟩ => H.f_kapS.1 p a q b r c s d) fun _ => rfl) (by simp) (by simp) A
  --> B : Anti (Hop (nA + n) (fun x x_1 x_2 => KA) f)
  have S : Symm5 fun a b c d e => dia (cld k a) (cld k b) (cld k c) (cld k d) (cld k e) := by
    have l (p) : cld k p < nA + 2 := by unfold cld; /-> ⊢ (if p < nA then p else if p < nA + k then nA else nA + 1) < nA + 2 -/ split_ifs <;> omega
    have this (a b : ℕ) := H.f_kapS.2 _ (l a) _ (l b)
    --> this : ∀ (a b : ℕ), kap (cld k a) (cld k b) = kap (cld k b) (cld k a)
    constructor <;> intro a b c d e <;> simp only [dia, dn5, this a b, this b c, this d e] <;> push_cast <;> ring
  have L (g : R5) := srt_list H (F := f * g) (fun a p b q c r d s e t x => h a p b q c r d s e t (left_ne_zero_of_mul x)) N M
  --> L : ∀ (g : R5), dot (nA + n) srt (f * g) = ∑ i ∈ range (cc n m), atc n m (f * g) i
  rw [HQ, ← dot_add, dot_srt2 _ A (B.add (A.mul S)), L]
  --> ⊢ 0 ≤ 12 * ∑ i ∈ range (cc n m), atc n m (f * (Hop (nA + n) (fun x x_1 x_2 => KA) f + … * f)) i
  refine mul_nonneg (by simp) ((((H.f_cas m M n N k (by omega)).resolve_left (by omega)) (atc n m f)).trans_eq (sumc fun i l => ?_))
  --> i : ℕ;  l : i < cc n m
  --> ⊢ ∑ j ∈ range (cc n m), atc n m f i * (fun i j => cas n k m i j) i j * atc n m f j = …
  have c := (ite_ne_right_iff.1 (H.f_cas2 n N m M i l)).1
  --> c : cl5 n m i 0 < nA + n ∧ cl5 n m i 1 < cl5 n m i 0 ∧ cl5 n m i 2 < cl5 n m i 1 ∧ cl5 n m i 3 < nA + n ∧ cl5 n m i 4 < cl5 n m i 3 ∧ i < cc n m ∧ crk n (cl5 n m i 0) (cl5 n m i 1) (cl5 n m i 2) (cl5 n m i 3) (cl5 n m i 4) = i ∧ cl5 n m i 0 = cl5 n m i 0 ∧ cl5 n m i 1 = cl5 n m i 1 ∧ cl5 n m i 2 = cl5 n m i 2 ∧ cl5 n m i 3 = cl5 n m i 3 ∧ cl5 n m i 4 = cl5 n m i 4
  simp only [mul_assoc, ← mul_sum]; refine congrArg (atc n m f i * ·) ?_
  --> ⊢ ∑ i_1 ∈ range (cc n m), cas n k m i i_1 * atc n m f i_1 = … (cl5 n m i 0) (cl5 n m i 1) (cl5 n m i 2) (cl5 n m i 3) (cl5 n m i 4)
  simp only [Pi.add_apply]
  --> ⊢ … = Hop (nA + n) (fun x x_1 x_2 => KA) f (cl5 n m i 0) (cl5 n m i 1) (cl5 n m i 2) (cl5 n m i 3) (cl5 n m i 4) + (… * f) (cl5 n m i 0) (cl5 n m i 1) (cl5 n m i 2) (cl5 n m i 3) (cl5 n m i 4)
  rw [Hop_hk f (by omega) (by omega) (by omega) (by omega) (by omega), dot_srt _ A, L]
  --> ⊢ … = ∑ i_1 ∈ range (cc n m), atc n m (f * anti12 (hk (cl5 n m i 0) (cl5 n m i 1) (cl5 n m i 2) (cl5 n m i 3) (cl5 n m i 4))) i_1 + …
  simp only [cas, add_mul, sum_add_distrib, add_assoc]; congr 1
  --> ⊢ ∑ x ∈ range (cc n m), hka (cl5 n m i 0) (cl5 n m i 1) (cl5 n m i 2) (cl5 n m i 3) (cl5 n m i 4) (cl5 n m x 0) (cl5 n m x 1) (cl5 n m x 2) (cl5 n m x 3) (cl5 n m x 4) * atc n m f x = …
  · exact sumc fun j _ => mul_comm ..
  --> ⊢ ∑ x ∈ range (cc n m), (if i = x then dia (cld k (cl5 n m i 0)) (cld k (cl5 n m i 1)) (cld k (cl5 n m i 2)) (cld k (cl5 n m i 3)) (cld k (cl5 n m i 4)) else 0) * atc n m f x + ∑ x ∈ range (cc n m), (if n = 0 ∧ m = 2 then cv i * cv x else 0) * atc n m f x = …
  by_cases e : n = 0 ∧ m = 2
  --> e : n = 0 ∧ m = 2
  · obtain ⟨rfl, rfl⟩ := e
    --> N : 0 < 6;  K : k ≤ 0;  B : Anti (Hop (nA + 0) (fun x x_1 x_2 => KA) f);  M : 2 < 14
    --> h : ∀ a < nA + 0, ∀ b < nA + 0, ∀ c < nA + 0, ∀ d < nA + 0, ∀ e < nA + 0, f a b c d e ≠ 0 → has 0 a b c d e ≠ 0 ∧ am5 a b c d e = 2
    --> z : 0 = 0 → 2 ≤ 7 ∧ (2 = 2 → ell f = 0)
    --> L : ∀ (g : R5), dot (nA + 0) srt (f * g) = ∑ i ∈ range (cc 0 2), atc 0 2 (f * g) i;  l : i < cc 0 2
    --> c : cl5 0 2 i 0 < nA + 0 ∧ cl5 0 2 i 1 < cl5 0 2 i 0 ∧ cl5 0 2 i 2 < cl5 0 2 i 1 ∧ cl5 0 2 i 3 < nA + 0 ∧ cl5 0 2 i 4 < cl5 0 2 i 3 ∧ i < cc 0 2 ∧ crk 0 (cl5 0 2 i 0) (cl5 0 2 i 1) (cl5 0 2 i 2) (cl5 0 2 i 3) (cl5 0 2 i 4) = i ∧ cl5 0 2 i 0 = cl5 0 2 i 0 ∧ cl5 0 2 i 1 = cl5 0 2 i 1 ∧ cl5 0 2 i 2 = cl5 0 2 i 2 ∧ cl5 0 2 i 3 = cl5 0 2 i 3 ∧ cl5 0 2 i 4 = cl5 0 2 i 4
    --> ⊢ ∑ x ∈ range (cc 0 2), (if i = x then dia (cld k (cl5 0 2 i 0)) (cld k (cl5 0 2 i 1)) (cld k (cl5 0 2 i 2)) (cld k (cl5 0 2 i 3)) (cld k (cl5 0 2 i 4)) else 0) * atc 0 2 f x + ∑ x ∈ range (cc 0 2), (if 0 = 0 ∧ 2 = 2 then cv i * cv x else 0) * atc 0 2 f x = … (cl5 0 2 i 0) (cl5 0 2 i 1) (cl5 0 2 i 2) (cl5 0 2 i 3) (cl5 0 2 i 4)
    have := (z rfl).2 rfl; unfold ell at this
    --> this : ∑ i ∈ range (cc 0 2), cv i * atc 0 2 f i = 0
    simp [l, mul_assoc, ← mul_sum, this]; left; /-> ⊢ atc 0 2 f i = f (cl5 0 2 i 0) (cl5 0 2 i 1) (cl5 0 2 i 2) (cl5 0 2 i 3) (cl5 0 2 i 4) -/ rfl
  --> e : ¬(n = 0 ∧ m = 2)
  · simp [l, e, atc]

lemma relabel (s : Finset ℕ) (h : ∀ p ∈ s, nA ≤ p) : ∃ (ρ : ℕ → ℕ) (k : ℕ), k ≤ #s ∧ (range (nA + #s)).image ρ = range nA ∪ s ∧ ∀ p < nA + #s, cls (ρ p) = cld k p := by
  induction s using Finset.induction_on_max with
  --> h : ∀ p ∈ ∅, nA ≤ p
  --> ⊢ ∃ ρ, ∃ k ≤ #∅, image ρ (range (nA + #∅)) = range nA ∪ ∅ ∧ ∀ p < nA + #∅, cls (ρ p) = cld k p
  | empty => exact ⟨id, 0, by simp, by simp, by simp +contextual [cls, cld]⟩
  | insert a s m ih =>
    --> a : ℕ;  m : ∀ x ∈ s, x < a
    --> ih : (∀ p ∈ s, nA ≤ p) → ∃ ρ, ∃ k ≤ #s, image ρ (range (nA + #s)) = range nA ∪ s ∧ ∀ p < nA + #s, cls (ρ p) = cld k p
    --> h : ∀ p ∈ insert a s, nA ≤ p
    --> ⊢ ∃ ρ, ∃ k ≤ #(insert a s), image ρ (range (nA + #(insert a s))) = range nA ∪ insert a s ∧ ∀ p < nA + #(insert a s), cls (ρ p) = cld k p
    obtain ⟨ρ, k, K, I, C⟩ := ih fun p l => h p (by simp [l])
    --> ρ : ℕ → ℕ;  k : ℕ;  K : k ≤ #s;  I : image ρ (range (nA + #s)) = range nA ∪ s
    --> C : ∀ p < nA + #s, cls (ρ p) = cld k p
    have A := h a (by simp)
    --> A : nA ≤ a
    rw [card_insert_of_notMem fun l => (m a l).false]
    --> ⊢ ∃ ρ, ∃ k ≤ #s + 1, image ρ (range (nA + (#s + 1))) = range nA ∪ insert a s ∧ ∀ p < nA + (#s + 1), cls (ρ p) = cld k p
    refine ⟨fun p => if p < nA + #s then ρ p else a, if a < MM 1 then #s + 1 else k, by split_ifs <;> omega, ?_, fun p l => ?_⟩
    --> ⊢ image (fun p => if p < nA + #s then ρ p else a) (range (nA + (#s + 1))) = range nA ∪ insert a s
    · rw [← add_assoc, range_add_one, image_insert, if_neg (by simp), union_insert, ← I]; congr 1
      --> ⊢ image (fun p => if p < nA + #s then ρ p else a) (range (nA + #s)) = image ρ (range (nA + #s))
      exact image_congr fun p l => if_pos (mem_range.1 l)
    --> p : ℕ;  l : p < nA + (#s + 1)
    --> ⊢ cls ((fun p => if p < nA + #s then ρ p else a) p) = cld (if a < MM 1 then #s + 1 else k) p
    by_cases P : p < nA + #s
    --> P : p < nA + #s
    · have c := C p P
      --> c : cls (ρ p) = cld k p
      have : ρ p < a := by
        rcases mem_union.1 (I ▸ mem_image_of_mem ρ (mem_range.2 P)) with x | x
        --> x : ρ p ∈ range nA
        exacts [(mem_range.1 x).trans_le A, m _ x]
      simp only [P, if_true, cls, cld] at c ⊢; /-> c : (if ρ p < nA then ρ p else if ρ p < MM 1 then nA else nA + 1) = if p < nA then p else if p < nA + k then nA else nA + 1  ⊢ (if ρ p < nA then ρ p else if ρ p < MM 1 then nA else nA + 1) = if p < nA then p else if p < nA + if a < MM 1 then #s + 1 else k then nA else nA + 1 -/ split_ifs at c ⊢ <;> omega
    --> P : ¬p < nA + #s
    · simp only [P, if_false, cls, cld]; /-> ⊢ (if a < nA then a else if a < MM 1 then nA else nA + 1) = if p < nA then p else if p < nA + if a < MM 1 then #s + 1 else k then nA else nA + 1 -/ split_ifs <;> omega

lemma Kc_le {N t} (l : MM 1 ≤ N) (T : t < 2) (u) : rq N (KA + dia2 fun p q => kap (cls p) (cls q)) u ≤ rq N (KF t) u := by
  have : (KA + dia2 fun p q => kap (cls p) (cls q)) = blk 1 (fun m e f => Kc (pp 1 m e) (pq 1 m e) (pp 1 m f) (pq 1 m f)) + dia2 fun p q => if p < MM 1 ∧ q < MM 1 then 0 else kap (cls p) (cls q) := by
    ext p q r s; have := H.f_low.2.1
    --> p q r s : ℕ;  this : nA ≤ MM 1  ⊢ … p q r s = (… + …) p q r s
    by_cases h : p < MM 1 ∧ q < MM 1 ∧ r < MM 1 ∧ s < MM 1
    --> h : p < MM 1 ∧ q < MM 1 ∧ r < MM 1 ∧ s < MM 1
    · simp only [Pi.add_apply, blk_of H one_lt_two h.1 h.2.1 h.2.2.1 h.2.2.2]
      --> ⊢ KA p q r s + dia2 (fun p q => kap (cls p) (cls q)) p q r s = (if pm 1 p q = pm 1 r s then Kc p q r s else 0) + dia2 (fun p q => …) p q r s
      split_ifs with e
      --> e : pm 1 p q = pm 1 r s  ⊢ … = Kc p q r s + …
      · simp [Kc, dia2, h]
      --> e : ¬pm 1 p q = pm 1 r s
      --> ⊢ KA p q r s + dia2 (fun p q => kap (cls p) (cls q)) p q r s = 0 + dia2 (fun p q => if p < MM 1 ∧ q < MM 1 then 0 else kap (cls p) (cls q)) p q r s
      · simp [KA, dia2, h, e]; rintro rfl rfl; /-> h : p < MM 1 ∧ q < MM 1 ∧ p < MM 1 ∧ q < MM 1;  e : ¬pm 1 p q = pm 1 p q  ⊢ kap (cls p) (cls q) = 0 -/ simp at e
    --> h : ¬(p < MM 1 ∧ q < MM 1 ∧ r < MM 1 ∧ s < MM 1)
    · simp only [Pi.add_apply, KA, blk, dia2]; /-> ⊢ ((if p < nA ∧ q < nA ∧ r < nA ∧ s < nA ∧ pm 1 p q = pm 1 r s then KAd p q r s else 0) + if p = r ∧ q = s then kap (cls p) (cls q) else 0) = (if p < MM 1 ∧ q < MM 1 ∧ r < MM 1 ∧ s < MM 1 ∧ pm 1 p q = pm 1 r s then Kc (pp 1 (pm 1 p q) (idx 1 p q)) (pq 1 (pm 1 p q) (idx 1 p q)) (pp 1 (pm 1 p q) (idx 1 r s)) (pq 1 (pm 1 p q) (idx 1 r s)) else 0) + if p = r ∧ q = s then … else 0 -/ split_ifs <;> first | rfl | omega
  rw [this, KF, rq_add, rq_add, rq_blk H one_lt_two l, rq_blk H one_lt_two l]
  --> ⊢ (∑ m ∈ range 14, rf (npr 1 m) (fun e f => Kc (pp 1 m e) (pq 1 m e) (pp 1 m f) (pq 1 m f)) fun e => u (pp 1 m e) (pq 1 m e)) + rq N (dia2 fun p q => if p < MM 1 ∧ q < MM 1 then 0 else kap (cls p) (cls q)) u ≤ (∑ m ∈ range 14, rf (npr 1 m) (Kt t m) fun e => u (pp 1 m e) (pq 1 m e)) + rq N (dia2 fun p q => if p < MM 1 ∧ q < MM 1 then 0 else kap (cls p) (cls q)) u
  refine add_le_add (suml fun m M => ?_) le_rfl
  --> m : ℕ;  M : m < 14  ⊢ (rf (npr 1 m) … fun e => u (pp 1 m e) (pq 1 m e)) ≤ …
  generalize (fun e => u (pp 1 m e) (pq 1 m e)) = v
  --> v : ℕ → ℂ
  --> ⊢ rf (npr 1 m) (fun e f => Kc (pp 1 m e) (pq 1 m e) (pp 1 m f) (pq 1 m f)) v ≤ rf (npr 1 m) (Kt t m) v
  have a := rf_psd (H.f_Kc m M) v
  --> a : 0 ≤ rf (npr 1 m) (fun e f => Kt 0 m e f - Kc (pp 1 m e) (pq 1 m e) (pp 1 m f) (pq 1 m f)) v
  have b := frob (H.f_Kw m M) (by norm_num) v
  --> b : 0 ≤ rf (npr 1 m) (fun e f => Kt 1 m e f - (Kt 0 m e f + zz m e f)) v
  have c : 0 ≤ rf (npr 1 m) (zz m) v := by rw [zz_eq H]; /-> ⊢ 0 ≤ ∑ k ∈ range (kk m), ‖∑ e ∈ range (npr 1 m), ↑(zt m k e) * v e‖ ^ 2 -/ positivity
  simp only [rf_sub, rf_add] at a b
  --> a : 0 ≤ rf (npr 1 m) (Kt 0 m) v - rf (npr 1 m) (fun e f => Kc (pp 1 m e) (pq 1 m e) (pp 1 m f) (pq 1 m f)) v
  --> b : 0 ≤ rf (npr 1 m) (Kt 1 m) v - (rf (npr 1 m) (Kt 0 m) v + rf (npr 1 m) (zz m) v)
  interval_cases t <;> linarith

lemma crude {N f} (l : MM 1 ≤ N) (A : Anti f) {m : ℕ} (M : m ≤ 7) (s : ∀ a b c d e, f a b c d e ≠ 0 → lab mo a b c d e = m) (z : m = 2 → ell f = 0) :
    eLo * dot N f f + dot N f (DD * f) ≤ HQ N KS f := by
  refine le_trans ?_ (HQ_le (K := fun _ _ _ => KA + dia2 fun p q => kap (cls p) (cls q)) (fun a b c => Kc_le H l (st_lt a b c)) A)
  --> ⊢ eLo * dot N f f + dot N f (DD * f) ≤ HQ N (fun x x_1 x_2 => KA + dia2 fun p q => kap (cls p) (cls q)) f
  let W : R5 := fun a b c d e => dia (cls a) (cls b) (cls c) (cls d) (cls e)
  suffices dot N f ((-1 : ℝ) • W * f) ≤ HQ N (fun _ _ _ => KA) f by
    --> this : dot N f (-1 • W * f) ≤ HQ N (fun x x_1 x_2 => KA) f
    rw [HQ_add, HQ_dia _ _ A]; refine le_trans (le_of_eq ?_) (add_le_add this le_rfl)
    --> ⊢ eLo * dot N f f + dot N f (DD * f) = dot N f (-1 • W * f) + dot N f ((fun a b c d e => kap (cls a) (cls b) + kap (cls a) (cls c) + kap (cls b) (cls c) + kap (cls a) (cls d) + kap (cls b) (cls d) + kap (cls c) (cls d) + kap (cls a) (cls e) + kap (cls b) (cls e) + kap (cls c) (cls e) + kap (cls d) (cls e)) * f)
    simp only [← dot_smul, ← dot_add]; congr 1; ext; simp [W, DD, msk, lab, dia, dn5]; ring
  --> ⊢ dot N f (-1 • W * f) ≤ HQ N (fun x x_1 x_2 => KA) f
  let w (p : ℕ) : ZMod 14 × Multiset ℕ := (amo p, if p < nA then 0 else {p})
  refine sectors (w := w) (fun _ _ _ p q r s n => ?_) fun a pa b pb c pc d pd e pe n => ?_
  --> p q r s : ℕ;  n : KA p q r s ≠ 0  ⊢ w r + w s = w p + w q
  · obtain ⟨a, b, c, d, e⟩ := (ite_ne_right_iff.1 n).1
    --> a : p < nA;  b : q < nA;  c : r < nA;  d : s < nA;  e : pm 1 p q = pm 1 r s
    simpa [w, amo, a, b, c, d] using (pm_iff ..).1 e
  --> a : ℕ;  pa : a < N;  b : ℕ;  pb : b < N;  c : ℕ;  pc : c < N;  d : ℕ;  pd : d < N;  e : ℕ;  pe : e < N
  --> n : f a b c d e ≠ 0
  --> ⊢ have g := (msk w fun x => if x = lab w a b c d e then 1 else 0) * f; dot N g (-1 • W * g) ≤ HQ N (fun x x_1 x_2 => KA) g
  intro g
  --> g : R5  ⊢ dot N g (-1 • W * g) ≤ HQ N (fun x x_1 x_2 => KA) g
  have wm (a b c d e p) : p ∈ (lab w a b c d e).2 ↔ p ∈ [a, b, c, d, e] ∧ nA ≤ p := by
    have this (a : ℕ) : p ∈ (w a).2 ↔ p = a ∧ nA ≤ p := by simp only [w]; /-> ⊢ (p ∈ if a < nA then 0 else {a}) ↔ p = a ∧ nA ≤ p -/ split_ifs <;> simp <;> omega
    simp only [lab, Prod.snd_add, Multiset.mem_add, this]; simp; /-> ⊢ (((p = a ∧ nA ≤ p ∨ p = b ∧ nA ≤ p) ∨ p = c ∧ nA ≤ p) ∨ p = d ∧ nA ≤ p) ∨ p = e ∧ nA ≤ p ↔ (p = a ∨ p = b ∨ p = c ∨ p = d ∨ p = e) ∧ nA ≤ p -/ omega
  have wa (a b c d e) : ((lab w a b c d e).1).val = am5 a b c d e := by simp only [lab, w, Prod.fst_add, ← Nat.cast_add, ZMod.val_natCast, am5]
  let σ := [a, b, c, d, e].toFinset.filter (nA ≤ ·)
  have sm (p) : p ∈ σ ↔ p ∈ [a, b, c, d, e] ∧ nA ≤ p := by simp only [σ, mem_filter, List.mem_toFinset]
  have sc : #σ < 6 := Nat.lt_succ_of_le ((card_filter_le _ _).trans (List.toFinset_card_le _))
  have gs (p q r s t) (h : g p q r s t ≠ 0) : am5 p q r s t = am5 a b c d e ∧ ∀ x, x ∈ σ ↔ x ∈ [p, q, r, s, t] ∧ nA ≤ x := by
    have := (ite_ne_right_iff.1 (left_ne_zero_of_mul h)).1
    --> this : lab w p q r s t = lab w a b c d e
    simp only [← wa, sm, ← wm, this]; /-> ⊢ True ∧ ∀ (x : ℕ), True -/ simp
  have G : Anti g := A.mul (msk_sym _ _)
  obtain ⟨ρ, k, K, I, C⟩ := relabel H σ fun p h => ((sm p).1 h).2
  --> ρ : ℕ → ℕ;  k : ℕ;  K : k ≤ #σ;  I : image ρ (range (nA + #σ)) = range nA ∪ σ
  --> C : ∀ p < nA + #σ, cls (ρ p) = cld k p
  have inj : Set.InjOn ρ (range (nA + #σ)) := by
    rw [← card_image_iff, I, card_union_of_disjoint (disjoint_right.2 fun p h => by simpa using ((sm p).1 h).2)]; /-> ⊢ #(range nA) + #σ = #(range (nA + #σ)) -/ simp
  have nam := H.f_low.2.1
  --> nam : nA ≤ MM 1
  have sub : (range (nA + #σ)).image ρ ⊆ range N := fun p h => by rw [I, mem_union, sm] at h; simp at h ⊢; /-> p : ℕ;  h : p < nA ∨ (p = a ∨ p = b ∨ p = c ∨ p = d ∨ p = e) ∧ nA ≤ p  ⊢ p < N -/ omega
  have rl (p) (P : p < nA + #σ) : (ρ p < nA ↔ p < nA) ∧ (p < nA → ρ p = p) := by have := C p P; unfold cls cld at this; /-> this : (if ρ p < nA then ρ p else if ρ p < MM 1 then nA else nA + 1) = if p < nA then p else if p < nA + k then nA else nA + 1 -/ split_ifs at this <;> omega
  have emb (F : R5) : dot N g F = dot (nA + #σ) (fun a b c d e => g (ρ a) (ρ b) (ρ c) (ρ d) (ρ e)) fun a b c d e => F (ρ a) (ρ b) (ρ c) (ρ d) (ρ e) :=
    S5_emb inj sub fun p q r s t h x m => by rw [I, mem_union, (gs _ _ _ _ _ (left_ne_zero_of_mul h)).2, mem_range]; /-> M : m✝ ≤ 7;  s✝ : ∀ (a b c d e : ℕ), f a b c d e ≠ 0 → lab mo a b c d e = ↑m✝;  z : m✝ = 2 → ell f = 0;  F : R5;  p q r s t : ℕ;  h : g p q r s t * F p q r s t ≠ 0;  x : ℕ;  m : x ∈ [p, q, r, s, t]  ⊢ x < nA ∨ x ∈ [p, q, r, s, t] ∧ nA ≤ x -/ exact (lt_or_ge _ _).imp_right (⟨m, ·⟩)
  have ap (u : ℕ → ℕ → ℝ) {p q} (P : p < nA + #σ) (Q : q < nA + #σ) : ap2 N KA u (ρ p) (ρ q) = ap2 (nA + #σ) KA (fun r s => u (ρ r) (ρ s)) p q := by
    have o {r} (h : r ∉ (range (nA + #σ)).image ρ) : ¬ r < nA := fun x => h (by simp [I, x])
    refine (sum_emb inj sub fun r h => by simp [KA, o h]).trans (sumc fun r R => (sum_emb inj sub fun r h => by simp [KA, o h]).trans (sumc fun s S => congrArg (· * _) ?_))
    --> r : ℕ;  R : r < nA + #σ;  s : ℕ;  S : s < nA + #σ  ⊢ KA (ρ p) (ρ q) (ρ r) (ρ s) = KA p q r s
    simp +contextual only [KA, rl p P, rl q Q, rl r R, rl s S, ite_and]
  have := cas_ok H (f := fun a b c d e => g (ρ a) (ρ b) (ρ c) (ρ d) (ρ e)) (m := am5 a b c d e) ⟨fun _ _ _ _ _ => G.s01 .., fun _ _ _ _ _ => G.s12 .., fun _ _ _ _ _ => G.s34 ..⟩
    (fun p P q Q r R s S t T h => by
      --> p : ℕ;  P : p < nA + #σ;  q : ℕ;  Q : q < nA + #σ;  r : ℕ;  R : r < nA + #σ;  s : ℕ;  S : s < nA + #σ
      --> t : ℕ;  T : t < nA + #σ;  h : g (ρ p) (ρ q) (ρ r) (ρ s) (ρ t) ≠ 0
      --> ⊢ has (#σ) p q r s t ≠ 0 ∧ am5 p q r s t = am5 a b c d e
      obtain ⟨x, y⟩ := gs _ _ _ _ _ h
      --> x : am5 (ρ p) (ρ q) (ρ r) (ρ s) (ρ t) = am5 a b c d e
      --> y : ∀ (x : ℕ), x ∈ σ ↔ x ∈ [ρ p, ρ q, ρ r, ρ s, ρ t] ∧ nA ≤ x
      refine ⟨prod_ne_zero_iff.2 fun i m => ?_, ?_⟩
      --> M : m✝ ≤ 7;  s✝ : ∀ (a b c d e : ℕ), f a b c d e ≠ 0 → lab mo a b c d e = ↑m✝;  z : m✝ = 2 → ell f = 0
      --> i : ℕ;  m : i ∈ range #σ
      --> ⊢ (if p = nA + i ∨ q = nA + i ∨ r = nA + i ∨ s = nA + i ∨ t = nA + i then 1 else 0) ≠ 0
      · have m : nA + i < nA + #σ := by simpa using m
        have := ((y _).1 ((mem_union.1 (I ▸ mem_image_of_mem ρ (mem_range.2 m))).resolve_left (by simp [(rl _ m).1]))).1
        --> this : ρ (nA + i) ∈ [ρ p, ρ q, ρ r, ρ s, ρ t]
        have j {p} (P : p < nA + #σ) := inj.eq_iff (mem_range.2 m) (mem_range.2 P)
        --> j : ∀ {p : ℕ}, p < nA + #σ → (ρ (nA + i) = ρ p ↔ nA + i = p)
        simp [j, P, Q, R, S, T] at this; rw [if_pos (by omega)]; /-> this : nA + i = p ∨ nA + i = q ∨ nA + i = r ∨ nA + i = s ∨ nA + i = t  ⊢ 1 ≠ 0 -/ simp
      --> ⊢ am5 p q r s t = am5 a b c d e
      · rw [← x]; simp +contextual only [am5, amo, rl p P, rl q Q, rl r R, rl s S, rl t T]) sc (Nat.mod_lt _ (by simp)) K fun h => by
      --> h : #σ = 0
      --> ⊢ am5 a b c d e ≤ 7 ∧ (am5 a b c d e = 2 → (ell fun a b c d e => g (ρ a) (ρ b) (ρ c) (ρ d) (ρ e)) = 0)
      have act (p) (x : p ∈ [a, b, c, d, e]) : p < nA := by_contra fun y => by simpa [card_eq_zero.1 h] using (sm p).2 ⟨x, by omega⟩
      have lw {a b c d e} (x : ∀ p ∈ [a, b, c, d, e], p < nA) (n : f a b c d e ≠ 0) : lab w a b c d e = ((m : ZMod 14), 0) := by
        have this (p : ℕ) (h : p < nA) : w p = (mo p, 0) := by simp [w, amo, mo, h, h.trans_le nam]
        rw [← s _ _ _ _ _ n]; simp at x; /-> x : a < nA ∧ b < nA ∧ c < nA ∧ d < nA ∧ e < nA  ⊢ lab w a b c d e = (lab mo a b c d e, 0) -/ simp [lab, this, x]
      rw [← wa, lw act n, ZMod.val_natCast, Nat.mod_eq_of_lt (by omega)]
      --> ⊢ m ≤ 7 ∧ (m = 2 → (ell fun a b c d e => g (ρ a) (ρ b) (ρ c) (ρ d) (ρ e)) = 0)
      refine ⟨M, fun m2 => Eq.trans (sumc fun i x => congrArg _ ?_) (z m2)⟩
      --> m2 : m = 2;  i : ℕ;  x : i < cc 0 2
      --> ⊢ atc 0 2 (fun a b c d e => g (ρ a) (ρ b) (ρ c) (ρ d) (ρ e)) i = atc 0 2 f i
      have c := (ite_ne_right_iff.1 (H.f_cas2 0 (by simp) 2 (by simp) i x)).1
      --> pc : c✝ < N;  n : f a b c✝ d e ≠ 0;  sm : ∀ (p : ℕ), p ∈ σ ↔ p ∈ [a, b, c✝, d, e] ∧ nA ≤ p
      --> gs : ∀ (p q r s t : ℕ), g p q r s t ≠ 0 → am5 p q r s t = am5 a b c✝ d e ∧ …
      --> act : ∀ p ∈ [a, b, c✝, d, e], p < nA
      --> c : cl5 0 2 i 0 < nA + 0 ∧ cl5 0 2 i 1 < cl5 0 2 i 0 ∧ cl5 0 2 i 2 < cl5 0 2 i 1 ∧ cl5 0 2 i 3 < nA + 0 ∧ cl5 0 2 i 4 < cl5 0 2 i 3 ∧ i < cc 0 2 ∧ crk 0 (cl5 0 2 i 0) (cl5 0 2 i 1) (cl5 0 2 i 2) (cl5 0 2 i 3) (cl5 0 2 i 4) = i ∧ cl5 0 2 i 0 = cl5 0 2 i 0 ∧ cl5 0 2 i 1 = cl5 0 2 i 1 ∧ cl5 0 2 i 2 = cl5 0 2 i 2 ∧ cl5 0 2 i 3 = cl5 0 2 i 3 ∧ cl5 0 2 i 4 = cl5 0 2 i 4
      simp only [atc]; repeat rw [(rl _ (by omega)).2 (by omega)]
      --> ⊢ g (cl5 0 2 i 0) (cl5 0 2 i 1) (cl5 0 2 i 2) (cl5 0 2 i 3) (cl5 0 2 i 4) = f (cl5 0 2 i 0) (cl5 0 2 i 1) (cl5 0 2 i 2) (cl5 0 2 i 3) (cl5 0 2 i 4)
      by_cases y : atc 0 2 f i = 0
      --> y : atc 0 2 f i = 0
      · exact (mul_eq_zero_of_right _ y).trans y.symm
      --> y : ¬atc 0 2 f i = 0
      · simp [g, msk, lw act n, lw (by simp; omega) y]
  --> this : 0 ≤ (HQ (nA + #σ) (fun x x_1 x_2 => KA) fun a b c d e => g (ρ a) (ρ b) (ρ c) (ρ d) (ρ e)) + dot (nA + #σ) (fun a b c d e => g (ρ a) (ρ b) (ρ c) (ρ d) (ρ e)) ((fun a b c d e => dia (cld k a) (cld k b) (cld k c) (cld k d) (cld k e)) * fun a b c d e => g (ρ a) (ρ b) (ρ c) (ρ d) (ρ e))
  rw [smul_mul_assoc, dot_smul, neg_one_mul, neg_le_iff_add_nonneg, HQ, emb, emb]
  --> ⊢ 0 ≤ (dot (nA + #σ) (fun a b c d e => g (ρ a) (ρ b) (ρ c) (ρ d) (ρ e)) fun a b c d e => Hop N (fun x x_1 x_2 => KA) g (ρ a) (ρ b) (ρ c) (ρ d) (ρ e)) + dot (nA + #σ) (fun a b c d e => g (ρ a) (ρ b) (ρ c) (ρ d) (ρ e)) fun a b c d e => (W * g) (ρ a) (ρ b) (ρ c) (ρ d) (ρ e)
  refine this.trans_eq (congrArg₂ _ ?_ ?_) <;> refine S5_congr fun p P q Q r R s S t T => congrArg _ ?_
  --> p : ℕ;  P : p < nA + #σ;  q : ℕ;  Q : q < nA + #σ;  r : ℕ;  R : r < nA + #σ;  s : ℕ;  S : s < nA + #σ
  --> t : ℕ;  T : t < nA + #σ
  --> ⊢ Hop (nA + #σ) (fun x x_1 x_2 => KA) … p q r s t = (fun a b c d e => …) p q r s t
  · simp only [Hop, ten, ap, P, Q, R, S, T]
  --> p : ℕ;  P : p < nA + #σ;  q : ℕ;  Q : q < nA + #σ;  r : ℕ;  R : r < nA + #σ;  s : ℕ;  S : s < nA + #σ
  --> t : ℕ;  T : t < nA + #σ
  --> ⊢ ((fun a b c d e => dia (cld k a) (cld k b) (cld k c) (cld k d) (cld k e)) * fun a b c d e => g (ρ a) (ρ b) (ρ c) (ρ d) (ρ e)) p q r s t = (fun a b c d e => …) p q r s t
  · simp only [W, Pi.mul_apply, C, P, Q, R, S, T]

lemma fl_ok {p} (l : p < MM 1) : fl p < MM 1 ∧ mom 1 (fl p) = ng (mom 1 p) ∧ fl (fl p) = p := by
  obtain ⟨a, b, c⟩ := H.f_orb1 1 one_lt_two p l
  --> a : mom 1 p < 14;  b : loc 1 p < cnt 1 (mom 1 p);  c : orb 1 (mom 1 p) (loc 1 p) = p
  have := H.f_orb2 1 one_lt_two _ (ng_lt (mom 1 p)) _ (cnt_ng 1 a ▸ b)
  --> this : orb 1 (ng (mom 1 p)) (loc 1 p) < MM 1 ∧ mom 1 (orb 1 (ng (mom 1 p)) (loc 1 p)) = ng (mom 1 p) ∧ loc 1 (orb 1 (ng (mom 1 p)) (loc 1 p)) = loc 1 p
  simp only [fl, this, ng_ng a, c, and_self]
lemma fx1_ok (p) : fx1 (fx1 p) = p ∧ (fx1 p < MM 1 ↔ p < MM 1) ∧ mo (fx1 p) = -mo p := by
  by_cases l : p < MM 1 <;> simp [fx1, mo, l]
  --> l : p < MM 1
  --> ⊢ (if fl p < MM 1 then fl (fl p) else fl p) = p ∧ fl p < MM 1 ∧ (if fl p < MM 1 then ↑(mom 1 (fl p)) else 0) = -↑(mom 1 p)
  simp [fl_ok H l]; rw [eq_neg_iff_add_eq_zero, ← Nat.cast_add, ZMod.natCast_eq_zero_iff]; unfold ng; /-> ⊢ 14 ∣ (14 - mom 1 p % 14) % 14 + mom 1 p -/ omega

lemma KF_sym {t} (T : t < 2) (p q r s) : KF t r s p q = KF t p q r s ∧ KF t q p s r = KF t p q r s ∧ KF t (fx1 p) (fx1 q) (fx1 r) (fx1 s) = KF t p q r s := by
  have pc (p q) : pm 1 q p = pm 1 p q := by rw [pm, pm, add_comm]
  have pf {p q} (a : p < MM 1) (b : q < MM 1) : pm 1 (fl p) (fl q) = ng (pm 1 p q) := by simp only [pm, fl_ok H a, fl_ok H b, ng]; /-> ⊢ ((14 - mom 1 p % 14) % 14 + (14 - mom 1 q % 14) % 14) % 14 = (14 - (mom 1 p + mom 1 q) % 14 % 14) % 14 -/ omega
  have a : blk 1 (Kt t) r s p q = blk 1 (Kt t) p q r s ∧ blk 1 (Kt t) q p s r = blk 1 (Kt t) p q r s ∧ blk 1 (Kt t) (fx1 p) (fx1 q) (fx1 r) (fx1 s) = blk 1 (Kt t) p q r s := by
    by_cases h : p < MM 1 ∧ q < MM 1 ∧ r < MM 1 ∧ s < MM 1
    swap
    --> h : ¬(p < MM 1 ∧ q < MM 1 ∧ r < MM 1 ∧ s < MM 1)
    · simp only [blk, fx1_ok H]; refine ⟨?_, ?_, ?_⟩ <;> rw [if_neg (by tauto), if_neg (by tauto)]
    --> h : p < MM 1 ∧ q < MM 1 ∧ r < MM 1 ∧ s < MM 1
    obtain ⟨a, b, c, d⟩ := h
    --> a : p < MM 1;  b : q < MM 1;  c : r < MM 1;  d : s < MM 1
    simp only [blk, fx1, a, b, c, d, if_true, fl_ok H, true_and, pc p q, pc r s, pf]
    by_cases e : pm 1 r s = pm 1 p q
    --> e : pm 1 r s = pm 1 p q  ⊢ (long)
    · have x := H.f_pair1 1 one_lt_two p a q b; have y := H.f_pair1 1 one_lt_two r c s d
      --> x : idx 1 p q < npr 1 (pm 1 p q) ∧ pp 1 (pm 1 p q) (idx 1 p q) = p ∧ pq 1 (pm 1 p q) (idx 1 p q) = q
      --> y : idx 1 r s < npr 1 (pm 1 r s) ∧ pp 1 (pm 1 r s) (idx 1 r s) = r ∧ pq 1 (pm 1 r s) (idx 1 r s) = s
      --> ⊢ (long)
      rw [e] at y
      --> y : idx 1 r s < npr 1 (pm 1 p q) ∧ pp 1 (pm 1 p q) (idx 1 r s) = r ∧ pq 1 (pm 1 p q) (idx 1 r s) = s
      --> ⊢ (long)
      have := H.f_Ksym t T (pm 1 p q) (Nat.mod_lt _ (by simp)) _ x.1 _ y.1
      --> this : Kn t (pm 1 p q) (idx 1 r s) (idx 1 p q) = Kn t (pm 1 p q) (idx 1 p q) (idx 1 r s) ∧ Kn t (pm 1 p q) (swe (pm 1 p q) (idx 1 p q)) (swe (pm 1 p q) (idx 1 r s)) = Kn t (pm 1 p q) (idx 1 p q) (idx 1 r s) ∧ Kn t (ng (pm 1 p q)) (fle (pm 1 p q) (idx 1 p q)) (fle (pm 1 p q) (idx 1 r s)) = Kn t (pm 1 p q) (idx 1 p q) (idx 1 r s)
      --> ⊢ (long)
      simp only [swe, fle, x, y] at this
      --> this : … ∧ Kn t (pm 1 p q) (idx 1 q p) (idx 1 s r) = … ∧ Kn t (ng (pm 1 p q)) (idx 1 (fl p) (fl q)) (idx 1 (fl r) (fl s)) = …
      --> ⊢ (long)
      simp [e, Kt, this]
    --> e : ¬pm 1 r s = pm 1 p q  ⊢ (long)
    · simp [e, Ne.symm e, show ng (pm 1 p q) ≠ ng (pm 1 r s) by unfold ng pm at *; /-> pc : ∀ (p q : ℕ), (mom 1 q + mom 1 p) % 14 = (mom 1 p + mom 1 q) % 14;  pf : ∀ {p q : ℕ}, p < MM 1 → q < MM 1 → (mom 1 (fl p) + mom 1 (fl q)) % 14 = (14 - (mom 1 p + mom 1 q) % 14 % 14) % 14;  e : ¬(mom 1 r + mom 1 s) % 14 = (mom 1 p + mom 1 q) % 14  ⊢ (14 - (mom 1 p + mom 1 q) % 14 % 14) % 14 ≠ (14 - (mom 1 r + mom 1 s) % 14 % 14) % 14 -/ omega]
  have i (p q) : fx1 p = fx1 q ↔ p = q := (Function.Involutive.injective fun p => (fx1_ok H p).1).eq_iff
  have k (p q) := H.f_kapS.2 _ (cls_lt p) _ (cls_lt q)
  --> k : ∀ (p q : ℕ), kap (cls p) (cls q) = kap (cls q) (cls p)
  simp only [KF, Pi.add_apply, a, add_right_inj, dia2, fx1_ok H, i]
  refine ⟨if_ctx_congr (by omega) (by rintro ⟨rfl, rfl⟩; rfl) fun _ => rfl, if_congr (by omega) (if_congr (by omega) rfl (k _ _)) rfl, if_congr .rfl (if_ctx_congr .rfl (fun _ => rfl) fun h => ?_) rfl⟩
  --> h : ¬(p < MM 1 ∧ q < MM 1)  ⊢ kap (cls (fx1 p)) (cls (fx1 q)) = kap (cls p) (cls q)
  have this (p : ℕ) {q} (l : ¬ q < MM 1) : kap (cls (fx1 p)) (cls (fx1 q)) = kap (cls p) (cls q) := by
    simp only [fx1, if_neg l, cls_X H l]; split_ifs with x
    --> x : p < MM 1  ⊢ kap (cls (fl p)) (nA + 1) = kap (cls p) (nA + 1)
    exacts [H.f_low.2.2.2 p x, rfl]
  rcases not_and_or.1 h with l | l
  --> l : ¬p < MM 1
  · rw [k, this _ l, k]
  --> l : ¬q < MM 1
  · exact this _ l

lemma flip_ok {N f} (l : MM 1 ≤ N) : let g : R5 := fun a b c d e => f (fx1 a) (fx1 b) (fx1 c) (fx1 d) (fx1 e)
    HQ N KS g = HQ N KS f ∧ dot N g g = dot N f f ∧ dot N g (DD * g) = dot N f (DD * f) := by
  have lt {p} (h : p < N) : fx1 p < N := by unfold fx1; split_ifs with x; /-> x : p < MM 1  ⊢ fl p < N -/ exacts [(fl_ok H x).1.trans_le l, h]
  have s (F : ℕ → ℝ) : ∑ p ∈ range N, F p = ∑ p ∈ range N, F (fx1 p) := by
    refine sum_nbij' fx1 fx1 ?_ ?_ ?_ ?_ ?_ <;> simp +contextual [lt, fx1_ok H]
  have S (F : R5) : S5 N (fun a b c d e => F (fx1 a) (fx1 b) (fx1 c) (fx1 d) (fx1 e)) = S5 N F := by
    symm; unfold S5; iterate 5 refine (s _).trans (sumc fun _ _ => ?_)
    --> x✝⁸ : x✝⁹ < N;  x✝⁶ : x✝⁷ < N;  x✝⁴ : x✝⁵ < N;  x✝² : x✝³ < N;  x✝ : x✝¹ < N
    --> ⊢ F (fx1 x✝⁹) (fx1 x✝⁷) (fx1 x✝⁵) (fx1 x✝³) (fx1 x✝¹) = (fun a b c d e => …) x✝⁹ x✝⁷ x✝⁵ x✝³ x✝¹
    rfl
  have lo (p) : fx1 p < nL ↔ p < nL := by
    have this {p} (h : p < nL) : fx1 p < nL := by rw [fx1, if_pos (h.trans_le H.f_low.1)]; /-> ⊢ fl p < nL -/ exact H.f_low.2.2.1 p h
    exact ⟨fun h => (fx1_ok H p).1 ▸ this h, this⟩
  have ap (a b c u p q) : ap2 N (KS (fx1 a) (fx1 b) (fx1 c)) u (fx1 p) (fx1 q) = ap2 N (KS a b c) (fun r s => u (fx1 r) (fx1 s)) p q := by
    refine (s _).trans (sumc fun _ _ => (s _).trans (sumc fun _ _ => ?_))
    --> x✝² : x✝³ < N;  x✝ : x✝¹ < N
    --> ⊢ KS (fx1 a) (fx1 b) (fx1 c) (fx1 p) (fx1 q) (fx1 x✝³) (fx1 x✝¹) * u (fx1 x✝³) (fx1 x✝¹) = KS a b c p q x✝³ x✝¹ * (fun r s => u (fx1 r) (fx1 s)) x✝³ x✝¹
    rw [KS, (KF_sym H (st_lt ..) ..).2.2]; /-> ⊢ KF (st (fx1 a) (fx1 b) (fx1 c)) p q x✝³ x✝¹ * u (fx1 x✝³) (fx1 x✝¹) = … -/ simp only [KS, st, lo]
  have d (p) : dn (cls (fx1 p)) = dn (cls p) := by unfold fx1; split_ifs with x; /-> x : p < MM 1  ⊢ dn (cls (fl p)) = dn (cls p) -/ exacts [H.f_dm.2.2.2.2 p x, rfl]
  have S' (F G : R5) := S fun a b c d e => F a b c d e * G a b c d e
  --> S' : ∀ (F G : R5), (S5 N fun a b c d e => F (fx1 a) (fx1 b) (fx1 c) (fx1 d) (fx1 e) * G (fx1 a) (fx1 b) (fx1 c) (fx1 d) (fx1 e)) = S5 N fun a b c d e => F a b c d e * G a b c d e
  intro g
  --> g : R5  ⊢ HQ N KS g = HQ N KS f ∧ dot N g g = dot N f f ∧ dot N g (DD * g) = dot N f (DD * f)
  refine ⟨Eq.trans ?_ (S' f (Hop N KS f)), S' f f, Eq.trans ?_ (S' f (DD * f))⟩
  --> ⊢ HQ N KS g = S5 N fun a b c d e => f (fx1 a) (fx1 b) (fx1 c) (fx1 d) (fx1 e) * Hop N KS f (fx1 a) (fx1 b) (fx1 c) (fx1 d) (fx1 e)
  · simp only [g, HQ, dot, Hop, ten, ap]
  --> ⊢ dot N g (DD * g) = S5 N fun a b c d e => f (fx1 a) (fx1 b) (fx1 c) (fx1 d) (fx1 e) * (DD * f) (fx1 a) (fx1 b) (fx1 c) (fx1 d) (fx1 e)
  · simp only [g, dot, DD, msk, lab, Pi.mul_apply, d]
end

/-! ## The two bounds -/
noncomputable section
set_option maxHeartbeats 400000
open MeasureTheory Finset ComplexConjugate
open scoped TensorProduct Real
open Numerics

def Sec (k a b c d e : ℕ) : Prop := a < MM k ∧ b < MM k ∧ c < MM k ∧ d < MM k ∧ e < MM k ∧ (mom k a + mom k b + mom k c + mom k d + mom k e) % 14 = 2
lemma psi_anti (k) : Anti (psi k) := by
  convert anti12_anti fun a b c d e => (bv k 0 a b c d e : ℝ) - bv k 1 a b c d e using 1
  --> ⊢ psi k = anti12 fun a b c d e => ↑(bv k 0 a b c d e) - ↑(bv k 1 a b c d e)
  ext; simp only [psi, ps, anti12]; push_cast; ring
lemma psi_ne {k a b c d e} (h : psi k a b c d e ≠ 0) : pos k a b c d e ≠ 0 ∧ Sec k a b c d e := by
  by_contra n
  --> n : ¬(pos k a b c d e ≠ 0 ∧ Sec k a b c d e)  ⊢ False
  have E {a b c d e p q r u v : ℕ} : a = p → b = q → c = r → d = u → e = v → pos0 k a b c d e = pos0 k p q r u v := by rintro rfl rfl rfl rfl rfl; /-> ⊢ pos0 k a b c d e = pos0 k a b c d e -/ rfl
  have z (s p q r u v) (x : pos k p q r u v = pos k a b c d e) (y : Sec k p q r u v → Sec k a b c d e) : bv k s p q r u v = 0 := by
    refine ite_eq_right_iff.2 fun w => ?_
    --> w : q < p ∧ r < q ∧ v < u ∧ p < MM k ∧ u < MM k ∧ (mom k p + mom k q + mom k r + mom k u + mom k v) % 14 = 2
    --> ⊢ (if pos k p q r u v % 2 = s then pos k p q r u v / 2 else 0) = 0
    rw [x, not_not.1 fun x => n ⟨x, y (by unfold Sec; omega)⟩]; /-> ⊢ (if 0 % 2 = s then 0 / 2 else 0) = 0 -/ simp
  have this (s : ℕ) : ps k s a b c d e = 0 := by
    simp only [ps, Nat.add_eq_zero_iff]
    --> ⊢ ((((((((((bv k s a b c d e = 0 ∧ bv k s c a b d e = 0) ∧ bv k s b c a d e = 0) ∧ bv k s b a c e d = 0) ∧ bv k s a c b e d = 0) ∧ bv k s c b a e d = 0) ∧ bv k (1 - s) a b c e d = 0) ∧ bv k (1 - s) c a b e d = 0) ∧ bv k (1 - s) b c a e d = 0) ∧ bv k (1 - s) b a c d e = 0) ∧ bv k (1 - s) a c b d e = 0) ∧ bv k (1 - s) c b a d e = 0
    and_intros <;> apply z <;> first | (unfold Sec; omega) | exact E (by omega) (by omega) (by omega) (by omega) (by omega)
  simp [psi, this] at h
def tp (k t a b c p q : ℕ) : ℝ := (tps k 0 t a b c p q : ℝ) - tps k 1 t a b c p q
lemma tp_ne {k t a b c p q} (h : tp k t a b c p q ≠ 0) : True ∧ Sec k a b c p q := by
  unfold tp tps at h; /-> h : ↑(if t = 0 then ps k 0 p q a b c else if t = 1 then ps k 0 p a b q c else ps k 0 a b c p q) - ↑(if t = 0 then ps k 1 p q a b c else if t = 1 then ps k 1 p a b q c else ps k 1 a b c p q) ≠ 0 -/ split_ifs at h <;> refine (psi_ne h).imp (by simp) ?_ <;> unfold Sec <;> omega
def Tn (Y : ℕ → R5) : R5 := fun a b c d e => Y 0 c d e a b - Y 0 b d e a c + Y 0 a d e b c + (Y 1 b c e a d - Y 1 a c e b d + Y 1 a b e c d) -
  (Y 1 b c d a e - Y 1 a c d b e + Y 1 a b d c e) + Y 2 a b c d e

set_option synthInstance.maxSize 1024 in
lemma sel_rule : ∀ m < 14, ∀ n < 14, ∀ y : ZMod 14, ((m : ℕ) + y = 2 ∨ (m : ℕ) + y = -2) → ((n : ℕ) + y = 2 ∨ (n : ℕ) + y = -2) → m = n ∨ (m + 4) % 14 = n ∨ (n + 4) % 14 = m := by decide
variable (H : Facts)
include H
lemma listed {k t a b c p q} (K2 : k < 2) (T : t < 3) (o : (t = 0 ∨ b < a) ∧ (t = 1 ∨ c < b)) (h : tp k t a b c p q ≠ 0) : ∃ i < lc k t a b c, le k t a b c i = idx k p q := by
  have m {a b c d e} (h : psi k a b c d e ≠ 0) : miss1 k a b c d e = 0 := by
    by_contra n
    --> n : ¬miss1 k a b c d e = 0  ⊢ False
    have z (s p q r u v) (x : miss k p q r u v = 0 → miss1 k a b c d e = 0) : bv k s p q r u v = 0 := by
      refine ite_eq_right_iff.2 fun w => ?_
      --> w : q < p ∧ r < q ∧ v < u ∧ p < MM k ∧ u < MM k ∧ (mom k p + mom k q + mom k r + mom k u + mom k v) % 14 = 2
      --> ⊢ (if pos k p q r u v % 2 = s then pos k p q r u v / 2 else 0) = 0
      have e1 : pos k p q r u v = pos0 k p q r u v := by unfold pos; /-> ⊢ pos0 k (max p (max q r)) (max (min p q) (min (max p q) r)) (min p (min q r)) (max u v) (min u v) = pos0 k p q r u v -/ congr 1 <;> omega
      have e2 : pos0 k p q r u v = 0 := ite_eq_right_iff.2 fun y => (n (x (by
        --> ⊢ miss k p q r u v = 0
        have := H.f_miss k K2 _ y.2.1; rwa [y.2.2.1, y.2.2.2.1, y.2.2.2.2.1, y.2.2.2.2.2.1, y.2.2.2.2.2.2] at this))).elim
      simp [e1, e2]
    have this (s : ℕ) : ps k s a b c d e = 0 := by
      simp only [ps, Nat.add_eq_zero_iff]
      --> ⊢ ((((((((((bv k s a b c d e = 0 ∧ bv k s c a b d e = 0) ∧ bv k s b c a d e = 0) ∧ bv k s b a c e d = 0) ∧ bv k s a c b e d = 0) ∧ bv k s c b a e d = 0) ∧ bv k (1 - s) a b c e d = 0) ∧ bv k (1 - s) c a b e d = 0) ∧ bv k (1 - s) b c a e d = 0) ∧ bv k (1 - s) b a c d e = 0) ∧ bv k (1 - s) a c b d e = 0) ∧ bv k (1 - s) c b a d e = 0
      and_intros <;> apply z <;> unfold miss <;> omega
    simp [psi, this] at h
  have : miss0 k t a b c p q = 0 := by interval_cases t <;> have := m h <;> unfold miss1 at this <;> omega
  have : lfind k t a b c (idx k p q) ≠ 0 := fun z => by rw [miss0, if_pos ⟨o.1, o.2, z⟩] at this; /-> this : 1 = 0;  z : lfind k t a b c (idx k p q) = 0  ⊢ False -/ simp at this
  exact ⟨_, (ite_ne_right_iff.1 this).1⟩

lemma Hop_list {k N} (K2 : k < 2) (l : MM k ≤ N) {K : KT} {A : ℕ → ℕ → ℕ → ℕ → ℕ → ℕ → ℝ} (hK : ∀ a b c, ∀ p < MM k, ∀ q < MM k, ∀ r s, K a b c p q r s = blk k (A a b c) p q r s)
    {a b c d e} (S : Sec k a b c d e) (o : b < a ∧ c < b ∧ e < d) : Hop N K (psi k) a b c d e =
    Tn (fun t a b c p q => ∑ i ∈ range (lc k t a b c), A a b c (tm k a b c) (idx k p q) (li (ls k t a b c + i)) * ((lv (ls k t a b c + i) 0 : ℝ) - lv (ls k t a b c + i) 1)) a b c d e := by
  have this (t a b c p q : ℕ) (T : t < 3) (S : Sec k a b c p q) (o : (t = 0 ∨ b < a) ∧ (t = 1 ∨ c < b)) : ap2 N (K a b c) (tp k t a b c) p q =
      ∑ i ∈ range (lc k t a b c), A a b c (tm k a b c) (idx k p q) (li (ls k t a b c + i)) * ((lv (ls k t a b c + i) 0 : ℝ) - lv (ls k t a b c + i) 1) := by
    have m {p q} (S : Sec k a b c p q) : pm k p q = tm k a b c := by
      have := (H.f_orb1 k K2 a S.1).1; have := (H.f_orb1 k K2 b S.2.1).1; have := (H.f_orb1 k K2 c S.2.2.1).1
      --> this✝¹ : mom k a < 14;  this✝ : mom k b < 14;  this : mom k c < 14
      unfold Sec at S; unfold pm tm; /-> S : a < MM k ∧ b < MM k ∧ c < MM k ∧ p < MM k ∧ q < MM k ∧ (mom k a + mom k b + mom k c + mom k p + mom k q) % 14 = 2  ⊢ (mom k p + mom k q) % 14 = (44 - (mom k a + mom k b + mom k c)) % 14 -/ omega
    have L := H.f_list k K2 t T a S.1 b S.2.1 c S.2.2.1
    --> L : ∀ i < lc k t a b c, le k t a b c i < npr k (tm k a b c) ∧ (i = 0 ∨ le k t a b c (i - 1) < le k t a b c i) ∧ ∀ s < 2, lv (ls k t a b c + i) s = tps k s t a b c (pp k (tm k a b c) (le k t a b c i)) (pq k (tm k a b c) (le k t a b c i))
    have M : tm k a b c < 14 := Nat.mod_lt _ (by simp)
    have mono : StrictMonoOn (le k t a b c) (range (lc k t a b c)) := fun i _ j hj ij => by
      --> i : ℕ;  x✝ : i ∈ ↑(range (lc k t a b c));  j : ℕ;  hj : j ∈ ↑(range (lc k t a b c));  ij : i < j
      --> ⊢ le k t a b c i < le k t a b c j
      replace hj := mem_range.1 hj
      --> hj : j < lc k t a b c
      induction j with
      --> ij : i < 0;  hj : 0 < lc k t a b c  ⊢ le k t a b c i < le k t a b c 0
      | zero => omega
      | succ j ih =>
        --> ih : i < j → j < lc k t a b c → le k t a b c i < le k t a b c j;  ij : i < j + 1
        --> hj : j + 1 < lc k t a b c  ⊢ le k t a b c i < le k t a b c (j + 1)
        have := (L _ hj).2.1; simp at this
        --> this : le k t a b c j < le k t a b c (j + 1)
        rcases Nat.lt_succ_iff_lt_or_eq.1 ij with a | rfl
        --> S✝ : Sec k a✝¹ b✝ c✝ d e;  o✝ : b✝ < a✝¹ ∧ c✝ < b✝ ∧ e < d;  S : Sec k a✝ b c p q
        --> o : (t = 0 ∨ b < a✝) ∧ (t = 1 ∨ c < b);  m : ∀ {p q : ℕ}, Sec k a✝ b c p q → pm k p q = tm k a✝ b c
        --> L : ∀ i < lc k t a✝ b c, le k t a✝ b c i < npr k (tm k a✝ b c) ∧ (i = 0 ∨ le k t a✝ b c (i - 1) < le k t a✝ b c i) ∧ ∀ s < 2, lv (ls k t a✝ b c + i) s = tps k s t a✝ b c (pp k (tm k a✝ b c) (le k t a✝ b c i)) (pq k (tm k a✝ b c) (le k t a✝ b c i))
        --> M : tm k a✝ b c < 14;  x✝ : i ∈ ↑(range (lc k t a✝ b c))
        --> ih : i < j → j < lc k t a✝ b c → le k t a✝ b c i < le k t a✝ b c j;  hj : j + 1 < lc k t a✝ b c
        --> this : le k t a✝ b c j < le k t a✝ b c (j + 1);  a : i < j  ⊢ le k t a✝ b c i < le k t a✝ b c (j + 1)
        · exact (ih a (by omega)).trans this
        --> ih : i < i → i < lc k t a b c → le k t a b c i < le k t a b c i;  ij : i < i + 1
        --> hj : i + 1 < lc k t a b c;  this : le k t a b c i < le k t a b c (i + 1)
        --> ⊢ le k t a b c i < le k t a b c (i + 1)
        · exact this
    have := sum_of_injOn (t := range (npr k (tm k a b c))) (g := fun e => A a b c (tm k a b c) (idx k p q) e * tp k t a b c (pp k (tm k a b c) e) (pq k (tm k a b c) e)) _ mono.injOn
      (fun i x => mem_range.2 (L i (mem_range.1 x)).1) (fun f x n => mul_eq_zero_of_right _ (by_contra fun z => by
        --> f : ℕ;  x : f ∈ range (npr k (tm k a b c));  n : f ∉ le k t a b c '' ↑(range (lc k t a b c))
        --> z : ¬tp k t a b c (pp k (tm k a b c) f) (pq k (tm k a b c) f) = 0  ⊢ False
        obtain ⟨i, u, v⟩ := listed H K2 T o z
        --> i : ℕ;  u : i < lc k t a b c;  v : le k t a b c i = idx k (pp k (tm k a b c) f) (pq k (tm k a b c) f)
        exact n ⟨i, mem_range.2 u, v.trans (H.f_pair2 k K2 _ M f (mem_range.1 x)).2.2.2⟩)) fun _ _ => rfl
    --> this : ∑ i ∈ range (lc k t a b c), A a b c (tm k a b c) (idx k p q) (le k t a b c i) * tp k t a b c (pp k (tm k a b c) (le k t a b c i)) (pq k (tm k a b c) (le k t a b c i)) = ∑ j ∈ range (npr k (tm k a b c)), A a b c (tm k a b c) (idx k p q) j * tp k t a b c (pp k (tm k a b c) j) (pq k (tm k a b c) j)
    refine Eq.trans ?_ (this.symm.trans (sumc fun i x => by rw [(L i x).2.2 0 (by simp), (L i x).2.2 1 (by simp)]; /-> i : ℕ;  x : i < lc k t a b c  ⊢ A a b c (tm k a b c) (idx k p q) (le k t a b c i) * tp k t a b c (pp k (tm k a b c) (le k t a b c i)) (pq k (tm k a b c) (le k t a b c i)) = … * (↑(tps k 0 t a b c (pp k (tm k a b c) (le k t a b c i)) (pq k (tm k a b c) (le k t a b c i))) - ↑(tps k 1 t a b c (pp k (tm k a b c) (le k t a b c i)) (pq k (tm k a b c) (le k t a b c i)))) -/ rfl))
    --> ⊢ ap2 N (K a b c) (tp k t a b c) p q = ∑ j ∈ range (npr k (tm k a b c)), A a b c (tm k a b c) (idx k p q) j * tp k t a b c (pp k (tm k a b c) j) (pq k (tm k a b c) j)
    trans ∑ r ∈ range (MM k), ∑ s ∈ range (MM k), K a b c p q r s * tp k t a b c r s
    --> ⊢ ap2 N (K a b c) (tp k t a b c) p q = ∑ r ∈ range (MM k), ∑ s ∈ range (MM k), K a b c p q r s * tp k t a b c r s
    · simp only [← sum_lt l, ite_sum_zero]; refine sumc fun r _ => sumc fun s _ => ?_
      --> r : ℕ;  x✝¹ : r < N;  s : ℕ;  x✝ : s < N
      --> ⊢ K a b c p q r s * tp k t a b c r s = if r < MM k then if s < MM k then K a b c p q r s * tp k t a b c r s else 0 else 0
      by_cases z : tp k t a b c r s = 0
      --> z : tp k t a b c r s = 0
      · simp [z]
      --> z : ¬tp k t a b c r s = 0
      · rw [if_pos (tp_ne z).2.2.2.2.1, if_pos (tp_ne z).2.2.2.2.2.1]
    --> ⊢ ∑ r ∈ range (MM k), ∑ s ∈ range (MM k), K a b c p q r s * tp k t a b c r s = …
    rw [sum_pair H K2, sum_eq_single_of_mem _ (mem_range.2 M) fun n x h => sum_eq_zero fun f y => mul_eq_zero_of_right _ (by_contra fun z =>
      h ((H.f_pair2 k K2 n (mem_range.1 x) f (mem_range.1 y)).2.2.1.symm.trans (m (tp_ne z).2)))]
    --> ⊢ ∑ x ∈ range (npr k (tm k a b c)), K a b c p q (pp k (tm k a b c) x) (pq k (tm k a b c) x) * tp k t a b c (pp k (tm k a b c) x) (pq k (tm k a b c) x) = …
    refine sumc fun f y => ?_
    --> f : ℕ;  y : f < npr k (tm k a b c)
    --> ⊢ K a b c p q (pp k (tm k a b c) f) (pq k (tm k a b c) f) * tp k t a b c (pp k (tm k a b c) f) (pq k (tm k a b c) f) = A a b c (tm k a b c) (idx k p q) f * tp k t a b c (pp k (tm k a b c) f) (pq k (tm k a b c) f)
    by_cases z : tp k t a b c (pp k (tm k a b c) f) (pq k (tm k a b c) f) = 0
    --> z : tp k t a b c (pp k (tm k a b c) f) (pq k (tm k a b c) f) = 0
    · simp [z]
    --> z : ¬tp k t a b c (pp k (tm k a b c) f) (pq k (tm k a b c) f) = 0
    · simp [hK, blk, S.2.2.2.1, S.2.2.2.2.1, m S, H.f_pair2 k K2 _ M f y]
  show Tn (fun t a b c => ap2 N (K a b c) (tp k t a b c)) a b c d e = _
  --> ⊢ Tn (fun t a b c => ap2 N (K a b c) (tp k t a b c)) a b c d e = …
  simp only [Tn]
  iterate 10 rw [this _ _ _ _ _ _ (by simp) (by unfold Sec at S ⊢; omega) (by omega)]

lemma dot_sec {k N} (K2 : k < 2) (l : MM k ≤ N) {F G : R5} (z : ∀ a b c d e, F a b c d e ≠ 0 → Sec k a b c d e)
    (h : ∀ a b c d e, Sec k a b c d e → b < a → c < b → (if e < d then F a b c d e else 0) = G a b c d e) : dot N srt F =
    ∑ a ∈ range (MM k), ∑ b ∈ range a, ∑ c ∈ range b, ∑ d ∈ range (MM k), ∑ i ∈ range (cnt k (lastm k a b c d)), G a b c d (orb k (lastm k a b c d) i) := by
  rw [dot, S5_emb (n := MM k) (ρ := id) (Set.injOn_id _) (by simpa) fun a b c d e n => by
    --> a b c d e : ℕ;  n : srt a b c d e * F a b c d e ≠ 0
    --> ⊢ ∀ p ∈ [a, b, c, d, e], p ∈ image id (range (MM k))
    have := z _ _ _ _ _ (right_ne_zero_of_mul n); unfold Sec at this; /-> this : a < MM k ∧ b < MM k ∧ c < MM k ∧ d < MM k ∧ e < MM k ∧ (mom k a + mom k b + mom k c + mom k d + mom k e) % 14 = 2 -/ simp [this]]
  --> ⊢ (S5 (MM k) fun a b c d e => srt (id a) (id b) (id c) (id d) (id e) * F (id a) (id b) (id c) (id d) (id e)) = …
  refine sumc fun a A => ?_
  --> a : ℕ;  A : a < MM k
  --> ⊢ ∑ b ∈ range (MM k), ∑ c ∈ range (MM k), ∑ d ∈ range (MM k), ∑ e ∈ range (MM k), (fun a b c d e => …) a b c d e = …
  rw [← sum_lt A.le]; refine sumc fun b B => ?_
  --> b : ℕ;  B : b < MM k  ⊢ … = if b < a then … else 0
  split_ifs with ab; swap; /-> ab : ¬b < a  ⊢ ∑ c ∈ range (MM k), ∑ d ∈ range (MM k), ∑ e ∈ range (MM k), (fun a b c d e => srt (id a) (id b) (id c) (id d) (id e) * F (id a) (id b) (id c) (id d) (id e)) a b c d e = 0 -/ simp [srt, ab]
  --> ab : b < a
  --> ⊢ ∑ c ∈ range (MM k), ∑ d ∈ range (MM k), ∑ e ∈ range (MM k), (fun a b c d e => srt (id a) (id b) (id c) (id d) (id e) * F (id a) (id b) (id c) (id d) (id e)) a b c d e = ∑ c ∈ range b, ∑ d ∈ range (MM k), ∑ i ∈ range (cnt k (lastm k a b c d)), G a b c d (orb k (lastm k a b c d) i)
  rw [← sum_lt B.le]; refine sumc fun c C => ?_
  --> c : ℕ;  C : c < MM k  ⊢ … = if c < b then … else 0
  split_ifs with bc; swap; /-> bc : ¬c < b  ⊢ ∑ d ∈ range (MM k), ∑ e ∈ range (MM k), (fun a b c d e => srt (id a) (id b) (id c) (id d) (id e) * F (id a) (id b) (id c) (id d) (id e)) a b c d e = 0 -/ simp [srt, bc]
  --> bc : c < b
  --> ⊢ ∑ d ∈ range (MM k), ∑ e ∈ range (MM k), (fun a b c d e => srt (id a) (id b) (id c) (id d) (id e) * F (id a) (id b) (id c) (id d) (id e)) a b c d e = ∑ d ∈ range (MM k), ∑ i ∈ range (cnt k (lastm k a b c d)), G a b c d (orb k (lastm k a b c d) i)
  refine sumc fun d D => ?_
  --> d : ℕ;  D : d < MM k
  --> ⊢ ∑ e ∈ range (MM k), (fun a b c d e => srt (id a) (id b) (id c) (id d) (id e) * F (id a) (id b) (id c) (id d) (id e)) a b c d e = ∑ i ∈ range (cnt k (lastm k a b c d)), G a b c d (orb k (lastm k a b c d) i)
  have := (H.f_orb1 k K2 a A).1; have := (H.f_orb1 k K2 b B).1; have := (H.f_orb1 k K2 c C).1; have := (H.f_orb1 k K2 d D).1
  --> this✝² : mom k a < 14;  this✝¹ : mom k b < 14;  this✝ : mom k c < 14;  this : mom k d < 14
  have M : lastm k a b c d < 14 := Nat.mod_lt _ (by simp)
  have s {m i} (x : m < 14) (y : i < cnt k m) : Sec k a b c d (orb k m i) ↔ m = lastm k a b c d := by have := H.f_orb2 k K2 m x i y; unfold Sec lastm; /-> this : orb k m i < MM k ∧ mom k (orb k m i) = m ∧ loc k (orb k m i) = i  ⊢ a < MM k ∧ b < MM k ∧ c < MM k ∧ d < MM k ∧ orb k m i < MM k ∧ (mom k a + mom k b + mom k c + mom k d + mom k (orb k m i)) % 14 = 2 ↔ m = (58 - (mom k a + mom k b + mom k c + mom k d)) % 14 -/ omega
  refine Eq.trans (sumc fun e E => ?_) ((sum_orb H K2 fun m i => if orb k m i < d then F a b c d (orb k m i) else 0).trans ?_)
  --> e : ℕ;  E : e < MM k
  --> ⊢ … = if orb k (mom k e) (loc k e) < d then F a b c d (orb k (mom k e) (loc k e)) else 0
  · simp [H.f_orb1 k K2 e E, srt, ab, bc]
  --> ⊢ (∑ m ∈ range 14, ∑ i ∈ range (cnt k m), if orb k m i < d then F a b c d (orb k m i) else 0) = …
  rw [sum_eq_single_of_mem _ (mem_range.2 M) fun n x h => sum_eq_zero fun i y => ite_eq_right_iff.2 fun _ => by_contra fun w => h ((s (mem_range.1 x) (mem_range.1 y)).1 (z _ _ _ _ _ w))]
  --> ⊢ (∑ x ∈ range (cnt k (lastm k a b c d)), if orb k (lastm k a b c d) x < d then F a b c d (orb k (lastm k a b c d) x) else 0) = …
  exact sumc fun i y => h _ _ _ _ _ ((s M y).2 rfl) ab bc

lemma temple {N f} (l : MM 1 ≤ N) (A : Anti f) (s : ∀ a b c d e, f a b c d e ≠ 0 → lab mo a b c d e = (2 : ℕ)) : eLo * dot N f f ≤ HQ N KS f := by
  have P := psi_anti 1
  --> P : Anti (psi 1)
  let w (p : ℕ) : ZMod 14 × ℕ := (mo p, if p < MM 1 then 0 else 1)
  have sw (a b c d e) : Sec 1 a b c d e ↔ lab w a b c d e = (((2 : ℕ) : ZMod 14), 0) := by
    rw [Prod.ext_iff, and_comm]
    --> ⊢ Sec 1 a b c d e ↔ (lab w a b c d e).2 = (↑2, 0).2 ∧ (lab w a b c d e).1 = (↑2, 0).1
    simp only [Sec, lab, w, Prod.fst_add, Prod.snd_add, Nat.add_eq_zero_iff, ite_eq_left_iff, one_ne_zero, imp_false, not_not, and_assoc]
    --> ⊢ a < MM 1 ∧ b < MM 1 ∧ c < MM 1 ∧ d < MM 1 ∧ e < MM 1 ∧ (mom 1 a + mom 1 b + mom 1 c + mom 1 d + mom 1 e) % 14 = 2 ↔ a < MM 1 ∧ b < MM 1 ∧ c < MM 1 ∧ d < MM 1 ∧ e < MM 1 ∧ mo a + mo b + mo c + mo d + mo e = ↑2
    iterate 5 refine and_congr_right fun _ => ?_
    --> x✝⁴ : a < MM 1;  x✝³ : b < MM 1;  x✝² : c < MM 1;  x✝¹ : d < MM 1;  x✝ : e < MM 1
    --> ⊢ (mom 1 a + mom 1 b + mom 1 c + mom 1 d + mom 1 e) % 14 = 2 ↔ mo a + mo b + mo c + mo d + mo e = ↑2
    simp only [mo, *, if_true, ← Nat.cast_add, ZMod.natCast_eq_natCast_iff']
  obtain ⟨r, er⟩ : ∃ r : R5, r = Hop N KS (psi 1) + (-eLo) • psi 1 := ⟨_, rfl⟩
  have R : Anti r := er ▸ (Hop_is_anti N (K := KS) (fun a b c p q r s => (KF_sym H (st_lt a b c) p q r s).2.1)
    (fun _ _ _ => congrArg KF (if_congr (by tauto) rfl rfl)) (fun _ _ _ => congrArg KF (if_congr (by tauto) rfl rfl)) P).add (P.smul _)
  have rs (a b c d e) (h : r a b c d e ≠ 0) : Sec 1 a b c d e := by
    have : psi 1 = msk w (fun x => if x = (((2 : ℕ) : ZMod 14), 0) then 1 else 0) * psi 1 := by
      ext a b c d e; by_cases z : psi 1 a b c d e = 0
      --> h : r a✝ b✝ c✝ d✝ e✝ ≠ 0;  z : psi 1 a b c d e = 0
      --> ⊢ psi 1 a b c d e = ((msk w fun x => if x = (↑2, 0) then 1 else 0) * psi 1) a b c d e
      · simp [z]
      --> h : r a✝ b✝ c✝ d✝ e✝ ≠ 0;  z : ¬psi 1 a b c d e = 0
      --> ⊢ psi 1 a b c d e = ((msk w fun x => if x = (↑2, 0) then 1 else 0) * psi 1) a b c d e
      · simp [msk, (sw ..).1 (psi_ne z).2]
    rw [er, this, Hop_msk (KS_cons fun p a q b r c s d e => by simpa [w, mo, a, b, c, d] using (pm_iff ..).1 e), ← mul_smul_comm, ← mul_add] at h
    --> h : ((msk w fun x => if x = (↑2, 0) then 1 else 0) * (Hop N KS (psi 1) + -eLo • psi 1)) a b c d e ≠ 0
    exact (sw ..).2 (ite_ne_right_iff.1 (left_ne_zero_of_mul h)).1
  have dp (a b c d e) : 0 < dn5 (cls a) (cls b) (cls c) (cls d) (cls e) := Nat.add_pos_right _ (H.f_kapX.2 _ (cls_lt e)).1
  let I := msk (fun p => dn (cls p)) fun x => 10000 / (x : ℕ)
  have res : 2147483648 ^ 2 / 10000 * dot N r (I * r + (-1 : ℝ) • psi 1) ≤ 0 := by
    rw [dot_srt2 _ R ((R.mul (msk_sym _ _)).add (P.smul _)), mul_left_comm, ← dot_smul,
      dot_sec H one_lt_two l (F := (2147483648 ^ 2 / 10000 : ℝ) • (r * (I * r + (-1 : ℝ) • psi 1))) (G := fun a b c d e => if e < d then resid a b c d e else 0) fun a b c d e h => rs _ _ _ _ _ (left_ne_zero_of_mul (right_ne_zero_of_mul h))]
    --> ⊢ (12 * ∑ a ∈ range (MM 1), ∑ b ∈ range a, ∑ c ∈ range b, ∑ d ∈ range (MM 1), ∑ i ∈ range (cnt 1 (lastm 1 a b c d)), if orb 1 (lastm 1 a b c d) i < d then resid a b c d (orb 1 (lastm 1 a b c d) i) else 0) ≤ 0
    · exact mul_nonpos_of_nonneg_of_nonpos (by simp) (le_of_eq_of_le (sumc fun a _ => sumc fun b h => by rw [rsum, if_pos h]) H.f_res)
    --> ⊢ ∀ (a b c d e : ℕ), Sec 1 a b c d e → b < a → c < b → (if e < d then ((2147483648 ^ 2 / 10000) • (r * (I * r + -1 • psi 1))) a b c d e else 0) = if e < d then resid a b c d e else 0
    intro a b c d e S ab bc
    --> a b c d e : ℕ;  S : Sec 1 a b c d e;  ab : b < a;  bc : c < b
    refine if_ctx_congr .rfl (fun de => ?_) fun _ => rfl
    --> de : e < d  ⊢ ((2147483648 ^ 2 / 10000) • (r * (I * r + -1 • psi 1))) a b c d e = resid a b c d e
    have Y (t a b c p q) : ∑ i ∈ range (lc 1 t a b c), Kt (st a b c) (tm 1 a b c) (idx 1 p q) (li (ls 1 t a b c + i)) * ((lv (ls 1 t a b c + i) 0 : ℝ) - lv (ls 1 t a b c + i) 1) =
        ((YN 0 t a b c p q : ℝ) - YN 1 t a b c p q) / 2147483648 := by
      have e (s) : YN s t a b c p q = YM s (row (14 * st a b c + tm 1 a b c) (idx 1 p q)) (ls 1 t a b c) (lc 1 t a b c) :=
        ite_eq_right_iff.2 fun (z : lc 1 t a b c = 0) => show _ = YM _ _ _ (lc 1 t a b c) by rw [z]; /-> ⊢ 0 = YM s (row (14 * st a b c + tm 1 a b c) (idx 1 p q)) (lst (lu 1 t a b c)) 0 -/ rfl
      simp only [e, YM]; push_cast; rw [← sum_sub_distrib, sum_div]; refine sumc fun i _ => ?_
      --> i : ℕ;  x✝ : i < lc 1 t a b c
      --> ⊢ … = (↑(YL 0 (row (14 * st a b c + tm 1 a b c) (idx 1 p q)) (lw (ls 1 t a b c + i))) - ↑(YL 1 (row (14 * st a b c + tm 1 a b c) (idx 1 p q)) (lw (ls 1 t a b c + i)))) / 2147483648
      simp only [Kt, Kn, YL, lv, li]
      rcases Nat.mod_two_eq_zero_or_one (lw (ls 1 t a b c + i) / 4096) with h | h <;> simp [h] <;> ring
    have : (HN 0 a b c d e : ℝ) - HN 1 a b c d e = 2147483648 * (r a b c d e + eLo * psi 1 a b c d e) := by
      simp only [er, Pi.add_apply, Pi.smul_apply, smul_eq_mul]
      --> ⊢ … = 2147483648 * (Hop N KS (psi 1) a b c d e + -eLo * psi 1 a b c d e + eLo * psi 1 a b c d e)
      rw [Hop_list H one_lt_two l (A := fun a b c => Kt (st a b c)) (fun a b c p x q y r s => by simp [KS, KF, dia2, x, y]) S ⟨ab, bc, de⟩]
      --> ⊢ … = 2147483648 * (Tn (fun t a b c p q => ∑ i ∈ range (lc 1 t a b c), Kt (st a b c) (tm 1 a b c) (idx 1 p q) (li (ls 1 t a b c + i)) * (↑(lv (ls 1 t a b c + i) 0) - ↑(lv (ls 1 t a b c + i) 1))) a b c d e + -eLo * psi 1 a b c d e + eLo * psi 1 a b c d e)
      simp only [Y, Tn, HN]; push_cast; ring
    simp only [resid, this, Pi.add_apply, Pi.smul_apply, Pi.mul_apply, smul_eq_mul, show I a b c d e = 10000 / dn5 (cls a) (cls b) (cls c) (cls d) (cls e) from rfl]
    split_ifs with z
    --> z : pos 1 a b c d e = 0
    --> ⊢ 2147483648 ^ 2 / 10000 * (r a b c d e * (10000 / ↑(dn5 (cls a) (cls b) (cls c) (cls d) (cls e)) * r a b c d e + -1 * psi 1 a b c d e)) = sq1 (2147483648 * (r a b c d e + eLo * psi 1 a b c d e)) / ↑(dn5 (cls a) (cls b) (cls c) (cls d) (cls e))
    · rw [not_not.1 fun h => (psi_ne h).1 z, sq1]; /-> ⊢ 2147483648 ^ 2 / 10000 * (r a b c d e * (… + -1 * 0)) = 2147483648 * (r a b c d e + eLo * 0) * (2147483648 * (r a b c d e + eLo * 0)) / … -/ ring
    --> z : ¬pos 1 a b c d e = 0
    --> ⊢ 2147483648 ^ 2 / 10000 * (r a b c d e * (10000 / ↑(dn5 (cls a) (cls b) (cls c) (cls d) (cls e)) * r a b c d e + -1 * psi 1 a b c d e)) = (2147483648 * (r a b c d e + eLo * psi 1 a b c d e) - 2147483648 * eLo * psi 1 a b c d e) * ((2147483648 * (r a b c d e + eLo * psi 1 a b c d e) - 2147483648 * eLo * psi 1 a b c d e) / ↑(dn5 (cls a) (cls b) (cls c) (cls d) (cls e)) - 214748.3648 * psi 1 a b c d e)
    · ring
  replace res := nonpos_of_mul_nonpos_right res (by norm_num)
  --> res : dot N r (I * r + -1 • psi 1) ≤ 0
  obtain ⟨t, g, G, gs, gl, rfl⟩ : ∃ (t : ℝ) (g : R5), Anti g ∧ (∀ a b c d e, g a b c d e ≠ 0 → lab mo a b c d e = (2 : ℕ)) ∧ ell g = 0 ∧ f = t • psi 1 + g := by
    have n : ell (psi 1) ≠ 0 := abs_pos.1 H.f_cv
    refine ⟨ell f / ell (psi 1), f + (-(ell f / ell (psi 1))) • psi 1, A.add (P.smul _), fun a b c d e h => ?_, ?_, by simp⟩
    --> a b c d e : ℕ;  h : (f + -(ell f / ell (psi 1)) • psi 1) a b c d e ≠ 0  ⊢ lab mo a b c d e = ↑2
    · by_cases z : psi 1 a b c d e = 0
      --> z : psi 1 a b c d e = 0
      · exact s _ _ _ _ _ (by simpa [z] using h)
      --> z : ¬psi 1 a b c d e = 0
      · exact congrArg Prod.fst ((sw ..).1 (psi_ne z).2)
    --> ⊢ ell (f + -(ell f / ell (psi 1)) • psi 1) = 0
    · have this (t : ℝ) : ell (f + t • psi 1) = ell f + t * ell (psi 1) := by simp [ell, atc, mul_add, sum_add_distrib, mul_sum, mul_left_comm t]
      rw [this]; field_simp; /-> ⊢ ell f * (1 + -1) = 0 -/ ring
  --> ⊢ eLo * dot N (t • psi 1 + g) (t • psi 1 + g) ≤ HQ N KS (t • psi 1 + g)
  have c := crude H l G (m := 2) (by simp) gs fun _ => gl
  --> c : eLo * dot N g g + dot N g (DD * g) ≤ HQ N KS g
  have sq : 0 ≤ t ^ 2 * dot N r (I * r) + 2 * t * dot N g r + dot N g (DD * g) := by
    simp only [dot, ← S5_mul, ← S5_add]
    --> ⊢ 0 ≤ S5 N fun a b c d e => t ^ 2 * (r a b c d e * (I * r) a b c d e) + 2 * t * (g a b c d e * r a b c d e) + g a b c d e * (DD * g) a b c d e
    refine le_of_eq_of_le (by simp [S5]) (S5_le (f := 0) fun a _ b _ c _ d _ e _ => ?_)
    --> a : ℕ;  x✝⁴ : a < N;  b : ℕ;  x✝³ : b < N;  c : ℕ;  x✝² : c < N;  d : ℕ;  x✝¹ : d < N;  e : ℕ
    --> x✝ : e < N  ⊢ 0 a b c d e ≤ …
    have : (0 : ℝ) < (lab (fun p => dn (cls p)) a b c d e : ℕ) := Nat.cast_pos.2 (dp a b c d e)
    simp only [Pi.mul_apply, Pi.zero_apply, I, DD, msk]
    --> ⊢ 0 ≤ t ^ 2 * (r a b c d e * (10000 / ↑(lab (fun p => dn (cls p)) a b c d e) * r a b c d e)) + 2 * t * (g a b c d e * r a b c d e) + g a b c d e * (↑(lab (fun p => dn (cls p)) a b c d e) / 10000 * g a b c d e)
    generalize ((lab (fun p => dn (cls p)) a b c d e : ℕ) : ℝ) = x at this
    --> x : ℝ;  this : 0 < x
    --> ⊢ 0 ≤ t ^ 2 * (r a b c d e * (10000 / x * r a b c d e)) + 2 * t * (g a b c d e * r a b c d e) + g a b c d e * (x / 10000 * g a b c d e)
    exact (by positivity : 0 ≤ (10000 * t * r a b c d e + x * g a b c d e) ^ 2 / (10000 * x)).trans_eq (by field_simp; /-> ⊢ (10000 * t * r a b c d e + x * g a b c d e) ^ 2 = 10000 * t * r a b c d e * (10000 * t * r a b c d e + x * g a b c d e * 2) + x ^ 2 * g a b c d e ^ 2 -/ ring)
  have e (g) : dot N g (Hop N KS (psi 1)) = dot N g r + eLo * dot N g (psi 1) := by rw [er, dot_add, dot_smul]; /-> ⊢ dot N g (Hop N KS (psi 1)) = dot N g (Hop N KS (psi 1)) + -eLo * dot N g (psi 1) + eLo * dot N g (psi 1) -/ ring
  have sy := Hop_symm N (K := KS) (fun a b c p q r s => (KF_sym H (st_lt a b c) p q r s).1) P G
  --> sy : dot N (psi 1) (Hop N KS g) = dot N g (Hop N KS (psi 1))
  simp only [HQ, Hop_add, Hop_smul, dot_add, add_dot, dot_smul, smul_dot, sy, e, dot_comm N (psi 1) g, dot_comm N (psi 1) r] at res c ⊢
  --> c : eLo * dot N g g + dot N g (DD * g) ≤ dot N g (Hop N KS g)
  --> res : dot N r (I * r) + -1 * dot N r (psi 1) ≤ 0
  --> ⊢ eLo * (t * (t * dot N (psi 1) (psi 1) + dot N g (psi 1)) + (t * dot N g (psi 1) + dot N g g)) ≤ t * (t * dot N r (psi 1) + dot N g r + eLo * (t * dot N (psi 1) (psi 1) + dot N g (psi 1))) + (t * (dot N g r + eLo * dot N g (psi 1)) + dot N g (Hop N KS g))
  linear_combination c + sq + t ^ 2 * res

lemma gap {N f} (l : MM 1 ≤ N) (A : Anti f) : eLo * dot N f f + dot N f (DD * (msk mo (fun x => if x = 2 ∨ x = -2 then 0 else 1) * f)) ≤ HQ N KS f := by
  set W := msk mo fun x => if x = 2 ∨ x = -2 then 0 else 1
  --> ⊢ eLo * dot N f f + dot N f (DD * (W * f)) ≤ HQ N KS f
  have E (f) : eLo * dot N f f + dot N f (DD * (W * f)) = dot N f ((eLo • 1 + DD * W) * f) := by rw [add_mul, smul_mul_assoc, one_mul, dot_add, dot_smul, mul_assoc]
  have k (x : ZMod 14) (v : x.val ≤ 7) (g : R5) (G : Anti g) (s : ∀ a b c d e, g a b c d e ≠ 0 → lab mo a b c d e = x) :
      eLo * dot N g g + (if x = 2 ∨ x = -2 then 0 else 1) * dot N g (DD * g) ≤ HQ N KS g := by
    have : (x = 2 ∨ x = -2) ↔ x.val = 2 := by clear s; revert x; /-> ⊢ ∀ (x : ZMod 14), x.val ≤ 7 → (x = 2 ∨ x = -2 ↔ x.val = 2) -/ decide
    rw [← ZMod.natCast_zmod_val x] at s
    --> s : ∀ (a b c d e : ℕ), g a b c d e ≠ 0 → lab mo a b c d e = ↑x.val
    split_ifs with h
    --> h : x = 2 ∨ x = -2  ⊢ eLo * dot N g g + 0 * dot N g (DD * g) ≤ HQ N KS g
    · rw [this.1 h] at s; /-> s : ∀ (a b c d e : ℕ), g a b c d e ≠ 0 → lab mo a b c d e = ↑2 -/ simpa using temple H l G s
    --> h : ¬(x = 2 ∨ x = -2)  ⊢ eLo * dot N g g + 1 * dot N g (DD * g) ≤ HQ N KS g
    · simpa using crude H l G v s fun e => (h (this.2 e)).elim
  rw [E]; refine sectors mo_cons fun a _ b _ c _ d _ e _ _ => ?_
  --> a : ℕ;  x✝⁵ : a < N;  b : ℕ;  x✝⁴ : b < N;  c : ℕ;  x✝³ : c < N;  d : ℕ;  x✝² : d < N;  e : ℕ
  --> x✝¹ : e < N;  x✝ : f a b c d e ≠ 0
  --> ⊢ have g := (msk mo fun x => if x = lab mo a b c d e then 1 else 0) * f; dot N g ((eLo • 1 + DD * W) * g) ≤ HQ N KS g
  generalize lab mo a b c d e = x
  --> x : ZMod 14
  --> ⊢ have g := (msk mo fun x_1 => if x_1 = x then 1 else 0) * f; dot N g ((eLo • 1 + DD * W) * g) ≤ HQ N KS g
  intro g
  --> g : R5  ⊢ dot N g ((eLo • 1 + DD * W) * g) ≤ HQ N KS g
  have G : Anti g := A.mul (msk_sym _ _)
  have s (a b c d e) (h : g a b c d e ≠ 0) : lab mo a b c d e = x := (ite_ne_right_iff.1 (left_ne_zero_of_mul h)).1
  clear_value g
  have : W * g = (if x = 2 ∨ x = -2 then 0 else 1 : ℝ) • g := by
    ext a b c d e; simp only [Pi.mul_apply, Pi.smul_apply, smul_eq_mul]; by_cases z : g a b c d e = 0
    --> x✝⁵ : a✝ < N;  x✝⁴ : b✝ < N;  x✝³ : c✝ < N;  x✝² : d✝ < N;  x✝¹ : e✝ < N;  x✝ : f a✝ b✝ c✝ d✝ e✝ ≠ 0
    --> z : g a b c d e = 0  ⊢ W a b c d e * g a b c d e = (if x = 2 ∨ x = -2 then 0 else 1) * g a b c d e
    · simp [z]
    --> x✝⁵ : a✝ < N;  x✝⁴ : b✝ < N;  x✝³ : c✝ < N;  x✝² : d✝ < N;  x✝¹ : e✝ < N;  x✝ : f a✝ b✝ c✝ d✝ e✝ ≠ 0
    --> z : ¬g a b c d e = 0  ⊢ W a b c d e * g a b c d e = (if x = 2 ∨ x = -2 then 0 else 1) * g a b c d e
    · simp only [W, msk, s _ _ _ _ _ z]
  rw [← E, this, mul_smul_comm, dot_smul]
  --> ⊢ eLo * dot N g g + (if x = 2 ∨ x = -2 then 0 else 1) * dot N g (DD * g) ≤ HQ N KS g
  rcases (by decide : ∀ x : ZMod 14, x.val ≤ 7 ∨ (-x).val ≤ 7) x with v | v
  --> v : x.val ≤ 7
  · exact k x v g G s
  --> v : (-x).val ≤ 7
  have := k (-x) v (fun a b c d e => g (fx1 a) (fx1 b) (fx1 c) (fx1 d) (fx1 e)) ⟨fun _ _ _ _ _ => G.s01 .., fun _ _ _ _ _ => G.s12 .., fun _ _ _ _ _ => G.s34 ..⟩ fun a b c d e h => by
    --> x✝⁵ : a✝ < N;  x✝⁴ : b✝ < N;  x✝³ : c✝ < N;  x✝² : d✝ < N;  x✝¹ : e✝ < N;  x✝ : f a✝ b✝ c✝ d✝ e✝ ≠ 0
    --> h : g (fx1 a) (fx1 b) (fx1 c) (fx1 d) (fx1 e) ≠ 0  ⊢ lab mo a b c d e = -x
    rw [← s _ _ _ _ _ h]; simp only [lab, fx1_ok H]; /-> ⊢ mo a + mo b + mo c + mo d + mo e = -(-mo a + -mo b + -mo c + -mo d + -mo e) -/ abel
  --> this : (eLo * dot N (fun a b c d e => g (fx1 a) (fx1 b) (fx1 c) (fx1 d) (fx1 e)) fun a b c d e => g (fx1 a) (fx1 b) (fx1 c) (fx1 d) (fx1 e)) + (if -x = 2 ∨ -x = -2 then 0 else 1) * dot N (fun a b c d e => g (fx1 a) (fx1 b) (fx1 c) (fx1 d) (fx1 e)) (DD * fun a b c d e => g (fx1 a) (fx1 b) (fx1 c) (fx1 d) (fx1 e)) ≤ HQ N KS fun a b c d e => g (fx1 a) (fx1 b) (fx1 c) (fx1 d) (fx1 e)
  obtain ⟨e1, e2, e3⟩ := flip_ok H (f := g) l
  --> e1 : (HQ N KS fun a b c d e => g (fx1 a) (fx1 b) (fx1 c) (fx1 d) (fx1 e)) = HQ N KS g
  --> e2 : (dot N (fun a b c d e => g (fx1 a) (fx1 b) (fx1 c) (fx1 d) (fx1 e)) fun a b c d e => g (fx1 a) (fx1 b) (fx1 c) (fx1 d) (fx1 e)) = dot N g g
  --> e3 : dot N (fun a b c d e => g (fx1 a) (fx1 b) (fx1 c) (fx1 d) (fx1 e)) (DD * fun a b c d e => g (fx1 a) (fx1 b) (fx1 c) (fx1 d) (fx1 e)) = dot N g (DD * g)
  simpa only [e1, e2, e3, neg_inj, neg_eq_iff_eq_neg, neg_neg, or_comm] using this

lemma finite_lower {N f} (l : MM 1 ≤ N) (A : Anti f) : eLo * dot N f f ≤ HQ N KS f + HQ N (fun _ _ _ => lif (hx (tau * tau) 1)) f := by
  have E (x y : ℝ) {f} (A : Anti f) : HQ N (fun _ _ _ => lif (hx x y)) f = x * dot N f (DD * f) + y * HQ N (fun _ _ _ => lif dmx) f := by
    have : lif (hx x y) = dia2 (fun p q => x * (dn (cls p) + dn (cls q)) / 40000) + y • lif dmx := by
      ext p q r s; /-> p q r s : ℕ  ⊢ lif (hx x y) p q r s = ((dia2 fun p q => x * (↑(dn (cls p)) + ↑(dn (cls q))) / 40000) + y • lif dmx) p q r s -/ by_cases a : p = r <;> by_cases b : q = s <;> simp [lif, hx, dia2, dw, a, b] <;> ring
    rw [this, HQ_add, HQ_dia _ _ A]; simp only [HQ, ← dot_smul]; congr 2 <;> ext
    · simp [DD, msk, lab]; ring
    --> ⊢ Hop N (fun x x_1 x_2 => y • lif dmx) f x✝⁴ x✝³ x✝² x✝¹ x✝ = (y • Hop N (fun x x_1 x_2 => lif dmx) f) x✝⁴ x✝³ x✝² x✝¹ x✝
    · simp only [Hop, ten, ap2, Pi.smul_apply, smul_eq_mul, mul_assoc, ← mul_sum]; ring
  --> E : ∀ (x y : ℝ) {f : T5 ℕ ℝ}, Anti f → HQ N (fun x_1 x_2 x_3 => lif (hx x y)) f = x * dot N f (DD * f) + y * HQ N (fun x x_1 x_2 => lif dmx) f
  obtain ⟨t0, t1, p1, p2, -⟩ := H.f_dm
  --> t0 : 0 < tau;  t1 : tau ≤ 1;  p1 : psd (MM 1) fun p q => tau * dw p q + (1 + tau) * dm p q
  --> p2 : psd (MM 1) fun p q => tau * dw p q - (1 + tau) * dm p q
  have P (y : ℝ) (p : psd (MM 1) fun p q => tau * dw p q + y * dm p q) {f} (A : Anti f) : 0 ≤ tau * dot N f (DD * f) + y * HQ N (fun _ _ _ => lif dmx) f := by
    have this (v) : 0 ≤ rf N (hx tau y) v := by rw [hx_eq l]; /-> ⊢ 0 ≤ rf (MM 1) (fun p q => tau * dw p q + y * dm p q) v + ∑ p ∈ range N, (if p < MM 1 then 0 else tau * (↑(dn (cls p)) / 10000)) * ‖v p‖ ^ 2 -/ exact add_nonneg (rf_psd p v) (by positivity)
    rw [← E _ _ A, HQ_eq _ _ A]
    --> ⊢ 0 ≤ EE N (fun a b c u => bf2 N (lif (hx tau y)) u u) f
    refine le_of_eq_of_le (by simp [EE]) (EE_le (F := fun _ _ _ _ => 0) (fun _ _ _ u => ?_) f)
    --> u : ℕ → ℕ → ℝ  ⊢ 0 ≤ bf2 N (lif (hx tau y)) u u
    rw [← rq_real, rq, cq_lift (A := fun p q => hx tau y p q) (by intros; unfold lif; /-> a✝³ : p✝ < N;  a✝² : q✝ < N;  a✝¹ : r✝ < N;  a✝ : s✝ < N  ⊢ ↑(((if q✝ = s✝ then hx tau y p✝ r✝ else 0) + if p✝ = r✝ then hx tau y q✝ s✝ else 0) / 4) = ((if q✝ = s✝ then ↑(hx tau y p✝ r✝) else 0) + if p✝ = r✝ then ↑(hx tau y q✝ s✝) else 0) / 4 -/ split_ifs <;> simp)]
    --> ⊢ 0 ≤ shr N (qf N fun p q => ↑(hx tau y p q)) (fun x => 1 / 4) fun p q => ↑(u p q)
    exact sum_nonneg fun q _ => mul_nonneg (by simp) (add_nonneg (this _) (this _))
  --> P : ∀ (y : ℝ), (psd (MM 1) fun p q => tau * dw p q + y * dm p q) → ∀ {f : T5 ℕ ℝ}, Anti f → 0 ≤ tau * dot N f (DD * f) + y * HQ N (fun x x_1 x_2 => lif dmx) f
  have G := gap H l A
  --> G : eLo * dot N f f + dot N f (DD * ((msk mo fun x => if x = 2 ∨ x = -2 then 0 else 1) * f)) ≤ HQ N KS f
  rw [E _ _ A]
  --> ⊢ eLo * dot N f f ≤ HQ N KS f + (tau * tau * dot N f (DD * f) + 1 * HQ N (fun x x_1 x_2 => lif dmx) f)
  set b := msk mo (fun x => if x = 2 ∨ x = -2 then 0 else 1) * f
  let a := msk mo (fun x => if x = 2 ∨ x = -2 then 1 else 0) * f
  have Aa : Anti a := A.mul (msk_sym _ _); have Ab : Anti b := A.mul (msk_sym _ _)
  have e : f = a + b := by ext; simp only [a, b, msk, Pi.add_apply, Pi.mul_apply]; /-> ⊢ f x✝⁴ x✝³ x✝² x✝¹ x✝ = (if lab mo x✝⁴ x✝³ x✝² x✝¹ x✝ = 2 ∨ lab mo x✝⁴ x✝³ x✝² x✝¹ x✝ = -2 then 1 else 0) * f x✝⁴ x✝³ x✝² x✝¹ x✝ + (if lab mo x✝⁴ x✝³ x✝² x✝¹ x✝ = 2 ∨ lab mo x✝⁴ x✝³ x✝² x✝¹ x✝ = -2 then 0 else 1) * f x✝⁴ x✝³ x✝² x✝¹ x✝ -/ split_ifs <;> simp
  have o : dot N a (DD * b) = 0 := by
    refine (S5_congr (g := 0) ?_).trans (by simp [S5]); intros; simp only [a, b, msk, Pi.mul_apply]; /-> a✝⁴ : a✝⁵ < N;  a✝³ : b✝ < N;  a✝² : c✝ < N;  a✝¹ : d✝ < N;  a✝ : e✝ < N  ⊢ (if lab mo a✝⁵ b✝ c✝ d✝ e✝ = 2 ∨ lab mo a✝⁵ b✝ c✝ d✝ e✝ = -2 then 1 else 0) * f a✝⁵ b✝ c✝ d✝ e✝ * (DD a✝⁵ b✝ c✝ d✝ e✝ * ((if lab mo a✝⁵ b✝ c✝ d✝ e✝ = 2 ∨ lab mo a✝⁵ b✝ c✝ d✝ e✝ = -2 then 0 else 1) * f a✝⁵ b✝ c✝ d✝ e✝)) = 0 a✝⁵ b✝ c✝ d✝ e✝ -/ split_ifs <;> simp
  have z : HQ N (fun _ _ _ => lif dmx) a = 0 := by
    have d (p r : ℕ) (y : ZMod 14) (u : mo p + y = 2 ∨ mo p + y = -2) (v : mo r + y = 2 ∨ mo r + y = -2) : dmx p r = 0 := by
      unfold dmx; split_ifs with P R <;> try rfl
      --> P : p < MM 1;  R : r < MM 1  ⊢ dm p r = 0
      simp only [mo, P, R, if_true] at u v
      --> u : ↑(mom 1 p) + y = 2 ∨ ↑(mom 1 p) + y = -2;  v : ↑(mom 1 r) + y = 2 ∨ ↑(mom 1 r) + y = -2
      exact if_pos (sel_rule _ (H.f_orb1 1 one_lt_two p P).1 _ (H.f_orb1 1 one_lt_two r R).1 y u v)
    have this (y : ZMod 14) (u : ℕ → ℕ → ℝ) (h : ∀ p q, u p q ≠ 0 → mo p + (mo q + y) = 2 ∨ mo p + (mo q + y) = -2) : bf2 N (lif dmx) u u = 0 := by
      simp only [bf2, ap2, mul_sum]
      --> ⊢ ∑ x ∈ range N, ∑ q ∈ range N, ∑ x_1 ∈ range N, ∑ i ∈ range N, u x q * (lif dmx x q x_1 i * u x_1 i) = 0
      refine sum_eq_zero fun p _ => sum_eq_zero fun q _ => sum_eq_zero fun r _ => sum_eq_zero fun s _ => ?_
      --> p : ℕ;  x✝³ : p ∈ range N;  q : ℕ;  x✝² : q ∈ range N;  r : ℕ;  x✝¹ : r ∈ range N;  s : ℕ
      --> x✝ : s ∈ range N  ⊢ u p q * (lif dmx p q r s * u r s) = 0
      by_cases x : u p q = 0; /-> x : u p q = 0 -/ simp [x]
      --> x : ¬u p q = 0
      by_cases x' : u r s = 0; /-> x' : u r s = 0 -/ simp [x']
      --> x' : ¬u r s = 0
      have h1 := h _ _ x; have h2 := h _ _ x'
      --> h1 : mo p + (mo q + y) = 2 ∨ mo p + (mo q + y) = -2
      --> h2 : mo r + (mo s + y) = 2 ∨ mo r + (mo s + y) = -2
      rw [lif, ite_eq_right_iff.2 fun e : q = s => d p r _ h1 (e ▸ h2)]
      --> ⊢ u p q * ((0 + if p = r then dmx q s else 0) / 4 * u r s) = 0
      rw [add_left_comm] at h1 h2
      --> h1 : mo q + (mo p + y) = 2 ∨ mo q + (mo p + y) = -2
      --> h2 : mo s + (mo r + y) = 2 ∨ mo s + (mo r + y) = -2
      rw [ite_eq_right_iff.2 fun e : p = r => d q s _ h1 (e ▸ h2)]; /-> ⊢ u p q * ((0 + 0) / 4 * u r s) = 0 -/ simp
    have s {p q r s t} (h : a p q r s t ≠ 0) {x} (e : lab mo p q r s t = x) : x = 2 ∨ x = -2 := e ▸ (ite_ne_right_iff.1 (left_ne_zero_of_mul h)).1
    rw [HQ_eq _ _ Aa]; refine sum_eq_zero fun p _ => sum_eq_zero fun q _ => sum_eq_zero fun r _ => ?_
    --> p : ℕ;  x✝² : p ∈ range N;  q : ℕ;  x✝¹ : q ∈ range N;  r : ℕ;  x✝ : r ∈ range N
    --> ⊢ (((3 * (fun a b c u => bf2 N (lif dmx) u u) p q r fun p_1 q_1 => a p_1 q_1 p q r) + 6 * (fun a b c u => bf2 N (lif dmx) u u) p q r fun p_1 q_1 => a p_1 p q q_1 r) + (fun a b c u => bf2 N (lif dmx) u u) p q r fun p_1 q_1 => a p q r p_1 q_1) = 0
    dsimp only
    --> ⊢ (((3 * bf2 N (lif dmx) (fun p_1 q_1 => a p_1 q_1 p q r) fun p_1 q_1 => a p_1 q_1 p q r) + 6 * bf2 N (lif dmx) (fun p_1 q_1 => a p_1 p q q_1 r) fun p_1 q_1 => a p_1 p q q_1 r) + bf2 N (lif dmx) (fun p_1 q_1 => a p q r p_1 q_1) fun p_1 q_1 => a p q r p_1 q_1) = 0
    iterate 3 rw [this (mo p + mo q + mo r) _ fun _ _ h => s h (by unfold lab; abel)]
    --> ⊢ 3 * 0 + 6 * 0 + 0 = 0
    simp
  --> z : HQ N (fun x x_1 x_2 => lif dmx) a = 0
  clear_value a b; subst e
  --> A : Anti (a + b);  G : eLo * dot N (a + b) (a + b) + dot N (a + b) (DD * b) ≤ HQ N KS (a + b)
  --> ⊢ eLo * dot N (a + b) (a + b) ≤ HQ N KS (a + b) + (tau * tau * dot N (a + b) (DD * (a + b)) + 1 * HQ N (fun x x_1 x_2 => lif dmx) (a + b))
  have a1 := P _ p1 ((Aa.smul tau).add Ab)
  --> a1 : 0 ≤ tau * dot N (tau • a + b) (DD * (tau • a + b)) + (1 + tau) * HQ N (fun x x_1 x_2 => lif dmx) (tau • a + b)
  have a2 := P (-(1 + tau)) (by simpa only [neg_mul, ← sub_eq_add_neg] using p2) ((Aa.smul (-tau)).add Ab)
  --> a2 : 0 ≤ tau * dot N (-tau • a + b) (DD * (-tau • a + b)) + -(1 + tau) * HQ N (fun x x_1 x_2 => lif dmx) (-tau • a + b)
  have a3 := P _ p1 Ab
  --> a3 : 0 ≤ tau * dot N b (DD * b) + (1 + tau) * HQ N (fun x x_1 x_2 => lif dmx) b
  have a4 := P _ p1 Aa
  --> a4 : 0 ≤ tau * dot N a (DD * a) + (1 + tau) * HQ N (fun x x_1 x_2 => lif dmx) a
  have a5 := P (-(1 + tau)) (by simpa only [neg_mul, ← sub_eq_add_neg] using p2) Ab
  --> a5 : 0 ≤ tau * dot N b (DD * b) + -(1 + tau) * HQ N (fun x x_1 x_2 => lif dmx) b
  generalize HQ N KS (a + b) = X at G ⊢; generalize dot N (a + b) (a + b) = Y at G ⊢
  --> X Y : ℝ;  G : eLo * Y + dot N (a + b) (DD * b) ≤ X
  --> ⊢ eLo * Y ≤ X + (tau * tau * dot N (a + b) (DD * (a + b)) + 1 * HQ N (fun x x_1 x_2 => lif dmx) (a + b))
  unfold HQ at z
  --> z : dot N a (Hop N (fun x x_1 x_2 => lif dmx) a) = 0
  simp only [HQ, Hop_add, Hop_smul, mul_add DD, mul_smul_comm, dot_add, add_dot, dot_smul, smul_dot, dot_w N b DD a, o, z] at a1 a2 a3 a4 a5 G ⊢
  --> a3 : 0 ≤ tau * dot N b (DD * b) + (1 + tau) * dot N b (Hop N (fun x x_1 x_2 => lif dmx) b)
  --> a5 : 0 ≤ tau * dot N b (DD * b) + -(1 + tau) * dot N b (Hop N (fun x x_1 x_2 => lif dmx) b)
  --> a1 : 0 ≤ tau * (tau * (tau * dot N a (DD * a) + 0) + (tau * 0 + dot N b (DD * b))) + (1 + tau) * (tau * (tau * 0 + dot N b (Hop N (fun x x_1 x_2 => lif dmx) a)) + (tau * dot N a (Hop N (fun x x_1 x_2 => lif dmx) b) + dot N b (Hop N (fun x x_1 x_2 => lif dmx) b)))
  --> a2 : 0 ≤ tau * (-tau * (-tau * dot N a (DD * a) + 0) + (-tau * 0 + dot N b (DD * b))) + -(1 + tau) * (-tau * (-tau * 0 + dot N b (Hop N (fun x x_1 x_2 => lif dmx) a)) + (-tau * dot N a (Hop N (fun x x_1 x_2 => lif dmx) b) + dot N b (Hop N (fun x x_1 x_2 => lif dmx) b)))
  --> a4 : 0 ≤ tau * dot N a (DD * a) + (1 + tau) * 0;  G : eLo * Y + (0 + dot N b (DD * b)) ≤ X
  --> ⊢ eLo * Y ≤ X + (tau * tau * (dot N a (DD * a) + 0 + (0 + dot N b (DD * b))) + 1 * (0 + dot N b (Hop N (fun x x_1 x_2 => lif dmx) a) + (dot N a (Hop N (fun x x_1 x_2 => lif dmx) b) + dot N b (Hop N (fun x x_1 x_2 => lif dmx) b))))
  refine le_of_mul_le_mul_left ?_ (by positivity : 0 < tau * (1 + tau))
  --> ⊢ tau * (1 + tau) * (eLo * Y) ≤ tau * (1 + tau) * (X + …)
  linear_combination (a1 + a2) / 2 + tau * a3 + tau ^ 3 * a4 + tau * (1 + tau) * G + tau ^ 2 * (1 + tau) / 2 * (a3 + a5)

omit H in
lemma enuc_eq : nuclearRepulsion nuclei = enuc := by
  have this (x : Space) : ‖x‖ = √(sq3 (x 0) (x 1) (x 2)) := by rw [← sq3_eq, Real.sqrt_sq (norm_nonneg _)]
  simp [nuclearRepulsion, nuclei, enuc, sum_range_succ, nux, nuy, this]; ring

lemma lower (F) (h : mol.IsState F) : eLo + enuc ≤ mol.energy F := by
  refine lower_gen (ph_on H one_lt_two) [] (fun N o f l e on _ A => ?_) F h
  --> N : ℕ;  o : ℕ → Sw;  f : T5 ℕ ℂ;  l : MM 1 ≤ N;  e : ∀ p < MM 1, o p = ph 1 p;  on : ON N o
  --> x✝ : ∀ g ∈ [], Spans N o g;  A : Anti f  ⊢ 0 ≤ Efin N o (nuclearRepulsion nuclei - (eLo + enuc)) f
  rcases N.eq_zero_or_pos with rfl | pos
  --> l : MM 1 ≤ 0;  on : ON 0 o;  x✝ : ∀ g ∈ [], Spans 0 o g
  --> ⊢ 0 ≤ Efin 0 o (nuclearRepulsion nuclei - (eLo + enuc)) f
  · simp [Efin, EE, S5]
  --> pos : N > 0
  have a := share N nL pos (kv N o) (fun v => k0_nn H (Qp_perp H _)) (fun v => by simp only [kv, neg_smul, sum_neg_distrib, map_neg, k0, LinearMap.neg_apply, neg_neg, norm_neg]) A
  --> a : EE N (fun a b c => shr N (kv N o) fun q => if a < nL ∧ b < nL ∧ c < nL then if q < nL then 1 / 4 else 1 else 0) f ≤ EE N (fun x x_1 x_2 => shr N (kv N o) fun x => 1 / 4) f
  have b := EE_le (N := N) (F := fun a b c u => rq N (KS a b c) u + rq N (lif (hx (tau * tau) 1)) u + shr N (kv N o) (fun _ => 1 / 4) u)
    (G := fun a b c u => cq N (fun p q r s => k2 (o p) (o q) (o r) (o s)) u + shr N (kv N o) (fun q => if a < nL ∧ b < nL ∧ c < nL then (if q < nL then 1 / 4 else 1) else 0) u)
    (fun a b c u => (pair_ineq H (st_lt a b c) ⟨l, e, on⟩ u).trans_eq (by by_cases x : a < nL ∧ b < nL ∧ c < nL <;> simp only [st, x] <;> simp [shr, th])) f
  --> b : EE N (fun a b c u => rq N (KS a b c) u + rq N (lif (hx (tau * tau) 1)) u + shr N (kv N o) (fun x => 1 / 4) u) f ≤ EE N (fun a b c u => cq N (fun p q r s => k2 (o p) (o q) (o r) (o s)) u + shr N (kv N o) (fun q => if a < nL ∧ b < nL ∧ c < nL then if q < nL then 1 / 4 else 1 else 0) u) f
  have Ar := A.map Complex.re (by simp); have Ai := A.map Complex.im (by simp)
  --> Ar : Anti fun a b c d e => (f a b c d e).re;  Ai : Anti fun a b c d e => (f a b c d e).im
  have c (K : KT) : EE N (fun a b c u => rq N (K a b c) u) f = HQ N K (fun a b c d e => (f a b c d e).re) + HQ N K fun a b c d e => (f a b c d e).im := by
    simp only [rq_eq, EE_add, HQ_eq _ _ Ar, HQ_eq _ _ Ai]; /-> ⊢ EE N (fun a b c u => bf2 N (K a b c) (fun p q => (u p q).re) fun p q => (u p q).re) f + EE N (fun a b c u => bf2 N (K a b c) (fun p q => (u p q).im) fun p q => (u p q).im) f = (EE N (fun a b c u => bf2 N (K a b c) u u) fun a b c d e => (f a b c d e).re) + EE N (fun a b c u => bf2 N (K a b c) u u) fun a b c d e => (f a b c d e).im -/ rfl
  simp only [EE_add] at b
  --> b : EE N (fun a b c => rq N (KS a b c)) f + EE N (fun a b c => rq N (lif (hx (tau * tau) 1))) f + EE N (fun a b c => shr N (kv N o) fun x => 1 / 4) f ≤ EE N (fun a b c => cq N fun p q r s => k2 (o p) (o q) (o r) (o s)) f + EE N (fun a b c => shr N (kv N o) fun q => …) f
  rw [c KS, c fun _ _ _ => lif _] at b
  --> b : ((HQ N KS fun a b c d e => (f a b c d e).re) + HQ N KS fun a b c d e => (f a b c d e).im) + ((HQ N (fun x x_1 x_2 => lif (hx (tau * tau) 1)) fun a b c d e => (f a b c d e).re) + HQ N (fun x x_1 x_2 => lif (hx (tau * tau) 1)) fun a b c d e => (f a b c d e).im) + … ≤ …
  have r := finite_lower H l Ar; have i := finite_lower H l Ai
  --> r : (eLo * dot N (fun a b c d e => (f a b c d e).re) fun a b c d e => (f a b c d e).re) ≤ (HQ N KS fun a b c d e => (f a b c d e).re) + HQ N (fun x x_1 x_2 => lif (hx (tau * tau) 1)) fun a b c d e => (f a b c d e).re
  --> i : (eLo * dot N (fun a b c d e => (f a b c d e).im) fun a b c d e => (f a b c d e).im) ≤ (HQ N KS fun a b c d e => (f a b c d e).im) + HQ N (fun x x_1 x_2 => lif (hx (tau * tau) 1)) fun a b c d e => (f a b c d e).im
  simp only [Efin, enuc_eq, Complex.sq_norm, Complex.normSq_apply, S5_add, dot] at r i ⊢
  --> r : (eLo * S5 N fun a b c d e => (f a b c d e).re * (f a b c d e).re) ≤ …
  --> i : (eLo * S5 N fun a b c d e => (f a b c d e).im * (f a b c d e).im) ≤ …
  --> ⊢ 0 ≤ EE N (fun x x_1 x_2 => cq N fun p q r s => k2 (o p) (o q) (o r) (o s)) f + (enuc - (eLo + enuc)) * ((S5 N fun a b c d e => (f a b c d e).re * (f a b c d e).re) + S5 N fun a b c d e => (f a b c d e).im * (f a b c d e).im)
  linarith

lemma upper {E} (h : ∀ F, mol.IsState F → E ≤ mol.energy F) : E < eUp + enuc := by
  have P := psi_anti 0
  --> P : Anti (psi 0)
  have a := upper_gen h (ph_on H two_pos) (P.map Complex.ofReal (by simp))
  --> a : 0 ≤ Efin (MM 0) (ph 0) (nuclearRepulsion nuclei - E) fun a b c d e => ↑(psi 0 a b c d e)
  have o (p q) : h1 (ph 0 p) (ph 0 q) = hC p q := by
    rw [hC_eq]; refine (fsr ..).trans (sumc fun b B => congrArg _ <| (fsr ..).trans (sumc fun j _ => congrArg _ ?_))
    --> b : ℕ;  B : b < ns 0 (mom 0 q);  j : ℕ;  x✝ : j < gl (sh 0 b)
    --> ⊢ (h1 (ph 0 p)) (gg (sh 0 b) j) = hB p b j
    rw [hB_eq]; refine (fsl ..).trans (sumc fun a A => congrArg₂ _ (Complex.conj_ofReal _) <| (fsl ..).trans (sumc fun i _ => congrArg _ ?_))
    --> a : ℕ;  A : a < ns 0 (mom 0 p);  i : ℕ;  x✝ : i < gl (sh 0 a)
    --> ⊢ (h1 (gg (sh 0 a) i)) (gg (sh 0 b) j) = ↑(hA a i b j)
    replace A := (sh_ok H two_pos A).1; replace B := (sh_ok H two_pos B).1
    --> A : sh 0 a < nG;  B : sh 0 b < nG
    rw [h1_apply, hA, one2 H A B]; push_cast; congr 1; /-> ⊢ ∑ A ∈ range 7, ((wt kV (nuc A)) (gg (sh 0 a) i)) (gg (sh 0 b) j) = ∑ i_1 ∈ range 7, ↑(nuk 0 i_1 (sh 0 a) i (sh 0 b) j) -/ exact sumc fun n x => nuk_eq H 0 x A B _ _
  have b (t a b c) : cq (MM 0) (fun p q r s => k2 (ph 0 p) (ph 0 q) (ph 0 r) (ph 0 s)) (fun p q => tp 0 t a b c p q) = bf2 (MM 0) (blk 0 (KU 0)) (tp 0 t a b c) (tp 0 t a b c) := by
    rw [← rq_real, rq, cq_eq, cq_eq]; refine sumc fun p P => sumc fun q Q => sumc fun r R => sumc fun s S => ?_
    --> p : ℕ;  P : p < MM 0;  q : ℕ;  Q : q < MM 0;  r : ℕ;  R : r < MM 0;  s : ℕ;  S : s < MM 0
    --> ⊢ ((starRingEnd ℂ) ↑(tp 0 t a b c p q) * (… * ↑(tp 0 t a b c r s))).re = ((starRingEnd ℂ) ↑(tp 0 t a b c p q) * (↑(blk 0 (KU 0) p q r s) * ↑(tp 0 t a b c r s))).re
    by_cases x : tp 0 t a b c p q = 0; /-> x : tp 0 t a b c p q = 0 -/ simp [x]
    --> x : ¬tp 0 t a b c p q = 0
    by_cases y : tp 0 t a b c r s = 0; /-> y : tp 0 t a b c r s = 0 -/ simp [y]
    --> y : ¬tp 0 t a b c r s = 0
    have m : pm 0 p q = pm 0 r s := by have u := (tp_ne x).2; have v := (tp_ne y).2; unfold Sec at u v; unfold pm; /-> u : a < MM 0 ∧ b < MM 0 ∧ c < MM 0 ∧ p < MM 0 ∧ q < MM 0 ∧ (mom 0 a + mom 0 b + mom 0 c + mom 0 p + mom 0 q) % 14 = 2;  v : a < MM 0 ∧ b < MM 0 ∧ c < MM 0 ∧ r < MM 0 ∧ s < MM 0 ∧ (mom 0 a + mom 0 b + mom 0 c + mom 0 r + mom 0 s) % 14 = 2  ⊢ (mom 0 p + mom 0 q) % 14 = (mom 0 r + mom 0 s) % 14 -/ omega
    rw [show blk 0 (KU 0) p q r s = _ from blk_of H two_pos P Q R S (KUp 0), k2, show kV = ker 0 from rfl, TE_spec H two_pos P Q R S, ph_on H two_pos p P r R, ph_on H two_pos q Q s S]
    --> ⊢ ((starRingEnd ℂ) ↑(tp 0 t a b c p q) * (((if pm 0 p q = pm 0 r s then ↑(TE 0 p q r s) else 0) + (((h1 (ph 0 p)) (ph 0 r) * if q = s then 1 else 0) + (if p = r then 1 else 0) * (h1 (ph 0 q)) (ph 0 s)) / 4) * ↑(tp 0 t a b c r s))).re = ((starRingEnd ℂ) ↑(tp 0 t a b c p q) * (↑(if pm 0 p q = pm 0 r s then KUp 0 p q r s else 0) * ↑(tp 0 t a b c r s))).re
    simp only [m, if_true, o, KUp, hC]; /-> ⊢ ((starRingEnd ℂ) ↑(tp 0 t a b c p q) * ((↑(TE 0 p q r s) + (({ re := hC_r p r, im := hC_i p r } * if q = s then 1 else 0) + (if p = r then 1 else 0) * { re := hC_r q s, im := hC_i q s }) / 4) * ↑(tp 0 t a b c r s))).re = ((starRingEnd ℂ) ↑(tp 0 t a b c p q) * (↑(TE 0 p q r s + ((if q = s then hC_r p r else 0) + if p = r then hC_r q s else 0) / 4) * ↑(tp 0 t a b c r s))).re -/ split_ifs <;> simp
  have c : EE (MM 0) (fun _ _ _ => cq (MM 0) fun p q r s => k2 (ph 0 p) (ph 0 q) (ph 0 r) (ph 0 s)) (fun a b c d e => (psi 0 a b c d e : ℂ)) = HQ (MM 0) (fun _ _ _ => blk 0 (KU 0)) (psi 0) := by
    rw [HQ_eq _ _ P]; /-> ⊢ … = EE (MM 0) (fun a b c u => bf2 (MM 0) (blk 0 (KU 0)) u u) (psi 0) -/ exact sumc fun p _ => sumc fun q _ => sumc fun r _ => congrArg₂ _ (congrArg₂ _ (congrArg _ (b 0 p q r)) (congrArg _ (b 1 p q r))) (b 2 p q r)
  --> c : (EE (MM 0) (fun x x_1 x_2 => cq (MM 0) fun p q r s => k2 (ph 0 p) (ph 0 q) (ph 0 r) (ph 0 s)) fun a b c d e => ↑(psi 0 a b c d e)) = HQ (MM 0) (fun x x_1 x_2 => blk 0 (KU 0)) (psi 0)
  have d : dot (MM 0) (psi 0) (Hop (MM 0) (fun _ _ _ => blk 0 (KU 0)) (psi 0) + (-eUp) • psi 0) < 0 := by
    have B := Hop_is_anti (MM 0) (K := fun _ _ _ => blk 0 (KU 0)) (fun _ _ _ p q r s => by
      --> x✝² x✝¹ x✝ p q r s : ℕ  ⊢ blk 0 (KU 0) q p s r = blk 0 (KU 0) p q r s
      by_cases h : p < MM 0 ∧ q < MM 0 ∧ r < MM 0 ∧ s < MM 0
      swap; /-> h : ¬(p < MM 0 ∧ q < MM 0 ∧ r < MM 0 ∧ s < MM 0) -/ rw [blk, blk, if_neg (by tauto), if_neg (by tauto)]
      --> h : p < MM 0 ∧ q < MM 0 ∧ r < MM 0 ∧ s < MM 0
      obtain ⟨P, Q, R, S⟩ := h
      --> h : ∀ (F : (Fin 5 → Space) → ℝ), mol.IsState F → E ≤ mol.energy F;  P : p < MM 0;  Q : q < MM 0
      --> R : r < MM 0;  S : s < MM 0
      refine (blk_of H two_pos Q P S R (KUp 0)).trans (Eq.trans ?_ (blk_of H two_pos P Q R S (KUp 0)).symm)
      --> ⊢ (if pm 0 q p = pm 0 s r then KUp 0 q p s r else 0) = if pm 0 p q = pm 0 r s then KUp 0 p q r s else 0
      have pc (p q) : pm 0 q p = pm 0 p q := by rw [pm, pm, add_comm]
      have := w2_swp (ker 0) (ph 0 p ⊗ₜ ph 0 q) (ph 0 r ⊗ₜ ph 0 s)
      --> this : ((w2 (ker 0)) (swp (ph 0 p ⊗ₜ[ℂ] ph 0 q))) (swp (ph 0 r ⊗ₜ[ℂ] ph 0 s)) = ((w2 (ker 0)) (ph 0 p ⊗ₜ[ℂ] ph 0 q)) (ph 0 r ⊗ₜ[ℂ] ph 0 s)
      simp only [swp_tmul, TE_spec H two_pos, P, Q, R, S, pc p q, pc r s] at this ⊢
      --> this : (if pm 0 p q = pm 0 r s then ↑(TE 0 q p s r) else 0) = if pm 0 p q = pm 0 r s then ↑(TE 0 p q r s) else 0
      --> ⊢ (if pm 0 p q = pm 0 r s then KUp 0 q p s r else 0) = if pm 0 p q = pm 0 r s then KUp 0 p q r s else 0
      split_ifs at this ⊢
      --> h✝ : pm 0 p q = pm 0 r s;  this : ↑(TE 0 q p s r) = ↑(TE 0 p q r s)  ⊢ KUp 0 q p s r = KUp 0 p q r s
      · rw [KUp, KUp, Complex.ofReal_injective this]; /-> ⊢ TE 0 p q r s + ((if p = r then hC_r q s else 0) + if q = s then hC_r p r else 0) / 4 = TE 0 p q r s + ((if q = s then hC_r p r else 0) + if p = r then hC_r q s else 0) / 4 -/ ring
      --> h✝ : ¬pm 0 p q = pm 0 r s;  this : 0 = 0  ⊢ 0 = 0
      · rfl) (by simp) (by simp) P
    --> B : Anti (Hop (MM 0) (fun x x_1 x_2 => blk 0 (KU 0)) (psi 0))
    rw [dot_srt2 _ P (B.add (P.smul _)), dot_sec H two_pos le_rfl (F := psi 0 * (Hop (MM 0) (fun _ _ _ => blk 0 (KU 0)) (psi 0) + (-eUp) • psi 0)) (G := EU 0) fun a b c d e h => (psi_ne (left_ne_zero_of_mul h)).2]
    --> ⊢ 12 * ∑ a ∈ range (MM 0), ∑ b ∈ range a, ∑ c ∈ range b, ∑ d ∈ range (MM 0), ∑ i ∈ range (cnt 0 (lastm 0 a b c d)), EU 0 a b c d (orb 0 (lastm 0 a b c d) i) < 0
    · have := H.f_upper; rw [upperval_eq, ES0_eq] at this
      --> this : ES 0 (MM 0) < 0
      refine mul_neg_of_pos_of_neg (by simp) (lt_of_eq_of_lt (sumc fun a _ => sumc fun b ab => sumc fun c bc => ?_) this)
      --> a : ℕ;  x✝ : a < MM 0;  b : ℕ;  ab : b < a;  c : ℕ;  bc : c < b
      --> ⊢ … = if lc 0 2 a b c = 0 then 0 else ∑ d ∈ range (MM 0), ∑ i ∈ range (cnt 0 (lastm 0 a b c d)), EU 0 a b c d (orb 0 (lastm 0 a b c d) i)
      refine (ite_eq_right_iff.2 fun z => (sum_eq_zero fun d _ => sum_eq_zero fun i _ => ?_).symm).symm
      --> z : lc 0 2 a b c = 0;  d : ℕ;  x✝¹ : d ∈ range (MM 0);  i : ℕ
      --> x✝ : i ∈ range (cnt 0 (lastm 0 a b c d))  ⊢ EU 0 a b c d (orb 0 (lastm 0 a b c d) i) = 0
      have n (e) : psi 0 a b c d e = 0 := by_contra fun n => by
        --> e : ℕ;  n : ¬psi 0 a b c d e = 0  ⊢ False
        obtain ⟨i, x, -⟩ := listed H two_pos (t := 2) (p := d) (q := e) (by simp) ⟨.inr ab, .inr bc⟩ n; /-> x✝ : i✝ ∈ range (cnt 0 (lastm 0 a b c d));  x : i < lc 0 2 a b c -/ omega
      simp [EU, n]
    --> ⊢ ∀ (a b c d e : ℕ), Sec 0 a b c d e → b < a → c < b → (if e < d then (psi 0 * …) a b c d e else 0) = EU 0 a b c d e
    intro a b c d e S ab bc
    --> a b c d e : ℕ;  S : Sec 0 a b c d e;  ab : b < a;  bc : c < b
    by_cases de : e < d; swap; /-> de : ¬e < d -/ simp [EU, de]
    --> de : e < d
    by_cases z : psi 0 a b c d e = 0; /-> z : psi 0 a b c d e = 0 -/ simp [EU, z]
    --> z : ¬psi 0 a b c d e = 0
    rw [EU, if_pos de, if_pos ⟨de, (psi_ne z).1⟩]
    --> ⊢ … = psi 0 a b c d e * (YU 0 0 c d e a b - YU 0 0 b d e a c + YU 0 0 a d e b c + (YU 0 1 b c e a d - YU 0 1 a c e b d + YU 0 1 a b e c d) - (YU 0 1 b c d a e - YU 0 1 a c d b e + YU 0 1 a b d c e) + YU 0 2 a b c d e - eUp * psi 0 a b c d e)
    simp only [Pi.mul_apply, Pi.add_apply, Pi.smul_apply, smul_eq_mul, neg_mul, ← sub_eq_add_neg]
    --> ⊢ psi 0 a b c d e * (Hop (MM 0) (fun x x_1 x_2 => blk 0 (KU 0)) (psi 0) a b c d e - eUp * psi 0 a b c d e) = …
    rw [Hop_list H two_pos le_rfl (A := fun _ _ _ => KU 0) (by intros; rfl) S ⟨ab, bc, de⟩]; /-> ⊢ psi 0 a b c d e * (Tn (fun t a b c p q => ∑ i ∈ range (lc 0 t a b c), KU 0 (tm 0 a b c) (idx 0 p q) (li (ls 0 t a b c + i)) * (↑(lv (ls 0 t a b c + i) 0) - ↑(lv (ls 0 t a b c + i) 1))) a b c d e - eUp * psi 0 a b c d e) = … -/ simp only [Tn, YU, lr]
  --> d : dot (MM 0) (psi 0) (Hop (MM 0) (fun x x_1 x_2 => blk 0 (KU 0)) (psi 0) + -eUp • psi 0) < 0
  have n : 0 ≤ dot (MM 0) (psi 0) (psi 0) := le_of_eq_of_le (by simp [S5]) (S5_le (f := 0) (by intros; /-> a✝⁵ : ℕ;  a✝⁴ : a✝⁵ < MM 0;  b✝ : ℕ;  a✝³ : b✝ < MM 0;  c✝ : ℕ;  a✝² : c✝ < MM 0;  d✝ : ℕ;  a✝¹ : d✝ < MM 0;  e✝ : ℕ;  a✝ : e✝ < MM 0  ⊢ 0 a✝⁵ b✝ c✝ d✝ e✝ ≤ psi 0 a✝⁵ b✝ c✝ d✝ e✝ * psi 0 a✝⁵ b✝ c✝ d✝ e✝ -/ exact mul_self_nonneg _))
  rw [Efin, c, enuc_eq] at a
  --> a : 0 ≤ HQ (MM 0) (fun x x_1 x_2 => blk 0 (KU 0)) (psi 0) + (enuc - E) * S5 (MM 0) fun a b c d e => ‖↑(psi 0 a b c d e)‖ ^ 2
  simp only [dot_add, dot_smul] at d
  --> d : dot (MM 0) (psi 0) (Hop (MM 0) (fun x x_1 x_2 => blk 0 (KU 0)) (psi 0)) + -eUp * dot (MM 0) (psi 0) (psi 0) < 0
  simp only [Complex.norm_real, Real.norm_eq_abs, pow_two, abs_mul_abs_self, HQ, dot] at a d n
  --> n : 0 ≤ S5 (MM 0) fun a b c d e => psi 0 a b c d e * psi 0 a b c d e
  --> d : ((S5 (MM 0) fun a b c d e => psi 0 a b c d e * Hop (MM 0) (fun x x_1 x_2 => blk 0 (KU 0)) (psi 0) a b c d e) + -eUp * S5 (MM 0) fun a b c d e => psi 0 a b c d e * psi 0 a b c d e) < 0
  --> a : 0 ≤ (S5 (MM 0) fun a b c d e => psi 0 a b c d e * Hop (MM 0) (fun x x_1 x_2 => blk 0 (KU 0)) (psi 0) a b c d e) + (enuc - E) * S5 (MM 0) fun a b c d e => psi 0 a b c d e * psi 0 a b c d e
  by_contra x; /-> x : ¬E < eUp + enuc  ⊢ False -/ nlinarith

omit H
end

theorem main : Facts → Claim (-2.7946590) ∧ ¬Claim (-2.7905844) := by
  intro H
  --> H : Facts
  have b : ∀ x ∈ mol.energy '' {F | mol.IsState F}, Numerics.eLo + Numerics.enuc ≤ x := Set.forall_mem_image.2 (lower H)
  have n : ∃ F, mol.IsState F := by
    by_contra h
    --> h : ¬∃ F, mol.IsState F  ⊢ False
    exact (upper H (E := Numerics.eUp + Numerics.enuc) fun F s => (h ⟨F, s⟩).elim).false
  exact ⟨H.f_bounds.1.trans (le_csInf (Set.Nonempty.image _ n) b),
    fun c => (upper H fun F s => le_trans c (csInf_le ⟨_, b⟩ ⟨F, s, rfl⟩)).not_ge H.f_bounds.2⟩
```
